# The two-dimensional Wigner crystal: bounds proved in Lean

## Problem

I want rigorous lower and upper bounds on the ground-state energy of the two-dimensional electron gas at a density low enough that it forms a Wigner crystal, in hartree per electron. There is one electron for each 60° rhombus of side 76.18 bohr, so the Wigner–Seitz radius is 40 bohr. You may not assume that the electrons form a lattice. The electrons are nonrelativistic, have spin 1/2 and repel as 1/r, and a rigid, uniform positive background makes the system neutral. The energy includes the background's own. The n² electrons move in a plane, and the background covers n × n cells of it, in the limit of large n.

## Result

The exact value is between -0.02499991 and -0.02434683. The bounds differ by 2.6% of the size of the lower one.

## The claim in Lean 4

```lean
import Mathlib

open MeasureTheory

abbrev Space := EuclideanSpace ℝ (Fin 2)

/-- `ψ` is a normalised state of `N` electrons, of which the first `up` have spin up. -/
def IsState (N up : ℕ) (ψ : (Fin N → Space) → ℝ) : Prop :=
  ContDiff ℝ (⊤ : ℕ∞) ψ ∧ HasCompactSupport ψ ∧
    (∀ i j : Fin N, i ≠ j → (i.val < up ↔ j.val < up) → ∀ x, ψ (x ∘ Equiv.swap i j) = -ψ x) ∧
    ∫ x, ψ x ^ 2 = 1

noncomputable def kinetic {N : ℕ} (ψ : (Fin N → Space) → ℝ) : ℝ :=
  1 / 2 * ∫ x, ∑ i, ∑ k, fderiv ℝ ψ x (Pi.single i (EuclideanSpace.single k 1)) ^ 2

/-- The mean energy of `ψ`, if particles at `x` have the potential energy `V x`. -/
noncomputable def energy {N : ℕ} (V ψ : (Fin N → Space) → ℝ) : ℝ :=
  kinetic ψ + ∫ x, V x * ψ x ^ 2

/-- The edges of a cell, which has one electron and a unit of uniform positive charge. -/
noncomputable def edge : Fin 2 → Space :=
  ![!₂[76.18, 0], !₂[38.09, 38.09 * √3]]

/-- The electric potential at `r` of the positive charge in `n` cells along each edge. -/
noncomputable def background (n : ℕ) (r : Space) : ℝ :=
  ∫ t in Set.Icc (0 : Fin 2 → ℝ) (fun _ => n), 1 / ‖r - ∑ k, t k • edge k‖

/-- The Coulomb energy of electrons at `x` and of that positive charge. -/
noncomputable def coulomb {N : ℕ} (n : ℕ) (x : Fin N → Space) : ℝ :=
  (∑ i, ∑ j ∈ Finset.Iio i, 1 / ‖x i - x j‖) - (∑ i, background n (x i)) +
    (∫ t in Set.Icc (0 : Fin 2 → ℝ) (fun _ => n), background n (∑ k, t k • edge k)) / 2

/-- At every large enough size, every state's energy per electron is at least `bound`. -/
def Claim (bound : ℝ) : Prop :=
  ∀ᶠ n : ℕ in Filter.atTop, ∀ ψ, IsState (n ^ 2) (n ^ 2 / 2) ψ →
    n ^ 2 * bound ≤ energy (coulomb n) ψ
```

## Numerical facts

These assertions were checked in ball arithmetic. The proof assumes them, as the proposition `Facts` about exact real numbers, with their definitions in the namespace `Numerics`. A body of `...` stands for an array in the certificate.

```python
bits = 128
def dp(x: Real, n: Nat) -> Real:
    return x**n/factorial(n)
cc = 2/sqrt(pi)
hh = 38.09*sqrt(3)
rp = pi/(76.18*hh)
def gr(s: Real, q: Real, i: Nat) -> Real:
    return s*q**i
def VV(T: Real, x: Real) -> Real:
    return cc*T*boys(0, T**2*x)
def Lt(j: Nat) -> Real: ...
def Lc(j: Nat) -> Real: ...
def Lcb(j: Nat) -> Real: ...
def Lz2(i: Nat, j: Nat) -> Real: ...
def Ll(a: Nat) -> Real: ...
def Ld2(i: Nat, A: Nat, B: Nat, j: Nat) -> Real: ...
def Lcd2(i: Nat, A: Nat, B: Nat, j: Nat) -> Real: ...
def Lce(m: Nat, n: Nat) -> Nat: ...
def Lp(i: Nat) -> Real: ...
def Gn() -> Nat: ...
def Gw(i: Nat) -> Real: ...
def Gc(i: Nat) -> Real: ...
def bgs() -> Real: ...
def bgq() -> Real: ...
def bgn() -> Nat: ...
def bcs() -> Real: ...
def bcq() -> Real: ...
def bcn() -> Nat: ...
def YI() -> Nat: ...
def Yoff(A: Nat, B: Nat) -> Nat: ...
def Ycnt(A: Nat, B: Nat) -> Nat: ...
def Yt(i: Nat) -> Real: ...
def YS(i: Nat) -> Nat: ...
def QI() -> Nat: ...
def Qoff(A: Nat, B: Nat) -> Nat: ...
def Qcnt(A: Nat, B: Nat) -> Nat: ...
def Qt(i: Nat) -> Real: ...
def QS(i: Nat) -> Nat: ...
def OI() -> Nat: ...
def Ooff(A: Nat, B: Nat) -> Nat: ...
def Ocnt(A: Nat, B: Nat) -> Nat: ...
def Ot(i: Nat) -> Real: ...
def OS(i: Nat) -> Nat: ...
# ---------- The lower bound ----------
@table(47)
def La(j: Nat) -> Real:
    return Lt(j)**2/46.24
def Lz(j: Nat) -> Real:
    return Lz2(0, j)+Lz2(1, j)
@table(81, 81, 47)
def Ld(A: Nat, B: Nat, j: Nat) -> Real:
    return Ld2(0, A, B, j)+Ld2(1, A, B, j)
def Lcd(A: Nat, B: Nat, j: Nat) -> Real:
    return Lcd2(0, A, B, j)+Lcd2(1, A, B, j)
def fc(x: Real) -> Real:
    return sum(Lc(j)*exp(-(La(j)*0.17**2)*x) for j in range(47))
def gc(x: Real) -> Real:
    return VV(1000, x)-VV(Lp(0), x)
def fg(x: Real) -> Real:
    return 1/(1+x)**4
def gg(x: Real) -> Real:
    return sum(Gw(j)*exp(-Gc(j)*x) for j in range(Gn()))
assert all(0 <= Gw(j) and 0 < Gc(j) for j in range(Gn()))
assert 0 < bgs() and 1 < bgq() and fg(0) <= gg(bgs()) and all(fg(gr(bgs(), bgq(), i)) <= gg(gr(bgs(), bgq(), i)) and fg(gr(bgs(), bgq(), i)*bgq()) <= (1+bgq())*gg(gr(bgs(), bgq(), i))-bgq()*gg(gr(bgs(), bgq(), i)/bgq()) for i in range(bgn()))
assert 0 < bcs() and 1 < bcq() and fc(0) <= gc(bcs()) and all(fc(gr(bcs(), bcq(), i)) <= gc(gr(bcs(), bcq(), i)) and fc(gr(bcs(), bcq(), i)*bcq()) <= (1+bcq())*gc(gr(bcs(), bcq(), i))-bcq()*gc(gr(bcs(), bcq(), i)/bcq()) for i in range(bcn()))
def pw(t: Real, h: Real, e: Nat, k: Nat, n: Nat) -> Real:
    return sum(h**(i+l+k)*t**(e-i)*(2*t)**(k-l)*choose(e, i)*choose(k, l) if i+l+k == n else 0 for i in range(e+1) for l in range(k+1))
def kr(a: Nat, b: Nat, u: Nat) -> Real:
    return sum(choose(a, i)*choose(b, l)*(-1/2)**(a-i)*(1/2)**(b-l) if i+l == u else 0 for i in range(a+1) for l in range(b+1))
@table(9, 9, 25)
def Tc(a: Nat, b: Nat, m: Nat) -> Real:
    return kr(a%3, b//3, m//5)*kr(a//3, b%3, m%5)
@table(9, 9, 25)
def Te(a: Nat, b: Nat, m: Nat) -> Nat:
    return (a%3+b//3-m//5)+(a//3+b%3-m%5)
def la(a: Nat) -> Nat:
    return a//3+(2-a%3)
def lA(A: Nat) -> Nat:
    return la(A//9)+la(A%9)
@table(81, 81)
def LL(A: Nat, B: Nat) -> Nat:
    return (lA(A)-lA(B))+(lA(B)-lA(A))
def Pv(a: Nat) -> Real:
    return real(2) if a == 4 else (real(1) if a%4 == 0 else 0)
def PP(A: Nat) -> Real:
    return Pv(A//9)*Pv(A%9)
@table(81, 81, 47, 25)
def yc(A: Nat, B: Nat, j: Nat, e: Nat) -> Real:
    return (Lc(j)*PP(A)*PP(B)-Ld(A, B, j))*(2*La(j))**LL(A, B)*(-1)**(lA(B)-lA(A)) if LL(A, B) == e else 0
assert 0 < Yt(YI()) and all(20 <= (La(j+1)-La(0))*Yt(YI())**2 or all(yc(m, n, j+1, e) == 0 for m in range(81) for n in range(81) for e in range(25)) for j in range(46)) and all(yc(m, n, 0, e) == (Lp(2) if m == n and e == 0 else 0) for m in range(81) for n in range(81) for e in range(25)) and show(sum(sum(abs(yc(m, n, j+1, e))*(Yt(YI())**(e+0)*exp(-(La(j+1)-La(0))*Yt(YI())**2)) for j in range(46) for e in range(25)) for m in range(81) for n in range(81))) <= Lp(2)
@table(25, 25, 81, 81)
def EX(m: Nat, n: Nat, A: Nat, B: Nat) -> Nat:
    return LL(A, B)+Te(B//9, A//9, m)+Te(A%9, B%9, n)
def q0(m: Nat, n: Nat, j: Nat, e: Nat) -> Real:
    return sum(Ld(A, B, j)*Tc(B//9, A//9, m)*Tc(A%9, B%9, n) if EX(m, n, A, B) == e else 0 for A in range(81) for B in range(81))
def cm(m: Nat, n: Nat, j: Nat, e: Nat) -> Real:
    return Lcd(m, n, j) if Lce(m, n) == e else 0
def sg(m: Nat) -> Real:
    return (-1)**(m//5+m%5)
def q1(m: Nat, n: Nat, j: Nat, e: Nat) -> Real:
    return q0(m, n, j, e)+(cm(m, n, j, e)-sg(m)*sg(n)*cm(n%5*5+n//5, m%5*5+m//5, j, e))
def row(m: Nat, j: Nat, e: Nat) -> Real:
    return sum(((Ll(a) if a == b and j == 1 else 0)-Lcb(j)*Pv(a)*Pv(b))*Tc(a, b, m) if Te(a, b, m) == e else 0 for a in range(9) for b in range(9))
def q2(m: Nat, n: Nat, j: Nat, e: Nat) -> Real:
    return (q1(m, n, j, e) if n < 25 else 2*row(m, j, e)) if m < 25 else (Lz(j) if n == 25 and e == 0 else 0)
@table(26, 26, 47, 25)
def qc(m: Nat, n: Nat, j: Nat, e: Nat) -> Real:
    return q2(m, n, j, e)/(4*pi*La(j))
@table(47)
def Lb(j: Nat) -> Real:
    return 1/(4*La(j))
def mg2(Z: Real, m: Nat, n: Nat, e: Nat) -> Real:
    return sum(Tc(a, b, m)*Tc(a, b, n) if Te(a, b, m)+Te(a, b, n) == e else 0 for a in range(9) for b in range(9)) if m < 25 and n < 25 else (Z if m == n and e == 0 else 0)
assert 2 <= Qt(QI()) and 1 <= Lp(4) and all(20 <= (Lb(j)-Lb(46))*Qt(QI())**2 or all(qc(m, n, j, e) == 0 for m in range(26) for n in range(26) for e in range(25)) for j in range(46)) and all(q2(m, n, 46, e) == Lp(3)*mg2(Lp(4), m, n, e) for m in range(26) for n in range(26) for e in range(25)) and show(sum(sum(abs(qc(m, n, j, e))*(Qt(QI())**(e+16)*exp(-(Lb(j)-Lb(46))*Qt(QI())**2)) for j in range(46) for e in range(25)) for m in range(26) for n in range(26))) <= Lp(3)/(4*pi*La(46))
# Positivity of a 81 by 81 matrix of Gaussians times polynomials, on a grid of intervals.
@table(YI(), 47, 18)
def Yek(i: Nat, j: Nat, k: Nat) -> Real:
    return exp(-La(j)*Yt(i)**2)*dp(-La(j), k)
@table(YI(), 47)
def Yer(i: Nat, j: Nat) -> Real:
    return exp(-La(j)*Yt(i)**2)*dp(La(j)*(Yt(i+1)**2-Yt(i)**2), 18)
@table(YI(), 81, 81, 1, 18)
def YG(i: Nat, A: Nat, B: Nat, m: Nat, k: Nat) -> Real:
    return sum(yc(A, B, j, Yoff(A, B)+2*m)*Yek(i, j, k) for j in range(47)) if m < Ycnt(A, B) else 0
@table(YI(), 9, 18, 60)
def Ypw(i: Nat, e: Nat, k: Nat, n: Nat) -> Real:
    return pw(Yt(i), Yt(i+1)-Yt(i), e, k, n)
def YF(i: Nat, A: Nat, B: Nat, n: Nat) -> Real:
    return sum(YG(i, A, B, m, k)*Ypw(i, Yoff(A, B)+2*m, k, n) for m in range(Ycnt(A, B)) for k in range(18))
@table(YI(), 81, 81, 12)
def YC(i: Nat, A: Nat, B: Nat, n: Nat) -> Real:
    return YF(i, A, B, n)
def YR(i: Nat, A: Nat, B: Nat) -> Real:
    return sum(sum(abs(yc(A, B, j, Yoff(A, B)+2*m))*Yer(i, j) for j in range(47))*Yt(i+1)**(Yoff(A, B)+2*m) for m in range(Ycnt(A, B)))
@table(YI(), 81, 81)
def YE(i: Nat, A: Nat, B: Nat) -> Real:
    return YR(i, A, B)+sum(abs(YF(i, A, B, 12+n)) for n in range(48))+sum(abs(YC(i, A, B, n))*(choose(n, 3)*(1/YS(i))**3) for n in range(12))
@table(YI(), 81)
def Yw(i: Nat, A: Nat) -> Real:
    return sqrt(abs(YC(i, A, A, 0)))
@table(65, 64, 3, 12)
def Ybw(S: Nat, s: Nat, c: Nat, n: Nat) -> Real:
    return (s/S)**n+c/2*n*(s/S)**(n-1)/S+real(c//2)*choose(n, 2)*(s/S)**(n-2)/S/S
assert (Yt(0) == 0 and all(0 <= La(j) for j in range(47))) and all(Yoff(A, B)+2*Ycnt(A, B) <= 26 and all((Yoff(A, B) <= e and (e-Yoff(A, B))%2 == 0 and e < Yoff(A, B)+2*Ycnt(A, B)) or all(yc(A, B, j, e) == 0 for j in range(47)) for e in range(25)) for A in range(81) for B in range(81)) and all(0 <= Yt(i) and 0 < YS(i) and all(0 < Yw(i, A) for A in range(81)) and all(psd(81, lambda A, B: sum(YC(i, A, B, n)*Ybw(YS(i), s, c, n) for n in range(12))-(sum((YE(i, A, l)+YE(i, l, A))*Yw(i, A)/Yw(i, l)/2 for l in range(81)) if A == B else 0)) for s in range(YS(i)) for c in range(3)) for i in range(YI()))
# Positivity of a 26 by 26 matrix of Gaussians times polynomials, on a grid of intervals.
@table(QI(), 47, 18)
def Qek(i: Nat, j: Nat, k: Nat) -> Real:
    return exp(-Lb(j)*Qt(i)**2)*dp(-Lb(j), k)
@table(QI(), 47)
def Qer(i: Nat, j: Nat) -> Real:
    return exp(-Lb(j)*Qt(i)**2)*dp(Lb(j)*(Qt(i+1)**2-Qt(i)**2), 18)
@table(QI(), 26, 26, 13, 18)
def QG(i: Nat, A: Nat, B: Nat, m: Nat, k: Nat) -> Real:
    return sum(qc(A, B, j, Qoff(A, B)+2*m)*Qek(i, j, k) for j in range(47)) if m < Qcnt(A, B) else 0
@table(QI(), 25, 18, 60)
def Qpw(i: Nat, e: Nat, k: Nat, n: Nat) -> Real:
    return pw(Qt(i), Qt(i+1)-Qt(i), e, k, n)
def QF(i: Nat, A: Nat, B: Nat, n: Nat) -> Real:
    return sum(QG(i, A, B, m, k)*Qpw(i, Qoff(A, B)+2*m, k, n) for m in range(Qcnt(A, B)) for k in range(18))
@table(QI(), 26, 26, 12)
def QC(i: Nat, A: Nat, B: Nat, n: Nat) -> Real:
    return QF(i, A, B, n)
def QR(i: Nat, A: Nat, B: Nat) -> Real:
    return sum(sum(abs(qc(A, B, j, Qoff(A, B)+2*m))*Qer(i, j) for j in range(47))*Qt(i+1)**(Qoff(A, B)+2*m) for m in range(Qcnt(A, B)))
@table(QI(), 26, 26)
def QE(i: Nat, A: Nat, B: Nat) -> Real:
    return QR(i, A, B)+sum(abs(QF(i, A, B, 12+n)) for n in range(48))+sum(abs(QC(i, A, B, n))*(choose(n, 3)*(1/QS(i))**3) for n in range(12))
@table(QI(), 26)
def Qw(i: Nat, A: Nat) -> Real:
    return sqrt(abs(QC(i, A, A, 0)))
@table(65, 64, 3, 12)
def Qbw(S: Nat, s: Nat, c: Nat, n: Nat) -> Real:
    return (s/S)**n+c/2*n*(s/S)**(n-1)/S+real(c//2)*choose(n, 2)*(s/S)**(n-2)/S/S
assert (Qt(0) == 0 and all(0 <= Lb(j) for j in range(47))) and all(Qoff(A, B)+2*Qcnt(A, B) <= 26 and all((Qoff(A, B) <= e and (e-Qoff(A, B))%2 == 0 and e < Qoff(A, B)+2*Qcnt(A, B)) or all(qc(A, B, j, e) == 0 for j in range(47)) for e in range(25)) for A in range(26) for B in range(26)) and all(0 <= Qt(i) and 0 < QS(i) and all(0 < Qw(i, A) for A in range(26)) and all(psd(26, lambda A, B: sum(QC(i, A, B, n)*Qbw(QS(i), s, c, n) for n in range(12))-(sum((QE(i, A, l)+QE(i, l, A))*Qw(i, A)/Qw(i, l)/2 for l in range(26)) if A == B else 0)) for s in range(QS(i)) for c in range(3)) for i in range(QI()))
@table(47, 9, 9, 41)
def Ls(j: Nat, a: Nat, b: Nat, e: Nat) -> Real:
    return sum(qc(m, n, j, f)*(choose(m%5+n//5, a)*(-1/2)**(m%5+n//5-a))*(choose(m//5+n%5, b)*(-1/2)**(m//5+n%5-b)) if f+(m%5+n//5-a)+(m//5+n%5-b) == e else 0 for m in range(25) for n in range(25) for f in range(25))
def gmo(B: Real, c: Real, a: Nat, M: Nat, N: Nat, f: Nat) -> Real:
    return sum(pi/(B+c)*factorial(M)*factorial(N)*dp(1/(B+c), r)*dp(c/(B+c), M-r)*dp(c/(B+c), N-r) if 2*(a+(M-r)) == f else 0 for r in range(min(M, N)+1))
def so(j: Nat, B: Real, c: Real, f: Nat) -> Real:
    return sum(Ls(j, a, b, e)*gmo(B, c, a, (e+b-a)//2, (e+a-b)//2, f) if a <= e+b and b <= e+a and (e+a+b)%2 == 0 and e+a+b < 25 else 0 for a in range(9) for b in range(9) for e in range(41))
@table(25)
def Linf(f: Nat) -> Real:
    return sum(so(j, Lb(j)-3/10, 0, f) for j in range(47))
@table(Gn()*47+1)
def pb(j: Nat) -> Real:
    return Lb(j%47)*Gc(j//47)/(Lb(j%47)+Gc(j//47)) if j < Gn()*47 else 0
pu = 0.17**2-8000/gr(bgs(), bgq(), bgn())*show(sum(abs(Linf(f)) for f in range(25)))
pM = 2*(rp/(La(1)*0.17**2))
@table(Gn()*47+1, 25)
def pcf(j: Nat, e: Nat) -> Real:
    return -(Gw(j//47)*so(j%47, Lb(j%47), Gc(j//47), e)) if j < Gn()*47 else sum(pu*choose(5, i)-(0.17**2+2*Lp(5))*choose(4, i) if 2*i == e else 0 for i in range(6))-sum(pM*Ll(A) if 2*(A//3+A%3) == e else 0 for A in range(9))
assert 0 < 0.17 and 0 < Lp(0) and Lp(0) <= 1000 and 1 < 47 and all(0 <= Ll(A) for A in range(9)) and all(0 < La(j) and 0 <= Lc(j) and Lcb(j) <= Lc(j) and Lp(1) <= La(j)*0.17**2 for j in range(47)) and (0 < Lp(6) and Lp(6) < gr(bcs(), bcq(), bcn()) and exp(Lp(1)*(0.99*Lp(6)))*gc(0.99*Lp(6)) <= exp(Lp(1)*Lp(6))*gc(Lp(6))) and all(((a <= e+b and b <= e+a and (e+a+b)%2 == 0 and e+a+b < 25) and 3/10 < Lb(j)) or Ls(j, a, b, e) == 0 for j in range(47) for a in range(9) for b in range(9) for e in range(41)) and all(f <= 16 or Linf(f) == 0 for f in range(25)) and 0 < Ot(OI()) and all(20 <= (pb(j)-0)*Ot(OI())**2 for j in range(Gn()*47)) and show(sum(abs(pcf(j, e))*(Ot(OI())**(e+0)*exp(-(pb(j)-0)*Ot(OI())**2)) for j in range(Gn()*47) for e in range(25))) <= 1 and 0 <= pu and 0 <= pM and 1+(0.17**2+2*Lp(5))+pM*sum(Ll(A) for A in range(9)) <= pu*Ot(OI())**2 and -0.02499991 <= 0 and -0.02499991 < show(Lp(5)+sum(Lcb(j)*(rp/(La(j)*0.17**2)) for j in range(47))-cc*(rp/Lp(0)+Lp(0)/2)+cc*(rp/Lp(0))/2-sum(Lz(j)*(rp/(La(j)*0.17**2)) for j in range(47))/2)
# Positivity of a 1 by 1 matrix of Gaussians times polynomials, on a grid of intervals.
@table(OI(), Gn()*47+1, 18)
def Oek(i: Nat, j: Nat, k: Nat) -> Real:
    return exp(-pb(j)*Ot(i)**2)*dp(-pb(j), k)
@table(OI(), Gn()*47+1)
def Oer(i: Nat, j: Nat) -> Real:
    return exp(-pb(j)*Ot(i)**2)*dp(pb(j)*(Ot(i+1)**2-Ot(i)**2), 18)
@table(OI(), 1, 1, 13, 18)
def OG(i: Nat, A: Nat, B: Nat, m: Nat, k: Nat) -> Real:
    return sum(pcf(j, Ooff(A, B)+2*m)*Oek(i, j, k) for j in range(Gn()*47+1)) if m < Ocnt(A, B) else 0
@table(OI(), 25, 18, 60)
def Opw(i: Nat, e: Nat, k: Nat, n: Nat) -> Real:
    return pw(Ot(i), Ot(i+1)-Ot(i), e, k, n)
def OF(i: Nat, A: Nat, B: Nat, n: Nat) -> Real:
    return sum(OG(i, A, B, m, k)*Opw(i, Ooff(A, B)+2*m, k, n) for m in range(Ocnt(A, B)) for k in range(18))
@table(OI(), 1, 1, 12)
def OC(i: Nat, A: Nat, B: Nat, n: Nat) -> Real:
    return OF(i, A, B, n)
def OR(i: Nat, A: Nat, B: Nat) -> Real:
    return sum(sum(abs(pcf(j, Ooff(A, B)+2*m))*Oer(i, j) for j in range(Gn()*47+1))*Ot(i+1)**(Ooff(A, B)+2*m) for m in range(Ocnt(A, B)))
@table(OI(), 1, 1)
def OE(i: Nat, A: Nat, B: Nat) -> Real:
    return OR(i, A, B)+sum(abs(OF(i, A, B, 12+n)) for n in range(48))+sum(abs(OC(i, A, B, n))*(choose(n, 3)*(1/OS(i))**3) for n in range(12))
@table(OI(), 1)
def Ow(i: Nat, A: Nat) -> Real:
    return sqrt(abs(OC(i, A, A, 0)))
@table(65, 64, 3, 12)
def Obw(S: Nat, s: Nat, c: Nat, n: Nat) -> Real:
    return (s/S)**n+c/2*n*(s/S)**(n-1)/S+real(c//2)*choose(n, 2)*(s/S)**(n-2)/S/S
assert (Ot(0) == 0 and all(0 <= pb(j) for j in range(Gn()*47+1))) and all(Ooff(A, B)+2*Ocnt(A, B) <= 26 and all((Ooff(A, B) <= e and (e-Ooff(A, B))%2 == 0 and e < Ooff(A, B)+2*Ocnt(A, B)) or all(pcf(j, e) == 0 for j in range(Gn()*47+1)) for e in range(25)) for A in range(1) for B in range(1)) and all(0 <= Ot(i) and 0 < OS(i) and all(0 < Ow(i, A) for A in range(1)) and all(psd(1, lambda A, B: sum(OC(i, A, B, n)*Obw(OS(i), s, c, n) for n in range(12))-(sum((OE(i, A, l)+OE(i, l, A))*Ow(i, A)/Ow(i, l)/2 for l in range(1)) if A == B else 0)) for s in range(OS(i)) for c in range(3)) for i in range(OI()))
# ---------- The upper bound ----------
def cut(d: Nat) -> Nat: ...
def occ(s: Nat, m: Nat) -> Nat: ...
def low(s: Nat, m: Nat) -> Nat: ...
def pos(s: Nat, m: Nat) -> Nat: ...
def ec(j: Nat) -> Nat: ...
def src(j: Nat, e: Nat) -> Nat: ...
def md(j: Nat, e: Nat) -> Nat: ...
def amp(s: Nat) -> Real: ...
def UL(d: Nat, f: Nat, m: Nat) -> Real: ...
def UK(f: Nat, x: Nat, y: Nat, m: Nat) -> Real: ...
def Ue() -> Real: ...
def Ud() -> Real: ...
def Us() -> Real: ...
def Ub() -> Real: ...
def UT() -> Real: ...
def wJ() -> Nat: ...
def ww(j: Nat) -> Real: ...
def wa(j: Nat) -> Real: ...
def wc(j: Nat) -> Real: ...
def wI() -> Nat: ...
def wt(j: Nat) -> Real: ...
@table(cut(0))
def fa(s: Nat) -> Real:
    return prod(factorial(occ(s, m)) for m in range(32))
FZ = sum(fa(s)*amp(s)*amp(s) for s in range(cut(0)))
assert 0 < FZ and cut(7) == 0 and all(cut(d) <= cut(0) for d in range(8)) and all(0 < sum((occ(s, m)-occ(r, m))+(occ(r, m)-occ(s, m)) for m in range(32)) for s in range(cut(0)) for r in range(s)) and all(md(j, e) < 32 and low(src(j, e), md(j, e)) == j and pos(src(j, e), md(j, e)) == e for j in range(cut(0)) for e in range(ec(j))) and all(occ(s, m) == 0 or (pos(s, m) < ec(low(s, m)) and src(low(s, m), pos(s, m)) == s and md(low(s, m), pos(s, m)) == m and all(occ(low(s, m), l) == occ(s, l)-(1 if l == m else 0) for l in range(32)) and all(cut(d) <= s or low(s, m) < cut(d+1) for d in range(7))) for s in range(cut(0)) for m in range(32))
@table(32, 27, 27)
def kin(f: Nat, x: Nat, y: Nat) -> Real:
    @table(cut(1))
    def A1(j: Nat) -> Real:
        return sum(UK(f, x, y, md(j, e))*occ(src(j, e), md(j, e))*amp(src(j, e)) if src(j, e) < cut(0) else 0 for e in range(ec(j)))
    def A2(j: Nat) -> Real:
        return sum(UK(f, x, y, md(j, e))*occ(src(j, e), md(j, e))*A1(src(j, e)) if src(j, e) < cut(1) else 0 for e in range(ec(j)))
    return sum(UK(f, x, y, m)*UK(f, x, y, m) for m in range(32))/4+(sum(fa(s)*A1(s)*A1(s) for s in range(min(cut(1), cut(1))))/FZ-sum(fa(s)*A2(s)*amp(s) for s in range(min(cut(2), cut(0))))/FZ)/2
def kn(f: Nat) -> Real:
    return sum(kin(f, x, y) for x in range(27) for y in range(27))
def res(f: Nat, X: Nat, Y: Nat, g: Nat) -> Real:
    return (real(1) if X == 14 and Y == 14 and g == f else 0)-sum(sum(sum(UL(d, g, m)*UK(f, x, y, m) for m in range(32)) if Y == y+2-d%3 else 0 for y in range(27)) if X == x+2-d//3 else 0 for x in range(27) for d in range(9))
assert Ue() <= 1/2 and all(kn(f) <= 1/400 and sum(abs(res(f, X, Y, g)) for X in range(29) for Y in range(29) for g in range(32)) <= Ue() for f in range(32))
def mxJ() -> Nat: ...
def mxc(j: Nat) -> Real: ...
def mxa(j: Nat) -> Real: ...
def mxd() -> Real: ...
def mxm(x: Real) -> Real:
    return sum(mxc(j)*exp(-mxa(j)*x) for j in range(mxJ()))
def mxf(x: Real) -> Real:
    return VV(UT(), x)-VV(0, x)
def mxg(x: Real) -> Real:
    return mxm(x)+mxd()
def mxs() -> Real: ...
def mxq() -> Real: ...
def mxn() -> Nat: ...
assert all(0 <= mxc(j) and 0 < mxa(j) for j in range(mxJ())) and (0 < mxs() and 1 < mxq() and mxf(0) <= mxg(mxs()) and all(mxf(gr(mxs(), mxq(), i)) <= mxg(gr(mxs(), mxq(), i)) and mxf(gr(mxs(), mxq(), i)*mxq()) <= (1+mxq())*mxg(gr(mxs(), mxq(), i))-mxq()*mxg(gr(mxs(), mxq(), i)/mxq()) for i in range(mxn()))) and 0 <= mxd() and mxf(gr(mxs(), mxq(), mxn())) <= mxd()
def myJ() -> Nat: ...
def myc(j: Nat) -> Real: ...
def mya(j: Nat) -> Real: ...
def myd() -> Real: ...
def mym(x: Real) -> Real:
    return sum(myc(j)*exp(-mya(j)*x) for j in range(myJ()))
def myg(x: Real) -> Real:
    return VV(0.0025, x)+myd()
def mys() -> Real: ...
def myq() -> Real: ...
def myn() -> Nat: ...
assert all(0 <= myc(j) and 0 < mya(j) for j in range(myJ())) and (0 < mys() and 1 < myq() and mym(0) <= myg(mys()) and all(mym(gr(mys(), myq(), i)) <= myg(gr(mys(), myq(), i)) and mym(gr(mys(), myq(), i)*myq()) <= (1+myq())*myg(gr(mys(), myq(), i))-myq()*myg(gr(mys(), myq(), i)/myq()) for i in range(myn()))) and mym(gr(mys(), myq(), myn())) <= myd()
def mzJ() -> Nat: ...
def mzc(j: Nat) -> Real: ...
def mza(j: Nat) -> Real: ...
def mzd() -> Real: ...
def mzm(x: Real) -> Real:
    return sum(mzc(j)*exp(-mza(j)*x) for j in range(mzJ()))
def mzf(x: Real) -> Real:
    return VV(0.012, x)-VV(0.0025, x)
def mzg(x: Real) -> Real:
    return mzm(x)+mzd()
def mzs() -> Real: ...
def mzq() -> Real: ...
def mzn() -> Nat: ...
assert all(0 <= mzc(j) and 0 < mza(j) for j in range(mzJ())) and (0 < mzs() and 1 < mzq() and mzf(0) <= mzg(mzs()) and all(mzf(gr(mzs(), mzq(), i)) <= mzg(gr(mzs(), mzq(), i)) and mzf(gr(mzs(), mzq(), i)*mzq()) <= (1+mzq())*mzg(gr(mzs(), mzq(), i))-mzq()*mzg(gr(mzs(), mzq(), i)/mzq()) for i in range(mzn()))) and 0 <= mzd() and mzf(gr(mzs(), mzq(), mzn())) <= mzd()
assert all(0 <= ww(j) and 0 < wa(j) for j in range(wJ())) and wt(0) <= 0 and 1000000 <= wt(wI()) and all(1 <= sum(ww(j)*exp(-wa(j)*max(abs(wt(i)-wc(j)), abs(wt(i+1)-wc(j)))**2) for j in range(wJ())) for i in range(wI()))
def UZ(d: Nat, f: Nat, m: Nat) -> Real:
    return UL(d, f, m) if d < 9 else 0
def lam(a: Nat, b: Nat, d: Nat, k: Nat, m: Nat) -> Real:
    return UZ(d//10, 2*a+k, m)-UZ(d%10, 2*b+k, m)
def jy(j: Nat) -> Nat:
    return 2 if j == 25 else j%5
@table(27, 18)
def sl(j: Nat, s: Nat) -> Nat:
    return min(s, 9)*10+9 if j == 26 else 10*s+(3*(s//3+2-j//5)+(s%3+2-jy(j)) if j//5 <= s//3+2 and s//3 <= j//5 and jy(j) <= s%3+2 and s%3 <= jy(j) else 9) if s < 9 else 99 if 5 <= j//5+s//3 and j//5+s//3 < 8 and 2 <= jy(j)+s%3 and jy(j)+s%3 < 5 else 81+s
@table(16, 16, 27, 2, 2)
def cov(a: Nat, b: Nat, z: Nat, i: Nat, j: Nat) -> Real:
    return sum(lam(a, b, sl(z, s), i, m)*lam(a, b, sl(z, s), j, m) for s in range(18) for m in range(32))
def sig(a: Nat, b: Nat, z: Nat) -> Real:
    return (min(cov(a, b, z, 0, 0), cov(a, b, z, 1, 1))-abs(cov(a, b, z, 0, 1)))/2
@table(48, 48)
def ff(a: Nat, b: Nat) -> Real:
    return factorial(a)*factorial(b)
def zw(A: Nat, w: Nat) -> Nat:
    return 12+5*(A%4//3) if w == 1 else 26
def wsf(A: Nat, B: Nat, E: Nat) -> Real:
    @table(2, 18, 2, 32)
    def lt(w: Nat, d: Nat, k: Nat, m: Nat) -> Real:
        return lam(A, B, sl(zw(A, w), d), k, m)
    def V0(w: Nat, z: Nat, p: Nat, j: Nat) -> Real:
        return amp(j)
    @table(2, 18, 2, cut(1))
    def V1(w: Nat, z: Nat, p: Nat, j: Nat) -> Real:
        return sum(lt(w, z, 1 if p <= 0 else 0, md(j, e))*occ(src(j, e), md(j, e))*V0(w, z, min(p, 0), src(j, e)) if src(j, e) < cut(0) else 0 for e in range(ec(j)))/(0+1-p if p <= 0 else p)
    @table(2, 18, 3, cut(2))
    def V2(w: Nat, z: Nat, p: Nat, j: Nat) -> Real:
        return sum(lt(w, z, 1 if p <= 1 else 0, md(j, e))*occ(src(j, e), md(j, e))*V1(w, z, min(p, 1), src(j, e)) if src(j, e) < cut(1) else 0 for e in range(ec(j)))/(1+1-p if p <= 1 else p)
    @table(2, 18, 4, cut(3))
    def V3(w: Nat, z: Nat, p: Nat, j: Nat) -> Real:
        return sum(lt(w, z, 1 if p <= 2 else 0, md(j, e))*occ(src(j, e), md(j, e))*V2(w, z, min(p, 2), src(j, e)) if src(j, e) < cut(2) else 0 for e in range(ec(j)))/(2+1-p if p <= 2 else p)
    @table(2, 18, 5, cut(4))
    def V4(w: Nat, z: Nat, p: Nat, j: Nat) -> Real:
        return sum(lt(w, z, 1 if p <= 3 else 0, md(j, e))*occ(src(j, e), md(j, e))*V3(w, z, min(p, 3), src(j, e)) if src(j, e) < cut(3) else 0 for e in range(ec(j)))/(3+1-p if p <= 3 else p)
    @table(2, 18, 6, cut(5))
    def V5(w: Nat, z: Nat, p: Nat, j: Nat) -> Real:
        return sum(lt(w, z, 1 if p <= 4 else 0, md(j, e))*occ(src(j, e), md(j, e))*V4(w, z, min(p, 4), src(j, e)) if src(j, e) < cut(4) else 0 for e in range(ec(j)))/(4+1-p if p <= 4 else p)
    @table(2, 18, 7, cut(6))
    def V6(w: Nat, z: Nat, p: Nat, j: Nat) -> Real:
        return sum(lt(w, z, 1 if p <= 5 else 0, md(j, e))*occ(src(j, e), md(j, e))*V5(w, z, min(p, 5), src(j, e)) if src(j, e) < cut(5) else 0 for e in range(ec(j)))/(5+1-p if p <= 5 else p)
    def VS(w: Nat, z: Nat, d: Nat, p: Nat, j: Nat) -> Real:
        return amp(j) if d == 0 else V1(w, z, p, j) if d == 1 else V2(w, z, p, j) if d == 2 else V3(w, z, p, j) if d == 3 else V4(w, z, p, j) if d == 4 else V5(w, z, p, j) if d == 5 else V6(w, z, p, j)
    @table(2, 18, 13, 13)
    def CQ(w: Nat, z: Nat, a: Nat, b: Nat) -> Real:
        return sum((sum(fa(s)*VS(w, z, p+q, p, s)*VS(w, z, (a-p)+(b-q), a-p, s) for s in range(min(cut(p+q), cut((a-p)+(b-q)))))/FZ if (a-p)+(b-q) < 7 else 0) if p <= a and q <= b else 0 for p in range(7) for q in range(7-p))
    def P0(z: Nat, a: Nat, b: Nat) -> Real:
        return real(1) if a+b == 0 else 0
    @table(2, 48, 48)
    def P1(z: Nat, a: Nat, b: Nat) -> Real:
        return sum(P0(z, a-i, b-j)*CQ(z, 0, i, j) if i <= a and j <= b else 0 for i in range(13) for j in range(13-i)) if a+b < 48 else 0
    @table(2, 48, 48)
    def P2(z: Nat, a: Nat, b: Nat) -> Real:
        return sum(P1(z, a-i, b-j)*CQ(z, 1, i, j) if i <= a and j <= b else 0 for i in range(13) for j in range(13-i)) if a+b < 48 else 0
    @table(2, 48, 48)
    def P3(z: Nat, a: Nat, b: Nat) -> Real:
        return sum(P2(z, a-i, b-j)*CQ(z, 2, i, j) if i <= a and j <= b else 0 for i in range(13) for j in range(13-i)) if a+b < 48 else 0
    @table(2, 48, 48)
    def P4(z: Nat, a: Nat, b: Nat) -> Real:
        return sum(P3(z, a-i, b-j)*CQ(z, 3, i, j) if i <= a and j <= b else 0 for i in range(13) for j in range(13-i)) if a+b < 48 else 0
    … (41 more lines like those above)
        return sum(P17(z, a-i, b-j)*CQ(z, 17, i, j) if i <= a and j <= b else 0 for i in range(13) for j in range(13-i)) if a+b < 48 else 0
    def nrm(z: Nat, r: Real) -> Real:
        return prod(sum(abs(CQ(z, s, a, b))*r**(a+b) for a in range(13) for b in range(13-a)) for s in range(18))
    @table(2)
    def err(z: Nat) -> Real:
        return 18*nrm(z, sqrt((Ub()+54)/(sig(A, B, zw(A, z))-1)))/dp(Ub(), 24)
    def gf(z: Nat, c: Nat, SA: Real, SB: Real, SC: Real, d: Real, t: Real, x: Real, y: Real) -> Real:
        @table(48)
        def dx(n: Nat) -> Real:
            return dp((SB*y-SC*x)/d, n)
        @table(48)
        def dw(n: Nat) -> Real:
            return dp((SB*x-SA*y)/d, n)
        @table(24)
        def da(n: Nat) -> Real:
            return dp(-SC/d/2, n)
        @table(24)
        def db(n: Nat) -> Real:
            return dp(-SA/d/2, n)
        @table(24)
        def dc(n: Nat) -> Real:
            return dp(SB/d, n)
        @table(48)
        def hx(n: Nat) -> Real:
            return sum(da(j)*dx(n-2*j) for j in range(n//2+1))
        @table(48)
        def hy(n: Nat) -> Real:
            return sum(db(j)*dw(n-2*j) for j in range(n//2+1))
        @table(48, 48)
        def hxy(i: Nat, j: Nat) -> Real:
            return hx(i)*hy(j)
        return exp(-(SC*x*x-2*SB*x*y+SA*y*y)/d/2)/(2*t*sqrt(d))*sum(((P18(z, a, 0) if c == 0 else P18(z, 0, a)) if b == 0 else 0)*(ff(a, b)*sum(dc(r)*hxy(a-r, b-r) for r in range(min(a, b)+1))) for a in range(48) for b in range(48-a))
    def gh(z: Nat, c: Nat, SA: Real, SB: Real, SC: Real, t: Real, x: Real, y: Real) -> Real:
        return gf(z, c, SA+1/(2*t), SB, SC+1/(2*t), (SA+1/(2*t))*(SC+1/(2*t))-SB**2, t, x, y)
    def ge(z: Nat, c: Nat, t: Real, x: Real) -> Real:
        return gh(z, c, cov(A, B, zw(A, z), 0, 0) if c == 0 else cov(A, B, zw(A, z), 1, 1), 0, 0, t, x, 0)
    def val(z: Nat, c: Nat, s: Real, u: Real) -> Real:
        return sum(ww(j)*(ge(z, c, wa(j), -(s*(u+wc(j))))+err(z)) for j in range(wJ()))+2*(1-(ge(z, c, 1/1000000000000, 0)-err(z)))
    def wall(c: Nat) -> Real:
        return val(c//4, c//2%2, 1 if c%2 == 0 else -1, (76.17 if c//2%2 == 0 else 65.96)-Ud())
    return sum(wall(c) if E == 0 else 2.5/Ud()**2*(real(2) if c == 4 else 1)*wall(c) for c in range(5))
@table(16, 2)
def ws(a: Nat, e: Nat) -> Real:
    return wsf(a, a//4*4+(a+1)%4, e)
assert 0.9999 <= Us() and Us() <= 1 and 0 < Ud() and Ud() <= 60 and 0 < Ub() and 0 < UT() and all((d < 6 or 2 <= f%8) or all(UL(d, f, m) == 0 for m in range(32)) for d in range(9) for f in range(32)) and all((j == 12 and b == a) or 15 <= sig(a, b, j) for a in range(16) for b in range(16) for j in range(27)) and all(Us()**2 <= 1-show(ws(a, 0)) for a in range(16))
def tf(T: Real, r: Real) -> Real:
    return cc*(exp(-(T*r**2)*T)/(T*r**2))
def dy(a: Nat, b: Nat, Y: Nat) -> Real:
    return real(a//4+48)-(4*Y+b//4)
def pvf(A: Nat, B: Nat) -> Real:
    @table(100, 2, 32)
    def lt(d: Nat, k: Nat, m: Nat) -> Real:
        return lam(A, B, d, k, m)
    def V0(z: Nat, p: Nat, j: Nat) -> Real:
        return amp(j)
    @table(100, 2, cut(1))
    def V1(z: Nat, p: Nat, j: Nat) -> Real:
        return sum(lt(z, 1 if p <= 0 else 0, md(j, e))*occ(src(j, e), md(j, e))*V0(z, min(p, 0), src(j, e)) if src(j, e) < cut(0) else 0 for e in range(ec(j)))/(0+1-p if p <= 0 else p)
    @table(100, 3, cut(2))
    def V2(z: Nat, p: Nat, j: Nat) -> Real:
        return sum(lt(z, 1 if p <= 1 else 0, md(j, e))*occ(src(j, e), md(j, e))*V1(z, min(p, 1), src(j, e)) if src(j, e) < cut(1) else 0 for e in range(ec(j)))/(1+1-p if p <= 1 else p)
    @table(100, 4, cut(3))
    def V3(z: Nat, p: Nat, j: Nat) -> Real:
        return sum(lt(z, 1 if p <= 2 else 0, md(j, e))*occ(src(j, e), md(j, e))*V2(z, min(p, 2), src(j, e)) if src(j, e) < cut(2) else 0 for e in range(ec(j)))/(2+1-p if p <= 2 else p)
    @table(100, 5, cut(4))
    def V4(z: Nat, p: Nat, j: Nat) -> Real:
        return sum(lt(z, 1 if p <= 3 else 0, md(j, e))*occ(src(j, e), md(j, e))*V3(z, min(p, 3), src(j, e)) if src(j, e) < cut(3) else 0 for e in range(ec(j)))/(3+1-p if p <= 3 else p)
    @table(100, 6, cut(5))
    def V5(z: Nat, p: Nat, j: Nat) -> Real:
        return sum(lt(z, 1 if p <= 4 else 0, md(j, e))*occ(src(j, e), md(j, e))*V4(z, min(p, 4), src(j, e)) if src(j, e) < cut(4) else 0 for e in range(ec(j)))/(4+1-p if p <= 4 else p)
    @table(100, 7, cut(6))
    def V6(z: Nat, p: Nat, j: Nat) -> Real:
        return sum(lt(z, 1 if p <= 5 else 0, md(j, e))*occ(src(j, e), md(j, e))*V5(z, min(p, 5), src(j, e)) if src(j, e) < cut(5) else 0 for e in range(ec(j)))/(5+1-p if p <= 5 else p)
    def VS(z: Nat, d: Nat, p: Nat, j: Nat) -> Real:
        return amp(j) if d == 0 else V1(z, p, j) if d == 1 else V2(z, p, j) if d == 2 else V3(z, p, j) if d == 3 else V4(z, p, j) if d == 4 else V5(z, p, j) if d == 5 else V6(z, p, j)
    @table(100, 13, 13)
    def CQ(z: Nat, a: Nat, b: Nat) -> Real:
        return sum((sum(fa(s)*VS(z, p+q, p, s)*VS(z, (a-p)+(b-q), a-p, s) for s in range(min(cut(p+q), cut((a-p)+(b-q)))))/FZ if (a-p)+(b-q) < 7 else 0) if p <= a and q <= b else 0 for p in range(7) for q in range(7-p))
    def P0(z: Nat, a: Nat, b: Nat) -> Real:
        return real(1) if a+b == 0 else 0
    @table(26, 48, 48)
    def P1(z: Nat, a: Nat, b: Nat) -> Real:
        return sum(P0(z, a-i, b-j)*CQ(sl(z, 0), i, j) if i <= a and j <= b else 0 for i in range(13) for j in range(13-i)) if a+b < 48 else 0
    @table(26, 48, 48)
    def P2(z: Nat, a: Nat, b: Nat) -> Real:
        return sum(P1(z, a-i, b-j)*CQ(sl(z, 1), i, j) if i <= a and j <= b else 0 for i in range(13) for j in range(13-i)) if a+b < 48 else 0
    @table(26, 48, 48)
    def P3(z: Nat, a: Nat, b: Nat) -> Real:
        return sum(P2(z, a-i, b-j)*CQ(sl(z, 2), i, j) if i <= a and j <= b else 0 for i in range(13) for j in range(13-i)) if a+b < 48 else 0
    @table(26, 48, 48)
    def P4(z: Nat, a: Nat, b: Nat) -> Real:
        return sum(P3(z, a-i, b-j)*CQ(sl(z, 3), i, j) if i <= a and j <= b else 0 for i in range(13) for j in range(13-i)) if a+b < 48 else 0
    … (41 more lines like those above)
        return sum(P17(z, a-i, b-j)*CQ(sl(z, 17), i, j) if i <= a and j <= b else 0 for i in range(13) for j in range(13-i)) if a+b < 48 else 0
    def nrm(z: Nat, r: Real) -> Real:
        return prod(sum(abs(CQ(sl(z, s), a, b))*r**(a+b) for a in range(13) for b in range(13-a)) for s in range(18))
    @table(26)
    def err(z: Nat) -> Real:
        return 18*nrm(z, sqrt((Ub()+54)/(sig(A, B, z)-1)))/dp(Ub(), 24)
    def gf(z: Nat, c: Nat, SA: Real, SB: Real, SC: Real, d: Real, t: Real, x: Real, y: Real) -> Real:
        @table(48)
        def dx(n: Nat) -> Real:
            return dp((SB*y-SC*x)/d, n)
        @table(48)
        def dw(n: Nat) -> Real:
            return dp((SB*x-SA*y)/d, n)
        @table(24)
        def da(n: Nat) -> Real:
            return dp(-SC/d/2, n)
        @table(24)
        def db(n: Nat) -> Real:
            return dp(-SA/d/2, n)
        @table(24)
        def dc(n: Nat) -> Real:
            return dp(SB/d, n)
        @table(48)
        def hx(n: Nat) -> Real:
            return sum(da(j)*dx(n-2*j) for j in range(n//2+1))
        @table(48)
        def hy(n: Nat) -> Real:
            return sum(db(j)*dw(n-2*j) for j in range(n//2+1))
        @table(48, 48)
        def hxy(i: Nat, j: Nat) -> Real:
            return hx(i)*hy(j)
        return exp(-(SC*x*x-2*SB*x*y+SA*y*y)/d/2)/(2*t*sqrt(d))*sum(P18(z, a, b)*(ff(a, b)*sum(dc(r)*hxy(a-r, b-r) for r in range(min(a, b)+1))) for a in range(48) for b in range(48-a))
    def gh(z: Nat, c: Nat, SA: Real, SB: Real, SC: Real, t: Real, x: Real, y: Real) -> Real:
        return gf(z, c, SA+1/(2*t), SB, SC+1/(2*t), (SA+1/(2*t))*(SC+1/(2*t))-SB**2, t, x, y)
    def ge(z: Nat, t: Real, x: Real, y: Real) -> Real:
        return gh(z, 0, cov(A, B, z, 0, 0), cov(A, B, z, 0, 1), cov(A, B, z, 1, 1), t, x, y)
    def term(X: Nat, Y: Nat, x: Real, y: Real) -> Real:
        return (0 if X == 12 and Y == 12 and B == A else (sum(mxc(j)*(ge(5*(X-10)+(Y-10), mxa(j), x, y)+min(err(5*(X-10)+(Y-10)), err(5*(X-10)+(Y-10))/4/mxa(j))) for j in range(mxJ()))+mxd())+cc*(nrm(5*(X-10)+(Y-10), 2)/4/UT()))-((sum(myc(j)*(ge(25, mya(j), x, y)-err(25)) for j in range(myJ()))-myd())-cc*0.0025*(1-Us()**2*Us()**2)) if 10 <= X and X < 15 and 10 <= Y and Y < 15 else tf(0.0025, sqrt(x**2+y**2)-202) if 1700 < sqrt(x**2+y**2) else (sum(mzc(j)*(ge(25, mza(j), x, y)+min(err(25), err(25)/4/mza(j))) for j in range(mzJ()))+mzd())+tf(0.012, sqrt(x**2+y**2)-202)
    return sum(term(X, Y, Us()*(76.18*(real(A%4+48)-(4*X+B%4))+38.09*dy(A, B, Y)), Us()*hh*dy(A, B, Y)) for X in range(25) for Y in range(25))
@table(16, 16)
def pv(a: Nat, b: Nat) -> Real:
    return pvf(a, b) if b <= a else 0
assert -0.02434683 <= 0 and show((sum(sum(1/(1-Ue())*kn(2*a+k)+Ue()*(1/100) for k in range(2))+ws(a, 1) for a in range(16))+(sum(pv(max(a, b), min(a, b)) for a in range(16) for b in range(16))+1/real(10)**7))/(32*Us()**2)+cc/2*(-399.9987*rp)) < -0.02434683
```

The certificate's arrays, by value or by size: Lt: 47; Lc: 47; Lcb: 47; Lz2: 2 × 47; Ll: 9; Ld2: 2 × 81 × 81 × 47; Lcd2: 2 × 25 × 25 × 47; Lce: 25 × 25; Lp = [0.00078125, 6.193197459659415e-07, 2.5e-11, 5e-08, 1.152921504606847e+18, -0.014424108088188005, 113049600.0]; bcs = 5.0; bcq = 1.00002; bcn = 846710; Gn = 47; Gw: 47; Gc: 47; bgs = 1e-08; bgq = 1.0003; bgn = 215696; YI = 213; Yt: 214; YS: 213; QI = 351; Qt: 352; QS: 351; OI = 463; Ot: 464; OS: 464; Yoff: 81 × 81; Ycnt: 81 × 81; Qoff: 26 × 26; Qcnt: 26 × 26; Ooff = [[0]]; Ocnt = [[13]]; cut = [17563, 8286, 2890, 936, 237, 33, 1, 0]; occ: 17563 × 32; low: 17563 × 32; pos: 17563 × 32; src: 17563 × 32; md: 17563 × 32; ec: 17563; amp: 17563; UL: 9 × 32 × 32; UK: 32 × 27 × 27 × 32; Ue = 1.1678941281718227e-05; Ud = 1.9; Us = 0.9999984249987597; Ub = 400.0; UT = 9.000000000000001e+49; mxJ = 43; mxc: 43; mxa: 43; mxd = 3e-11; mxs = 1e-62; mxq = 1.0003; mxn = 644820; myJ = 6; myc: 6; mya: 6; myd = 3.000000136609474e-11; mys = 0.0001; myq = 1.0001; myn = 322378; mzJ = 9; mzc: 9; mza: 9; mzd = 2.051898228699242e-10; mzs = 0.0001; mzq = 1.0002; mzn = 138168; wJ = 34; ww: 34; wa: 34; wc: 34; wI = 4199; wt: 4200.

The calls to `show` printed:

```text
[9.368273377545369709544510e-38 +/- 4.28e-63]
[1.118504319562726033490582e-37 +/- 5.00e-63]
[7.443806742448907746964523 +/- 2.64e-25]
[5.270460539875342416288782e-332 +/- 1.87e-358]
[-0.02499990737777758906883330 +/- 2.38e-27]
[2.207397857035199589874765e-6 +/- 7.09e-32]
[2.327571461867400762008653e-6 +/- 3.35e-31]
[2.711032764805743823682195e-6 +/- 4.21e-31]
[2.711029858281761050514348e-6 +/- 4.23e-33]
[3.146503908201781979422790e-6 +/- 1.10e-31]
[2.317965683651214928235233e-6 +/- 3.18e-31]
[2.747520177547620482827140e-6 +/- 4.79e-31]
[2.679589839791170676015920e-6 +/- 1.73e-31]
[3.122770462673028072496236e-6 +/- 1.80e-31]
[2.006358986296358816714877e-6 +/- 3.65e-31]
[2.131698121714441722139983e-6 +/- 2.82e-31]
[2.175226546215108896138538e-6 +/- 3.90e-31]
[2.845299165452380021317003e-6 +/- 8.81e-32]
[2.227350764028716279086722e-6 +/- 4.62e-31]
[2.140962822733001970017179e-6 +/- 2.68e-31]
[2.785859588579727325047616e-6 +/- 5.01e-31]
[-0.02434683488730079570707543 +/- 4.61e-27]
```

## Proof

Comments that start with `-->` or `/->` are Lean's own output: what is new in the first goal and its hypotheses before the next tactic, apart from very long entries. In them, … is a subterm that hasn't changed since that goal or hypothesis was last shown.

```lean
set_option autoImplicit false

/-! ## Polynomial growth and Gaussian moments -/
section
open MeasureTheory Finset Real
noncomputable section
namespace W
section
variable {E E' F : Type*} [NormedAddCommGroup E] [MeasurableSpace E] [NormedAddCommGroup E'] [MeasurableSpace E'] [NormedField F]
@[fun_prop] def PB (f : E → F) : Prop := StronglyMeasurable f ∧ ∃ C : ℝ, ∃ d : ℕ, 0 ≤ C ∧ ∀ x, ‖f x‖ ≤ C * (1+‖x‖)^d
variable {f g : E → F}
@[fun_prop] lemma PB.const (c : F) : PB fun _ : E => c := ⟨stronglyMeasurable_const, ‖c‖, 0, by simp⟩
@[fun_prop] lemma PB.mul (hf : PB f) (hg : PB g) : PB fun x => f x * g x := by
  obtain ⟨a, C, d, c, h⟩ := hf
  --> a : StronglyMeasurable f;  C : ℝ;  d : ℕ;  c : 0 ≤ C;  h : ∀ (x : E), ‖f x‖ ≤ C * (1 + ‖x‖) ^ d
  obtain ⟨b, C', d', c', h'⟩ := hg
  --> b : StronglyMeasurable g;  C' : ℝ;  d' : ℕ;  c' : 0 ≤ C';  h' : ∀ (x : E), ‖g x‖ ≤ C' * (1 + ‖x‖) ^ d'
  refine ⟨a.mul b, C*C', d+d', by positivity, fun x => ?_⟩
  --> x : E  ⊢ ‖(fun x => f x * g x) x‖ ≤ C * C' * (1 + ‖x‖) ^ (d + d')
  grw [norm_mul, h, h']; apply le_of_eq; /-> ⊢ C * (1 + ‖x‖) ^ d * (C' * (1 + ‖x‖) ^ d') = C * C' * (1 + ‖x‖) ^ (d + d') -/ ring
@[fun_prop] lemma PB.add (hf : PB f) (hg : PB g) : PB fun x => f x + g x := by
  obtain ⟨a, C, d, c, h⟩ := hf
  --> a : StronglyMeasurable f;  C : ℝ;  d : ℕ;  c : 0 ≤ C;  h : ∀ (x : E), ‖f x‖ ≤ C * (1 + ‖x‖) ^ d
  obtain ⟨b, C', d', c', h'⟩ := hg
  --> b : StronglyMeasurable g;  C' : ℝ;  d' : ℕ;  c' : 0 ≤ C';  h' : ∀ (x : E), ‖g x‖ ≤ C' * (1 + ‖x‖) ^ d'
  refine ⟨a.add b, C+C', d+d', by positivity, fun x => ?_⟩
  --> x : E  ⊢ ‖(fun x => f x + g x) x‖ ≤ (C + C') * (1 + ‖x‖) ^ (d + d')
  grw [norm_add_le, h, h', add_mul]; /-> ⊢ C * (1 + ‖x‖) ^ d + C' * (1 + ‖x‖) ^ d' ≤ C * (1 + ‖x‖) ^ (d + d') + C' * (1 + ‖x‖) ^ (d + d') -/ gcongr <;> simp
@[fun_prop] lemma PB.neg (hf : PB f) : PB fun x => -f x := by simpa using (PB.const (-1)).mul hf
@[fun_prop] lemma PB.sub (hf : PB f) (hg : PB g) : PB fun x => f x - g x := by
  simpa [sub_eq_add_neg] using hf.add hg.neg
@[fun_prop] lemma PB.div (hf : PB f) (c : F) : PB fun x => f x / c := by
  simpa [div_eq_mul_inv] using hf.mul (.const c⁻¹)
@[fun_prop] lemma PB.pow (hf : PB f) (n : ℕ) : PB fun x => f x ^ n := …  -- left out, as it's much like another proof
@[fun_prop] lemma PB.sum {ι : Type*} (s : Finset ι) {f : ι → E → F} (hf : ∀ i, PB (f i)) : PB fun x => ∑ i ∈ s, f i x := …  -- left out, as it's much like another proof
@[fun_prop] lemma PB.ofReal {f : E → ℝ} (hf : PB f) : PB fun x => (f x : ℂ) :=
  ⟨Complex.continuous_ofReal.comp_stronglyMeasurable hf.1, by simpa only [Complex.norm_real] using hf.2⟩
@[fun_prop] lemma PB.conj {f : E → ℂ} (hf : PB f) : PB fun x => (starRingEnd ℂ) (f x) :=
  ⟨Complex.continuous_conj.comp_stronglyMeasurable hf.1, by simpa only [Complex.norm_conj] using hf.2⟩
@[fun_prop] lemma PB.norm (hf : PB f) : PB fun x => ‖f x‖ :=
  ⟨hf.1.norm, by simpa only [norm_norm] using hf.2⟩
lemma PB.clm [NormedSpace ℝ E] [NormedSpace ℝ F] [OpensMeasurableSpace E] [SecondCountableTopology F] (L : E →L[ℝ] F) : PB fun x => L x :=
  ⟨L.continuous.stronglyMeasurable, ‖L‖, 1, norm_nonneg _, fun x => by grw [L.le_opNorm]; gcongr; /-> ⊢ ‖x‖ ≤ (1 + ‖x‖) ^ 1 -/ simp⟩
@[fun_prop] lemma PB.re : PB fun x : ℂ => x.re := PB.clm Complex.reCLM
@[fun_prop] lemma PB.im : PB fun x : ℂ => x.im := PB.clm Complex.imCLM
@[fun_prop] lemma PB.id : PB fun x : ℂ => x := PB.clm (.id ℝ ℂ)
end
section
variable {E E' F : Type*} [NormedAddCommGroup E] [MeasureSpace E] [NormedAddCommGroup E'] [MeasureSpace E'] [NormedField F]
def Mom (f : E → F) : Prop := AEStronglyMeasurable f ∧ ∀ d : ℕ, Integrable fun x => (1+‖x‖)^d * ‖f x‖
lemma Mom.int {f g : E → F} (hg : Mom g) (hf : PB f) : Integrable fun x => f x * g x := by
  obtain ⟨a, C, d, c, h⟩ := hf
  --> a : StronglyMeasurable f;  C : ℝ;  d : ℕ;  c : 0 ≤ C;  h : ∀ (x : E), ‖f x‖ ≤ C * (1 + ‖x‖) ^ d
  refine ((hg.2 d).const_mul C).mono' (a.aestronglyMeasurable.mul hg.1) (.of_forall fun x => ?_)
  --> x : E  ⊢ ‖f x * g x‖ ≤ C * ((1 + ‖x‖) ^ d * ‖g x‖)
  grw [norm_mul, h, mul_assoc]
lemma mom_of_gauss [OpensMeasurableSpace E] {f : E → F} (hf : AEStronglyMeasurable f) {c : ℝ} (m : ℝ) (hc : 0 < c)
    (hi : Integrable fun x : E => exp (-(c/2)*‖x‖^2)) (h : ∀ x, ‖f x‖ ≤ exp (-c*‖x‖^2+m*‖x‖)) : Mom f := by
  refine ⟨hf, fun d => (hi.const_mul (exp ((m+d)^2/(2*c)))).mono' (.mul (Continuous.aestronglyMeasurable (by fun_prop)) hf.norm) (.of_forall fun x => ?_)⟩
  --> d : ℕ;  x : E  ⊢ ‖(1 + ‖x‖) ^ d * ‖f x‖‖ ≤ rexp ((m + ↑d) ^ 2 / (2 * c)) * rexp (-(c / 2) * ‖x‖ ^ 2)
  rw [Real.norm_of_nonneg (by positivity), add_comm]
  --> ⊢ (‖x‖ + 1) ^ d * ‖f x‖ ≤ rexp ((m + ↑d) ^ 2 / (2 * c)) * rexp (-(c / 2) * ‖x‖ ^ 2)
  grw [h, add_one_le_exp]
  --> ⊢ rexp ‖x‖ ^ d * rexp (-c * ‖x‖ ^ 2 + m * ‖x‖) ≤ rexp ((m + ↑d) ^ 2 / (2 * c)) * rexp (-(c / 2) * ‖x‖ ^ 2)
  rw [← exp_nat_mul, ← exp_add, ← exp_add, exp_le_exp]
  --> ⊢ ↑d * ‖x‖ + (-c * ‖x‖ ^ 2 + m * ‖x‖) ≤ (m + ↑d) ^ 2 / (2 * c) + -(c / 2) * ‖x‖ ^ 2
  have : (m+d)*‖x‖-c/2*‖x‖^2 ≤ (m+d)^2/(2*c) := by
    rw [le_div_iff₀ (by positivity)]; /-> ⊢ ((m + ↑d) * ‖x‖ - c / 2 * ‖x‖ ^ 2) * (2 * c) ≤ (m + ↑d) ^ 2 -/ nlinarith [sq_nonneg (m+d-c*‖x‖)]
  linarith
end
lemma int_gauss {c : ℝ} (hc : 0 < c) : ∫ x : ℂ, exp (-c*‖x‖^2) = π/c := by
  rw [GaussianFourier.integral_rexp_neg_mul_sq_norm hc]; simp
lemma intb_gauss {c : ℝ} (hc : 0 < c) : Integrable fun x : ℂ => exp (-c*‖x‖^2) :=
  .of_integral_ne_zero (by rw [int_gauss hc]; positivity)

section
variable {K : Type*} [Field K] [CharZero K]
def dp (x : K) (n : ℕ) : K := x^n / (n.factorial : K)
def h1 (x b : K) (n : ℕ) : K := ∑ j ∈ range (n/2+1), dp b j * dp x (n-2*j)
def h2 (x y a b c : K) (m n : ℕ) : K := ∑ r ∈ range (min m n+1), dp c r * (h1 x a (m-r) * h1 y b (n-r))
def zx (f : ℕ → K) (n : ℤ) : K := if n < 0 then 0 else f n.toNat
lemma zx_nat (f : ℕ → K) {n : ℤ} (m : ℕ) (h : n = m) : zx f n = f m := by subst h; /-> ⊢ zx f ↑m = f m -/ simp [zx]
lemma zx_neg (f : ℕ → K) {n : ℤ} (h : n < 0) : zx f n = 0 := by simp [zx, h]
lemma dp_succ (x : K) (n : ℕ) : (n+1) * dp x (n+1) = x * dp x n := by
  have := Nat.cast_add_one_ne_zero (R := K) n
  --> this : ↑n + 1 ≠ 0
  simp only [dp, Nat.factorial_succ]; push_cast; field_simp; /-> ⊢ x ^ (n + 1) / ↑n.factorial = x * x ^ n / ↑n.factorial -/ ring
lemma dp_rec (x : K) (n : ℤ) : n * zx (dp x) n = x * zx (dp x) (n-1) := by
  rcases lt_trichotomy n 0 with h | rfl | h
  --> h : n < 0
  · rw [zx_neg _ h, zx_neg _ (by omega)]; /-> ⊢ ↑n * 0 = x * 0 -/ simp
  --> ⊢ ↑0 * zx (dp x) 0 = x * zx (dp x) (0 - 1)
  · simp [zx]
  --> h : 0 < n
  · obtain ⟨m, rfl⟩ : ∃ m : ℕ, n = m+1 := ⟨(n-1).toNat, by omega⟩
    --> ⊢ ↑(↑m + 1) * zx (dp x) (↑m + 1) = x * zx (dp x) (↑m + 1 - 1)
    rw [zx_nat _ (m+1) (by simp), zx_nat _ m (by simp), ← dp_succ]; /-> ⊢ ↑(↑m + 1) * dp x (m + 1) = (↑m + 1) * dp x (m + 1) -/ simp
lemma dp_sum (x : K) (N : ℕ) (F : ℤ → K) (h : F (N+1) = 0) :
    ∑ r ∈ range (N+1), r * dp x r * F r = x * ∑ r ∈ range (N+1), dp x r * F (r+1) := by
  rw [sum_range_succ', sum_range_succ _ N]; push_cast; /-> ⊢ ∑ x_1 ∈ range N, (↑x_1 + 1) * dp x (x_1 + 1) * F (↑x_1 + 1) + 0 * dp x 0 * F 0 = x * (∑ x_1 ∈ range N, dp x x_1 * F (↑x_1 + 1) + dp x N * F (↑N + 1)) -/ simp [h, dp_succ, mul_sum, ← mul_assoc]
lemma h1_z (x b : K) (N : ℕ) (n : ℤ) (h : n ≤ N) : zx (h1 x b) n = ∑ j ∈ range (N+1), dp b j * zx (dp x) (n-2*j) := by
  by_cases hn : n < 0
  --> hn : n < 0
  · rw [zx_neg _ hn, sum_eq_zero]; intro j _; /-> j : ℕ;  a✝ : j ∈ range (N + 1)  ⊢ dp b j * zx (dp x) (n - 2 * ↑j) = 0 -/ rw [zx_neg _ (by omega), mul_zero]
  --> hn : ¬n < 0
  rw [zx_nat _ n.toNat (by omega), h1]
  --> ⊢ ∑ j ∈ range (n.toNat / 2 + 1), dp b j * dp x (n.toNat - 2 * j) = …
  apply sum_subset_zero_on_sdiff (range_mono (by omega))
  --> ⊢ ∀ x_1 ∈ range (N + 1) \ range (n.toNat / 2 + 1), dp b x_1 * zx (dp x) (n - 2 * ↑x_1) = 0
  · intro j hj; simp only [mem_sdiff, mem_range] at hj; /-> j : ℕ;  hj : j < N + 1 ∧ ¬j < n.toNat / 2 + 1  ⊢ dp b j * zx (dp x) (n - 2 * ↑j) = 0 -/ rw [zx_neg _ (by omega), mul_zero]
  --> ⊢ ∀ x_1 ∈ range (n.toNat / 2 + 1), dp b x_1 * dp x (n.toNat - 2 * x_1) = dp b x_1 * zx (dp x) (n - 2 * ↑x_1)
  · intro j hj; rw [mem_range] at hj; /-> j : ℕ;  hj : j < n.toNat / 2 + 1  ⊢ dp b j * dp x (n.toNat - 2 * j) = dp b j * zx (dp x) (n - 2 * ↑j) -/ rw [zx_nat _ (n.toNat-2*j) (by omega)]
lemma h1_rec (x b : K) (n : ℤ) : n * zx (h1 x b) n = x * zx (h1 x b) (n-1) + 2*b*zx (h1 x b) (n-2) := by
  rw [h1_z x b n.toNat n (by omega), h1_z x b n.toNat _ (by omega), h1_z x b n.toNat _ (by omega)]
  --> ⊢ ↑n * ∑ j ∈ range (n.toNat + 1), dp b j * zx (dp x) (n - 2 * ↑j) = x * ∑ j ∈ range (n.toNat + 1), dp b j * zx (dp x) (n - 1 - 2 * ↑j) + 2 * b * ∑ j ∈ range (n.toNat + 1), dp b j * zx (dp x) (n - 2 - 2 * ↑j)
  have := dp_sum b n.toNat (fun j => zx (dp x) (n-2*j)) (zx_neg _ (by omega))
  --> this : ∑ r ∈ range (n.toNat + 1), ↑r * dp b r * zx (dp x) (n - 2 * ↑r) = b * ∑ r ∈ range (n.toNat + 1), dp b r * zx (dp x) (n - 2 * (↑r + 1))
  simp only [show ∀ j : ℤ, n-2*(j+1) = n-2-2*j by omega] at this
  --> this : … = b * ∑ x_1 ∈ range (n.toNat + 1), dp b x_1 * zx (dp x) (n - 2 - 2 * ↑x_1)
  rw [mul_assoc, ← this]; simp only [mul_sum, ← sum_add_distrib]
  --> ⊢ ∑ i ∈ range (n.toNat + 1), ↑n * (dp b i * zx (dp x) (n - 2 * ↑i)) = ∑ x_1 ∈ range (n.toNat + 1), (x * (dp b x_1 * zx (dp x) (n - 1 - 2 * ↑x_1)) + 2 * (↑x_1 * dp b x_1 * zx (dp x) (n - 2 * ↑x_1)))
  refine sum_congr rfl fun j _ => ?_
  --> j : ℕ;  x✝ : j ∈ range (n.toNat + 1)
  --> ⊢ ↑n * (dp b j * zx (dp x) (n - 2 * ↑j)) = x * (dp b j * zx (dp x) (n - 1 - 2 * ↑j)) + 2 * (↑j * dp b j * zx (dp x) (n - 2 * ↑j))
  have := dp_rec x (n-2*j); push_cast at this
  --> this : (↑n - 2 * ↑j) * zx (dp x) (n - 2 * ↑j) = x * zx (dp x) (n - 2 * ↑j - 1)
  rw [sub_right_comm n 1]; /-> ⊢ … = x * (dp b j * zx (dp x) (n - 2 * ↑j - 1)) + … -/ linear_combination dp b j * this
def h2z (x y a b c : K) (N : ℕ) (m n : ℤ) : K := ∑ r ∈ range (N+1), dp c r * (zx (h1 x a) (m-r) * zx (h1 y b) (n-r))
lemma h2z_eq (x y a b c : K) (N m n : ℕ) (h : m ≤ N) : h2 x y a b c m n = h2z x y a b c N m n := by
  apply sum_subset_zero_on_sdiff (range_mono (by omega))
  --> ⊢ ∀ x_1 ∈ range (N + 1) \ range (min m n + 1), dp c x_1 * (zx (h1 x a) (↑m - ↑x_1) * zx (h1 y b) (↑n - ↑x_1)) = 0
  · intro j hj; simp only [mem_sdiff, mem_range] at hj
    --> j : ℕ;  hj : j < N + 1 ∧ ¬j < min m n + 1
    --> ⊢ dp c j * (zx (h1 x a) (↑m - ↑j) * zx (h1 y b) (↑n - ↑j)) = 0
    obtain h | h : (m:ℤ)-j < 0 ∨ (n:ℤ)-j < 0 := by omega
    all_goals simp [zx_neg _ h]
  --> ⊢ ∀ x_1 ∈ range (min m n + 1), dp c x_1 * (h1 x a (m - x_1) * h1 y b (n - x_1)) = dp c x_1 * (zx (h1 x a) (↑m - ↑x_1) * zx (h1 y b) (↑n - ↑x_1))
  · intro j hj; rw [mem_range] at hj; /-> j : ℕ;  hj : j < min m n + 1  ⊢ dp c j * (h1 x a (m - j) * h1 y b (n - j)) = dp c j * (zx (h1 x a) (↑m - ↑j) * zx (h1 y b) (↑n - ↑j)) -/ rw [zx_nat _ (m-j) (by omega), zx_nat _ (n-j) (by omega)]
lemma h2z_rec (x y a b c : K) (N : ℕ) (m n : ℤ) (h : m < N) : (m+1) * h2z x y a b c N (m+1) n =
    x * h2z x y a b c N m n + 2*a*h2z x y a b c N (m-1) n + c * h2z x y a b c N m (n-1) := by
  have := dp_sum c N (fun r => zx (h1 x a) (m+1-r) * zx (h1 y b) (n-r)) (by rw [zx_neg _ (by omega), zero_mul])
  --> this : ∑ r ∈ range (N + 1), ↑r * dp c r * (zx (h1 x a) (m + 1 - ↑r) * zx (h1 y b) (n - ↑r)) = c * ∑ r ∈ range (N + 1), dp c r * (zx (h1 x a) (m + 1 - (↑r + 1)) * zx (h1 y b) (n - (↑r + 1)))
  simp only [show ∀ n j : ℤ, n-(j+1) = n-1-j by omega, add_sub_cancel_right] at this
  --> this : … = c * ∑ x_1 ∈ range (N + 1), dp c x_1 * (zx (h1 x a) (m - ↑x_1) * zx (h1 y b) (n - 1 - ↑x_1))
  unfold h2z
  --> ⊢ (↑m + 1) * ∑ r ∈ range (N + 1), dp c r * (zx (h1 x a) (m + 1 - ↑r) * zx (h1 y b) (n - ↑r)) = x * ∑ r ∈ range (N + 1), dp c r * (zx (h1 x a) (m - ↑r) * zx (h1 y b) (n - ↑r)) + 2 * a * ∑ r ∈ range (N + 1), dp c r * (zx (h1 x a) (m - 1 - ↑r) * zx (h1 y b) (n - ↑r)) + c * ∑ r ∈ range (N + 1), dp c r * (zx (h1 x a) (m - ↑r) * zx (h1 y b) (n - 1 - ↑r))
  rw [← this]; simp only [mul_sum, ← sum_add_distrib]
  --> ⊢ ∑ i ∈ range (N + 1), (↑m + 1) * (dp c i * (zx (h1 x a) (m + 1 - ↑i) * zx (h1 y b) (n - ↑i))) = ∑ x_1 ∈ range (N + 1), (x * (dp c x_1 * (zx (h1 x a) (m - ↑x_1) * zx (h1 y b) (n - ↑x_1))) + 2 * a * (dp c x_1 * (zx (h1 x a) (m - 1 - ↑x_1) * zx (h1 y b) (n - ↑x_1))) + ↑x_1 * dp c x_1 * (zx (h1 x a) (m + 1 - ↑x_1) * zx (h1 y b) (n - ↑x_1)))
  refine sum_congr rfl fun j _ => ?_
  --> j : ℕ;  x✝ : j ∈ range (N + 1)
  --> ⊢ (↑m + 1) * (dp c j * (zx (h1 x a) (m + 1 - ↑j) * zx (h1 y b) (n - ↑j))) = x * (dp c j * (zx (h1 x a) (m - ↑j) * zx (h1 y b) (n - ↑j))) + 2 * a * (dp c j * (zx (h1 x a) (m - 1 - ↑j) * zx (h1 y b) (n - ↑j))) + ↑j * dp c j * (zx (h1 x a) (m + 1 - ↑j) * zx (h1 y b) (n - ↑j))
  have := h1_rec x a (m+1-j); push_cast at this
  --> this : (↑m + 1 - ↑j) * zx (h1 x a) (m + 1 - ↑j) = x * zx (h1 x a) (m + 1 - ↑j - 1) + 2 * a * zx (h1 x a) (m + 1 - ↑j - 2)
  rw [show m+1-j-1 = m-j by ring, show m+1-j-2 = m-1-j by ring] at this
  --> this : (↑m + 1 - ↑j) * zx (h1 x a) (m + 1 - ↑j) = x * zx (h1 x a) (m - ↑j) + 2 * a * zx (h1 x a) (m - 1 - ↑j)
  linear_combination dp c j * zx (h1 y b) (n-j) * this
def H2 (x y a b c : K) (m n : ℕ) : K := m.factorial * n.factorial * h2 x y a b c m n
lemma H2_symm (x y a b c : K) (m n : ℕ) : H2 x y a b c m n = H2 y x b a c n m := by
  simp only [H2, h2, min_comm, mul_comm]
lemma H2_rec (x y a b c : K) (m n : ℕ) : H2 x y a b c (m+1) n =
    x * H2 x y a b c m n + 2*a*(m*H2 x y a b c (m-1) n) + c*(n*H2 x y a b c m (n-1)) := by
  have e1 : m*H2 x y a b c (m-1) n = m.factorial * n.factorial * h2z x y a b c (m+1) (m-1) n := by
    rcases m with _ | m
    --> ⊢ ↑0 * H2 x y a b c (0 - 1) n = ↑(Nat.factorial 0) * ↑n.factorial * h2z x y a b c (0 + 1) (↑0 - 1) ↑n
    · simp [h2z, fun r : ℕ => zx_neg (h1 x a) (show -1-(r:ℤ) < 0 by omega)]
    --> ⊢ ↑(m + 1) * H2 x y a b c (m + 1 - 1) n = ↑(m + 1).factorial * ↑n.factorial * h2z x y a b c (m + 1 + 1) (↑(m + 1) - 1) ↑n
    · simp [H2, Nat.factorial_succ, h2z_eq x y a b c (m+1+1) m n (by omega), mul_assoc]
  have e2 : n*H2 x y a b c m (n-1) = m.factorial * n.factorial * h2z x y a b c (m+1) m (n-1) := by
    rcases n with _ | n
    --> e1 : ↑m * H2 x y a b c (m - 1) 0 = ↑m.factorial * ↑(Nat.factorial 0) * h2z x y a b c (m + 1) (↑m - 1) ↑0
    --> ⊢ ↑0 * H2 x y a b c m (0 - 1) = ↑m.factorial * ↑(Nat.factorial 0) * h2z x y a b c (m + 1) (↑m) (↑0 - 1)
    · simp [h2z, fun r : ℕ => zx_neg (h1 y b) (show -1-(r:ℤ) < 0 by omega)]
    --> e1 : ↑m * H2 x y a b c (m - 1) (n + 1) = ↑m.factorial * ↑(n + 1).factorial * h2z x y a b c (m + 1) (↑m - 1) ↑(n + 1)
    --> ⊢ ↑(n + 1) * H2 x y a b c m (n + 1 - 1) = ↑m.factorial * ↑(n + 1).factorial * h2z x y a b c (m + 1) (↑m) (↑(n + 1) - 1)
    · simp [H2, Nat.factorial_succ, h2z_eq x y a b c (m+1) m n (by omega)]; /-> ⊢ (↑n + 1) * (↑m.factorial * ↑n.factorial * h2z x y a b c (m + 1) ↑m ↑n) = ↑m.factorial * ((↑n + 1) * ↑n.factorial) * h2z x y a b c (m + 1) ↑m ↑n -/ ring
  rw [e1, e2, H2, H2, h2z_eq x y a b c (m+1) _ n le_rfl, h2z_eq x y a b c (m+1) m n (by omega), Nat.factorial_succ]
  --> ⊢ ↑((m + 1) * m.factorial) * ↑n.factorial * h2z x y a b c (m + 1) ↑(m + 1) ↑n = x * (↑m.factorial * ↑n.factorial * h2z x y a b c (m + 1) ↑m ↑n) + 2 * a * (↑m.factorial * ↑n.factorial * h2z x y a b c (m + 1) (↑m - 1) ↑n) + c * (↑m.factorial * ↑n.factorial * h2z x y a b c (m + 1) (↑m) (↑n - 1))
  have := h2z_rec x y a b c (m+1) m n (by omega)
  --> this : (↑↑m + 1) * h2z x y a b c (m + 1) (↑m + 1) ↑n = x * h2z x y a b c (m + 1) ↑m ↑n + 2 * a * h2z x y a b c (m + 1) (↑m - 1) ↑n + c * h2z x y a b c (m + 1) (↑m) (↑n - 1)
  push_cast at *
  --> this : (↑m + 1) * h2z x y a b c (m + 1) (↑m + 1) ↑n = …
  --> ⊢ (↑m + 1) * ↑m.factorial * ↑n.factorial * h2z x y a b c (m + 1) (↑m + 1) ↑n = …
  linear_combination m.factorial * n.factorial * this
lemma H2_unique (x y a b c : K) (I : ℕ → ℕ → K)
    (e1 : ∀ m n, I (m+1) n = x * I m n + 2*a*(m*I (m-1) n) + c*(n*I m (n-1)))
    (e2 : ∀ n, I 0 (n+1) = y * I 0 n + 2*b*(n*I 0 (n-1))) (m n : ℕ) : I m n = I 0 0 * H2 x y a b c m n := by
  induction m using Nat.strong_induction_on generalizing n with | _ m ih =>
  --> ih : ∀ m_1 < m, ∀ (n : ℕ), I m_1 n = I 0 0 * H2 x y a b c m_1 n
  rcases m with _ | m
  --> ih : ∀ m < 0, ∀ (n : ℕ), I m n = I 0 0 * H2 x y a b c m n  ⊢ I 0 n = I 0 0 * H2 x y a b c 0 n
  · induction n using Nat.strong_induction_on with | _ n ih =>
    --> ih : ∀ m < n, I 0 m = I 0 0 * H2 x y a b c 0 m
    rcases n with _ | n
    --> ih : ∀ m < 0, I 0 m = I 0 0 * H2 x y a b c 0 m  ⊢ I 0 0 = I 0 0 * H2 x y a b c 0 0
    · simp [H2, h2, h1, dp]
    --> ih : ∀ m < n + 1, I 0 m = I 0 0 * H2 x y a b c 0 m  ⊢ I 0 (n + 1) = I 0 0 * H2 x y a b c 0 (n + 1)
    · rw [e2, ih n (by omega), ih (n-1) (by omega)]; simp only [H2_symm x y a b, H2_rec]; push_cast; /-> ⊢ y * (I 0 0 * H2 y x b a c n 0) + 2 * b * (↑n * (I 0 0 * H2 y x b a c (n - 1) 0)) = I 0 0 * (y * H2 y x b a c n 0 + 2 * b * (↑n * H2 y x b a c (n - 1) 0) + c * (0 * H2 y x b a c n 0)) -/ ring
  --> ih : ∀ m_1 < m + 1, ∀ (n : ℕ), I m_1 n = I 0 0 * H2 x y a b c m_1 n
  --> ⊢ I (m + 1) n = I 0 0 * H2 x y a b c (m + 1) n
  · rw [e1, ih m (by omega), ih m (by omega), ih (m-1) (by omega), H2_rec]; /-> ⊢ x * (I 0 0 * H2 x y a b c m n) + 2 * a * (↑m * (I 0 0 * H2 x y a b c (m - 1) n)) + c * (↑n * (I 0 0 * H2 x y a b c m (n - 1))) = I 0 0 * (x * H2 x y a b c m n + 2 * a * (↑m * H2 x y a b c (m - 1) n) + c * (↑n * H2 x y a b c m (n - 1))) -/ ring
end

def qf (A B C : ℝ) (u v : ℂ) (k : ℂ) : ℂ := Complex.exp ((-(A*k.re^2+2*B*k.re*k.im+C*k.im^2)/2 : ℝ) + u*k.re+v*k.im)
def cv (A B C : ℝ) (a b c d : ℂ) : ℂ := (C*a*c - B*(a*d+b*c) + A*b*d)/(A*C-B^2)
section
variable {A B C : ℝ} (hA : 0 < A) (hD : 0 < A*C-B^2)
include hA hD
lemma qf_mom (u v : ℂ) : Mom (qf A B C u v) := by
  have hC : 0 < C := by nlinarith [sq_nonneg B]
  have hc : 0 < (A*C-B^2)/(A+C)/2 := by positivity
  refine mom_of_gauss (Continuous.aestronglyMeasurable (by unfold qf; fun_prop)) (|u.re|+|v.re|) hc (intb_gauss (half_pos hc)) fun k => ?_
  --> k : ℂ
  --> ⊢ ‖qf A B C u v k‖ ≤ rexp (-((A * C - B ^ 2) / (A + C) / 2) * ‖k‖ ^ 2 + (|u.re| + |v.re|) * ‖k‖)
  simp only [qf, Complex.norm_exp, exp_le_exp, Complex.add_re, Complex.ofReal_re, Complex.re_mul_ofReal]
  --> ⊢ -(A * k.re ^ 2 + 2 * B * k.re * k.im + C * k.im ^ 2) / 2 + u.re * k.re + v.re * k.im ≤ … + (|u.re| + |v.re|) * ‖k‖
  have a : u.re*k.re ≤ |u.re| * ‖k‖ := (le_abs_self _).trans (by grw [abs_mul, k.abs_re_le_norm])
  have b : v.re*k.im ≤ |v.re| * ‖k‖ := (le_abs_self _).trans (by grw [abs_mul, k.abs_im_le_norm])
  have : (A*C-B^2)/(A+C)*‖k‖^2 ≤ A*k.re^2+2*B*k.re*k.im+C*k.im^2 := by
    rw [div_mul_eq_mul_div, div_le_iff₀ (by positivity), Complex.sq_norm, Complex.normSq_apply]
    --> ⊢ (A * C - B ^ 2) * (k.re * k.re + k.im * k.im) ≤ (A * k.re ^ 2 + 2 * B * k.re * k.im + C * k.im ^ 2) * (A + C)
    nlinarith only [sq_nonneg (A*k.re+B*k.im), sq_nonneg (B*k.re+C*k.im)]
  linarith
lemma qf_int (u v : ℂ) : ∫ k, qf A B C u v k = (2*π/√(A*C-B^2) : ℝ) * Complex.exp (cv A B C u v u v/2) := by
  have hC : 0 < C := by nlinarith [sq_nonneg B]
  have c0 : (C:ℂ) ≠ 0 := mod_cast hC.ne'
  have d0 : (A*C-B^2:ℂ) ≠ 0 := mod_cast hD.ne'
  have i : Integrable (qf A B C u v) := by simpa using (qf_mom hA hD u v).int (.const 1)
  have m := Complex.volume_preserving_equiv_real_prod.symm
  --> m : MeasurePreserving (⇑Complex.measurableEquivRealProd.symm) volume volume
  have g (b : ℝ) (hb : 0 < b) (c d : ℂ) : ∫ x : ℝ, Complex.exp (-b*x^2+c*x+d) = √(π/b) * Complex.exp (d+c^2/(4*b)) := by
    rw [integral_cexp_quadratic (by simpa), sqrt_eq_rpow, Complex.ofReal_cpow (by positivity)]; /-> ⊢ (↑π / - -↑b) ^ (1 / 2) * Complex.exp (d - c ^ 2 / (4 * -↑b)) = ↑(π / b) ^ ↑(1 / 2) * Complex.exp (d + c ^ 2 / (4 * ↑b)) -/ simp [div_neg]
  rw [← m.integral_comp', Measure.volume_eq_prod, integral_prod _ (by exact m.integrable_comp_of_integrable i)]
  --> ⊢ ∫ (x : ℝ) (y : ℝ), qf A B C u v (Complex.measurableEquivRealProd.symm (x, y)) = …
  have (x : ℝ) : ∫ y : ℝ, qf A B C u v (Complex.measurableEquivRealProd.symm (x,y)) =
      √(π/(C/2)) * Complex.exp (-((A*C-B^2)/C/2:ℝ)*x^2+(u-B*v/C)*x+v^2/2/C) := by
    convert g (C/2) (by positivity) (v-B*x) (-A*x^2/2+u*x) using 2
    --> ⊢ (fun y => …) = fun x_1 => Complex.exp (-↑(C / 2) * ↑x_1 ^ 2 + (v - ↑B * ↑x) * ↑x_1 + (-↑A * ↑x ^ 2 / 2 + u * ↑x))
    · ext1 y; unfold qf; congr 1; simp; /-> y : ℝ  ⊢ (-(↑C * ↑y ^ 2) + (-(2 * ↑B * ↑x * ↑y) + -(↑A * ↑x ^ 2))) / 2 + u * ↑x + v * ↑y = -(↑C / 2 * ↑y ^ 2) + (v - ↑B * ↑x) * ↑y + (-(↑A * ↑x ^ 2) / 2 + u * ↑x) -/ ring
    --> ⊢ … = Complex.exp (-↑A * ↑x ^ 2 / 2 + u * ↑x + (v - ↑B * ↑x) ^ 2 / (4 * ↑(C / 2)))
    · congr 1; push_cast; field_simp; /-> ⊢ (↑x * (-((↑A * ↑C - ↑B ^ 2) * ↑x) + 2 * (↑C * u - ↑B * v)) + v ^ 2) * 4 = ↑C * ↑x * (-(↑A * ↑x) + 2 * u) * 4 + 2 ^ 2 * (v - ↑B * ↑x) ^ 2 -/ ring
  simp only [this]
  --> ⊢ ∫ (x : ℝ), ↑√(π / (C / 2)) * Complex.exp (-↑((A * C - B ^ 2) / C / 2) * ↑x ^ 2 + (u - ↑B * v / ↑C) * ↑x + v ^ 2 / 2 / ↑C) = …
  rw [integral_const_mul, g _ (by positivity), ← mul_assoc]
  --> ⊢ ↑√(π / (C / 2)) * ↑√(π / ((A * C - B ^ 2) / C / 2)) * Complex.exp (v ^ 2 / 2 / ↑C + (u - ↑B * v / ↑C) ^ 2 / (4 * ↑((A * C - B ^ 2) / C / 2))) = …
  congr 1
  --> ⊢ ↑√(π / (C / 2)) * ↑√(π / ((A * C - B ^ 2) / C / 2)) = ↑(2 * π / √(A * C - B ^ 2))
  · norm_cast
    --> ⊢ √(π / (C / 2)) * √(π / ((A * C - B ^ 2) / C / 2)) = 2 * π / √(A * C - B ^ 2)
    rw [← sq_eq_sq₀ (by positivity) (by positivity), mul_pow, div_pow, sq_sqrt, sq_sqrt, sq_sqrt]
    --> ⊢ π / (C / 2) * (π / ((A * C - B ^ 2) / C / 2)) = (2 * π) ^ 2 / (A * C - B ^ 2)
    · generalize A*C-B^2 = D at hD; /-> D : ℝ;  hD : 0 < D  ⊢ π / (C / 2) * (π / (D / C / 2)) = (2 * π) ^ 2 / D -/ field_simp
    --> ⊢ 0 ≤ A * C - B ^ 2
    all_goals positivity
  --> ⊢ … = Complex.exp (cv A B C u v u v / 2)
  · congr 1; unfold cv; push_cast
    --> ⊢ v ^ 2 / 2 / ↑C + (u - ↑B * v / ↑C) ^ 2 / (4 * ((↑A * ↑C - ↑B ^ 2) / ↑C / 2)) = (↑C * u * u - ↑B * (u * v + v * u) + ↑A * v * v) / (↑A * ↑C - ↑B ^ 2) / 2
    generalize h : (A*C-B^2:ℂ) = D at d0
    --> D : ℂ;  h : ↑A * ↑C - ↑B ^ 2 = D;  d0 : D ≠ 0
    --> ⊢ v ^ 2 / 2 / ↑C + (u - ↑B * v / ↑C) ^ 2 / (4 * (D / ↑C / 2)) = … / D / 2
    field_simp; subst h; /-> d0 : ↑A * ↑C - ↑B ^ 2 ≠ 0  ⊢ v ^ 2 * 4 * (↑A * ↑C - ↑B ^ 2) + 2 ^ 2 * (↑C * u - v * ↑B) ^ 2 = ↑C * 4 * (u * (↑C * u - v * ↑B * (1 + 1)) + v ^ 2 * ↑A) -/ ring
lemma qf_rec (u v a b c d : ℂ) (I : ℕ → ℕ → ℂ)
    (hI : ∀ m n, I m n = ∫ k : ℂ, (a*k.re+b*k.im)^m*(c*k.re+d*k.im)^n*qf A B C u v k) (m n : ℕ) :
    I (m+1) n = cv A B C a b u v * I m n + cv A B C a b a b*(m*I (m-1) n) + cv A B C a b c d*(n*I m (n-1)) := by
  have d0 : (A*C-B^2:ℂ) ≠ 0 := mod_cast hD.ne'
  let M (m n : ℕ) (k : ℂ) := (a*k.re+b*k.im)^m*(c*k.re+d*k.im)^n
  have mo := qf_mom hA hD u v
  --> mo : Mom (qf A B C u v)
  have i (m n : ℕ) : Integrable fun k => M m n k * qf A B C u v k := mo.int (by fun_prop)
  let q (w k : ℂ) : ℂ := w.re*(u-A*k.re-B*k.im)+w.im*(v-B*k.re-C*k.im)
  have j (w : ℂ) : Integrable fun k => M m n k * (q w k * qf A B C u v k) := by
    simp only [← mul_assoc]; /-> ⊢ Integrable (fun k => M m n k * q w k * qf A B C u v k) volume -/ exact mo.int (by fun_prop)
  have key (w : ℂ) : ∫ k, M m n k * (q w k * qf A B C u v k) = -((a*w.re+b*w.im)*m*I (m-1) n + (c*w.re+d*w.im)*n*I m (n-1)) := by
    have l (x y : ℂ) : HasDerivAt (fun t : ℝ => x+t*y) y 0 := by
      simpa using (((hasDerivAt_id (0:ℝ)).ofReal_comp).mul_const y).const_add x
    have := integral_bilinear_hasLineDerivAt_right_eq_neg_left_of_integrable (μ := volume) (B := ContinuousLinearMap.mul ℝ ℂ)
      (f := M m n) (g := qf A B C u v) (f' := fun k => (a*w.re+b*w.im)*m*M (m-1) n k + (c*w.re+d*w.im)*n*M m (n-1) k)
      (g' := fun k => q w k * qf A B C u v k) (v := w) (mo.int (by fun_prop)) (j w) (i m n) ?_ ?_
    --> this : ∫ (x : ℂ), ((ContinuousLinearMap.mul ℝ ℂ) (M m n x)) (q w x * qf A B C u v x) = -∫ (x : ℂ), ((ContinuousLinearMap.mul ℝ ℂ) ((a * ↑w.re + b * ↑w.im) * ↑m * M (m - 1) n x + (c * ↑w.re + d * ↑w.im) * ↑n * M m (n - 1) x)) (qf A B C u v x)
    · refine this.trans ?_
      --> ⊢ -∫ (x : ℂ), ((ContinuousLinearMap.mul ℝ ℂ) ((a * ↑w.re + b * ↑w.im) * ↑m * M (m - 1) n x + (c * ↑w.re + d * ↑w.im) * ↑n * M m (n - 1) x)) (qf A B C u v x) = …
      rw [hI, hI, ← integral_const_mul, ← integral_const_mul, ← integral_add ((i _ _).const_mul _) ((i _ _).const_mul _)]
      --> ⊢ … = -∫ (a_1 : ℂ), (a * ↑w.re + b * ↑w.im) * ↑m * (M (m - 1) n a_1 * qf A B C u v a_1) + (c * ↑w.re + d * ↑w.im) * ↑n * (M m (n - 1) a_1 * qf A B C u v a_1)
      congr 2; ext1 k; simp only [ContinuousLinearMap.mul_apply']; /-> k : ℂ  ⊢ ((a * ↑w.re + b * ↑w.im) * ↑m * M (m - 1) n k + (c * ↑w.re + d * ↑w.im) * ↑n * M m (n - 1) k) * qf A B C u v k = (a * ↑w.re + b * ↑w.im) * ↑m * (M (m - 1) n k * qf A B C u v k) + (c * ↑w.re + d * ↑w.im) * ↑n * (M m (n - 1) k * qf A B C u v k) -/ ring
    --> ⊢ ∀ x ∈ tsupport (qf A B C u v), HasLineDerivAt ℝ (M m n) ((a * ↑w.re + b * ↑w.im) * ↑m * M (m - 1) n x + (c * ↑w.re + d * ↑w.im) * ↑n * M m (n - 1) x) x w
    all_goals
      intro k _
      have x := l k.re w.re
      have y := l k.im w.im
      unfold HasLineDerivAt
    --> k : ℂ;  a✝ : k ∈ tsupport (qf A B C u v);  x : HasDerivAt (fun t => ↑k.re + ↑t * ↑w.re) (↑w.re) 0
    --> y : HasDerivAt (fun t => ↑k.im + ↑t * ↑w.im) (↑w.im) 0
    --> ⊢ HasDerivAt (fun t => M m n (k + t • w)) ((a * ↑w.re + b * ↑w.im) * ↑m * M (m - 1) n k + (c * ↑w.re + d * ↑w.im) * ↑n * M m (n - 1) k) 0
    · convert! (((x.const_mul a).fun_add (y.const_mul b)).fun_pow m).fun_mul (((x.const_mul c).fun_add (y.const_mul d)).fun_pow n) using 1
      --> ⊢ (fun t => M m n (k + t • w)) = fun i => (a * (↑k.re + ↑i * ↑w.re) + b * (↑k.im + ↑i * ↑w.im)) ^ m * (c * (↑k.re + ↑i * ↑w.re) + d * (↑k.im + ↑i * ↑w.im)) ^ n
      · simp [M]
      --> ⊢ … + … = ↑m * (a * (↑k.re + ↑0 * ↑w.re) + b * (↑k.im + ↑0 * ↑w.im)) ^ (m - 1) * (a * ↑w.re + b * ↑w.im) * (c * (↑k.re + ↑0 * ↑w.re) + d * (↑k.im + ↑0 * ↑w.im)) ^ n + (a * (↑k.re + ↑0 * ↑w.re) + b * (↑k.im + ↑0 * ↑w.im)) ^ m * (↑n * (c * (↑k.re + ↑0 * ↑w.re) + d * (↑k.im + ↑0 * ↑w.im)) ^ (n - 1) * (c * ↑w.re + d * ↑w.im))
      · simp [M]; /-> ⊢ (a * ↑w.re + b * ↑w.im) * ↑m * ((a * ↑k.re + b * ↑k.im) ^ (m - 1) * (c * ↑k.re + d * ↑k.im) ^ n) + (c * ↑w.re + d * ↑w.im) * ↑n * ((a * ↑k.re + b * ↑k.im) ^ m * (c * ↑k.re + d * ↑k.im) ^ (n - 1)) = ↑m * (a * ↑k.re + b * ↑k.im) ^ (m - 1) * (a * ↑w.re + b * ↑w.im) * (c * ↑k.re + d * ↑k.im) ^ n + (a * ↑k.re + b * ↑k.im) ^ m * (↑n * (c * ↑k.re + d * ↑k.im) ^ (n - 1) * (c * ↑w.re + d * ↑w.im)) -/ ring
    --> k : ℂ;  a✝ : k ∈ tsupport (M m n);  x : HasDerivAt (fun t => ↑k.re + ↑t * ↑w.re) (↑w.re) 0
    --> y : HasDerivAt (fun t => ↑k.im + ↑t * ↑w.im) (↑w.im) 0
    --> ⊢ HasDerivAt (fun t => qf A B C u v (k + t • w)) (q w k * qf A B C u v k) 0
    · convert! (((((((x.fun_pow 2).const_mul (A:ℂ)).fun_add ((x.const_mul (2*B:ℂ)).fun_mul y)).fun_add ((y.fun_pow 2).const_mul (C:ℂ))).fun_neg.div_const 2).fun_add (x.const_mul u)).fun_add (y.const_mul v)).cexp using 1
      --> ⊢ (fun t => qf A B C u v (k + t • w)) = fun x => Complex.exp (-(↑A * (↑k.re + ↑x * ↑w.re) ^ 2 + 2 * ↑B * (↑k.re + ↑x * ↑w.re) * (↑k.im + ↑x * ↑w.im) + ↑C * (↑k.im + ↑x * ↑w.im) ^ 2) / 2 + u * (↑k.re + ↑x * ↑w.re) + v * (↑k.im + ↑x * ↑w.im))
      · simp [qf]
      · simp [qf, q]; ring
  have : I (m+1) n = cv A B C a b u v * I m n - (cv A B C a b 1 0 * (∫ k, M m n k * (q 1 k * qf A B C u v k)) + cv A B C a b 0 1 * ∫ k, M m n k * (q .I k * qf A B C u v k)) := by
    simp only [hI, ← integral_const_mul]
    --> ⊢ ∫ (k : ℂ), (a * ↑k.re + b * ↑k.im) ^ (m + 1) * (c * ↑k.re + d * ↑k.im) ^ n * qf A B C u v k = (∫ (a_1 : ℂ), cv A B C a b u v * ((a * ↑a_1.re + b * ↑a_1.im) ^ m * (c * ↑a_1.re + d * ↑a_1.im) ^ n * qf A B C u v a_1)) - ((∫ (a_1 : ℂ), cv A B C a b 1 0 * (M m n a_1 * (q 1 a_1 * qf A B C u v a_1))) + ∫ (a_1 : ℂ), cv A B C a b 0 1 * (M m n a_1 * (q Complex.I a_1 * qf A B C u v a_1)))
    rw [← integral_add ((j _).const_mul _) ((j _).const_mul _), ← integral_sub ((i _ _).const_mul _) (by exact ((j _).const_mul _).add ((j _).const_mul _))]
    --> ⊢ … = ∫ (a_1 : ℂ), cv A B C a b u v * (M m n a_1 * qf A B C u v a_1) - (… + …)
    congr 1; ext1 k; simp [M, q, cv, pow_succ _ m]
    --> k : ℂ  ⊢ (long)
    generalize (a*k.re+b*k.im)^m = X
    --> X : ℂ  ⊢ (long)
    generalize (c*k.re+d*k.im)^n = Y
    --> Y : ℂ
    --> ⊢ X * (a * ↑k.re + b * ↑k.im) * Y * qf A B C u v k = (↑C * a * u - ↑B * (a * v + b * u) + ↑A * b * v) / (↑A * ↑C - ↑B ^ 2) * (X * Y * qf A B C u v k) - ((↑C * a - ↑B * b) / (↑A * ↑C - ↑B ^ 2) * (X * Y * ((u - ↑A * ↑k.re - ↑B * ↑k.im) * qf A B C u v k)) + (-(↑B * a) + ↑A * b) / (↑A * ↑C - ↑B ^ 2) * (X * Y * ((v - ↑B * ↑k.re - ↑C * ↑k.im) * qf A B C u v k)))
    generalize h : (A*C-B^2:ℂ) = D at d0
    --> D : ℂ;  h : ↑A * ↑C - ↑B ^ 2 = D;  d0 : D ≠ 0
    --> ⊢ … = … / D * (X * Y * qf A B C u v k) - ((↑C * a - ↑B * b) / D * … + (-(↑B * a) + ↑A * b) / D * …)
    field_simp; subst h; /-> d0 : ↑A * ↑C - ↑B ^ 2 ≠ 0  ⊢ … * (↑A * ↑C - ↑B ^ 2) = X * Y * qf A B C u v k * (a * ↑C * u - ↑B * (a * v + b * u) + b * v * ↑A - ((a * ↑C - b * ↑B) * (u - ↑k.re * ↑A - ↑k.im * ↑B) + (-(a * ↑B) + b * ↑A) * (v - ↑k.re * ↑B - ↑k.im * ↑C))) -/ ring
  rw [this, key, key]; simp [cv]; ring
lemma qf_moment (u v a b c d : ℂ) (m n : ℕ) : ∫ k : ℂ, (a*k.re+b*k.im)^m*(c*k.re+d*k.im)^n*qf A B C u v k =
    (2*π/√(A*C-B^2) : ℝ) * Complex.exp (cv A B C u v u v/2) *
    H2 (cv A B C a b u v) (cv A B C c d u v) (cv A B C a b a b/2) (cv A B C c d c d/2) (cv A B C a b c d) m n := by
  have := H2_unique (cv A B C a b u v) (cv A B C c d u v) (cv A B C a b a b/2) (cv A B C c d c d/2) (cv A B C a b c d)
    (fun m n => ∫ k : ℂ, (a*k.re+b*k.im)^m*(c*k.re+d*k.im)^n*qf A B C u v k) (fun m n => ?_) (fun n => ?_) m n
  --> this : ∫ (k : ℂ), (a * ↑k.re + b * ↑k.im) ^ m * (c * ↑k.re + d * ↑k.im) ^ n * qf A B C u v k = (∫ (k : ℂ), (a * ↑k.re + b * ↑k.im) ^ 0 * (c * ↑k.re + d * ↑k.im) ^ 0 * qf A B C u v k) * H2 (cv A B C a b u v) (cv A B C c d u v) (cv A B C a b a b / 2) (cv A B C c d c d / 2) (cv A B C a b c d) m n
  · simpa only [pow_zero, one_mul, qf_int hA hD] using this
  --> ⊢ ∫ (k : ℂ), (a * ↑k.re + b * ↑k.im) ^ (m + 1) * (c * ↑k.re + d * ↑k.im) ^ n * qf A B C u v k = (cv A B C a b u v * …) + 2 * (cv A B C a b a b / 2) * (↑m * ∫ (k : ℂ), (a * ↑k.re + b * ↑k.im) ^ (m - 1) * (c * ↑k.re + d * ↑k.im) ^ n * qf A B C u v k) + cv A B C a b c d * (↑n * ∫ (k : ℂ), (a * ↑k.re + b * ↑k.im) ^ m * (c * ↑k.re + d * ↑k.im) ^ (n - 1) * qf A B C u v k)
  · linear_combination qf_rec hA hD u v a b c d _ (fun _ _ => rfl) m n
  --> ⊢ ∫ (k : ℂ), (a * ↑k.re + b * ↑k.im) ^ 0 * (c * ↑k.re + d * ↑k.im) ^ (n + 1) * qf A B C u v k = (cv A B C c d u v * ∫ (k : ℂ), (a * ↑k.re + b * ↑k.im) ^ 0 * (c * ↑k.re + d * ↑k.im) ^ n * qf A B C u v k) + 2 * (cv A B C c d c d / 2) * (↑n * ∫ (k : ℂ), (a * ↑k.re + b * ↑k.im) ^ 0 * (c * ↑k.re + d * ↑k.im) ^ (n - 1) * qf A B C u v k)
  · have := qf_rec hA hD u v c d a b _ (fun _ _ => rfl) n 0
    simp only [pow_zero, one_mul, mul_one, Nat.cast_zero] at this ⊢
    --> this : ∫ (k : ℂ), (c * ↑k.re + d * ↑k.im) ^ (n + 1) * qf A B C u v k = (cv A B C c d u v * ∫ (k : ℂ), (c * ↑k.re + d * ↑k.im) ^ n * qf A B C u v k) + cv A B C c d c d * (↑n * ∫ (k : ℂ), (c * ↑k.re + d * ↑k.im) ^ (n - 1) * qf A B C u v k) + cv A B C c d a b * (0 * ∫ (k : ℂ), (c * ↑k.re + d * ↑k.im) ^ n * (a * ↑k.re + b * ↑k.im) ^ (0 - 1) * qf A B C u v k)
    --> ⊢ ∫ (k : ℂ), (c * ↑k.re + d * ↑k.im) ^ (n + 1) * qf A B C u v k = (cv A B C c d u v * ∫ (k : ℂ), (c * ↑k.re + d * ↑k.im) ^ n * qf A B C u v k) + 2 * (cv A B C c d c d / 2) * (↑n * ∫ (k : ℂ), (c * ↑k.re + d * ↑k.im) ^ (n - 1) * qf A B C u v k)
    linear_combination this
end
open ComplexConjugate
lemma h1_zero (x : ℂ) (n : ℕ) : h1 x 0 n = dp x n := by simp [h1, sum_range_succ', dp]
def ga (b : ℝ) (k : ℂ) : ℝ := exp (-b*‖k‖^2)
lemma ga_pos (b : ℝ) (k : ℂ) : 0 < ga b k := exp_pos _
lemma ga_le {b : ℝ} (h : 0 ≤ b) (k : ℂ) : ga b k ≤ 1 := by simp [ga]; positivity
lemma ga_mom {b : ℝ} (h : 0 < b) : Mom fun k => (ga b k : ℂ) :=
  mom_of_gauss (Continuous.aestronglyMeasurable (by unfold ga; fun_prop)) 0 h (intb_gauss (half_pos h)) fun k => by
    --> ⊢ ‖↑(ga b k)‖ ≤ rexp (-b * ‖k‖ ^ 2 + 0 * ‖k‖)
    rw [Complex.norm_real]; /-> ⊢ ‖ga b k‖ ≤ rexp (-b * ‖k‖ ^ 2 + 0 * ‖k‖) -/ simp [ga]
lemma iso_moment {b : ℝ} (h : 0 < b) (u v : ℂ) (m n : ℕ) :
    ∫ k : ℂ, k^m*conj k^n*(ga b k * Complex.exp (u*k+v*conj k)) =
    π/b * Complex.exp (u*v/b) * (m.factorial * n.factorial * ∑ r ∈ range (min m n+1), dp (1/b:ℂ) r * (dp (v/b) (m-r) * dp (u/b) (n-r))) := by
  have b0 : (b:ℂ) ≠ 0 := mod_cast h.ne'
  have := qf_moment (A := 2*b) (B := 0) (C := 2*b) (by positivity) (by nlinarith) (u+v) (.I*(u-v)) 1 .I 1 (-.I) m n
  have c (p q r s : ℂ) : cv (2*b) 0 (2*b) p q r s = (p*r+q*s)/2/b := by simp [cv]; /-> ⊢ (2 * ↑b * p * r + 2 * ↑b * q * s) / (2 * ↑b * (2 * ↑b)) = (p * r + q * s) / 2 / ↑b -/ field_simp
  have I := Complex.I_mul_I
  --> I : Complex.I * Complex.I = -1
  have e (k : ℂ) : 1*k.re+.I*k.im = k := by simp [Complex.ext_iff]
  have e' (k : ℂ) : 1*k.re+ -.I*k.im = conj k := by simp [Complex.ext_iff]
  simp only [c, e, e'] at this
  convert this using 2
  --> ⊢ (fun k => …) = fun k => k ^ m * (starRingEnd ℂ) k ^ n * qf (2 * b) 0 (2 * b) (u + v) (Complex.I * (u - v)) k
  · ext1 k; congr 1
    --> k : ℂ
    --> ⊢ ↑(ga b k) * Complex.exp (u * k + v * (starRingEnd ℂ) k) = qf (2 * b) 0 (2 * b) (u + v) (Complex.I * (u - v)) k
    rw [ga, qf, Complex.ofReal_exp, ← Complex.exp_add, Complex.sq_norm, Complex.normSq_apply]; congr 1; push_cast
    --> ⊢ -↑b * (↑k.re * ↑k.re + ↑k.im * ↑k.im) + (u * k + v * (starRingEnd ℂ) k) = -(2 * ↑b * ↑k.re ^ 2 + 2 * 0 * ↑k.re * ↑k.im + 2 * ↑b * ↑k.im ^ 2) / 2 + (u + v) * ↑k.re + Complex.I * (u - v) * ↑k.im
    linear_combination -u*e k - v*e' k
  --> ⊢ ↑π / ↑b * Complex.exp (u * v / ↑b) = ↑(2 * π / √(2 * b * (2 * b) - 0 ^ 2)) * Complex.exp (((u + v) * (u + v) + Complex.I * (u - v) * (Complex.I * (u - v))) / 2 / ↑b / 2)
  · rw [show 2*b*(2*b)-0^2 = (2*b)^2 by ring, sqrt_sq (by positivity)]; congr 1
    --> ⊢ ↑π / ↑b = ↑(2 * π / (2 * b))
    · push_cast; /-> ⊢ ↑π / ↑b = 2 * ↑π / (2 * ↑b) -/ ring
    --> ⊢ Complex.exp (u * v / ↑b) = …
    · congr 1; /-> ⊢ u * v / ↑b = ((u + v) * (u + v) + Complex.I * (u - v) * (Complex.I * (u - v))) / 2 / ↑b / 2 -/ linear_combination -(u-v)^2/4/b*I
  --> ⊢ ↑m.factorial * ↑n.factorial * … = H2 ((1 * (u + v) + Complex.I * (Complex.I * (u - v))) / 2 / ↑b) ((1 * (u + v) + -Complex.I * (Complex.I * (u - v))) / 2 / ↑b) ((1 * 1 + Complex.I * Complex.I) / 2 / ↑b / 2) ((1 * 1 + -Complex.I * -Complex.I) / 2 / ↑b / 2) ((1 * 1 + Complex.I * -Complex.I) / 2 / ↑b) m n
  · trans H2 (v/b) (u/b) 0 0 (1/b) m n
    --> ⊢ … = H2 (v / ↑b) (u / ↑b) 0 0 (1 / ↑b) m n
    · simp only [H2, h2, h1_zero]
    --> ⊢ H2 (v / ↑b) (u / ↑b) 0 0 (1 / ↑b) m n = …
    congr 1 <;> grind
end W
end
end

/-! ## The Coulomb energy as an integral of Gaussian energies -/
section
open MeasureTheory Finset Real Filter Topology ComplexConjugate
noncomputable section
namespace W
@[fun_prop] lemma ga_cont {α : Type*} [TopologicalSpace α] {b : α → ℝ} {f : α → ℂ} (hb : Continuous b) (hf : Continuous f) : Continuous fun x => ga (b x) (f x) := by unfold ga; fun_prop
@[fun_prop] lemma ga_meas {α : Type*} [MeasurableSpace α] {b : α → ℝ} {f : α → ℂ} (hb : Measurable b) (hf : Measurable f) : Measurable fun x => ga (b x) (f x) := by unfold ga; /-> ⊢ Measurable fun x => rexp (-b x * ‖f x‖ ^ 2) -/ fun_prop
@[simp] lemma ga_zero (b : ℝ) : ga b 0 = 1 := by simp [ga]
lemma ga_norm (b : ℝ) (k : ℂ) : ‖ga b k‖ = ga b k := abs_of_pos (ga_pos _ _)
lemma ga_intb {α : Type*} [MeasurableSpace α] (μ : Measure α) [IsFiniteMeasure μ] {b : ℝ} (hb : 0 ≤ b) {f : α → ℂ} (hf : Measurable f) : Integrable (fun x => ga b (f x)) μ :=
  .of_bound (ga_meas measurable_const hf).aestronglyMeasurable 1 (.of_forall fun x => by rw [ga_norm]; /-> ⊢ ga b (f x) ≤ 1 -/ exact ga_le hb _)
def cis (x : ℝ) : ℂ := Complex.exp (x * .I)
@[simp] lemma norm_cis (x : ℝ) : ‖cis x‖ = 1 := by simp [cis]
@[simp] lemma cis_zero : cis 0 = 1 := by simp [cis]
lemma cis_add (x y : ℝ) : cis (x+y) = cis x * cis y := by simp [cis, add_mul, Complex.exp_add]
lemma cis_neg (x : ℝ) : cis (-x) = conj (cis x) := by simp [cis, ← Complex.exp_conj]
@[fun_prop] lemma cis_cont : Continuous cis := by unfold cis; fun_prop
def om (b : ℝ) (k : ℂ) : ℝ := 1/(4*π*b) * ga (1/(4*b)) k
lemma om_pos {b : ℝ} (h : 0 < b) (k : ℂ) : 0 < om b k := by unfold om ga; /-> ⊢ 0 < 1 / (4 * π * b) * rexp (-(1 / (4 * b)) * ‖k‖ ^ 2) -/ positivity
lemma om_intb {b : ℝ} (h : 0 < b) : Integrable (om b) := (intb_gauss (by positivity)).const_mul _
lemma om_int {b : ℝ} (h : 0 < b) : ∫ k, om b k = 1 := by
  unfold om ga; rw [integral_const_mul, int_gauss (by positivity)]; /-> ⊢ 1 / (4 * π * b) * (π / (1 / (4 * b))) = 1 -/ field_simp
lemma om_four {b : ℝ} (h : 0 < b) (z : ℂ) (m n : ℕ) (hm : min m n = 0) :
    ∫ k, om b k * (k^m*conj k^n) * cis (inner ℝ z k) = ga b z * ((2*b*.I*z)^m*(2*b*.I*conj z)^n) := by
  have b0 : (b:ℂ) ≠ 0 := mod_cast h.ne'
  have := congrArg (fun x : ℂ => 1/(4*π*b) * x) (iso_moment (b := 1/(4*b)) (by positivity) (.I*conj z/2) (.I*z/2) m n)
  simp only [← integral_const_mul] at this
  convert this using 1
  --> ⊢ … = ∫ (a : ℂ), 1 / (4 * ↑π * ↑b) * (a ^ m * (starRingEnd ℂ) a ^ n * (↑(ga (1 / (4 * b)) a) * Complex.exp (Complex.I * (starRingEnd ℂ) z / 2 * a + Complex.I * z / 2 * (starRingEnd ℂ) a)))
  · congr 1; ext1 k
    --> k : ℂ
    --> ⊢ … = 1 / (4 * ↑π * ↑b) * (k ^ m * (starRingEnd ℂ) k ^ n * (↑(ga (1 / (4 * b)) k) * Complex.exp (Complex.I * (starRingEnd ℂ) z / 2 * k + Complex.I * z / 2 * (starRingEnd ℂ) k)))
    rw [show .I*conj z/2*k+.I*z/2*conj k = (inner ℝ z k : ℝ) * .I by simp [Complex.ext_iff]; /-> ⊢ z.im / 2 * k.re + -z.im / 2 * k.re = 0 ∧ z.im / 2 * k.im + z.re / 2 * k.re + (-(-z.im / 2 * k.im) + z.re / 2 * k.re) = k.re * z.re + k.im * z.im -/ constructor <;> ring]
    --> ⊢ … = 1 / (4 * ↑π * ↑b) * (k ^ m * (starRingEnd ℂ) k ^ n * (↑(ga (1 / (4 * b)) k) * Complex.exp (↑(inner ℝ z k) * Complex.I)))
    unfold om cis; push_cast; /-> ⊢ 1 / (4 * ↑π * ↑b) * ↑(ga (1 / (4 * b)) k) * (k ^ m * (starRingEnd ℂ) k ^ n) * … = 1 / (4 * ↑π * ↑b) * (k ^ m * (starRingEnd ℂ) k ^ n * (↑(ga (1 / (4 * b)) k) * Complex.exp (↑(inner ℝ z k) * Complex.I))) -/ ring
  --> ⊢ … = 1 / (4 * ↑π * ↑b) * (↑π / ↑(1 / (4 * b)) * Complex.exp (Complex.I * (starRingEnd ℂ) z / 2 * (Complex.I * z / 2) / ↑(1 / (4 * b))) * (↑m.factorial * ↑n.factorial * ∑ r ∈ range (min m n + 1), dp (1 / ↑(1 / (4 * b))) r * (dp (Complex.I * z / 2 / ↑(1 / (4 * b))) (m - r) * dp (Complex.I * (starRingEnd ℂ) z / 2 / ↑(1 / (4 * b))) (n - r))))
  · rw [show .I*conj z/2*(.I*z/2) = -(z*conj z)/4 by linear_combination z*conj z/4*Complex.I_mul_I, Complex.mul_conj']
    --> ⊢ … = 1 / (4 * ↑π * ↑b) * (↑π / ↑(1 / (4 * b)) * Complex.exp (-↑‖z‖ ^ 2 / 4 / ↑(1 / (4 * b))) * …)
    have e (z : ℂ) : .I*z/2/(1/(4*b)) = 2*b*.I*z := by field_simp; /-> ⊢ z * 4 = z * 2 ^ 2 -/ ring
    unfold ga; push_cast
    --> ⊢ Complex.exp (-↑b * ↑‖z‖ ^ 2) * … = 1 / (4 * ↑π * ↑b) * (↑π / (1 / (4 * ↑b)) * Complex.exp (-↑‖z‖ ^ 2 / 4 / (1 / (4 * ↑b))) * (↑m.factorial * ↑n.factorial * ∑ x ∈ range (min m n + 1), dp (1 / (1 / (4 * ↑b))) x * (dp (Complex.I * z / 2 / (1 / (4 * ↑b))) (m - x) * dp (Complex.I * (starRingEnd ℂ) z / 2 / (1 / (4 * ↑b))) (n - x))))
    rw [e, e, show -(‖z‖:ℂ)^2/4/(1/(4*b)) = -b*‖z‖^2 by field_simp]
    --> ⊢ … = 1 / (4 * ↑π * ↑b) * (↑π / (1 / (4 * ↑b)) * Complex.exp (-↑b * ↑‖z‖ ^ 2) * (↑m.factorial * ↑n.factorial * ∑ x ∈ range (min m n + 1), dp (1 / (1 / (4 * ↑b))) x * (dp (2 * ↑b * Complex.I * z) (m - x) * dp (2 * ↑b * Complex.I * (starRingEnd ℂ) z) (n - x))))
    have := m.factorial_ne_zero; have := n.factorial_ne_zero
    --> this✝ : m.factorial ≠ 0;  this : n.factorial ≠ 0
    simp [hm, dp]; /-> ⊢ Complex.exp (-(↑b * ↑‖z‖ ^ 2)) * … = (↑b)⁻¹ * ((↑π)⁻¹ * 4⁻¹) * (↑π / ((↑b)⁻¹ * 4⁻¹) * Complex.exp (-(↑b * ↑‖z‖ ^ 2)) * (↑m.factorial * ↑n.factorial * ((2 * ↑b * Complex.I * z) ^ m / ↑m.factorial * (… ^ n / ↑n.factorial)))) -/ field_simp
lemma om_four0 {b : ℝ} (h : 0 < b) (z : ℂ) : ∫ k, om b k * cis (inner ℝ z k) = ga b z := by simpa using om_four h z 0 0 rfl
lemma four_swap {α : Type*} [MeasurableSpace α] {μ : Measure α} [SFinite μ] {w : ℂ → ℂ} {g z : α → ℂ} (hw : Integrable w) (hg : Integrable g μ) (hz : Measurable z) :
    Integrable (fun x => (∫ k, w k * cis (inner ℝ (z x) k)) * g x) μ ∧
    ∫ k, w k * ∫ x, cis (inner ℝ (z x) k) * g x ∂μ = ∫ x, (∫ k, w k * cis (inner ℝ (z x) k)) * g x ∂μ := by
  have : Integrable (fun p : ℂ × α => w p.1 * (cis (inner ℝ (z p.2) p.1) * g p.2)) (volume.prod μ) := by
    simp only [mul_left_comm (w _)]
    --> ⊢ Integrable (fun p => cis (inner ℝ (z p.2) p.1) * (w p.1 * g p.2)) (volume.prod μ)
    exact (hw.mul_prod hg).bdd_mul (c := 1) (Measurable.aestronglyMeasurable (by fun_prop)) (by simp)
  simp only [← integral_const_mul, ← integral_mul_const, mul_assoc]
  --> ⊢ Integrable (fun x => ∫ (a : ℂ), w a * (cis (inner ℝ (z x) a) * g x)) μ ∧ ∫ (k : ℂ), ∫ (a : α), w k * (cis (inner ℝ (z a) k) * g a) ∂μ = ∫ (x : α), ∫ (a : ℂ), w a * (cis (inner ℝ (z x) a) * g x) ∂μ
  exact ⟨this.integral_prod_right, integral_integral_swap this⟩
lemma cf_eq (μ : Measure ℂ) (k : ℂ) : charFun μ k = ∫ x, cis (inner ℝ x k) ∂μ := rfl
def Bg (μ : Measure ℂ) (b : ℝ) (z : ℂ) : ℝ := ∫ y, ga b (z-y) ∂μ
def Dm (μ ν : Measure ℂ) (b : ℝ) : ℝ := ∫ z, Bg ν b z ∂μ
lemma Bg_nn (μ : Measure ℂ) (b : ℝ) (z : ℂ) : 0 ≤ Bg μ b z := integral_nonneg fun _ => (ga_pos _ _).le
lemma Dm_nn (μ ν : Measure ℂ) (b : ℝ) : 0 ≤ Dm μ ν b := integral_nonneg fun _ => Bg_nn _ _ _
section
variable (μ ν : Measure ℂ) [IsFiniteMeasure μ] [IsFiniteMeasure ν]
@[fun_prop] lemma Bg_meas {α : Type*} [MeasurableSpace α] {b : α → ℝ} {f : α → ℂ} (hb : Measurable b) (hf : Measurable f) : Measurable fun x => Bg μ (b x) (f x) :=
  (StronglyMeasurable.integral_prod_right' (f := fun p : α × ℂ => ga (b p.1) (f p.1-p.2)) (Measurable.stronglyMeasurable (by fun_prop))).measurable
@[fun_prop] lemma Dm_meas : Measurable (Dm μ ν) :=
  (StronglyMeasurable.integral_prod_right' (f := fun p : ℝ × ℂ => Bg ν p.1 p.2) (Measurable.stronglyMeasurable (by fun_prop))).measurable
variable {b : ℝ}
lemma Bg_le (h : 0 ≤ b) (z : ℂ) : Bg μ b z ≤ μ.real .univ := by
  simpa [Bg] using integral_mono (ga_intb μ h (f := fun y => z-y) (by fun_prop)) (integrable_const 1) (fun y => ga_le h _)
lemma Bg_intb {α : Type*} [MeasurableSpace α] (ρ : Measure α) [IsFiniteMeasure ρ] (hb : 0 ≤ b) {f : α → ℂ} (hf : Measurable f) : Integrable (fun x => Bg μ b (f x)) ρ :=
  .of_bound (Bg_meas μ measurable_const hf).aestronglyMeasurable (μ.real .univ) (.of_forall fun x => by rw [Real.norm_of_nonneg (Bg_nn ..)]; /-> ⊢ Bg μ b (f x) ≤ μ.real Set.univ -/ exact Bg_le μ hb _)
lemma om_cf (h : 0 < b) : Integrable fun k => om b k * conj (charFun μ k) :=
  (om_intb h).ofReal.mul_bdd (c := μ.real .univ) (Measurable.aestronglyMeasurable (by fun_prop)) (.of_forall fun k => by simpa using norm_charFun_le k)
lemma Bg_four (h : 0 < b) (z : ℂ) : ∫ k, om b k * conj (charFun μ k) * cis (inner ℝ z k) = Bg μ b z := by
  have := (four_swap (μ := μ) (w := fun k => om b k) (z := fun y => z-y) (om_intb h).ofReal (integrable_const 1) (by fun_prop)).2
  --> this : ∫ (k : ℂ), ↑(om b k) * ∫ (x : ℂ), cis (inner ℝ (z - x) k) * 1 ∂μ = ∫ (x : ℂ), (∫ (k : ℂ), ↑(om b k) * cis (inner ℝ (z - x) k)) * 1 ∂μ
  simp only [mul_one, om_four0 h, integral_complex_ofReal] at this
  --> this : ∫ (k : ℂ), ↑(om b k) * ∫ (x : ℂ), cis (inner ℝ (z - x) k) ∂μ = ↑(∫ (x : ℂ), ga b (z - x) ∂μ)
  rw [Bg, ← this]; congr 1; ext1 k
  --> k : ℂ  ⊢ … = ↑(om b k) * ∫ (x : ℂ), cis (inner ℝ (z - x) k) ∂μ
  simp only [inner_sub_left]
  --> ⊢ … = ↑(om b k) * ∫ (x : ℂ), cis (inner ℝ z k - inner ℝ x k) ∂μ
  simp only [sub_eq_add_neg, cis_add, cis_neg, integral_const_mul, integral_conj, cf_eq]; /-> ⊢ ↑(om b k) * (starRingEnd ℂ) (∫ (x : ℂ), cis (inner ℝ x k) ∂μ) * cis (inner ℝ z k) = ↑(om b k) * (cis (inner ℝ z k) * (starRingEnd ℂ) (∫ (x : ℂ), cis (inner ℝ x k) ∂μ)) -/ ring
lemma Dm_four (h : 0 < b) : Integrable (fun k => om b k * (conj (charFun ν k) * charFun μ k).re) ∧ Dm μ ν b = ∫ k, om b k * (conj (charFun ν k) * charFun μ k).re := by
  have := (four_swap (μ := μ) (om_cf ν h) (integrable_const 1) measurable_id).2
  --> this : ∫ (k : ℂ), ↑(om b k) * (starRingEnd ℂ) (charFun ν k) * ∫ (x : ℂ), cis (inner ℝ (id x) k) * 1 ∂μ = ∫ (x : ℂ), (∫ (k : ℂ), ↑(om b k) * (starRingEnd ℂ) (charFun ν k) * cis (inner ℝ (id x) k)) * 1 ∂μ
  simp only [mul_one, Bg_four ν h, integral_complex_ofReal, id, ← cf_eq] at this
  --> this : ∫ (k : ℂ), ↑(om b k) * (starRingEnd ℂ) (charFun ν k) * charFun μ k = ↑(∫ (x : ℂ), Bg ν b x ∂μ)
  have i := (om_cf ν h).mul_bdd (g := charFun μ) (Measurable.aestronglyMeasurable (by fun_prop)) (.of_forall norm_charFun_le)
  --> i : Integrable (fun x => ↑(om b x) * (starRingEnd ℂ) (charFun ν x) * charFun μ x) volume
  simp only [← Complex.re_ofReal_mul, ← mul_assoc]
  --> ⊢ Integrable (fun k => (↑(om b k) * (starRingEnd ℂ) (charFun ν k) * charFun μ k).re) volume ∧ Dm μ ν b = ∫ (k : ℂ), (↑(om b k) * (starRingEnd ℂ) (charFun ν k) * charFun μ k).re
  refine ⟨i.re, .trans ?_ (integral_re i).symm⟩
  --> ⊢ Dm μ ν b = RCLike.re (∫ (x : ℂ), ↑(om b x) * (starRingEnd ℂ) (charFun ν x) * charFun μ x)
  erw [this]; /-> ⊢ Dm μ ν b = RCLike.re ↑(∫ (x : ℂ), Bg ν b x ∂μ) -/ rfl
lemma Dm_sq (h : 0 < b) : Dm μ μ b - 2*Dm μ ν b + Dm ν ν b = ∫ k, om b k * ‖charFun μ k - charFun ν k‖^2 := by
  obtain ⟨a, a'⟩ := Dm_four μ μ h
  --> a : Integrable (fun k => om b k * ((starRingEnd ℂ) (charFun μ k) * charFun μ k).re) volume
  --> a' : Dm μ μ b = ∫ (k : ℂ), om b k * ((starRingEnd ℂ) (charFun μ k) * charFun μ k).re
  obtain ⟨c, c'⟩ := Dm_four μ ν h
  --> c : Integrable (fun k => om b k * ((starRingEnd ℂ) (charFun ν k) * charFun μ k).re) volume
  --> c' : Dm μ ν b = ∫ (k : ℂ), om b k * ((starRingEnd ℂ) (charFun ν k) * charFun μ k).re
  obtain ⟨d, d'⟩ := Dm_four ν ν h
  --> d : Integrable (fun k => om b k * ((starRingEnd ℂ) (charFun ν k) * charFun ν k).re) volume
  --> d' : Dm ν ν b = ∫ (k : ℂ), om b k * ((starRingEnd ℂ) (charFun ν k) * charFun ν k).re
  rw [a', c', d', ← integral_const_mul, ← integral_sub a (c.const_mul _), ← integral_add (by exact a.sub (c.const_mul _)) d]
  --> ⊢ ∫ (a : ℂ), om b a * ((starRingEnd ℂ) (charFun μ a) * charFun μ a).re - 2 * (om b a * ((starRingEnd ℂ) (charFun ν a) * charFun μ a).re) + om b a * ((starRingEnd ℂ) (charFun ν a) * charFun ν a).re = …
  congr 1; ext k; simp [Complex.sq_norm, Complex.normSq_apply]; /-> k : ℂ  ⊢ (long) -/ ring
end

def zc (x : Space) : ℂ := ⟨x 0, x 1⟩
@[fun_prop] lemma zc_cont : Continuous zc := by unfold zc; simp only [Complex.mk_eq_add_mul_I]; /-> ⊢ Continuous fun x => ↑(x.ofLp 0) + ↑(x.ofLp 1) * Complex.I -/ fun_prop
lemma zc_norm (x y : Space) : ‖x-y‖ = ‖zc x-zc y‖ := by
  rw [EuclideanSpace.norm_eq, Complex.norm_eq_sqrt_sq_add_sq]; /-> ⊢ √(∑ i, ‖(x - y).ofLp i‖ ^ 2) = √((zc x - zc y).re ^ 2 + (zc x - zc y).im ^ 2) -/ simp [zc]
def hh : ℝ := 38.09*√3
lemma hh_pos : 0 < hh := by unfold hh; positivity
def rp : ℝ := π/(76.18*hh)
lemma rp_pos : 0 < rp := by unfold rp hh; /-> ⊢ 0 < π / (76.18 * (38.09 * √3)) -/ positivity
def Pt (s : Fin 2 → ℝ) : ℂ := ⟨76.18*s 0+38.09*s 1, hh*s 1⟩
@[fun_prop] lemma Pt_cont : Continuous Pt := by unfold Pt; simp only [Complex.mk_eq_add_mul_I]; /-> ⊢ Continuous fun s => ↑(76.18 * s 0 + 38.09 * s 1) + ↑(hh * s 1) * Complex.I -/ fun_prop
lemma Pt_add (s t : Fin 2 → ℝ) : Pt (s+t) = Pt s+Pt t := by apply Complex.ext <;> simp [Pt] <;> ring
def Bx (n : ℕ) : Set (Fin 2 → ℝ) := Set.Icc 0 fun _ => n
instance (n : ℕ) : IsFiniteMeasure (volume.restrict (Bx n)) := isFiniteMeasure_restrict.2 isCompact_Icc.measure_ne_top
def be (n : ℕ) : Measure ℂ := (volume.restrict (Bx n)).map Pt
instance (n : ℕ) : IsFiniteMeasure (be n) := by unfold be; /-> ⊢ IsFiniteMeasure (Measure.map Pt (volume.restrict (Bx n))) -/ infer_instance
lemma be_int (n : ℕ) {f : ℂ → ℝ} (hf : Measurable f) : ∫ z, f z ∂be n = ∫ s in Bx n, f (Pt s) :=
  integral_map Pt_cont.aemeasurable hf.aestronglyMeasurable
lemma vol_box {a b : ℝ} (h : a ≤ b) : volume.real (Set.Icc (fun _ : Fin 2 => a) fun _ => b) = (b-a)^2 := by
  rw [Measure.real, Real.volume_Icc_pi_toReal (fun _ => h)]; /-> ⊢ ∏ i, (b - a) = (b - a) ^ 2 -/ simp
lemma be_mass (n : ℕ) : (be n).real .univ = n^2 := by
  have := be_int n (measurable_const (a := 1))
  --> this : ∫ (z : ℂ), 1 ∂be n = ∫ (s : Fin 2 → ℝ) in Bx n, 1
  simp at this; rw [this]; /-> this : (be n).real Set.univ = volume.real (Bx n)  ⊢ volume.real (Bx n) = ↑n ^ 2 -/ exact (vol_box n.cast_nonneg).trans (by simp)
lemma plane {b : ℝ} (h : 0 < b) (z : ℂ) : ∫ s, ga b (z-Pt s) = rp/b := by
  have g (c d : ℝ) (hd : 0 < d) : ∫ x : ℝ, exp (-b*(c-d*x)^2) = √(π/b)/d := by
    rw [Measure.integral_comp_mul_left (fun x => exp (-b*(c-x)^2)), integral_sub_left_eq_self (fun x => exp (-b*x^2)), integral_gaussian, abs_of_pos (by positivity)]; simp; /-> ⊢ d⁻¹ * √(π / b) = √(π / b) / d -/ ring
  have gi (c d : ℝ) (hd : 0 < d) : Integrable fun x : ℝ => exp (-b*(c-d*x)^2) := .of_integral_ne_zero (by rw [g c d hd]; /-> c d : ℝ;  hd : 0 < d  ⊢ √(π / b) / d ≠ 0 -/ positivity)
  have e (p : ℝ × ℝ) : ga b (z-Pt (MeasurableEquiv.finTwoArrow.symm p)) = exp (-b*(z.re-38.09*p.2-76.18*p.1)^2) * exp (-b*(z.im-hh*p.2)^2) := by
    rw [← exp_add, ga, Complex.sq_norm, Complex.normSq_apply]; congr 1; simp [Pt]; /-> ⊢ -(b * ((z.re - (76.18 * p.1 + 38.09 * p.2)) * (z.re - (76.18 * p.1 + 38.09 * p.2)) + (z.im - hh * p.2) * (z.im - hh * p.2))) = -(b * …) + -(b * (z.im - hh * p.2) ^ 2) -/ ring
  have a : (0:ℝ) < 76.18 := by norm_num
  rw [← (volume_preserving_finTwoArrow ℝ).symm.integral_comp']; simp only [e]
  --> ⊢ ∫ (x : ℝ × ℝ), rexp (-b * (z.re - 38.09 * x.2 - 76.18 * x.1) ^ 2) * rexp (-b * (z.im - hh * x.2) ^ 2) = rp / b
  rw [Measure.volume_eq_prod, integral_prod_symm]
  --> ⊢ ∫ (y : ℝ) (x : ℝ), rexp (-b * (z.re - 38.09 * (x, y).2 - 76.18 * (x, y).1) ^ 2) * rexp (-b * (z.im - hh * (x, y).2) ^ 2) = rp / b
  · simp only [integral_mul_const, g _ _ a, integral_const_mul, g _ _ hh_pos]
    --> ⊢ √(π / b) / 76.18 * (√(π / b) / hh) = rp / b
    rw [div_mul_div_comm, mul_self_sqrt (by positivity), rp]; /-> ⊢ π / b / (76.18 * hh) = π / (76.18 * hh) / b -/ ring
  --> ⊢ Integrable (fun x => …) (volume.prod volume)
  rw [integrable_prod_iff' (by fun_prop)]
  --> ⊢ (∀ᵐ (y : ℝ), Integrable (fun x => rexp (-b * (z.re - 38.09 * (x, y).2 - 76.18 * (x, y).1) ^ 2) * rexp (-b * (z.im - hh * (x, y).2) ^ 2)) volume) ∧ Integrable (fun y => ∫ (x : ℝ), ‖rexp (-b * (z.re - 38.09 * (x, y).2 - 76.18 * (x, y).1) ^ 2) * rexp (-b * (z.im - hh * (x, y).2) ^ 2)‖) volume
  simp only [norm_mul, norm_eq_abs, abs_exp, integral_mul_const, g _ _ a]
  --> ⊢ (∀ᵐ (y : ℝ), Integrable (fun x => rexp (-b * (z.re - 38.09 * y - 76.18 * x) ^ 2) * rexp (-b * (z.im - hh * y) ^ 2)) volume) ∧ Integrable (fun y => √(π / b) / 76.18 * rexp (-b * (z.im - hh * y) ^ 2)) volume
  exact ⟨.of_forall fun y => (gi _ _ a).mul_const _, (gi _ _ hh_pos).const_mul _⟩
lemma plane_intb {b : ℝ} (h : 0 < b) (z : ℂ) : Integrable fun s => ga b (z-Pt s) :=
  .of_integral_ne_zero (by rw [plane h]; /-> ⊢ rp / b ≠ 0 -/ exact (div_pos rp_pos h).ne')
lemma Bg_be (n : ℕ) (b : ℝ) (z : ℂ) : Bg (be n) b z = ∫ s in Bx n, ga b (z-Pt s) := be_int n (by fun_prop)
lemma Bg_rp (n : ℕ) {b : ℝ} (h : 0 < b) (z : ℂ) : Bg (be n) b z ≤ rp/b := by
  rw [Bg_be, ← plane h z]; /-> ⊢ ∫ (s : Fin 2 → ℝ) in Bx n, ga b (z - Pt s) ≤ ∫ (s : Fin 2 → ℝ), ga b (z - Pt s) -/ exact setIntegral_le_integral (plane_intb h z) (.of_forall fun _ => (ga_pos _ _).le)
lemma Dm_le (n : ℕ) {b C : ℝ} (h : ∀ z, Bg (be n) b z ≤ C) : Dm (be n) (be n) b ≤ n^2*C := by
  simpa [be_mass, Dm] using integral_mono_of_nonneg (μ := be n) (.of_forall (Bg_nn _ b)) (integrable_const C) (.of_forall h)
lemma Bg_inner {b : ℝ} (h : 0 < b) {c : ℝ} (hc : c < rp/b) : ∃ R : ℕ, ∀ (n : ℕ) (s : Fin 2 → ℝ), (∀ k, R ≤ s k ∧ s k ≤ n-R) → c ≤ Bg (be n) b (Pt s) := by
  have := (aecover_closedBall (μ := volume) (x := (0 : Fin 2 → ℝ)) tendsto_natCast_atTop_atTop).integral_tendsto_of_countably_generated (plane_intb h 0)
  --> this : Tendsto (fun i => ∫ (x : Fin 2 → ℝ) in Metric.closedBall 0 ↑i, ga b (0 - Pt x)) atTop (𝓝 (∫ (x : Fin 2 → ℝ), ga b (0 - Pt x)))
  rw [plane h] at this
  --> this : Tendsto (fun i => ∫ (x : Fin 2 → ℝ) in Metric.closedBall 0 ↑i, ga b (0 - Pt x)) atTop (𝓝 (rp / b))
  obtain ⟨R, hR⟩ := (this.eventually (lt_mem_nhds hc)).exists
  --> R : ℕ;  hR : c < ∫ (x : Fin 2 → ℝ) in Metric.closedBall 0 ↑R, ga b (0 - Pt x)
  refine ⟨R, fun n s hs => hR.le.trans ?_⟩
  --> n : ℕ;  s : Fin 2 → ℝ;  hs : ∀ (k : Fin 2), ↑R ≤ s k ∧ s k ≤ ↑n - ↑R
  --> ⊢ ∫ (x : Fin 2 → ℝ) in Metric.closedBall 0 ↑R, ga b (0 - Pt x) ≤ Bg (be n) b (Pt s)
  have m : MeasurableSet (Bx n) := measurableSet_Icc
  rw [Bg_be, ← integral_indicator m, ← integral_add_left_eq_self ((Bx n).indicator _) s, ← integral_indicator measurableSet_closedBall]
  --> ⊢ ∫ (x : Fin 2 → ℝ), (Metric.closedBall 0 ↑R).indicator (fun x => ga b (0 - Pt x)) x ≤ ∫ (x : Fin 2 → ℝ), (Bx n).indicator (fun s_1 => ga b (Pt s - Pt s_1)) (s + x) ∂volume
  refine integral_mono ((plane_intb h 0).indicator measurableSet_closedBall) (((plane_intb h _).indicator m).comp_add_left s) fun x => ?_
  --> x : Fin 2 → ℝ
  --> ⊢ (Metric.closedBall 0 ↑R).indicator (fun x => ga b (0 - Pt x)) x ≤ (Bx n).indicator (fun s_1 => ga b (Pt s - Pt s_1)) (s + x)
  refine Set.indicator_apply_le' (fun hx => ?_) fun _ => Set.indicator_nonneg (fun _ _ => (ga_pos _ _).le) _
  --> hx : x ∈ Metric.closedBall 0 ↑R
  --> ⊢ ga b (0 - Pt x) ≤ (Bx n).indicator (fun s_1 => ga b (Pt s - Pt s_1)) (s + x)
  have hx (k) : |x k| ≤ R := (norm_le_pi_norm x k).trans (by simpa using hx)
  simp only [abs_le] at hx
  --> hx : ∀ (k : Fin 2), -↑R ≤ x k ∧ x k ≤ ↑R
  beta_reduce
  rw [Set.indicator_of_mem]; /-> ⊢ ga b (0 - Pt x) ≤ ga b (Pt s - Pt (s + x)) -/ · simp [Pt_add]
  --> ⊢ s + x ∈ Bx n
  constructor <;> intro k <;> simp <;> linarith [hx k, hs k]
lemma Dm_lim {b : ℝ} (h : 0 < b) : Tendsto (fun n : ℕ => Dm (be n) (be n) b/n^2) atTop (𝓝 (rp/b)) := by
  refine tendsto_order.2 ⟨fun a ha => ?_, fun a ha => ?_⟩
  --> a : ℝ;  ha : a < rp / b  ⊢ ∀ᶠ (b_1 : ℕ) in atTop, a < Dm (be b_1) (be b_1) b / ↑b_1 ^ 2
  · obtain ⟨c, h1, h2⟩ := exists_between ha
    --> c : ℝ;  h1 : a < c;  h2 : c < rp / b
    obtain ⟨R, hR⟩ := Bg_inner h h2
    --> R : ℕ
    --> hR : ∀ (n : ℕ) (s : Fin 2 → ℝ), (∀ (k : Fin 2), ↑R ≤ s k ∧ s k ≤ ↑n - ↑R) → c ≤ Bg (be n) b (Pt s)
    have := (((tendsto_const_div_atTop_nhds_zero_nat (2*R:ℝ)).const_sub 1).pow 2).const_mul c
    --> this : Tendsto (fun x => c * (1 - 2 * ↑R / ↑x) ^ 2) atTop (𝓝 (c * (1 - 0) ^ 2))
    filter_upwards [this.eventually (lt_mem_nhds (a := a) (by simpa)), eventually_gt_atTop (2*R)] with n hn h3
    --> n : ℕ;  hn : a < c * (1 - 2 * ↑R / ↑n) ^ 2;  h3 : 2 * R < n  ⊢ a < Dm (be n) (be n) b / ↑n ^ 2
    have h4 : (2*R:ℝ) < n := mod_cast h3
    have n0 : 0 < n := by omega
    have i := Bg_intb (be n) (volume.restrict (Bx n)) h.le Pt_cont.measurable
    --> i : Integrable (fun x => Bg (be n) b (Pt x)) (volume.restrict (Bx n))
    have s : Set.Icc (fun _ => (R:ℝ)) (fun _ => n-R) ⊆ Bx n := Set.Icc_subset_Icc (fun _ => by simp) (fun _ => by simp)
    --> s : (Set.Icc (fun x => ↑R) fun x => ↑n - ↑R) ⊆ Bx n
    have := setIntegral_ge_of_const_le_real measurableSet_Icc isCompact_Icc.measure_ne_top (fun s hs => hR n s fun k => ⟨hs.1 k, hs.2 k⟩) (IntegrableOn.mono_set i s)
    --> this : c * volume.real (Set.Icc (fun k => ↑R) fun k => ↑n - ↑R) ≤ ∫ (x : Fin 2 → ℝ) in Set.Icc (fun k => ↑R) fun k => ↑n - ↑R, Bg (be n) b (Pt x) ∂volume
    have := this.trans (setIntegral_mono_set i (.of_forall fun _ => Bg_nn ..) s.eventuallyLE)
    --> this : … ≤ ∫ (x : Fin 2 → ℝ) in Bx n, Bg (be n) b (Pt x) ∂volume
    rw [vol_box (by linarith)] at this
    --> this : c * (↑n - ↑R - ↑R) ^ 2 ≤ ∫ (x : Fin 2 → ℝ) in Bx n, Bg (be n) b (Pt x) ∂volume
    refine hn.trans_le ?_
    --> ⊢ c * (1 - 2 * ↑R / ↑n) ^ 2 ≤ Dm (be n) (be n) b / ↑n ^ 2
    rw [Dm, be_int n (by fun_prop)]; grw [← this]; apply le_of_eq; field_simp; /-> ⊢ c * (↑n - 2 * ↑R) ^ 2 = c * (↑n - ↑R - ↑R) ^ 2 -/ ring
  --> a : ℝ;  ha : a > rp / b  ⊢ ∀ᶠ (b_1 : ℕ) in atTop, Dm (be b_1) (be b_1) b / ↑b_1 ^ 2 < a
  · filter_upwards [eventually_gt_atTop 0] with n hn
    --> n : ℕ;  hn : 0 < n  ⊢ Dm (be n) (be n) b / ↑n ^ 2 < a
    refine lt_of_le_of_lt ?_ ha
    --> ⊢ Dm (be n) (be n) b / ↑n ^ 2 ≤ rp / b
    rw [div_le_iff₀' (by positivity)]; /-> ⊢ Dm (be n) (be n) b ≤ ↑n ^ 2 * (rp / b) -/ exact Dm_le n (Bg_rp n h)

def cc : ℝ := 2/√π
lemma cc_pos : 0 < cc := by unfold cc; positivity
lemma inv_rep (z : ℂ) : 1/‖z‖ = cc * ∫ t in .Ioi (0:ℝ), ga (t^2) z := by
  simp only [ga, show ∀ t : ℝ, -t^2*‖z‖^2 = -‖z‖^2*t^2 by intro; /-> t✝ : ℝ  ⊢ -t✝ ^ 2 * ‖z‖ ^ 2 = -‖z‖ ^ 2 * t✝ ^ 2 -/ ring]
  --> ⊢ 1 / ‖z‖ = cc * ∫ (t : ℝ) in Set.Ioi 0, rexp (-‖z‖ ^ 2 * t ^ 2)
  rw [integral_gaussian_Ioi, sqrt_div pi_pos.le, sqrt_sq (norm_nonneg _), cc]; /-> ⊢ 1 / ‖z‖ = 2 / √π * (√π / ‖z‖ / 2) -/ field_simp
lemma gat_intb {z : ℂ} (h : z ≠ 0) : Integrable fun t : ℝ => ga (t^2) z := by
  simp only [ga, show ∀ t : ℝ, -t^2*‖z‖^2 = -‖z‖^2*t^2 by intro; ring]
  exact integrable_exp_neg_mul_sq (by positivity)
lemma isq {T : ℝ} (h : 0 < T) (C : ℝ) : IntegrableOn (fun t : ℝ => C/t^2) (.Ioi T) ∧ ∫ t in .Ioi T, C/t^2 = C/T := by
  have a := integrableOn_Ioi_rpow_of_lt (a := -2) (by norm_num) h
  have b := integral_Ioi_rpow_of_lt (a := -2) (by norm_num) h
  norm_num [rpow_neg_one] at a b
  simp only [div_eq_mul_inv, integral_const_mul]
  exact ⟨a.const_mul C, congrArg _ b⟩
lemma intb_two {f : ℝ → ℝ} (hf : Measurable f) (A B : ℝ) (h : ∀ t, 0 < t → 0 ≤ f t ∧ f t ≤ A ∧ f t ≤ B/t^2) : IntegrableOn f (.Ioi 0) := by
  rw [← Set.Ioc_union_Ioi_eq_Ioi zero_le_one]
  --> ⊢ IntegrableOn f (Set.Ioc 0 1 ∪ Set.Ioi 1) volume
  refine .union ((integrable_const A).mono' hf.aestronglyMeasurable (ae_restrict_of_forall_mem measurableSet_Ioc fun t ht => ?_))
    ((isq one_pos B).1.mono' hf.aestronglyMeasurable (ae_restrict_of_forall_mem measurableSet_Ioi fun t ht => ?_))
  --> t : ℝ;  ht : t ∈ Set.Ioc 0 1  ⊢ ‖f t‖ ≤ A
  · have := h t ht.1; rw [norm_of_nonneg this.1]; /-> this : 0 ≤ f t ∧ f t ≤ A ∧ f t ≤ B / t ^ 2  ⊢ f t ≤ A -/ exact this.2.1
  --> t : ℝ;  ht : t ∈ Set.Ioi 1  ⊢ ‖f t‖ ≤ B / t ^ 2
  · have := h t (one_pos.trans ht); rw [norm_of_nonneg this.1]; /-> this : 0 ≤ f t ∧ f t ≤ A ∧ f t ≤ B / t ^ 2  ⊢ f t ≤ B / t ^ 2 -/ exact this.2.2
lemma split_Ioi {f : ℝ → ℝ} {a T : ℝ} (h : a ≤ T) (hf : IntegrableOn f (.Ioi a)) : ∫ t in .Ioi a, f t = (∫ t in .Ioc a T, f t) + ∫ t in .Ioi T, f t := by
  rw [← setIntegral_union Set.Ioc_disjoint_Ioi_same measurableSet_Ioi (hf.mono_set Set.Ioc_subset_Ioi_self) (hf.mono_set (Set.Ioi_subset_Ioi h)), Set.Ioc_union_Ioi_eq_Ioi h]
lemma tonelli {α : Type*} [MeasurableSpace α] {μ : Measure α} [SFinite μ] {T : ℝ} (f : ℝ → α → ℝ) (hm : Measurable fun p : ℝ × α => f p.1 p.2)
    (h0 : ∀ t x, 0 ≤ f t x) (h1 : ∀ t, T < t → Integrable (f t) μ) (h2 : IntegrableOn (fun t => ∫ x, f t x ∂μ) (.Ioi T)) :
    Integrable (fun x => ∫ t in .Ioi T, f t x) μ ∧ ∫ x, (∫ t in .Ioi T, f t x) ∂μ = ∫ t in .Ioi T, ∫ x, f t x ∂μ := by
  have := (integrable_prod_iff (μ := volume.restrict (.Ioi T)) (ν := μ) hm.aestronglyMeasurable).2
    ⟨ae_restrict_of_forall_mem measurableSet_Ioi h1, by simp only [norm_of_nonneg (h0 _ _)]; /-> ⊢ Integrable (fun x => ∫ (y : α), f x y ∂μ) (volume.restrict (Set.Ioi T)) -/ exact h2⟩
  --> this : Integrable (fun p => f p.1 p.2) ((volume.restrict (Set.Ioi T)).prod μ)
  exact ⟨this.integral_prod_right, (integral_integral_swap this).symm⟩
lemma Bgt_intb (n : ℕ) (z : ℂ) : IntegrableOn (fun t : ℝ => Bg (be n) (t^2) z) (.Ioi 0) :=
  intb_two (by fun_prop) _ rp fun t ht => ⟨Bg_nn .., Bg_le _ (sq_nonneg _) _, Bg_rp n (by positivity) z⟩
lemma Dmt_intb (n : ℕ) : IntegrableOn (fun t : ℝ => Dm (be n) (be n) (t^2)) (.Ioi 0) :=
  intb_two (by fun_prop) _ (n^2*rp) fun t ht => ⟨Dm_nn .., Dm_le n (Bg_le _ (sq_nonneg _)), by rw [mul_div_assoc]; /-> ⊢ Dm (be n) (be n) (t ^ 2) ≤ ↑n ^ 2 * (rp / t ^ 2) -/ exact Dm_le n (Bg_rp n (by positivity))⟩
lemma zc_edge (t : Fin 2 → ℝ) : zc (∑ k, t k • edge k) = Pt t := by simp [zc, edge, Pt, hh, mul_comm]
def bg (n : ℕ) (z : ℂ) : ℝ := cc * ∫ t in .Ioi (0:ℝ), Bg (be n) (t^2) z
@[fun_prop] lemma bg_meas (n : ℕ) : Measurable (bg n) :=
  (StronglyMeasurable.integral_prod_right' (f := fun p : ℂ × ℝ => Bg (be n) (p.2^2) p.1) (Measurable.stronglyMeasurable (by fun_prop))).measurable.const_mul _
lemma bg_rep (n : ℕ) (x : Space) : background n x = bg n (zc x) := by
  simp only [background, zc_norm, zc_edge]
  --> ⊢ ∫ (t : Fin 2 → ℝ) in Set.Icc 0 fun x => ↑n, 1 / ‖zc x - Pt t‖ = bg n (zc x)
  erw [← be_int n (f := fun y => 1/‖zc x-y‖) (by fun_prop)]
  --> ⊢ ∫ (z : ℂ), 1 / ‖zc x - z‖ ∂be n = bg n (zc x)
  simp only [inv_rep, integral_const_mul]
  --> ⊢ cc * ∫ (a : ℂ), ∫ (t : ℝ) in Set.Ioi 0, ga (t ^ 2) (zc x - a) ∂be n = bg n (zc x)
  rw [(tonelli (fun t y => ga (t^2) (zc x-y)) (by fun_prop) (fun _ _ => (ga_pos _ _).le) (fun t _ => ga_intb _ (sq_nonneg _) (by fun_prop)) (Bgt_intb n _)).2]; /-> ⊢ cc * ∫ (t : ℝ) in Set.Ioi 0, ∫ (x_1 : ℂ), ga (t ^ 2) (zc x - x_1) ∂be n = bg n (zc x) -/ rfl
variable {ι : Type*}
def coul (n : ℕ) (S : Finset ι) (x : ι → ℂ) : ℝ :=
  (∑ i ∈ S, ∑ j ∈ S, 1/‖x i-x j‖)/2 - ∑ i ∈ S, bg n (x i) + (cc*∫ t in .Ioi (0:ℝ), Dm (be n) (be n) (t^2))/2
lemma coul_eq {N : ℕ} (n : ℕ) (x : Fin N → Space) : coulomb n x = coul n univ fun i => zc (x i) := by
  simp only [coulomb, coul, bg_rep, zc_edge, ← zc_norm]
  --> ⊢ ∑ i, ∑ j < i, 1 / ‖x i - x j‖ - ∑ x_1, bg n (zc (x x_1)) + (∫ (t : Fin 2 → ℝ) in Set.Icc 0 fun x => ↑n, bg n (Pt t)) / 2 = (∑ x_1, ∑ x_2, 1 / ‖x x_1 - x x_2‖) / 2 - ∑ x_1, bg n (zc (x x_1)) + (cc * ∫ (t : ℝ) in Set.Ioi 0, Dm (be n) (be n) (t ^ 2)) / 2
  congr 2
  --> ⊢ ∑ i, ∑ j < i, 1 / ‖x i - x j‖ = (∑ x_1, ∑ x_2, 1 / ‖x x_1 - x x_2‖) / 2
  · have (i j : Fin N) : 1/‖x i-x j‖ = (if j < i then 1/‖x i-x j‖ else 0) + (if i < j then 1/‖x j-x i‖ else 0) := by
      rcases lt_trichotomy i j with h | h | h
      --> h : i < j
      · simp [h, h.not_gt, norm_sub_rev]
      --> h : i = j
      · simp [h]
      --> h : j < i
      · simp [h, h.not_gt]
    rw [sum_congr rfl fun i _ => Fintype.sum_congr _ _ (this i)]
    --> ⊢ ∑ i, ∑ j < i, 1 / ‖x i - x j‖ = (∑ i, ∑ a, ((if a < i then 1 / ‖x i - x a‖ else 0) + if i < a then 1 / ‖x a - x i‖ else 0)) / 2
    simp only [sum_add_distrib]
    --> ⊢ ∑ i, ∑ j < i, 1 / ‖x i - x j‖ = ((∑ x_1, ∑ x_2, if x_2 < x_1 then 1 / ‖x x_1 - x x_2‖ else 0) + ∑ x_1, ∑ x_2, if x_1 < x_2 then 1 / ‖x x_2 - x x_1‖ else 0) / 2
    rw [sum_comm (f := fun i j => if i < j then _ else _)]
    --> ⊢ ∑ i, ∑ j < i, 1 / ‖x i - x j‖ = (… + ∑ y, ∑ x_1, if x_1 < y then 1 / ‖x y - x x_1‖ else 0) / 2
    simp only [← sum_filter, filter_gt_eq_Iio]; /-> ⊢ ∑ i, ∑ j < i, 1 / ‖x i - x j‖ = (∑ i, ∑ j < i, 1 / ‖x i - x j‖ + ∑ i, ∑ j < i, 1 / ‖x i - x j‖) / 2 -/ ring
  --> ⊢ ∫ (t : Fin 2 → ℝ) in Set.Icc 0 fun x => ↑n, bg n (Pt t) = cc * …
  · erw [← be_int n (bg_meas n)]; simp only [bg, integral_const_mul]
    --> ⊢ cc * ∫ (a : ℂ), ∫ (t : ℝ) in Set.Ioi 0, Bg (be n) (t ^ 2) a ∂be n = …
    rw [(tonelli (fun t y => Bg (be n) (t^2) y) (by fun_prop) (fun _ _ => Bg_nn ..) (fun t _ => Bg_intb _ _ (sq_nonneg _) measurable_id) (Dmt_intb n)).2]; /-> ⊢ cc * ∫ (t : ℝ) in Set.Ioi 0, ∫ (x : ℂ), Bg (be n) (t ^ 2) x ∂be n = … -/ rfl
variable [DecidableEq ι]
def Ub (n : ℕ) (S : Finset ι) (x : ι → ℂ) (b : ℝ) : ℝ :=
  (∑ i ∈ S, ∑ j ∈ S.erase i, ga b (x i-x j))/2 - ∑ i ∈ S, Bg (be n) b (x i) + Dm (be n) (be n) b/2
lemma Ub_int (n : ℕ) {S : Finset ι} {x : ι → ℂ} (hx : Set.InjOn x S) {T : ℝ} (hT : 0 ≤ T) : IntegrableOn (fun t => Ub n S x (t^2)) (.Ioi T) ∧
    ∫ t in .Ioi T, Ub n S x (t^2) = (∑ i ∈ S, ∑ j ∈ S.erase i, ∫ t in .Ioi T, ga (t^2) (x i-x j))/2 - (∑ i ∈ S, ∫ t in .Ioi T, Bg (be n) (t^2) (x i)) + (∫ t in .Ioi T, Dm (be n) (be n) (t^2))/2 := by
  have a (i) (hi : i ∈ S) (j) (hj : j ∈ S.erase i) := (gat_intb (z := x i-x j) (sub_ne_zero.2 (hx.ne hi (mem_of_mem_erase hj) (ne_of_mem_erase hj).symm))).restrict (s := .Ioi T)
  --> a : ∀ i ∈ S, ∀ j ∈ S.erase i, Integrable (fun t => ga (t ^ 2) (x i - x j)) (volume.restrict (Set.Ioi T))
  have a1 (i) (hi : i ∈ S) := integrable_finsetSum _ (a i hi)
  --> a1 : ∀ i ∈ S, Integrable (fun a => ∑ i_1 ∈ S.erase i, ga (a ^ 2) (x i - x i_1)) (volume.restrict (Set.Ioi T))
  have a2 := (integrable_finsetSum _ a1).div_const 2
  --> a2 : Integrable (fun x_1 => (∑ i ∈ S, ∑ i_1 ∈ S.erase i, ga (x_1 ^ 2) (x i - x i_1)) / 2) (volume.restrict (Set.Ioi T))
  have b (i) (_ : i ∈ S) := (Bgt_intb n (x i)).mono_set (Set.Ioi_subset_Ioi hT)
  --> b : ∀ i ∈ S, IntegrableOn (fun t => Bg (be n) (t ^ 2) (x i)) (Set.Ioi T) volume
  have b1 := integrable_finsetSum _ b
  --> b1 : Integrable (fun a => ∑ i ∈ S, Bg (be n) (a ^ 2) (x i)) (volume.restrict (Set.Ioi T))
  have c := ((Dmt_intb n).mono_set (Set.Ioi_subset_Ioi hT)).div_const 2
  --> c : Integrable (fun x => Dm (be n) (be n) (x ^ 2) / 2) (volume.restrict (Set.Ioi T))
  refine ⟨(a2.sub b1).add c, ?_⟩
  --> ⊢ ∫ (t : ℝ) in Set.Ioi T, Ub n S x (t ^ 2) = ((∑ i ∈ S, ∑ j ∈ S.erase i, ∫ (t : ℝ) in Set.Ioi T, ga (t ^ 2) (x i - x j)) / 2 - ∑ i ∈ S, ∫ (t : ℝ) in Set.Ioi T, Bg (be n) (t ^ 2) (x i)) + (∫ (t : ℝ) in Set.Ioi T, Dm (be n) (be n) (t ^ 2)) / 2
  unfold Ub
  --> ⊢ ∫ (t : ℝ) in Set.Ioi T, (∑ i ∈ S, ∑ j ∈ S.erase i, ga (t ^ 2) (x i - x j)) / 2 - ∑ i ∈ S, Bg (be n) (t ^ 2) (x i) + Dm (be n) (be n) (t ^ 2) / 2 = …
  rw [integral_add (by exact a2.sub b1) c, integral_sub a2 b1, integral_div, integral_div, integral_finsetSum _ b, integral_finsetSum _ a1, sum_congr rfl fun i hi => integral_finsetSum _ (a i hi)]
lemma coul_rep (n : ℕ) {S : Finset ι} {x : ι → ℂ} (hx : Set.InjOn x S) : coul n S x = cc * ∫ t in .Ioi (0:ℝ), Ub n S x (t^2) := by
  rw [(Ub_int n hx le_rfl).2, coul]
  --> ⊢ (∑ i ∈ S, ∑ j ∈ S, 1 / ‖x i - x j‖) / 2 - ∑ i ∈ S, bg n (x i) + (cc * ∫ (t : ℝ) in Set.Ioi 0, Dm (be n) (be n) (t ^ 2)) / 2 = cc * (((∑ i ∈ S, ∑ j ∈ S.erase i, ∫ (t : ℝ) in Set.Ioi 0, ga (t ^ 2) (x i - x j)) / 2 - ∑ i ∈ S, ∫ (t : ℝ) in Set.Ioi 0, Bg (be n) (t ^ 2) (x i)) + (∫ (t : ℝ) in Set.Ioi 0, Dm (be n) (be n) (t ^ 2)) / 2)
  simp only [mul_add, mul_sub, ← mul_div_assoc, mul_sum, ← inv_rep, bg]
  --> ⊢ (… - ∑ i ∈ S, cc * …) + (cc * ∫ (t : ℝ) in Set.Ioi 0, Dm (be n) (be n) (t ^ 2)) / 2 = ((∑ x_1 ∈ S, ∑ x_2 ∈ S.erase x_1, 1 / ‖x x_1 - x x_2‖) / 2 - ∑ i ∈ S, cc * ∫ (t : ℝ) in Set.Ioi 0, Bg (be n) (t ^ 2) (x i)) + (cc * ∫ (t : ℝ) in Set.Ioi 0, Dm (be n) (be n) (t ^ 2)) / 2
  congr 4; ext i; rw [sum_erase]; /-> i : ι  ⊢ 1 / ‖x i - x i‖ = 0 -/ simp
lemma Ub_ge (n : ℕ) (S : Finset ι) (x : ι → ℂ) {b : ℝ} (h : 0 < b) : -(#S/2) ≤ Ub n S x b := by
  let μ : Measure ℂ := ∑ i ∈ S, .dirac (x i)
  have e (f : ℂ → ℝ) : ∫ z, f z ∂μ = ∑ i ∈ S, f (x i) := by
    rw [integral_finsetSum_measure fun i _ => integrable_dirac (by simp)]; /-> ⊢ ∑ i ∈ S, ∫ (a : ℂ), f a ∂Measure.dirac (x i) = ∑ i ∈ S, f (x i) -/ simp
  have := (integral_nonneg fun k => mul_nonneg (om_pos h k).le (sq_nonneg _)).trans (Dm_sq μ (be n) h).ge
  --> this : 0 ≤ Dm μ μ b - 2 * Dm μ (be n) b + Dm (be n) (be n) b
  rw [Dm, Dm, e, e] at this
  --> this : 0 ≤ ∑ i ∈ S, Bg μ b (x i) - 2 * ∑ i ∈ S, Bg (be n) b (x i) + Dm (be n) (be n) b
  simp only [Bg.eq_1 μ, e] at this
  --> this : 0 ≤ ∑ x_1 ∈ S, ∑ i ∈ S, ga b (x x_1 - x i) - 2 * ∑ i ∈ S, Bg (be n) b (x i) + Dm (be n) (be n) b
  rw [Ub, sum_congr rfl fun i hi => sum_erase_eq_sub hi]
  --> ⊢ -(↑(#S) / 2) ≤ (∑ i ∈ S, (∑ x_1 ∈ S, ga b (x i - x x_1) - ga b (x i - x i))) / 2 - ∑ i ∈ S, Bg (be n) b (x i) + Dm (be n) (be n) b / 2
  simp; /-> ⊢ -(↑(#S) / 2) ≤ (∑ x_1 ∈ S, ∑ x_2 ∈ S, ga b (x x_1 - x x_2) - ↑(#S)) / 2 - ∑ i ∈ S, Bg (be n) b (x i) + Dm (be n) (be n) b / 2 -/ linarith
lemma coul_ge (n : ℕ) {S : Finset ι} {x : ι → ℂ} (hx : Set.InjOn x S) {T : ℝ} (hT : 0 ≤ T) :
    cc*(-(#S/2)*T + ∫ t in .Ioi T, Ub n S x (t^2)) ≤ coul n S x := by
  have i := (Ub_int n hx le_rfl).1
  --> i : IntegrableOn (fun t => Ub n S x (t ^ 2)) (Set.Ioi 0) volume
  rw [coul_rep n hx, split_Ioi hT i]
  --> ⊢ … ≤ cc * ((∫ (t : ℝ) in Set.Ioc 0 T, Ub n S x (t ^ 2)) + ∫ (t : ℝ) in Set.Ioi T, Ub n S x (t ^ 2))
  have := cc_pos
  --> this : 0 < cc
  gcongr
  --> ⊢ -(↑(#S) / 2) * T ≤ ∫ (t : ℝ) in Set.Ioc 0 T, Ub n S x (t ^ 2)
  simpa [hT] using setIntegral_ge_of_const_le_real (s := .Ioc 0 T) measurableSet_Ioc (by simp) (fun t ht => Ub_ge n S x (pow_pos ht.1 2)) (i.mono_set Set.Ioc_subset_Ioi_self)
lemma coul_stable (n : ℕ) {S : Finset ι} {x : ι → ℂ} (hx : Set.InjOn x S) : -(cc*(1/2+rp))*#S ≤ coul n S x := by
  refine le_trans ?_ (coul_ge n hx zero_le_one)
  --> ⊢ -(cc * (1 / 2 + rp)) * ↑(#S) ≤ cc * (-(↑(#S) / 2) * 1 + ∫ (t : ℝ) in Set.Ioi 1, Ub n S x (t ^ 2))
  have : -#S*rp/1 ≤ ∫ t in .Ioi (1:ℝ), Ub n S x (t^2) := by
    rw [← (isq one_pos _).2]
    --> ⊢ ∫ (t : ℝ) in Set.Ioi 1, -↑(#S) * rp / t ^ 2 ≤ ∫ (t : ℝ) in Set.Ioi 1, Ub n S x (t ^ 2)
    refine setIntegral_mono_on (isq one_pos _).1 (Ub_int n hx zero_le_one).1 measurableSet_Ioi fun t ht => ?_
    --> t : ℝ;  ht : t ∈ Set.Ioi 1  ⊢ -↑(#S) * rp / t ^ 2 ≤ Ub n S x (t ^ 2)
    have a := sum_le_sum fun i (_ : i ∈ S) => Bg_rp n (pow_pos (one_pos.trans ht) 2) (x i)
    --> a : ∑ i ∈ S, Bg (be n) (t ^ 2) (x i) ≤ ∑ i ∈ S, rp / t ^ 2
    have b : 0 ≤ ∑ i ∈ S, ∑ j ∈ S.erase i, ga (t^2) (x i-x j) := by unfold ga; /-> ⊢ 0 ≤ ∑ i ∈ S, ∑ j ∈ S.erase i, rexp (-t ^ 2 * ‖x i - x j‖ ^ 2) -/ positivity
    simp only [sum_const, nsmul_eq_mul] at a
    --> a : ∑ i ∈ S, Bg (be n) (t ^ 2) (x i) ≤ ↑(#S) * (rp / t ^ 2)
    unfold Ub; /-> ⊢ -↑(#S) * rp / t ^ 2 ≤ (∑ i ∈ S, ∑ j ∈ S.erase i, ga (t ^ 2) (x i - x j)) / 2 - ∑ i ∈ S, Bg (be n) (t ^ 2) (x i) + Dm (be n) (be n) (t ^ 2) / 2 -/ linear_combination a + b/2 + Dm_nn (be n) (be n) (t^2)/2
  nlinarith [cc_pos]
lemma coul_low {T : ℝ} (hT : 0 < T) (J : ℕ) (c a : ℕ → ℝ) (ha : ∀ j < J, 0 < a j)
    (hv : ∀ z ≠ 0, ∑ j ∈ range J, c j*ga (a j) z ≤ cc*∫ t in .Ioi T, ga (t^2) z) (n : ℕ) {S : Finset ι} {x : ι → ℂ} (hx : Set.InjOn x S) :
    (∑ i ∈ S, ∑ l ∈ S.erase i, ∑ j ∈ range J, c j*ga (a j) (x i-x l))/2 - ∑ i ∈ S, ∑ j ∈ range J, c j*Bg (be n) (a j) (x i)
      + (#S*(∑ j ∈ range J, c j*(rp/a j) - cc*(rp/T+T/2)) + cc*(∫ t in .Ioi T, Dm (be n) (be n) (t^2))/2) ≤ coul n S x := by
  refine le_trans ?_ (coul_ge n hx hT.le)
  --> ⊢ … ≤ cc * (-(↑(#S) / 2) * T + ∫ (t : ℝ) in Set.Ioi T, Ub n S x (t ^ 2))
  rw [(Ub_int n hx hT.le).2]
  --> ⊢ … ≤ cc * (-(↑(#S) / 2) * T + (((∑ i ∈ S, ∑ j ∈ S.erase i, ∫ (t : ℝ) in Set.Ioi T, ga (t ^ 2) (x i - x j)) / 2 - ∑ i ∈ S, ∫ (t : ℝ) in Set.Ioi T, Bg (be n) (t ^ 2) (x i)) + (∫ (t : ℝ) in Set.Ioi T, Dm (be n) (be n) (t ^ 2)) / 2))
  have p := sum_le_sum fun i (hi : i ∈ S) => sum_le_sum fun j (hj : j ∈ S.erase i) => hv (x i-x j) (sub_ne_zero.2 (hx.ne hi (mem_of_mem_erase hj) (ne_of_mem_erase hj).symm))
  --> p : ∑ i ∈ S, ∑ i_1 ∈ S.erase i, ∑ j ∈ range J, c j * ga (a j) (x i - x i_1) ≤ ∑ i ∈ S, ∑ i_1 ∈ S.erase i, cc * ∫ (t : ℝ) in Set.Ioi T, ga (t ^ 2) (x i - x i_1)
  have q (z : ℂ) : cc*(∫ t in .Ioi T, Bg (be n) (t^2) z) - ∑ j ∈ range J, c j*Bg (be n) (a j) z ≤ cc*(rp/T) - ∑ j ∈ range J, c j*(rp/a j) := by
    have pl : Set.EqOn (fun t : ℝ => ∫ s, ga (t^2) (z-Pt s)) (fun t => rp/t^2) (.Ioi T) := fun t ht => plane (pow_pos (hT.trans ht) 2) z
    have u := tonelli (T := T) (fun t s => ga (t^2) (z-Pt s)) (by fun_prop) (fun _ _ => (ga_pos _ _).le) (fun t ht => plane_intb (pow_pos (hT.trans ht) 2) z)
      ((isq hT rp).1.congr_fun pl.symm measurableSet_Ioi)
    --> u : Integrable (fun x => ∫ (t : ℝ) in Set.Ioi T, ga (t ^ 2) (z - Pt x)) volume ∧ ∫ (x : Fin 2 → ℝ), ∫ (t : ℝ) in Set.Ioi T, ga (t ^ 2) (z - Pt x) ∂volume = ∫ (t : ℝ) in Set.Ioi T, ∫ (x : Fin 2 → ℝ), ga (t ^ 2) (z - Pt x) ∂volume
    have v := tonelli (μ := volume.restrict (Bx n)) (T := T) (fun t s => ga (t^2) (z-Pt s)) (by fun_prop) (fun _ _ => (ga_pos _ _).le) (fun t ht => (plane_intb (pow_pos (hT.trans ht) 2) z).restrict)
      (by simpa only [Bg_be] using (Bgt_intb n z).mono_set (Set.Ioi_subset_Ioi hT.le))
    --> v : Integrable (fun x => ∫ (t : ℝ) in Set.Ioi T, ga (t ^ 2) (z - Pt x)) (volume.restrict (Bx n)) ∧ ∫ (x : Fin 2 → ℝ) in Bx n, ∫ (t : ℝ) in Set.Ioi T, ga (t ^ 2) (z - Pt x) = ∫ (t : ℝ) in Set.Ioi T, ∫ (x : Fin 2 → ℝ) in Bx n, ga (t ^ 2) (z - Pt x)
    have w (j) (hj : j ∈ range J) := (plane_intb (ha j (mem_range.1 hj)) z).const_mul (c j)
    --> w : ∀ j ∈ range J, Integrable (fun x => c j * ga (a j) (z - Pt x)) volume
    have w1 := integrable_finsetSum _ w
    --> w1 : Integrable (fun a_1 => ∑ i ∈ range J, c i * ga (a i) (z - Pt a_1)) volume
    have := setIntegral_le_integral (s := Bx n) ((u.1.const_mul cc).sub w1) (by
      --> ⊢ 0 ≤ᵐ[volume] (fun x => cc * ∫ (t : ℝ) in Set.Ioi T, ga (t ^ 2) (z - Pt x)) - fun a_1 => ∑ i ∈ range J, c i * ga (a i) (z - Pt a_1)
      filter_upwards [Measure.ae_eval_ne (fun _ : Fin 2 => (volume : Measure ℝ)) 1 (z.im/hh)] with s hs
      --> s : Fin 2 → ℝ;  hs : s 1 ≠ z.im / hh
      --> ⊢ 0 s ≤ ((fun x => cc * ∫ (t : ℝ) in Set.Ioi T, ga (t ^ 2) (z - Pt x)) - fun a_1 => ∑ i ∈ range J, c i * ga (a i) (z - Pt a_1)) s
      refine sub_nonneg.2 (hv _ (sub_ne_zero.2 fun h => hs ?_)); /-> h : z = Pt s  ⊢ s 1 = z.im / hh -/ simp [h, Pt, hh_pos.ne'])
    --> this : ∫ (x : Fin 2 → ℝ) in Bx n, ((fun x => cc * ∫ (t : ℝ) in Set.Ioi T, ga (t ^ 2) (z - Pt x)) - fun a_1 => ∑ i ∈ range J, c i * ga (a i) (z - Pt a_1)) x ∂volume ≤ ∫ (x : Fin 2 → ℝ), ((fun x => cc * ∫ (t : ℝ) in Set.Ioi T, ga (t ^ 2) (z - Pt x)) - fun a_1 => ∑ i ∈ range J, c i * ga (a i) (z - Pt a_1)) x ∂volume
    simp only [Pi.sub_apply] at this
    --> this : ∫ (x : Fin 2 → ℝ) in Bx n, (cc * …) - ∑ i ∈ range J, c i * ga (a i) (z - Pt x) ∂volume ≤ ∫ (x : Fin 2 → ℝ), (cc * …) - ∑ i ∈ range J, c i * ga (a i) (z - Pt x) ∂volume
    rw [integral_sub (u.1.const_mul cc) w1, integral_sub (v.1.const_mul cc) w1.restrict, integral_finsetSum _ w, integral_finsetSum _ (fun j hj => (w j hj).restrict)] at this
    --> this : (∫ (a : Fin 2 → ℝ) in Bx n, cc * ∫ (t : ℝ) in Set.Ioi T, ga (t ^ 2) (z - Pt a)) - ∑ i ∈ range J, ∫ (a_1 : Fin 2 → ℝ) in Bx n, c i * ga (a i) (z - Pt a_1) ≤ ∫ (a : Fin 2 → ℝ), cc * ∫ (t : ℝ) in Set.Ioi T, ga (t ^ 2) (z - Pt a) ∂volume - ∑ i ∈ range J, ∫ (a_1 : Fin 2 → ℝ), c i * ga (a i) (z - Pt a_1)
    simp only [integral_const_mul, u.2, v.2, ← Bg_be, setIntegral_congr_fun measurableSet_Ioi pl, (isq hT rp).2] at this
    --> this : (cc * ∫ (t : ℝ) in Set.Ioi T, Bg (be n) (t ^ 2) z) - ∑ x ∈ range J, c x * Bg (be n) (a x) z ≤ cc * (rp / T) - ∑ x ∈ range J, c x * ∫ (a_1 : Fin 2 → ℝ), ga (a x) (z - Pt a_1)
    refine this.trans_eq ?_; congr 1
    --> ⊢ ∑ x ∈ range J, c x * ∫ (a_1 : Fin 2 → ℝ), ga (a x) (z - Pt a_1) = ∑ j ∈ range J, c j * (rp / a j)
    exact sum_congr rfl fun j hj => by rw [plane (ha j (mem_range.1 hj))]
  have q := sum_le_sum fun i (_ : i ∈ S) => q (x i)
  --> q : ∑ i ∈ S, ((cc * ∫ (t : ℝ) in Set.Ioi T, Bg (be n) (t ^ 2) (x i)) - ∑ j ∈ range J, c j * Bg (be n) (a j) (x i)) ≤ ∑ i ∈ S, (cc * (rp / T) - ∑ j ∈ range J, c j * (rp / a j))
  simp only [sum_sub_distrib, ← mul_sum, sum_const, nsmul_eq_mul] at p q
  --> p : … ≤ cc * ∑ i ∈ S, ∑ i_1 ∈ S.erase i, …
  --> q : (cc * ∑ i ∈ S, …) - ∑ x_1 ∈ S, ∑ j ∈ range J, c j * Bg (be n) (a j) (x x_1) ≤ cc * (↑(#S) * (rp / T)) - ↑(#S) * ∑ j ∈ range J, c j * (rp / a j)
  linarith
lemma ae_inj [Fintype ι] : ∀ᵐ x : ι → Space, Function.Injective fun i => zc (x i) := by
  refine ae_all_iff.2 fun i => ae_all_iff.2 fun j => ?_
  --> i j : ι  ⊢ ∀ᵐ (a : ι → Space), (fun i => zc (a i)) i = (fun i => zc (a i)) j → i = j
  by_cases h : i = j; /-> h : i = j -/ · simp [h]
  --> h : ¬i = j
  have := Measure.addHaar_submodule volume (LinearMap.eqLocus (.proj i : (ι → Space) →ₗ[ℝ] Space) (.proj j)) (by
    --> ⊢ (LinearMap.proj i).eqLocus (LinearMap.proj j) ≠ ⊤
    rw [Ne, LinearMap.eqLocus_eq_top]; intro e
    --> e : LinearMap.proj i = LinearMap.proj j  ⊢ False
    simpa [h, Ne.symm h] using congr($e (Pi.single i (EuclideanSpace.single 0 1))))
  --> this : volume ↑((LinearMap.proj i).eqLocus (LinearMap.proj j)) = 0
  filter_upwards [measure_eq_zero_iff_ae_notMem.1 this] with x hx e
  --> x : ι → Space;  hx : x ∉ ↑((LinearMap.proj i).eqLocus (LinearMap.proj j));  e : zc (x i) = zc (x j)
  refine (hx ?_).elim
  --> ⊢ x ∈ ↑((LinearMap.proj i).eqLocus (LinearMap.proj j))
  have := zc_norm (x i) (x j)
  --> this : ‖x i - x j‖ = ‖zc (x i) - zc (x j)‖
  simpa [e, sub_eq_zero] using this
end W
end
end

/-! ## Lower bound: the operator sum of squares -/
section
open MeasureTheory Finset Real Filter Topology ComplexConjugate
noncomputable section
namespace W
section
variable {α K ι : Type*} [MeasurableSpace α] [RCLike K] {μ : Measure α}
def Is (μ : Measure α) (f : α → K) (c : K) : Prop := Integrable f μ ∧ ∫ x, f x ∂μ = c
def Up (μ : Measure α) (f : α → ℝ) (c : ℝ) : Prop := Integrable f μ ∧ ∫ x, f x ∂μ ≤ c
section
variable {f g : α → K} {a b : K}
lemma Is.of (h : Integrable f μ) : Is μ f (∫ x, f x ∂μ) := ⟨h, rfl⟩
lemma Is.add (h : Is μ f a) (k : Is μ g b) : Is μ (fun x => f x+g x) (a+b) := ⟨h.1.add k.1, by rw [integral_add h.1 k.1, h.2, k.2]⟩
lemma Is.sub (h : Is μ f a) (k : Is μ g b) : Is μ (fun x => f x-g x) (a-b) := ⟨h.1.sub k.1, by rw [integral_sub h.1 k.1, h.2, k.2]⟩
lemma Is.mul (h : Is μ f a) (c : K) : Is μ (fun x => c*f x) (c*a) := ⟨h.1.const_mul c, by rw [integral_const_mul, h.2]⟩
lemma Is.sum (s : Finset ι) {f : ι → α → K} {a : ι → K} (h : ∀ i ∈ s, Is μ (f i) (a i)) : Is μ (fun x => ∑ i ∈ s, f i x) (∑ i ∈ s, a i) := …  -- left out, as it's much like another proof
lemma Is.congr (h : Is μ f a) (e : ∀ x, f x = g x) (e' : a = b) : Is μ g b := by rwa [← funext e, ← e']
lemma Is.re {f : α → ℂ} {a : ℂ} (h : Is μ f a) : Is μ (fun x => (f x).re) a.re := ⟨h.1.re, by rw [← h.2]; exact integral_re h.1⟩
end
variable {f g : α → ℝ} {a b : ℝ}
lemma Is.const [IsProbabilityMeasure μ] (a : ℝ) : Is μ (fun _ => a) a := by simp [Is]
lemma Is.up (h : Is μ f a) : Up μ f a := ⟨h.1, h.2.le⟩
lemma Up.add (h : Up μ f a) (k : Up μ g b) : Up μ (fun x => f x+g x) (a+b) := ⟨h.1.add k.1, by grw [integral_add h.1 k.1, h.2, k.2]⟩
lemma Up.mul (h : Up μ f a) {c : ℝ} (hc : 0 ≤ c) : Up μ (fun x => c*f x) (c*a) := ⟨h.1.const_mul c, by grw [integral_const_mul, h.2]⟩
lemma Up.le (h : Up μ f a) (k : a ≤ b) : Up μ f b := ⟨h.1, h.2.trans k⟩
lemma Up.sum (s : Finset ι) {f : ι → α → ℝ} {a : ι → ℝ} (h : ∀ i ∈ s, Up μ (f i) (a i)) : Up μ (fun x => ∑ i ∈ s, f i x) (∑ i ∈ s, a i) :=
  ⟨integrable_finsetSum _ fun i hi => (h i hi).1, by rw [integral_finsetSum _ fun i hi => (h i hi).1]; /-> ⊢ ∑ i ∈ s, ∫ (a : α), f i a ∂μ ≤ ∑ i ∈ s, a i -/ exact sum_le_sum fun i hi => (h i hi).2⟩
lemma Is.le (h : Is μ f a) (k : Up μ g b) (e : ∀ᵐ x ∂μ, f x ≤ g x) : a ≤ b := h.2.ge.trans ((integral_mono_ae h.1 k.1 e).trans k.2)
end
lemma PB.lin {E E' : Type*} [NormedAddCommGroup E] [MeasurableSpace E] [NormedAddCommGroup E'] [MeasurableSpace E'] [NormedSpace ℝ E] [NormedSpace ℝ E'] [BorelSpace E] [BorelSpace E']
    {f : E → ℂ} (h : PB f) (L : E' →L[ℝ] E) : PB fun x => f (L x) := by
  obtain ⟨a, C, d, c, h⟩ := h
  --> a : StronglyMeasurable f;  C : ℝ;  d : ℕ;  c : 0 ≤ C;  h : ∀ (x : E), ‖f x‖ ≤ C * (1 + ‖x‖) ^ d
  refine ⟨a.comp_measurable L.measurable, C*(1+‖L‖)^d, d, by positivity, fun x => ?_⟩
  --> x : E'  ⊢ ‖(fun x => f (L x)) x‖ ≤ C * (1 + ‖L‖) ^ d * (1 + ‖x‖) ^ d
  grw [h, mul_assoc, ← mul_pow, L.le_opNorm]; gcongr; /-> ⊢ 1 + ‖L‖ * ‖x‖ ≤ (1 + ‖L‖) * (1 + ‖x‖) -/ nlinarith [norm_nonneg L, norm_nonneg x]
open scoped FourierTransform SchwartzMap
section
variable {E : Type*} [NormedAddCommGroup E] [InnerProductSpace ℝ E] [FiniteDimensional ℝ E] [MeasurableSpace E] [BorelSpace E]
lemma sch_mom (f : 𝓢(E, ℂ)) : Mom f := by
  refine ⟨f.continuous.aestronglyMeasurable, fun d => ?_⟩
  --> d : ℕ  ⊢ Integrable (fun x => (1 + ‖x‖) ^ d * ‖f x‖) volume
  simp only [add_pow, sum_mul, one_pow, one_mul]
  --> ⊢ Integrable (fun x => ∑ i ∈ range (d + 1), ‖x‖ ^ (d - i) * ↑(d.choose i) * ‖f x‖) volume
  refine integrable_finsetSum _ fun i _ => ?_
  --> i : ℕ;  x✝ : i ∈ range (d + 1)  ⊢ Integrable (fun x => ‖x‖ ^ (d - i) * ↑(d.choose i) * ‖f x‖) volume
  convert! (f.integrable_pow_mul volume (d-i)).mul_const (d.choose i) using 2; /-> x✝ : E  ⊢ ‖x✝‖ ^ (d - i) * ↑(d.choose i) * ‖f x✝‖ = ‖x✝‖ ^ (d - i) * ‖f x✝‖ * ↑(d.choose i) -/ ring
lemma sch_sq (f : 𝓢(E, ℂ)) {S : E → ℝ} (h : PB S) : Integrable fun x => S x * ‖f x‖^2 := by
  have : Mom fun x => ‖f x‖ := ⟨(sch_mom f).1.norm, by simpa using (sch_mom f).2⟩
  simpa [sq, mul_assoc] using (this.int h).mul_bdd this.1 (c := SchwartzMap.seminorm ℝ 0 0 f) (.of_forall fun x => by simpa using f.norm_le_seminorm ℝ x)
lemma shear (q : ℂ →L[ℝ] E) : MeasurePreserving (fun x : ℂ × E => (x.1, x.2+q x.1)) :=
  (MeasurePreserving.id volume).skew_product (g := fun k P => P+q k) (Continuous.measurable (by fun_prop)) (.of_forall fun k => map_add_right_eq_self _ _)
lemma Is.comp {α β K : Type*} [MeasurableSpace α] [MeasurableSpace β] [RCLike K] {μ : Measure α} {ν : Measure β} {f : α → K} {a : K} (h : Is μ f a) {T : β → α} (m : MeasurePreserving T ν μ) :
    Is ν (fun x => f (T x)) a :=
  ⟨m.integrable_comp_of_integrable h.1, by rw [← integral_map m.aemeasurable (by rw [m.map_eq]; exact h.1.1), m.map_eq, h.2]⟩
lemma intb_shift {F : ℂ × E → ℂ} (h : Integrable F) (g : 𝓢(E, ℂ)) (q r : ℂ →L[ℝ] E) :
    Integrable fun x : ℂ × E => conj (g (x.2+q x.1)) * F (x.1, x.2+r x.1) :=
  ((shear r).integrable_comp_of_integrable h).bdd_mul (c := SchwartzMap.seminorm ℝ 0 0 g) (Continuous.aestronglyMeasurable (by fun_prop)) (.of_forall fun x => by simpa using g.norm_le_seminorm ℝ _)
lemma link0 (g h : 𝓢(E, ℂ)) (q r : E) : ∫ P, conj (g (P+q)) * h (P+r) = ∫ x, cis (2*π*inner ℝ (q-r) x) * (conj (𝓕⁻ g x) * 𝓕⁻ h x) := by
  have t (g : 𝓢(E, ℂ)) (q x : E) : 𝓕⁻ (g.compSubConstCLM ℂ (-q)) x = cis (-(2*π*inner ℝ q x)) * 𝓕⁻ g x := by
    simp only [SchwartzMap.fourierInv_coe, fourierInv_eq']
    --> ⊢ ∫ (v : E), Complex.exp (↑(2 * π * inner ℝ v x) * Complex.I) • … v = cis (-(2 * π * inner ℝ q x)) * ∫ (v : E), Complex.exp (↑(2 * π * inner ℝ v x) * Complex.I) • g v
    rw [← integral_const_mul, ← integral_sub_right_eq_self _ q]
    --> ⊢ ∫ (x_1 : E), Complex.exp (↑(2 * π * inner ℝ (x_1 - q) x) * Complex.I) • … (x_1 - q) ∂volume = ∫ (a : E), cis (-(2 * π * inner ℝ q x)) * Complex.exp (↑(2 * π * inner ℝ a x) * Complex.I) • g a
    congr 1; ext1 v; simp [cis, ← mul_assoc, ← Complex.exp_add, inner_sub_left]; left; congr 1; /-> v : E  ⊢ 2 * ↑π * (↑(inner ℝ v x) - ↑(inner ℝ q x)) * Complex.I = -(2 * ↑π * ↑(inner ℝ q x) * Complex.I) + 2 * ↑π * ↑(inner ℝ v x) * Complex.I -/ ring
  have := SchwartzMap.integral_inner_fourier_fourier (𝓕⁻ (g.compSubConstCLM ℂ (-q))) (𝓕⁻ (h.compSubConstCLM ℂ (-r)))
  --> this : ∫ (ξ : E), inner ℂ ((𝓕 (𝓕⁻ ((SchwartzMap.compSubConstCLM ℂ (-q)) g))) ξ) ((𝓕 (𝓕⁻ ((SchwartzMap.compSubConstCLM ℂ (-r)) h))) ξ) = ∫ (x : E), inner ℂ ((𝓕⁻ ((SchwartzMap.compSubConstCLM ℂ (-q)) g)) x) ((𝓕⁻ ((SchwartzMap.compSubConstCLM ℂ (-r)) h)) x)
  simp only [FourierTransform.fourier_fourierInv_eq, t, RCLike.inner_apply', SchwartzMap.compSubConstCLM_apply, sub_neg_eq_add] at this
  --> this : ∫ (ξ : E), (starRingEnd ℂ) (g (ξ + q)) * h (ξ + r) = ∫ (x : E), (starRingEnd ℂ) (cis (-(2 * π * inner ℝ q x)) * (𝓕⁻ g) x) * (cis (-(2 * π * inner ℝ r x)) * (𝓕⁻ h) x)
  rw [this]; congr 1; ext1 x
  --> x : E
  --> ⊢ (starRingEnd ℂ) (cis (-(2 * π * inner ℝ q x)) * (𝓕⁻ g) x) * (cis (-(2 * π * inner ℝ r x)) * (𝓕⁻ h) x) = …
  rw [inner_sub_left, mul_sub, sub_eq_add_neg, cis_add, cis_neg, map_mul, Complex.conj_conj]; /-> ⊢ cis (2 * π * inner ℝ q x) * (starRingEnd ℂ) ((𝓕⁻ g) x) * … = cis (2 * π * inner ℝ q x) * cis (-(2 * π * inner ℝ r x)) * … -/ ring
lemma link (g h : 𝓢(E, ℂ)) (q r : ℂ →L[ℝ] E) {w : ℂ → ℂ} (hw : Integrable w) {z : E → ℂ} (hz : Measurable z)
    (e : ∀ k x, 2*π*inner ℝ (q k-r k) x = inner ℝ (z x) k) {v : ℂ → ℂ} (hv : ∀ z, ∫ k, w k * cis (inner ℝ z k) = v z) :
    Integrable (fun x => v (z x) * (conj (𝓕⁻ g x) * 𝓕⁻ h x)) ∧
    Is volume (fun x : ℂ × E => w x.1 * (conj (g (x.2+q x.1)) * h (x.2+r x.1))) (∫ x, v (z x) * (conj (𝓕⁻ g x) * 𝓕⁻ h x)) := by
  have i : Integrable fun x => conj (𝓕⁻ g x) * 𝓕⁻ h x := (𝓕⁻ h).integrable.bdd_mul (c := SchwartzMap.seminorm ℝ 0 0 (𝓕⁻ g)) (Continuous.aestronglyMeasurable (by fun_prop)) (.of_forall fun x => by simpa using (𝓕⁻ g).norm_le_seminorm ℝ _)
  have s := four_swap hw i hz
  --> s : Integrable (fun x => (∫ (k : ℂ), w k * cis (inner ℝ (z x) k)) * ((starRingEnd ℂ) ((𝓕⁻ g) x) * (𝓕⁻ h) x)) volume ∧ ∫ (k : ℂ), w k * ∫ (x : E), cis (inner ℝ (z x) k) * ((starRingEnd ℂ) ((𝓕⁻ g) x) * (𝓕⁻ h) x) = ∫ (x : E), (∫ (k : ℂ), w k * cis (inner ℝ (z x) k)) * ((starRingEnd ℂ) ((𝓕⁻ g) x) * (𝓕⁻ h) x)
  simp only [hv] at s
  --> s : Integrable (fun x => v (z x) * …) volume ∧ … = ∫ (x : E), v (z x) * …
  have j : Integrable fun x : ℂ × E => w x.1 * (conj (g (x.2+q x.1)) * h (x.2+r x.1)) := by
    convert intb_shift (hw.mul_prod (h.integrable (μ := volume))) g q r using 2; /-> x✝ : ℂ × E  ⊢ w x✝.1 * ((starRingEnd ℂ) (g (x✝.2 + q x✝.1)) * h (x✝.2 + r x✝.1)) = (starRingEnd ℂ) (g (x✝.2 + q x✝.1)) * (w (x✝.1, x✝.2 + r x✝.1).1 * h (x✝.1, x✝.2 + r x✝.1).2) -/ ring
  refine ⟨s.1, j, ?_⟩
  --> ⊢ ∫ (x : ℂ × E), … x = ∫ (x : E), …
  rw [← s.2, Measure.volume_eq_prod, integral_prod _ j]
  --> ⊢ ∫ (x : ℂ) (y : E), w (x, y).1 * ((starRingEnd ℂ) (g ((x, y).2 + q (x, y).1)) * h ((x, y).2 + r (x, y).1)) = ∫ (k : ℂ), w k * ∫ (x : E), cis (inner ℝ (z x) k) * …
  simp only [integral_const_mul, link0, e]
lemma linkR (g : 𝓢(E, ℂ)) (q r : ℂ →L[ℝ] E) {w : ℂ → ℂ} (hw : Integrable w) {z : E → ℂ} (hz : Measurable z)
    (e : ∀ k x, 2*π*inner ℝ (q k-r k) x = inner ℝ (z x) k) {v : ℂ → ℝ} (hv : ∀ z, ∫ k, w k * cis (inner ℝ z k) = v z) :
    Integrable (fun x => v (z x) * ‖𝓕⁻ g x‖^2) ∧
    Is volume (fun x : ℂ × E => (w x.1 * (conj (g (x.2+q x.1)) * g (x.2+r x.1))).re) (∫ x, v (z x) * ‖𝓕⁻ g x‖^2) := by
  have := link g g q r hw hz e hv
  --> this : Integrable (fun x => ↑(v (z x)) * ((starRingEnd ℂ) ((𝓕⁻ g) x) * (𝓕⁻ g) x)) volume ∧ Is volume (fun x => w x.1 * ((starRingEnd ℂ) (g (x.2 + q x.1)) * g (x.2 + r x.1))) (∫ (x : E), ↑(v (z x)) * ((starRingEnd ℂ) ((𝓕⁻ g) x) * (𝓕⁻ g) x))
  simp only [Complex.conj_mul', ← Complex.ofReal_pow, ← Complex.ofReal_mul, integral_complex_ofReal] at this
  --> this : Integrable (fun x => ↑(v (z x) * ‖(𝓕⁻ g) x‖ ^ 2)) volume ∧ Is volume … ↑(∫ (x : E), v (z x) * ‖(𝓕⁻ g) x‖ ^ 2)
  exact ⟨this.1.re, this.2.re⟩
lemma om_pb {a : ℝ} (ha : 0 < a) {f : ℂ → ℂ} (h : PB f) : Integrable fun k => om a k * f k := by
  convert ((ga_mom (b := 1/(4*a)) (by positivity)).int h).const_mul (1/(4*π*a)) using 2
  --> x✝ : ℂ  ⊢ ↑(om a x✝) * f x✝ = 1 / (4 * ↑π * ↑a) * (f x✝ * ↑(ga (1 / (4 * a)) x✝))
  unfold om; push_cast; /-> ⊢ 1 / (4 * ↑π * ↑a) * ↑(ga (1 / (4 * a)) x✝) * f x✝ = 1 / (4 * ↑π * ↑a) * (f x✝ * ↑(ga (1 / (4 * a)) x✝)) -/ ring
def Sym (J : ℕ) (a : ℕ → ℝ) (K : ℂ → ℂ → ℂ → ℂ) : Prop :=
  ∃ F : ℕ → ℂ × ℂ × ℂ → ℂ, (∀ j, PB (F j)) ∧ ∀ k p q, K k p q = ∑ j ∈ range J, om (a j) k * F j (k,p,q)
lemma Sym.intb {J a K} (h : Sym J a K) (ha : ∀ j ∈ range J, 0 < a j) (f : 𝓢(E, ℂ)) (p p' : E →L[ℝ] ℂ) (q r : ℂ →L[ℝ] E) :
    Integrable fun x : ℂ × E => K x.1 (p x.2) (p' x.2) * (conj (f (x.2+q x.1)) * f (x.2+r x.1)) := by
  obtain ⟨F, hF, e⟩ := h
  --> F : ℕ → ℂ × ℂ × ℂ → ℂ;  hF : ∀ (j : ℕ), PB (F j)
  --> e : ∀ (k p q : ℂ), K k p q = ∑ j ∈ range J, ↑(om (a j) k) * F j (k, p, q)
  simp only [e, sum_mul]
  --> ⊢ Integrable (fun x => ∑ i ∈ range J, ↑(om (a i) x.1) * F i (x.1, p x.2, p' x.2) * …) volume
  refine integrable_finsetSum _ fun j hj => ?_
  --> j : ℕ;  hj : j ∈ range J
  --> ⊢ Integrable (fun x => ↑(om (a j) x.1) * F j (x.1, p x.2, p' x.2) * …) volume
  have := ha j hj
  --> this : 0 < a j
  have g := ga_mom (b := 1/(4*a j)) (by positivity)
  --> g : Mom fun k => ↑(ga (1 / (4 * a j)) k)
  have m : Mom fun x : ℂ × E => ga (1/(4*a j)) x.1 * f x.2 := by
    refine ⟨Continuous.aestronglyMeasurable (by fun_prop), fun d => ((g.2 d).mul_prod ((sch_mom f).2 d)).mono' (Continuous.aestronglyMeasurable (by fun_prop)) (.of_forall fun x => ?_)⟩
    --> d : ℕ;  x : ℂ × E
    --> ⊢ ‖(1 + ‖x‖) ^ d * ‖(fun x => ↑(ga (1 / (4 * a j)) x.1) * f x.2) x‖‖ ≤ (1 + ‖x.1‖) ^ d * ‖(fun k => ↑(ga (1 / (4 * a j)) k)) x.1‖ * ((1 + ‖x.2‖) ^ d * ‖f x.2‖)
    rw [norm_of_nonneg (by positivity), mul_mul_mul_comm, norm_mul, ← mul_pow]; gcongr
    --> ⊢ 1 + ‖x‖ ≤ (1 + ‖x.1‖) * (1 + ‖x.2‖)
    grw [Prod.norm_def, max_le_add_of_nonneg (norm_nonneg _) (norm_nonneg _)]; /-> ⊢ 1 + (‖x.1‖ + ‖x.2‖) ≤ (1 + ‖x.1‖) * (1 + ‖x.2‖) -/ nlinarith [norm_nonneg x.1, norm_nonneg x.2]
  let s : ℂ × E →L[ℝ] E := .snd ℝ ℂ E - r.comp (.fst ℝ ℂ E)
  convert! (intb_shift (m.int ((hF j).lin (.prod (.fst ℝ ℂ E) ((p.comp s).prod (p'.comp s))))) f q r).const_mul (1/(4*π*a j)) using 2
  --> x✝ : ℂ × E
  --> ⊢ ↑(om (a j) x✝.1) * F j (x✝.1, p x✝.2, p' x✝.2) * ((starRingEnd ℂ) (f (x✝.2 + q x✝.1)) * f (x✝.2 + r x✝.1)) = 1 / (4 * ↑π * ↑(a j)) * ((starRingEnd ℂ) (f (x✝.2 + q x✝.1)) * (F j (((ContinuousLinearMap.fst ℝ ℂ E).prod ((p ∘SL s).prod (p' ∘SL s))) (x✝.1, x✝.2 + r x✝.1)) * (↑(ga (1 / (4 * a j)) (x✝.1, x✝.2 + r x✝.1).1) * f (x✝.1, x✝.2 + r x✝.1).2)))
  simp [s, om]; /-> ⊢ (↑(a j))⁻¹ * ((↑π)⁻¹ * 4⁻¹) * ↑(ga ((a j)⁻¹ * 4⁻¹) x✝.1) * F j (x✝.1, p x✝.2, p' x✝.2) * … = (↑(a j))⁻¹ * ((↑π)⁻¹ * 4⁻¹) * ((starRingEnd ℂ) (f (x✝.2 + q x✝.1)) * (F j (x✝.1, p x✝.2, p' x✝.2) * (↑(ga ((a j)⁻¹ * 4⁻¹) x✝.1) * f (x✝.2 + r x✝.1)))) -/ ring
structure Fr (E : Type*) [NormedAddCommGroup E] [InnerProductSpace ℝ E] (N : ℕ) where
  p : Fin N → E →L[ℝ] ℂ
  e : Fin N → ℂ →L[ℝ] E
  X : Fin N → E → ℂ
  c : ∀ i, Continuous (X i)
  pe : ∀ i j k, p i (e j k) = if i = j then k else 0
  eX : ∀ i k x, 2*π*inner ℝ (e i k) x = inner ℝ (X i x) k
def vh (J : ℕ) (a c : ℕ → ℝ) (k : ℂ) : ℂ := ∑ j ∈ range J, c j * om (a j) k
structure Cert (J : ℕ) (a c c' z L : ℕ → ℝ) (g : ℝ) (u : ℕ → ℂ → ℂ) (S : ℂ → ℝ) where
  y : ℕ → ℕ → ℕ → ℝ
  l : ℕ → ℕ
  K : ℂ → ℂ → ℂ → ℂ
  C : ℂ → ℂ → ℂ → ℂ
  ha : ∀ j ∈ range J, 0 < a j
  hg : 0 < g
  hu : ∀ i, (u i).HasTemperateGrowth
  hL : ∀ i ∈ range 9, 0 ≤ L i
  sK : Sym J a K
  sC : Sym J a C
  pS : PB S
  hY : ∀ (r : ℂ) (v : ℕ → ℂ), 0 ≤ (∑ A ∈ range 81, ∑ B ∈ range 81, ∑ j ∈ range J, y A B j * (ga (a j) r * ((2*a j*.I*r)^(l A-l B)*(2*a j*.I*conj r)^(l B-l A)) * (conj (v A) * v B))).re
  hK : ∀ k ≠ 0, ∀ p q, K k p q = vh J a c k - (∑ A ∈ range 81, ∑ B ∈ range 81, ∑ j ∈ range J, y A B j * (om (a j) k * (k^(l A-l B)*conj k^(l B-l A)) *
    (conj (u (A/9) (p+k) * u (A%9) q) * (u (B/9) p * u (B%9) (q+k))))) + (C k p q - C (-k) (q+k) (p+k))
  hP : ∀ k ≠ 0, ∀ (N : ℕ) (p F : Fin N → ℂ) (G : ℂ), 0 ≤ (∑ i, ∑ l, (K k (p i) (p l) * (conj (F i)*F l)).re) +
    2*(∑ i, ((∑ A ∈ range 9, L A * (om g k * (conj (u A (p i+k)) * u A (p i))) - vh J a c' k) * (conj (F i)*G)).re) + (∑ j ∈ range J, z j * om (a j) k) * ‖G‖^2
  hS : ∀ p, ∫ k, (K k (p-k) (p-k)).re ≤ S p
variable {N J : ℕ} {a c c' z L : ℕ → ℝ} {g : ℝ} {u : ℕ → ℂ → ℂ} {S : ℂ → ℝ} (T : Cert J a c c' z L g u S) (R : Fr E N) (f : 𝓢(E, ℂ))
lemma ae_k : ∀ᵐ x : ℂ × E, x.1 ≠ 0 := Measure.quasiMeasurePreserving_fst.ae (Measure.ae_ne volume 0)
def Cert.cm (i l : Fin N) : ℝ := (∫ x : ℂ × E, T.C x.1 (R.p i x.2) (R.p l x.2) * (conj (f (x.2+R.e i x.1)) * f (x.2+R.e l x.1))).re
include T
lemma Cert.pair {i l : Fin N} (h : l ≠ i) : ∃ e, Is volume (fun x => (∑ j ∈ range J, c j*ga (a j) (R.X i x-R.X l x)) * ‖𝓕⁻ f x‖^2) e ∧
    Up volume (fun x : ℂ × E => (T.K x.1 (R.p i x.2) (R.p l x.2) * (conj (f (x.2+R.e i x.1)) * f (x.2+R.e l x.1))).re) (e + (T.cm R f i l - T.cm R f l i)) := by
  have hz : Measurable fun x => R.X i x-R.X l x := ((R.c i).sub (R.c l)).measurable
  have e (k x) : 2*π*inner ℝ (R.e i k-R.e l k) x = inner ℝ (R.X i x-R.X l x) k := by simp only [inner_sub_left, mul_sub, R.eX]
  have v (j) (hj : j ∈ range J) := linkR f _ _ (om_intb (T.ha j hj)).ofReal hz e (om_four0 (T.ha j hj))
  --> v : ∀ j ∈ range J, Integrable (fun x => ga (a j) (R.X i x - R.X l x) * ‖(𝓕⁻ f) x‖ ^ 2) volume ∧ Is volume (fun x => (↑(om (a j) x.1) * ((starRingEnd ℂ) (f (x.2 + (R.e i) x.1)) * f (x.2 + (R.e l) x.1))).re) (∫ (x : E), ga (a j) (R.X i x - R.X l x) * ‖(𝓕⁻ f) x‖ ^ 2)
  refine ⟨_, (Is.sum _ fun j hj => (Is.of (v j hj).1).mul (c j)).congr (by simp [sum_mul, mul_assoc]) rfl, ?_⟩
  --> ⊢ Up volume … ((∑ i_1 ∈ range J, c i_1 * ∫ (x : E), ga (a i_1) (R.X i x - R.X l x) * ‖(𝓕⁻ f) x‖ ^ 2) + (T.cm R f i l - T.cm R f l i))
  have : ∀ A, ∃ G : 𝓢(E, ℂ), ∀ P, G P = u (A/9) (R.p i P) * u (A%9) (R.p l P) * f P := fun A =>
    ⟨_, SchwartzMap.smulLeftCLM_apply_apply (((T.hu (A/9)).comp (R.p i).hasTemperateGrowth).mul ((T.hu (A%9)).comp (R.p l).hasTemperateGrowth)) f⟩
  choose G hG using this
  --> G : ℕ → 𝓢(E, ℂ)
  --> hG : ∀ (A : ℕ) (P : E), (G A) P = u (A / 9) ((R.p i) P) * u (A % 9) ((R.p l) P) * f P
  have y (A B j) (hj : j ∈ range J) := link (G A) (G B) _ _ (om_pb (T.ha j hj) (by fun_prop)) hz e (fun z => om_four (T.ha j hj) z (T.l A-T.l B) (T.l B-T.l A) (by omega))
  have y1 := (Is.sum (range 81) fun A _ => Is.sum (range 81) fun B _ => Is.sum _ fun j hj => (Is.of (y A B j hj).1).mul (T.y A B j)).re
  have y2 := (Is.sum (range 81) fun A _ => Is.sum (range 81) fun B _ => Is.sum _ fun j hj => (y A B j hj).2.mul (T.y A B j)).re
  have y3 := (integral_nonneg fun x => T.hY _ fun A => 𝓕⁻ (G A) x).trans y1.2.le
  --> y3 : 0 ≤ (∑ i_1 ∈ range 81, ∑ i_2 ∈ range 81, ∑ i_3 ∈ range J, ↑(T.y i_1 i_2 i_3) * ∫ (x : E), ↑(ga (a i_3) (R.X i x - R.X l x)) * ((2 * ↑(a i_3) * Complex.I * (R.X i x - R.X l x)) ^ (T.l i_1 - T.l i_2) * (2 * ↑(a i_3) * Complex.I * (starRingEnd ℂ) (R.X i x - R.X l x)) ^ (T.l i_2 - T.l i_1)) * ((starRingEnd ℂ) ((𝓕⁻ (G i_1)) x) * (𝓕⁻ (G i_2)) x)).re
  have c1 := Is.of (T.sC.intb T.ha f (R.p i) (R.p l) (R.e i) (R.e l))
  --> c1 : Is volume (fun x => T.C x.1 ((R.p i) x.2) ((R.p l) x.2) * ((starRingEnd ℂ) (f (x.2 + (R.e i) x.1)) * f (x.2 + (R.e l) x.1))) (∫ (x : ℂ × E), T.C x.1 ((R.p i) x.2) ((R.p l) x.2) * ((starRingEnd ℂ) (f (x.2 + (R.e i) x.1)) * f (x.2 + (R.e l) x.1)))
  have c2 := ((Is.of (T.sC.intb T.ha f (R.p l) (R.p i) (R.e l) (R.e i))).comp ((Measure.measurePreserving_neg (volume : Measure ℂ)).prod (.id (volume : Measure E)))).comp (shear (R.e i+R.e l))
  have t := ((Is.sum _ fun j hj => (v j hj).2.mul (c j)).sub y2).add (c1.re.sub c2.re)
  suffices q : _ =ᵐ[volume] _ from ⟨t.1.congr q, by rw [← integral_congr_ae q, t.2]; unfold Cert.cm; linarith⟩
  filter_upwards [ae_k] with ⟨k, P⟩ hk
  --> k : ℂ;  P : E;  hk : (k, P).1 ≠ 0  ⊢ (long)
  simp only [T.hK k hk, ← Complex.re_ofReal_mul, ← Complex.re_sum, ← Complex.sub_re, ← Complex.add_re]
  rw [add_mul, sub_mul, sub_mul]
  refine congrArg _ (congrArg₂ _ (congrArg₂ _ ?_ ?_) (congrArg _ ?_))
  --> ⊢ ∑ i_1 ∈ range J, ↑(c i_1) * (↑(om (a i_1) k) * ((starRingEnd ℂ) (f (P + (R.e i) k)) * f (P + (R.e l) k))) = vh J a c k * ((starRingEnd ℂ) (f (P + (R.e i) k)) * f (P + (R.e l) k))
  · simp [vh, sum_mul, mul_assoc]
  · simp only [sum_mul]
    refine sum_congr rfl fun A _ => sum_congr rfl fun B _ => sum_congr rfl fun j _ => ?_
    --> A : ℕ;  x✝² : A ∈ range 81;  B : ℕ;  x✝¹ : B ∈ range 81;  j : ℕ;  x✝ : j ∈ range J  ⊢ (long)
    simp only [hG, map_add, R.pe, h, h.symm, if_true, if_false, add_zero, map_mul]; ring
  · simp [R.pe, h, h.symm]; left; congr 2
    --> ⊢ f (P + ((R.e i) k + (R.e l) k) + -(R.e l) k) = f (P + (R.e i) k)
    · congr 1; /-> ⊢ P + ((R.e i) k + (R.e l) k) + -(R.e l) k = P + (R.e i) k -/ abel
    --> ⊢ P + ((R.e i) k + (R.e l) k) + -(R.e i) k = P + (R.e l) k
    · abel
lemma Cert.self (i : Fin N) : ∃ e, Is volume (fun P => S (R.p i P) * ‖f P‖^2) e ∧
    Up volume (fun x : ℂ × E => (T.K x.1 (R.p i x.2) (R.p i x.2) * (conj (f (x.2+R.e i x.1)) * f (x.2+R.e i x.1))).re) e := by
  have p := T.pS.ofReal.lin (R.p i)
  --> p : PB fun x => ↑(S ((R.p i) x))
  have s := sch_sq f (S := fun P => S (R.p i P)) ⟨T.pS.1.comp_measurable (R.p i).measurable, by simpa only [Complex.norm_real] using p.2⟩
  --> s : Integrable (fun x => S ((R.p i) x) * ‖f x‖ ^ 2) volume
  have c1 := (Is.of (T.sK.intb T.ha f (R.p i) (R.p i) (R.e i) (R.e i))).re
  --> c1 : Is volume (fun x => (T.K x.1 ((R.p i) x.2) ((R.p i) x.2) * ((starRingEnd ℂ) (f (x.2 + (R.e i) x.1)) * f (x.2 + (R.e i) x.1))).re) (∫ (x : ℂ × E), T.K x.1 ((R.p i) x.2) ((R.p i) x.2) * ((starRingEnd ℂ) (f (x.2 + (R.e i) x.1)) * f (x.2 + (R.e i) x.1))).re
  have c2 := c1.comp (shear (-R.e i))
  simp only [ContinuousLinearMap.neg_apply, ← sub_eq_add_neg, sub_add_cancel, map_sub, R.pe, if_true] at c2
  --> c2 : Is volume (fun x => (T.K x.1 ((R.p i) x.2 - x.1) ((R.p i) x.2 - x.1) * ((starRingEnd ℂ) (f x.2) * f x.2)).re) (∫ (x : ℂ × E), T.K x.1 ((R.p i) x.2) ((R.p i) x.2) * ((starRingEnd ℂ) (f (x.2 + (R.e i) x.1)) * f (x.2 + (R.e i) x.1))).re
  refine ⟨_, .of s, c1.1, ?_⟩
  --> ⊢ ∫ (x : ℂ × E), … x ≤ ∫ (x : E), S ((R.p i) x) * ‖f x‖ ^ 2
  rw [c1.2, ← c2.2, Measure.volume_eq_prod, integral_prod_symm _ c2.1]
  --> ⊢ ∫ (y : E) (x : ℂ), (T.K (x, y).1 ((R.p i) (x, y).2 - (x, y).1) ((R.p i) (x, y).2 - (x, y).1) * ((starRingEnd ℂ) (f (x, y).2) * f (x, y).2)).re ≤ …
  refine integral_mono c2.1.integral_prod_right s fun P => ?_
  --> P : E
  --> ⊢ ∫ (x : ℂ), (T.K (x, P).1 ((R.p i) (x, P).2 - (x, P).1) ((R.p i) (x, P).2 - (x, P).1) * ((starRingEnd ℂ) (f (x, P).2) * f (x, P).2)).re ≤ S ((R.p i) P) * ‖f P‖ ^ 2
  simp only [Complex.conj_mul', ← Complex.ofReal_pow, Complex.re_mul_ofReal, integral_mul_const]
  --> ⊢ (∫ (a_1 : ℂ), (T.K a_1 ((R.p i) P - a_1) ((R.p i) P - a_1)).re) * ‖f P‖ ^ 2 ≤ S ((R.p i) P) * ‖f P‖ ^ 2
  grw [T.hS]
lemma Cert.back (μ : Measure ℂ) [IsFiniteMeasure μ] {M : ℝ} (hM : ∀ z, Bg μ g z ≤ M) (i : Fin N) :
    ∃ e e', Is volume (fun x => (∑ j ∈ range J, c' j*Bg μ (a j) (R.X i x)) * ‖𝓕⁻ f x‖^2) e ∧
    Is volume (fun P => M*(∑ A ∈ range 9, L A*‖u A (R.p i P)‖^2) * ‖f P‖^2) e' ∧
    Up volume (fun x : ℂ × E => ((∑ A ∈ range 9, L A * (om g x.1 * (conj (u A (R.p i x.2+x.1)) * u A (R.p i x.2))) - vh J a c' x.1) *
      (conj (f (x.2+R.e i x.1)) * (conj (charFun μ x.1) * f x.2))).re) (e'-e) := by
  have e (k x) : 2*π*inner ℝ (R.e i k-(0 : ℂ →L[ℝ] E) k) x = inner ℝ (R.X i x) k := by simp [R.eX]
  have v (f) {b : ℝ} (hb : 0 < b) := linkR f _ _ (om_cf μ hb) (R.c i).measurable e (Bg_four μ hb)
  --> v : ∀ (f : 𝓢(E, ℂ)) {b : ℝ}, 0 < b → Integrable (fun x => Bg μ b (R.X i x) * ‖(𝓕⁻ f) x‖ ^ 2) volume ∧ Is volume (fun x => (↑(om b x.1) * (starRingEnd ℂ) (charFun μ x.1) * ((starRingEnd ℂ) (f (x.2 + (R.e i) x.1)) * f (x.2 + 0 x.1))).re) (∫ (x : E), Bg μ b (R.X i x) * ‖(𝓕⁻ f) x‖ ^ 2)
  have : ∀ A, ∃ G : 𝓢(E, ℂ), ∀ P, G P = u A (R.p i P) * f P := fun A =>
    ⟨_, SchwartzMap.smulLeftCLM_apply_apply ((T.hu A).comp (R.p i).hasTemperateGrowth) f⟩
  choose G hG using this
  --> G : ℕ → 𝓢(E, ℂ);  hG : ∀ (A : ℕ) (P : E), (G A) P = u A ((R.p i) P) * f P
  refine ⟨_, _, (Is.sum _ fun j hj => (Is.of (v f (T.ha j hj)).1).mul (c' j)).congr (by simp [sum_mul, mul_assoc]) rfl,
    (Is.sum (range 9) fun A _ => (Is.of (sch_sq (G A) (.const M))).mul (L A)).congr (fun P => ?_) rfl, ?_⟩
  --> P : E
  --> ⊢ ∑ i ∈ range 9, L i * (M * ‖(G i) P‖ ^ 2) = (M * ∑ A ∈ range 9, L A * ‖u A ((R.p i) P)‖ ^ 2) * ‖f P‖ ^ 2
  · simp only [mul_sum, sum_mul, hG, norm_mul]; /-> ⊢ ∑ x ∈ range 9, L x * (M * (‖u x ((R.p i) P)‖ * ‖f P‖) ^ 2) = ∑ i_1 ∈ range 9, M * (L i_1 * ‖u i_1 ((R.p i) P)‖ ^ 2) * ‖f P‖ ^ 2 -/ exact sum_congr rfl fun _ _ => by ring
  --> ⊢ Up volume … ((∑ i ∈ range 9, L i * ∫ (x : E), M * ‖(G i) x‖ ^ 2) - ∑ i_1 ∈ range J, c' i_1 * ∫ (x : E), Bg μ (a i_1) (R.X i x) * ‖(𝓕⁻ f) x‖ ^ 2)
  refine (((Is.sum (range 9) fun A _ => (v (G A) T.hg).2.mul (L A)).sub (Is.sum _ fun j hj => (v f (T.ha j hj)).2.mul (c' j))).congr (fun x => ?_) rfl).up.le ?_
  --> x : ℂ × E  ⊢ (long)
  · simp only [← Complex.re_ofReal_mul, ← Complex.re_sum, ← Complex.sub_re, sub_mul, vh, sum_mul, hG, ContinuousLinearMap.zero_apply, add_zero, map_add, R.pe, if_true, map_mul]
    refine congrArg _ (congrArg₂ _ ?_ ?_) <;> exact sum_congr rfl fun _ _ => by ring
  --> ⊢ (∑ i_1 ∈ range 9, L i_1 * ∫ (x : E), Bg μ g (R.X i x) * ‖(𝓕⁻ (G i_1)) x‖ ^ 2) - … ≤ (∑ i ∈ range 9, L i * ∫ (x : E), M * ‖(G i) x‖ ^ 2) - ∑ i_1 ∈ range J, c' i_1 * ∫ (x : E), Bg μ (a i_1) (R.X i x) * ‖(𝓕⁻ f) x‖ ^ 2
  refine sub_le_sub_right (sum_le_sum fun A hA => mul_le_mul_of_nonneg_left ?_ (T.hL A hA)) _
  --> A : ℕ;  hA : A ∈ range 9
  --> ⊢ ∫ (x : E), Bg μ g (R.X i x) * ‖(𝓕⁻ (G A)) x‖ ^ 2 ≤ ∫ (x : E), M * ‖(G A) x‖ ^ 2
  refine (integral_mono (v (G A) T.hg).1 (sch_sq (𝓕⁻ (G A)) (.const M)) fun x => by dsimp only; grw [hM]).trans ?_
  --> ⊢ ∫ (x : E), M * ‖(𝓕⁻ (G A)) x‖ ^ 2 ≤ ∫ (x : E), M * ‖(G A) x‖ ^ 2
  rw [integral_const_mul, integral_const_mul, ← SchwartzMap.integral_norm_sq_fourier, FourierTransform.fourier_fourierInv_eq]
lemma Cert.main (μ : Measure ℂ) [IsFiniteMeasure μ] {M : ℝ} (hM : ∀ z, Bg μ g z ≤ M) :
    ∃ e e', Is volume (fun x => (∑ i, (∑ l ∈ univ.erase i, ∑ j ∈ range J, c j*ga (a j) (R.X i x-R.X l x) - 2*∑ j ∈ range J, c' j*Bg μ (a j) (R.X i x))) * ‖𝓕⁻ f x‖^2) e ∧
    Is volume (fun P => (∑ i, (S (R.p i P) + 2*(M*∑ A ∈ range 9, L A*‖u A (R.p i P)‖^2))) * ‖f P‖^2) e' ∧
    0 ≤ e+e'+(∑ j ∈ range J, z j*Dm μ μ (a j))*∫ P, ‖f P‖^2 := by
  choose! e1 a1 b1 using fun i l (h : l ∈ univ.erase i) => T.pair R f (ne_of_mem_erase h)
  --> e1 : Fin N → Fin N → ℝ
  --> a1 : ∀ (i l : Fin N), l ∈ univ.erase i → Is volume (fun x => (∑ j ∈ range J, c j * ga (a j) (R.X i x - R.X l x)) * ‖(𝓕⁻ f) x‖ ^ 2) (e1 i l)
  --> b1 : ∀ (i l : Fin N), l ∈ univ.erase i → Up volume (fun x => (T.K x.1 ((R.p i) x.2) ((R.p l) x.2) * ((starRingEnd ℂ) (f (x.2 + (R.e i) x.1)) * f (x.2 + (R.e l) x.1))).re) (e1 i l + (T.cm R f i l - T.cm R f l i))
  choose e2 a2 b2 using T.self R f
  --> e2 : Fin N → ℝ;  a2 : ∀ (i : Fin N), Is volume (fun P => S ((R.p i) P) * ‖f P‖ ^ 2) (e2 i)
  --> b2 : ∀ (i : Fin N), Up volume (fun x => (T.K x.1 ((R.p i) x.2) ((R.p i) x.2) * ((starRingEnd ℂ) (f (x.2 + (R.e i) x.1)) * f (x.2 + (R.e i) x.1))).re) (e2 i)
  choose e3 e4 a3 a4 b3 using T.back R f μ hM
  --> e3 e4 : Fin N → ℝ
  --> a3 : ∀ (i : Fin N), Is volume (fun x => (∑ j ∈ range J, c' j * Bg μ (a j) (R.X i x)) * ‖(𝓕⁻ f) x‖ ^ 2) (e3 i)
  --> a4 : ∀ (i : Fin N), Is volume (fun P => (M * ∑ A ∈ range 9, L A * ‖u A ((R.p i) P)‖ ^ 2) * ‖f P‖ ^ 2) (e4 i)
  --> b3 : ∀ (i : Fin N), Up volume (fun x => ((∑ A ∈ range 9, ↑(L A) * (↑(om g x.1) * ((starRingEnd ℂ) (u A ((R.p i) x.2 + x.1)) * u A ((R.p i) x.2))) - vh J a c' x.1) * ((starRingEnd ℂ) (f (x.2 + (R.e i) x.1)) * ((starRingEnd ℂ) (charFun μ x.1) * f x.2))).re) (e4 i - e3 i)
  refine ⟨_, _, (Is.sum univ fun i _ => (Is.sum _ (a1 i)).sub ((a3 i).mul 2)).congr (by simp only [sum_mul, sub_mul, mul_assoc, implies_true]) rfl,
    (Is.sum univ fun i _ => (a2 i).add ((a4 i).mul 2)).congr (by simp only [sum_mul, add_mul, mul_assoc, implies_true]) rfl, ?_⟩
  --> ⊢ 0 ≤ ∑ i, (∑ i_1 ∈ univ.erase i, e1 i i_1 - 2 * e3 i) + ∑ i, (e2 i + 2 * e4 i) + …
  have b4 (j) (hj : j ∈ range J) : Is volume (fun x : ℂ × E => om (a j) x.1 * ‖charFun μ x.1‖^2 * ‖f x.2‖^2) (Dm μ μ (a j) * ∫ P, ‖f P‖^2) := by
    have := Dm_four μ μ (T.ha j hj)
    --> this : Integrable (fun k => om (a j) k * ((starRingEnd ℂ) (charFun μ k) * charFun μ k).re) volume ∧ Dm μ μ (a j) = ∫ (k : ℂ), om (a j) k * ((starRingEnd ℂ) (charFun μ k) * charFun μ k).re
    simp only [Complex.conj_mul', ← Complex.ofReal_pow, Complex.ofReal_re] at this
    --> this : Integrable (fun k => om (a j) k * ‖charFun μ k‖ ^ 2) volume ∧ Dm μ μ (a j) = ∫ (k : ℂ), om (a j) k * ‖charFun μ k‖ ^ 2
    rw [this.2]
    --> ⊢ Is volume … ((∫ (k : ℂ), om (a j) k * ‖charFun μ k‖ ^ 2) * ∫ (P : E), ‖f P‖ ^ 2)
    exact ⟨this.1.mul_prod (g := fun P => ‖f P‖^2) (by simpa using sch_sq f (.const 1)), integral_prod_mul (fun k => om (a j) k * ‖charFun μ k‖^2) (fun P => ‖f P‖^2)⟩
  have t := ((Up.sum univ fun i _ => (b2 i).add (Up.sum _ (b1 i))).add ((Up.sum univ fun i _ => b3 i).mul zero_le_two)).add (Is.sum _ fun j hj => (b4 j hj).mul (z j)).up
  refine ((integral_nonneg_of_ae ?_).trans t.2).trans_eq ?_
  · filter_upwards [ae_k] with ⟨k, P⟩ hk
    --> k : ℂ;  P : E;  hk : (k, P).1 ≠ 0  ⊢ (long)
    refine (T.hP k hk N (R.p · P) (fun i => f (P+R.e i k)) (conj (charFun μ k) * f P)).trans_eq (congrArg₂ _ (congrArg₂ _ ?_ rfl) ?_)
    · exact sum_congr rfl fun i hi => (add_sum_erase _ _ hi).symm
    --> ⊢ (∑ j ∈ range J, z j * om (a j) k) * ‖(starRingEnd ℂ) (charFun μ k) * f P‖ ^ 2 = ∑ i ∈ range J, z i * (om (a i) (k, P).1 * ‖charFun μ (k, P).1‖ ^ 2 * ‖f (k, P).2‖ ^ 2)
    · simp [sum_mul, mul_pow, mul_assoc]
  --> ⊢ ∑ i, (e2 i + ∑ i_1 ∈ univ.erase i, (e1 i i_1 + (T.cm R f i i_1 - T.cm R f i_1 i))) + 2 * ∑ i, (e4 i - e3 i) + ∑ i ∈ range J, z i * (Dm μ μ (a i) * ∫ (P : E), ‖f P‖ ^ 2) = …
  · have : ∑ i, ∑ l ∈ univ.erase i, T.cm R f i l = ∑ i, ∑ l ∈ univ.erase i, T.cm R f l i := sum_comm' (by simp [eq_comm])
    simp only [sum_add_distrib, sum_sub_distrib, this, ← mul_sum, ← mul_assoc, ← sum_mul]; /-> ⊢ ∑ x, e2 x + (∑ x, ∑ x_1 ∈ univ.erase x, e1 x x_1 + (∑ i, ∑ l ∈ univ.erase i, T.cm R f l i - ∑ x, ∑ x_1 ∈ univ.erase x, T.cm R f x_1 x)) + 2 * (∑ x, e4 x - ∑ x, e3 x) + (∑ i ∈ range J, z i * Dm μ μ (a i)) * ∫ (P : E), ‖f P‖ ^ 2 = ∑ x, ∑ i ∈ univ.erase x, e1 x i - 2 * ∑ x, e3 x + (∑ x, e2 x + 2 * ∑ x, e4 x) + … -/ ring
end

abbrev EE (N : ℕ) := EuclideanSpace ℝ (Fin N × Fin 2)
def eeq (N : ℕ) : EE N ≃L[ℝ] (Fin N → Space) := LinearEquiv.toContinuousLinearEquiv
  { toFun x i := .toLp 2 fun k => x (i,k), invFun x := .toLp 2 fun p => x p.1 p.2, map_add' _ _ := rfl, map_smul' _ _ := rfl, left_inv _ := rfl, right_inv _ := rfl }
@[simp] lemma eeq_ap {N : ℕ} (x : EE N) (i k) : eeq N x i k = x (i,k) := rfl
@[simp] lemma eeq_sy {N : ℕ} (x i k) : (eeq N).symm x (i,k) = x i k := rfl
def fr (N : ℕ) {κ : ℝ} (h : 0 < κ) : Fr (EE N) N where
  p i := (EuclideanSpace.proj (𝕜 := ℝ) (i,0)).smulRight ⟨2*π/κ,0⟩ + (EuclideanSpace.proj (𝕜 := ℝ) (i,1)).smulRight ⟨0,2*π/κ⟩
  e i := Complex.reCLM.smulRight (EuclideanSpace.single (i,0) (κ/(2*π))) + Complex.imCLM.smulRight (EuclideanSpace.single (i,1) (κ/(2*π)))
  X i x := κ * zc (eeq N x i)
  c i := by fun_prop
  pe i j k := by by_cases h : i = j <;> simp [h, Complex.ext_iff, -Complex.ofReal_div]; /-> h : i = j  ⊢ k.re * (κ / (2 * π)) * (2 * π / κ) = k.re ∧ k.im * (κ / (2 * π)) * (2 * π / κ) = k.im -/ constructor <;> field_simp
  eX i k x := by simp [inner_add_left, inner_smul_left, EuclideanSpace.inner_single_left, zc]; /-> ⊢ 2 * π * (k.re * (κ / (2 * π) * x.ofLp (i, 0)) + k.im * (κ / (2 * π) * x.ofLp (i, 1))) = k.re * (κ * x.ofLp (i, 0)) + k.im * (κ * x.ofLp (i, 1)) -/ field_simp
def pd {ι : Type*} [Fintype ι] [DecidableEq ι] (ψ : (ι → Space) → ℝ) (i : ι) (k : Fin 2) (x : ι → Space) : ℝ := fderiv ℝ ψ x (Pi.single i (EuclideanSpace.single k 1))
lemma haar_c {E F : Type*} [NormedAddCommGroup E] [NormedSpace ℝ E] [FiniteDimensional ℝ E] [MeasurableSpace E] [BorelSpace E]
    [NormedAddCommGroup F] [NormedSpace ℝ F] [FiniteDimensional ℝ F] [MeasurableSpace F] [BorelSpace F]
    (μ : Measure E) (ν : Measure F) [μ.IsAddHaarMeasure] [ν.IsAddHaarMeasure] (e : E ≃L[ℝ] F) :
    ∃ c : ℝ, 0 < c ∧ ∀ f : F → ℝ, (Integrable (fun x => f (e x)) μ ↔ Integrable f ν) ∧ ∫ x, f (e x) ∂μ = c * ∫ x, f x ∂ν := …  -- left out, as it's much like another proof
set_option maxHeartbeats 1000000 in
lemma Cert.state {J : ℕ} {a c c' z L : ℕ → ℝ} {g : ℝ} {u : ℕ → ℂ → ℂ} {S : ℂ → ℝ} (T : Cert J a c c' z L g u S) {κ m : ℝ} (hκ : 0 < κ)
    (hS : ∀ p, S p + 2*(rp/(g*κ^2)*∑ A ∈ range 9, L A*‖u A p‖^2) = κ^2*‖p‖^2 - 2*m) {N up : ℕ} {ψ : (Fin N → Space) → ℝ} (h : IsState N up ψ) (n : ℕ) :
    ∃ e, Is volume (fun x : Fin N → Space => (∑ i, (∑ l ∈ univ.erase i, ∑ j ∈ range J, c j*ga (a j*κ^2) (zc (x i)-zc (x l)) - 2*∑ j ∈ range J, c' j*Bg (be n) (a j*κ^2) (zc (x i)))) * ψ x^2) e ∧
    0 ≤ e+2*kinetic ψ-2*N*m+∑ j ∈ range J, z j*Dm (be n) (be n) (a j*κ^2) := by
  let q := eeq N
  obtain ⟨w, w0, hw⟩ := haar_c volume volume q
  --> w : ℝ;  w0 : 0 < w
  --> hw : ∀ (f : (Fin N → Space) → ℝ), (Integrable (fun x => f (q x)) volume ↔ Integrable f volume) ∧ ∫ (x : EE N), f (q x) = w * ∫ (x : Fin N → Space), f x
  obtain ⟨φ, hφ⟩ : ∃ φ : 𝓢(EE N, ℂ), ⇑φ = fun x => (ψ (q x) : ℂ) :=
    ⟨HasCompactSupport.toSchwartzMap (f := fun x => (ψ (q x) : ℂ)) ((h.2.1.comp_homeomorph q.toHomeomorph).comp_left (g := Complex.ofReal) rfl) (Complex.ofRealCLM.contDiff.comp (h.1.comp q.contDiff)), rfl⟩
  have e1 (b : ℝ) (x y : ℂ) : ga b (κ*x-κ*y) = ga (b*κ^2) (x-y) := by simp [ga, ← mul_sub, mul_pow, mul_assoc]
  let μ := (be n).map fun x : ℂ => (κ:ℂ)*x
  have e2 (b : ℝ) (x : ℂ) : Bg μ b (κ*x) = Bg (be n) (b*κ^2) x := by
    rw [Bg, integral_map (by fun_prop) (Measurable.aestronglyMeasurable (by fun_prop))]; /-> ⊢ ∫ (x_1 : ℂ), ga b (↑κ * x - ↑κ * x_1) ∂be n = Bg (be n) (b * κ ^ 2) x -/ simp only [e1, Bg]
  have e3 (b : ℝ) : Dm μ μ b = Dm (be n) (be n) (b*κ^2) := by
    rw [Dm, integral_map (by fun_prop) (Measurable.aestronglyMeasurable (by fun_prop))]; /-> ⊢ ∫ (x : ℂ), Bg μ b (↑κ * x) ∂be n = Dm (be n) (be n) (b * κ ^ 2) -/ simp only [e2, Dm]
  obtain ⟨e, e', i1, i2, i3⟩ := T.main (fr N hκ) (𝓕 φ) μ (M := rp/(g*κ^2)) fun z => by
    --> T : Cert J a c c' z✝ L g u S;  z : ℂ  ⊢ Bg μ g z ≤ rp / (g * κ ^ 2)
    rw [← mul_div_cancel₀ z (b := (κ:ℂ)) (mod_cast hκ.ne'), e2]; /-> ⊢ Bg (be n) (g * κ ^ 2) (z / ↑κ) ≤ rp / (g * κ ^ 2) -/ exact Bg_rp n (mul_pos T.hg (by positivity)) _
  --> e e' : ℝ
  --> i1 : Is volume (fun x => (∑ i, (∑ l ∈ univ.erase i, ∑ j ∈ range J, c j * ga (a j) ((fr N hκ).X i x - (fr N hκ).X l x) - 2 * ∑ j ∈ range J, c' j * Bg μ (a j) ((fr N hκ).X i x))) * ‖(𝓕⁻ (𝓕 φ)) x‖ ^ 2) e
  --> i2 : Is volume (fun P => (∑ i, (S (((fr N hκ).p i) P) + 2 * (rp / (g * κ ^ 2) * ∑ A ∈ range 9, L A * ‖u A (((fr N hκ).p i) P)‖ ^ 2))) * ‖(𝓕 φ) P‖ ^ 2) e'
  --> i3 : 0 ≤ e + e' + (∑ j ∈ range J, z j * Dm μ μ (a j)) * ∫ (P : EE N), ‖(𝓕 φ) P‖ ^ 2
  have n1 : Is volume (fun P => ‖𝓕 φ P‖^2) w := ⟨by simpa using sch_sq (𝓕 φ) (.const 1), by
    --> ⊢ ∫ (x : EE N), (fun P => ‖(𝓕 φ) P‖ ^ 2) x = w
    rw [SchwartzMap.integral_norm_sq_fourier]; /-> ⊢ ∫ (x : EE N), ‖φ x‖ ^ 2 = w -/ simpa [hφ] using (hw fun x => ψ x^2).2.trans (congrArg (w*·) h.2.2.2)⟩
  have k1 (i k) : Is volume (fun P : EE N => (2*π*P (i,k))^2*‖𝓕 φ P‖^2) (w*∫ x, pd ψ i k x^2) := by
    have : PB fun P : EE N => P (i,k) := PB.clm (EuclideanSpace.proj (i,k))
    refine ⟨sch_sq _ (((PB.const _).mul this).pow 2), ?_⟩
    --> ⊢ ∫ (x : EE N), … x = w * …
    let v : EE N := q.symm (Pi.single i (EuclideanSpace.single k 1))
    rw [← (hw _).2]
    --> ⊢ ∫ (x : EE N), (fun P => (2 * π * P.ofLp (i, k)) ^ 2 * ‖(𝓕 φ) P‖ ^ 2) x = ∫ (x : EE N), pd ψ i k (q x) ^ 2
    refine .trans (congrArg _ (funext fun P => ?_)) ((SchwartzMap.integral_norm_sq_fourier (LineDeriv.lineDerivOp v φ)).trans (congrArg _ (funext fun x => ?_)))
    --> P : EE N
    --> ⊢ (fun P => (2 * π * P.ofLp (i, k)) ^ 2 * ‖(𝓕 φ) P‖ ^ 2) P = ‖(𝓕 (LineDeriv.lineDerivOp v φ)) P‖ ^ 2
    · have : inner ℝ P v = P (i,k) := by
        rw [PiLp.inner_apply, Fintype.sum_prod_type, sum_eq_single i (by simp +contextual [v, q]) (by simp)]; /-> ⊢ ∑ y, inner ℝ (P.ofLp (i, y)) (v.ofLp (i, y)) = P.ofLp (i, k) -/ simp [v, q, EuclideanSpace.inner_single_right]
      rw [SchwartzMap.fourier_lineDerivOp_eq, SchwartzMap.smul_apply, SchwartzMap.smulLeftCLM_apply_apply (by fun_prop)]
      --> ⊢ (fun P => (2 * π * P.ofLp (i, k)) ^ 2 * ‖(𝓕 φ) P‖ ^ 2) P = ‖(2 * ↑π * Complex.I) • inner ℝ P v • (𝓕 φ) P‖ ^ 2
      simp [this, mul_pow, mul_assoc]
    --> x : EE N  ⊢ ‖(LineDeriv.lineDerivOp v φ) x‖ ^ 2 = pd ψ i k (q x) ^ 2
    · have d1 := (h.1.differentiable (by simp) (q x)).hasFDerivAt.comp x (q.hasFDerivAt (x := x))
      --> d1 : HasFDerivAt (ψ ∘ ⇑q) (fderiv ℝ ψ (q x) ∘SL ↑q) x
      have := ((Complex.ofRealCLM.hasFDerivAt (x := (ψ ∘ q) x)).comp x d1).fderiv
      --> this : fderiv ℝ (⇑Complex.ofRealCLM ∘ ψ ∘ ⇑q) x = Complex.ofRealCLM ∘SL fderiv ℝ ψ (q x) ∘SL ↑q
      erw [SchwartzMap.lineDerivOp_apply_eq_fderiv, hφ, this]; /-> ⊢ ‖(Complex.ofRealCLM ∘SL fderiv ℝ ψ (q x) ∘SL ↑q) v‖ ^ 2 = pd ψ i k (q x) ^ 2 -/ simp [v, pd]
  have k2 (i k) : Integrable fun x => pd ψ i k x^2 :=
    (((h.1.continuous_fderiv (by simp)).clm_apply continuous_const).memLp_of_hasCompactSupport (h.2.1.fderiv_apply ℝ _)).integrable_sq
  have k3 : kinetic ψ = 1/2*∑ i, ∑ k, ∫ x, pd ψ i k x^2 := congrArg (1/2*·) (Is.sum univ fun i _ => Is.sum univ fun k _ => Is.of (k2 i k)).2
  have k4 := i2.le (Is.sum univ fun i _ => (Is.sum univ fun k _ => k1 i k).sub (n1.mul (2*m))).up (.of_forall fun P => by
    --> P : EE N
    --> ⊢ (∑ i, (S (((fr N hκ).p i) P) + 2 * (rp / (g * κ ^ 2) * ∑ A ∈ range 9, L A * ‖u A (((fr N hκ).p i) P)‖ ^ 2))) * ‖(𝓕 φ) P‖ ^ 2 ≤ ∑ i, (∑ i_1, (2 * π * P.ofLp (i, i_1)) ^ 2 * ‖(𝓕 φ) P‖ ^ 2 - 2 * m * ‖(𝓕 φ) P‖ ^ 2)
    simp only [hS, sum_mul]; refine sum_le_sum fun i _ => le_of_eq ?_
    --> i : Fin N;  x✝ : i ∈ univ
    --> ⊢ (κ ^ 2 * ‖((fr N hκ).p i) P‖ ^ 2 - 2 * m) * ‖(𝓕 φ) P‖ ^ 2 = ∑ x, (2 * π * P.ofLp (i, x)) ^ 2 * ‖(𝓕 φ) P‖ ^ 2 - 2 * m * ‖(𝓕 φ) P‖ ^ 2
    simp [fr, Complex.sq_norm, Complex.normSq_apply, -norm_mul, -Complex.norm_mul]; field_simp)
  --> k4 : e' ≤ ∑ i, ((∑ i_1, w * ∫ (x : Fin N → Space), pd ψ i i_1 x ^ 2) - 2 * m * w)
  refine ⟨e/w, ⟨(hw _).1.1 ?_, ?_⟩, ?_⟩
  --> ⊢ Integrable (fun x => (∑ i, (∑ l ∈ univ.erase i, ∑ j ∈ range J, c j * ga (a j * κ ^ 2) (zc (q x i) - zc (q x l)) - 2 * ∑ j ∈ range J, c' j * Bg (be n) (a j * κ ^ 2) (zc (q x i)))) * ψ (q x) ^ 2) volume
  · convert i1.1 using 2; /-> x✝ : EE N  ⊢ (∑ i, (∑ l ∈ univ.erase i, ∑ j ∈ range J, c j * ga (a j * κ ^ 2) (zc (q x✝ i) - zc (q x✝ l)) - 2 * ∑ j ∈ range J, c' j * Bg (be n) (a j * κ ^ 2) (zc (q x✝ i)))) * ψ (q x✝) ^ 2 = (∑ i, (∑ l ∈ univ.erase i, ∑ j ∈ range J, c j * ga (a j) ((fr N hκ).X i x✝ - (fr N hκ).X l x✝) - 2 * ∑ j ∈ range J, c' j * Bg μ (a j) ((fr N hκ).X i x✝))) * ‖(𝓕⁻ (𝓕 φ)) x✝‖ ^ 2 -/ simp [fr, e1, e2, hφ, q]
  --> ⊢ ∫ (x : Fin N → Space), … x = e / w
  · rw [eq_div_iff w0.ne', mul_comm, ← (hw _).2, ← i1.2]; /-> ⊢ ∫ (x : EE N), (∑ i, (∑ l ∈ univ.erase i, ∑ j ∈ range J, c j * ga (a j * κ ^ 2) (zc (q x i) - zc (q x l)) - 2 * ∑ j ∈ range J, c' j * Bg (be n) (a j * κ ^ 2) (zc (q x i)))) * ψ (q x) ^ 2 = ∫ (x : EE N), (fun x => (∑ i, (∑ l ∈ univ.erase i, ∑ j ∈ range J, c j * ga (a j) ((fr N hκ).X i x - (fr N hκ).X l x) - 2 * ∑ j ∈ range J, c' j * Bg μ (a j) ((fr N hκ).X i x))) * ‖(𝓕⁻ (𝓕 φ)) x‖ ^ 2) x -/ simp [fr, e1, e2, hφ, q]
  --> ⊢ 0 ≤ e / w + 2 * kinetic ψ - 2 * ↑N * m + ∑ j ∈ range J, z j * Dm (be n) (be n) (a j * κ ^ 2)
  · simp only [n1.2, e3] at i3
    --> i3 : 0 ≤ e + e' + (∑ x ∈ range J, z x * Dm (be n) (be n) (a x * κ ^ 2)) * w
    simp only [sum_sub_distrib, ← mul_sum, sum_const, card_univ, Fintype.card_fin, nsmul_eq_mul] at k4
    --> k4 : e' ≤ (w * ∑ i, ∑ i_1, ∫ (x : Fin N → Space), pd ψ i i_1 x ^ 2) - 2 * m * (↑N * w)
    rw [k3, ← mul_nonneg_iff_of_pos_left w0]
    --> ⊢ 0 ≤ w * (e / w + 2 * (1 / 2 * ∑ i, ∑ k, ∫ (x : Fin N → Space), pd ψ i k x ^ 2) - 2 * ↑N * m + …)
    linarith [mul_div_cancel₀ e w0.ne']
lemma Cert.claim {J : ℕ} {a c c' z L : ℕ → ℝ} {g : ℝ} {u : ℕ → ℂ → ℂ} {S : ℂ → ℝ} (T : Cert J a c c' z L g u S) {κ m t b : ℝ} (hκ : 0 < κ)
    (hS : ∀ p, S p + 2*(rp/(g*κ^2)*∑ A ∈ range 9, L A*‖u A p‖^2) = κ^2*‖p‖^2 - 2*m) (ht : 0 < t)
    (hv : ∀ z ≠ 0, ∑ j ∈ range J, c j*ga (a j*κ^2) z ≤ cc*∫ s in .Ioi t, ga (s^2) z) (b0 : b ≤ 0)
    (hc : ∀ j < J, c' j ≤ c j) (hb : b < m + ∑ j ∈ range J, c' j*(rp/(a j*κ^2)) - cc*(rp/t+t/2) + cc*(rp/t)/2 - (∑ j ∈ range J, z j*(rp/(a j*κ^2)))/2) : Claim b := by
  have ha (j) (hj : j ∈ range J) : 0 < a j*κ^2 := mul_pos (T.ha j hj) (by positivity)
  have l1 : Tendsto (fun n : ℕ => ∫ s in .Ioi t, Dm (be n) (be n) (s^2)/n^2) atTop (𝓝 (rp/t)) := by
    rw [← (isq ht rp).2]
    --> ⊢ Tendsto … atTop (𝓝 (∫ (t : ℝ) in Set.Ioi t, rp / t ^ 2))
    refine tendsto_integral_of_dominated_convergence _ (fun n => Measurable.aestronglyMeasurable (by fun_prop)) (isq ht rp).1
      (fun n => ae_restrict_of_forall_mem measurableSet_Ioi fun s hs => ?_) (ae_restrict_of_forall_mem measurableSet_Ioi fun s hs => Dm_lim (pow_pos (ht.trans hs) 2))
    --> n : ℕ;  s : ℝ;  hs : s ∈ Set.Ioi t  ⊢ ‖Dm (be n) (be n) (s ^ 2) / ↑n ^ 2‖ ≤ rp / s ^ 2
    rw [norm_of_nonneg (div_nonneg (Dm_nn ..) (by positivity))]
    --> ⊢ Dm (be n) (be n) (s ^ 2) / ↑n ^ 2 ≤ rp / s ^ 2
    refine div_le_of_le_mul₀ (by positivity) (div_nonneg rp_pos.le (sq_nonneg _)) ?_
    --> ⊢ Dm (be n) (be n) (s ^ 2) ≤ rp / s ^ 2 * ↑n ^ 2
    rw [mul_comm]; /-> ⊢ Dm (be n) (be n) (s ^ 2) ≤ ↑n ^ 2 * (rp / s ^ 2) -/ exact Dm_le n (Bg_rp n (pow_pos (ht.trans hs) 2))
  have l2 := tendsto_finsetSum _ fun j hj => (Dm_lim (ha j hj)).const_mul (z j)
  --> l2 : Tendsto (fun b => ∑ c ∈ range J, z c * (Dm (be b) (be b) (a c * κ ^ 2) / ↑b ^ 2)) atTop (𝓝 (∑ c ∈ range J, z c * (rp / (a c * κ ^ 2))))
  filter_upwards [((((l1.const_mul cc).div_const 2).const_add _).sub (l2.div_const 2)).eventually (lt_mem_nhds hb), eventually_gt_atTop 0] with n hn n0 ψ h
  --> n : ℕ
  --> hn : b < m + ∑ j ∈ range J, c' j * (rp / (a j * κ ^ 2)) - cc * (rp / t + t / 2) + (cc * ∫ (s : ℝ) in Set.Ioi t, Dm (be n) (be n) (s ^ 2) / ↑n ^ 2) / 2 - (∑ c ∈ range J, z c * (Dm (be n) (be n) (a c * κ ^ 2) / ↑n ^ 2)) / 2
  --> n0 : 0 < n;  ψ : (Fin (n ^ 2) → Space) → ℝ;  h : IsState (n ^ 2) (n ^ 2 / 2) ψ
  --> ⊢ ↑n ^ 2 * b ≤ energy (coulomb n) ψ
  by_cases i : Integrable fun x => coulomb n x * ψ x^2
  swap
  --> i : ¬Integrable (fun x => coulomb n x * ψ x ^ 2) volume
  · rw [energy, integral_undef i, kinetic]
    --> ⊢ ↑n ^ 2 * b ≤ (1 / 2 * ∫ (x : Fin (n ^ 2) → Space), ∑ i, ∑ k, (fderiv ℝ ψ x) (Pi.single i (EuclideanSpace.single k 1)) ^ 2) + 0
    exact (mul_nonpos_of_nonneg_of_nonpos (by positivity) b0).trans (by positivity)
  --> i : Integrable (fun x => coulomb n x * ψ x ^ 2) volume
  obtain ⟨e, i1, i2⟩ := T.state hκ hS h n
  --> e : ℝ
  --> i1 : Is volume (fun x => (∑ i, (∑ l ∈ univ.erase i, ∑ j ∈ range J, c j * ga (a j * κ ^ 2) (zc (x i) - zc (x l)) - 2 * ∑ j ∈ range J, c' j * Bg (be n) (a j * κ ^ 2) (zc (x i)))) * ψ x ^ 2) e
  --> i2 : 0 ≤ e + 2 * kinetic ψ - 2 * ↑(n ^ 2) * m + ∑ j ∈ range J, z j * Dm (be n) (be n) (a j * κ ^ 2)
  have n1 : Is volume (fun x => ψ x^2) 1 := ⟨.of_integral_ne_zero (by simp [h.2.2.2]), h.2.2.2⟩
  have := ((i1.mul (1/2)).add (n1.mul (n^2*(∑ j ∈ range J, c' j*(rp/(a j*κ^2)) - cc*(rp/t+t/2)) + cc*(∫ s in .Ioi t, Dm (be n) (be n) (s^2))/2))).le (Is.of i).up (by
    --> ⊢ ∀ᵐ (x : Fin (n ^ 2) → Space), 1 / 2 * ((∑ i, (∑ l ∈ univ.erase i, ∑ j ∈ range J, c j * ga (a j * κ ^ 2) (zc (x i) - zc (x l)) - 2 * ∑ j ∈ range J, c' j * Bg (be n) (a j * κ ^ 2) (zc (x i)))) * ψ x ^ 2) + (↑n ^ 2 * (∑ j ∈ range J, c' j * (rp / (a j * κ ^ 2)) - cc * (rp / t + t / 2)) + (cc * ∫ (s : ℝ) in Set.Ioi t, Dm (be n) (be n) (s ^ 2)) / 2) * ψ x ^ 2 ≤ coulomb n x * ψ x ^ 2
    filter_upwards [ae_inj] with x hx
    --> x : Fin (n ^ 2) → Space;  hx : Function.Injective fun i => zc (x i)
    grw [coul_eq, ← coul_low ht J c (a · *κ^2) (fun j hj => ha j (mem_range.2 hj)) hv n hx.injOn]
    --> ⊢ … ≤ ((∑ i, ∑ l ∈ univ.erase i, ∑ j ∈ range J, c j * ga (a j * κ ^ 2) (zc (x i) - zc (x l))) / 2 - ∑ i, ∑ j ∈ range J, c j * Bg (be n) (a j * κ ^ 2) (zc (x i)) + (↑(#univ) * (∑ j ∈ range J, c j * (rp / (a j * κ ^ 2)) - cc * (rp / t + t / 2)) + (cc * ∫ (t : ℝ) in Set.Ioi t, Dm (be n) (be n) (t ^ 2)) / 2)) * ψ x ^ 2
    have := sum_le_sum fun i (_ : i ∈ univ) => sum_le_sum fun j hj => mul_le_mul_of_nonneg_left (Bg_rp n (ha j hj) (zc (x i))) (sub_nonneg.2 (hc j (mem_range.1 hj)))
    --> this : ∑ i, ∑ i_1 ∈ range J, (c i_1 - c' i_1) * Bg (be n) (a i_1 * κ ^ 2) (zc (x i)) ≤ ∑ i, ∑ i ∈ range J, (c i - c' i) * (rp / (a i * κ ^ 2))
    simp only [sub_mul, sum_sub_distrib, sum_const, card_univ, Fintype.card_fin, nsmul_eq_mul, Nat.cast_pow] at this
    --> this : ∑ x_1, ∑ x_2 ∈ range J, c x_2 * Bg (be n) (a x_2 * κ ^ 2) (zc (x x_1)) - ∑ x_1, ∑ x_2 ∈ range J, c' x_2 * Bg (be n) (a x_2 * κ ^ 2) (zc (x x_1)) ≤ ↑n ^ 2 * ∑ x ∈ range J, c x * (rp / (a x * κ ^ 2)) - ↑n ^ 2 * ∑ x ∈ range J, c' x * (rp / (a x * κ ^ 2))
    simp only [sum_sub_distrib, ← mul_sum, card_univ, Fintype.card_fin, Nat.cast_pow]; /-> ⊢ 1 / 2 * ((∑ x_1, ∑ l ∈ univ.erase x_1, ∑ j ∈ range J, c j * ga (a j * κ ^ 2) (zc (x x_1) - zc (x l)) - 2 * ∑ i, …) * ψ x ^ 2) + … ≤ ((∑ x_1, ∑ l ∈ univ.erase x_1, ∑ j ∈ range J, c j * ga (a j * κ ^ 2) (zc (x x_1) - zc (x l))) / 2 - … + (↑n ^ 2 * … + (cc * ∫ (s : ℝ) in Set.Ioi t, Dm (be n) (be n) (s ^ 2)) / 2)) * ψ x ^ 2 -/ linear_combination ψ x^2*this)
  --> this : 1 / 2 * e + (↑n ^ 2 * (∑ j ∈ range J, c' j * (rp / (a j * κ ^ 2)) - cc * (rp / t + t / 2)) + (cc * ∫ (s : ℝ) in Set.Ioi t, Dm (be n) (be n) (s ^ 2)) / 2) * 1 ≤ ∫ (x : Fin (n ^ 2) → Space), coulomb n x * ψ x ^ 2
  simp only [integral_div, ← mul_div_assoc _ _ ((n:ℝ)^2), ← sum_div] at hn
  --> hn : b < … + (cc * ∫ (a : ℝ) in Set.Ioi t, Dm (be n) (be n) (a ^ 2)) / ↑n ^ 2 / 2 - (∑ i ∈ range J, z i * Dm (be n) (be n) (a i * κ ^ 2)) / ↑n ^ 2 / 2
  have n2 : (0:ℝ) < n^2 := by positivity
  have q (x : ℝ) : n^2*(x/n^2/2) = x/2 := by field_simp
  grw [hn, mul_sub, mul_add, q, q, energy]; push_cast at i2; /-> i2 : 0 ≤ e + 2 * kinetic ψ - 2 * ↑n ^ 2 * m + ∑ j ∈ range J, z j * Dm (be n) (be n) (a j * κ ^ 2)  ⊢ ↑n ^ 2 * (m + ∑ j ∈ range J, c' j * (rp / (a j * κ ^ 2)) - cc * (rp / t + t / 2)) + (cc * ∫ (a : ℝ) in Set.Ioi t, Dm (be n) (be n) (a ^ 2)) / 2 - (∑ i ∈ range J, z i * Dm (be n) (be n) (a i * κ ^ 2)) / 2 ≤ kinetic ψ + ∫ (x : Fin (n ^ 2) → Space), coulomb n x * ψ x ^ 2 -/ linarith
end W
end
end

/-! ## Soundness of the interval checks -/
section
open MeasureTheory Finset Real Filter Topology ComplexConjugate
noncomputable section
namespace W
def GP (J : ℕ) (b : ℕ → ℝ) (c : ℕ → ℕ → ℝ) (t : ℝ) : ℝ := ∑ j ∈ range J, (∑ e ∈ range 25, c j e * t^e) * exp (-b j*t^2)
lemma pull {K ι : Type*} [CommSemiring K] (D : Finset ℕ) (s : Finset ι) (f : ι → ℕ → K) (g : ℕ → K) :
    ∑ e ∈ D, (∑ i ∈ s, f i e) * g e = ∑ i ∈ s, ∑ e ∈ D, f i e * g e := by simp only [sum_mul]; /-> ⊢ ∑ x ∈ D, ∑ i ∈ s, f i x * g x = ∑ i ∈ s, ∑ e ∈ D, f i e * g e -/ exact sum_comm
lemma pick {K : Type*} [CommSemiring K] {D n : ℕ} (h : n < D) (c : K) (g : ℕ → K) :
    ∑ e ∈ range D, (if n = e then c else 0) * g e = c * g n := by simp [h]
lemma sum_dm {K : Type*} [AddCommMonoid K] (m n : ℕ) (f : ℕ → ℕ → K) : ∑ A ∈ range (m*n), f (A/n) (A%n) = ∑ a ∈ range m, ∑ b ∈ range n, f a b := by
  induction m with
  | zero => simp
  | succ m h =>
    rw [add_one_mul, sum_range_add, h, sum_range_succ]; congr 1
    refine sum_congr rfl fun b hb => ?_
    rw [mem_range] at hb
    rw [mul_comm, Nat.mul_add_div (by omega), Nat.mul_add_mod, Nat.mod_eq_of_lt hb, Nat.div_eq_of_lt hb]; rfl
lemma abs_sum_le' {ι : Type*} {s : Finset ι} {f g : ι → ℝ} (h : ∀ i ∈ s, |f i| ≤ g i) : |∑ i ∈ s, f i| ≤ ∑ i ∈ s, g i := norm_sum_le_of_le (E := ℝ) s h
lemma dp_deriv (x : ℝ) (n : ℕ) : HasDerivAt (fun x => dp x (n+1)) (dp x n) x := by
  convert! (hasDerivAt_pow (n+1) x).div_const ((n+1).factorial : ℝ) using 1
  --> ⊢ dp x n = ↑(n + 1) * x ^ (n + 1 - 1) / ↑(n + 1).factorial
  simp [dp, Nat.factorial_succ]; /-> ⊢ x ^ n / ↑n.factorial = (↑n + 1) * x ^ n / ((↑n + 1) * ↑n.factorial) -/ field_simp
lemma exp_rem (K : ℕ) {x : ℝ} (hx : 0 ≤ x) : |exp (-x) - ∑ k ∈ range K, dp (-x) k| ≤ dp x K := by
  induction K generalizing x with
  --> ⊢ |rexp (-x) - ∑ k ∈ range 0, dp (-x) k| ≤ dp x 0
  | zero => simpa [dp]
  | succ K ih =>
    --> ih : ∀ {x : ℝ}, 0 ≤ x → |rexp (-x) - ∑ k ∈ range K, dp (-x) k| ≤ dp x K
    --> ⊢ |rexp (-x) - ∑ k ∈ range (K + 1), dp (-x) k| ≤ dp x (K + 1)
    have d (x : ℝ) : HasDerivAt (fun x => exp (-x) - ∑ k ∈ range (K+1), dp (-x) k) (-(exp (-x) - ∑ k ∈ range K, dp (-x) k)) x := by
      convert! ((hasDerivAt_exp (-x)).fun_sub ((HasDerivAt.fun_sum (u := range K) fun k _ => dp_deriv (-x) k).add_const 1)).comp x (hasDerivAt_neg x) using 1
      --> ⊢ … = (fun i => rexp i - (∑ i_1 ∈ range K, dp i (i_1 + 1) + 1)) ∘ Neg.neg
      · ext; /-> hx : 0 ≤ x✝¹  ⊢ rexp (-x✝) - ∑ k ∈ range (K + 1), dp (-x✝) k = (… ∘ Neg.neg) x✝ -/ simp [sum_range_succ', dp]
      --> ⊢ -(rexp (-x) - ∑ k ∈ range K, dp (-x) k) = (rexp (-x) - ∑ i ∈ range K, dp (-x) i) * -1
      · ring
    exact image_norm_le_of_norm_deriv_right_le_deriv_boundary (a := 0) (b := x) (fun x _ => (d x).continuousAt.continuousWithinAt) (fun x _ => (d x).hasDerivWithinAt)
      (by simp [sum_range_succ', dp]) (dp_deriv · K) (fun y hy => by rw [norm_neg]; exact ih hy.1) ⟨hx, le_rfl⟩
def pw (t h : ℝ) (e k n : ℕ) : ℝ := ∑ i ∈ range (e+1), ∑ l ∈ range (k+1),
  if i+l+k = n then h^(i+l+k) * t^(e-i) * (2*t)^(k-l) * (e.choose i : ℝ) * (k.choose l : ℝ) else 0
lemma pw_sum (t h u : ℝ) {e k : ℕ} (he : e+2*k < 60) : ∑ n ∈ range 60, pw t h e k n * u^n = (t+h*u)^e * ((t+h*u)^2-t^2)^k := by
  rw [show (t+h*u)^2-t^2 = (h*u+2*t)*(h*u) by ring, add_comm t, mul_pow, add_pow, add_pow, sum_mul (range (k+1)), sum_mul_sum]
  --> ⊢ … = ∑ i ∈ range (e + 1), ∑ j ∈ range (k + 1), (h * u) ^ i * t ^ (e - i) * ↑(e.choose i) * ((h * u) ^ j * (2 * t) ^ (k - j) * ↑(k.choose j) * (h * u) ^ k)
  simp only [pw, pull]
  --> ⊢ ∑ x ∈ range (e + 1), ∑ i ∈ range (k + 1), ∑ e_1 ∈ range 60, (if x + i + k = e_1 then h ^ (x + i + k) * t ^ (e - x) * (2 * t) ^ (k - i) * ↑(e.choose x) * ↑(k.choose i) else 0) * u ^ e_1 = …
  refine sum_congr rfl fun i hi => sum_congr rfl fun l hl => ?_
  --> i : ℕ;  hi : i ∈ range (e + 1);  l : ℕ;  hl : l ∈ range (k + 1)
  --> ⊢ ∑ e_1 ∈ range 60, (if i + l + k = e_1 then h ^ (i + l + k) * t ^ (e - i) * (2 * t) ^ (k - l) * ↑(e.choose i) * ↑(k.choose l) else 0) * u ^ e_1 = … * ((h * u) ^ l * (2 * t) ^ (k - l) * ↑(k.choose l) * (h * u) ^ k)
  rw [mem_range] at hi hl
  --> hi : i < e + 1;  hl : l < k + 1
  rw [pick (by omega)]; /-> ⊢ … * u ^ (i + l + k) = … -/ ring
def bw (S s c n : ℕ) : ℝ := ((s:ℝ)/S)^n + (c:ℝ)/2*n*((s:ℝ)/S)^(n-1)/S + ((c/2:ℕ):ℝ)*(n.choose 2 : ℝ)*((s:ℝ)/S)^(n-2)/S/S
lemma pow_quad {u d : ℝ} (hu : 0 ≤ u) (hd : 0 ≤ d) (h : u+d ≤ 1) (n : ℕ) : |(u+d)^n-(u^n+n*u^(n-1)*d+n.choose 2*u^(n-2)*d^2)| ≤ n.choose 3*d^3 := by
  induction n with
  --> ⊢ |(u + d) ^ 0 - (u ^ 0 + ↑0 * u ^ (0 - 1) * d + ↑(Nat.choose 0 2) * u ^ (0 - 2) * d ^ 2)| ≤ ↑(Nat.choose 0 3) * d ^ 3
  | zero => simp
  | succ n ih =>
    --> ih : |(u + d) ^ n - (u ^ n + ↑n * u ^ (n - 1) * d + ↑(n.choose 2) * u ^ (n - 2) * d ^ 2)| ≤ ↑(n.choose 3) * d ^ 3
    --> ⊢ |(u + d) ^ (n + 1) - (u ^ (n + 1) + ↑(n + 1) * u ^ (n + 1 - 1) * d + ↑((n + 1).choose 2) * u ^ (n + 1 - 2) * d ^ 2)| ≤ ↑((n + 1).choose 3) * d ^ 3
    have : (u+d)^(n+1)-(u^(n+1)+(n+1:ℕ)*u^(n+1-1)*d+(n+1).choose 2*u^(n+1-2)*d^2) =
        (u+d)*((u+d)^n-(u^n+n*u^(n-1)*d+n.choose 2*u^(n-2)*d^2)) + n.choose 2*u^(n-2)*d^3 := by
      simp only [Nat.cast_choose_two]
      --> ⊢ (u + d) ^ (n + 1) - (… + ↑(n + 1) * (↑(n + 1) - 1) / 2 * u ^ (n + 1 - 2) * d ^ 2) = (u + d) * ((u + d) ^ n - (u ^ n + ↑n * u ^ (n - 1) * d + ↑n * (↑n - 1) / 2 * u ^ (n - 2) * d ^ 2)) + ↑n * (↑n - 1) / 2 * u ^ (n - 2) * d ^ 3
      rcases n with _ | _ | n <;> simp <;> ring
    have u1 : u ≤ 1 := by linarith
    grw [this, abs_add_le, abs_mul, ih, abs_of_nonneg (by positivity), abs_of_nonneg (by positivity), h, u1, Nat.choose_succ_succ]
    --> ⊢ 1 * (↑(n.choose 3) * d ^ 3) + ↑(n.choose 2) * 1 ^ (n - 2) * d ^ 3 ≤ ↑(n.choose 2 + n.choose (Nat.succ 2)) * d ^ 3
    simp; /-> ⊢ ↑(n.choose 3) * d ^ 3 + ↑(n.choose 2) * d ^ 3 ≤ (↑(n.choose 2) + ↑(n.choose 3)) * d ^ 3 -/ linarith
structure Ck where
  n : ℕ
  J : ℕ
  I : ℕ
  b : ℕ → ℝ
  c : ℕ → ℕ → ℕ → ℕ → ℝ
  off : ℕ → ℕ → ℕ
  cnt : ℕ → ℕ → ℕ
  t : ℕ → ℝ
  S : ℕ → ℕ
  w : ℕ → ℕ → ℝ
lemma find_iv (t : ℕ → ℝ) {I : ℕ} {x : ℝ} (h0 : t 0 ≤ x) (h : x < t I) : ∃ i < I, t i ≤ x ∧ x < t (i+1) := by
  induction I with
  | zero => linarith
  | succ I ih =>
    rcases lt_or_ge x (t I) with k | k
    · obtain ⟨i, a, b⟩ := ih k; exact ⟨i, by omega, b⟩
    · exact ⟨I, by omega, k, h⟩
def PSD (n : ℕ) (m : ℕ → ℕ → ℝ) : Prop := … (left out)
lemma PSD.near {n : ℕ} {M M' e : ℕ → ℕ → ℝ} {w : ℕ → ℝ} (hw : ∀ A < n, 0 < w A) (he : ∀ A < n, ∀ B < n, |M A B-M' A B| ≤ e A B)
    (h : PSD n fun A B => M' A B - if A = B then ∑ l ∈ range n, (e A l+e l A)*w A/w l/2 else 0) : PSD n M := by
  intro x
  refine (h x).trans ?_
  --> ⊢ ∑ i ∈ range n, ∑ j ∈ range n, x i * (fun A B => M' A B - if A = B then ∑ l ∈ range n, (e A l + e l A) * w A / w l / 2 else 0) i j * x j ≤ …
  simp only [mul_sub, sub_mul, sum_sub_distrib, mul_ite, ite_mul, mul_zero, zero_mul, sum_ite_eq, sum_ite_mem, inter_self]
  --> ⊢ ∑ x_1 ∈ range n, ∑ x_2 ∈ range n, x x_1 * M' x_1 x_2 * x x_2 - ∑ x_1 ∈ range n, (x x_1 * ∑ l ∈ range n, (e x_1 l + e l x_1) * w x_1 / w l / 2) * x x_1 ≤ …
  simp only [add_mul, add_div, mul_sum, sum_mul, mul_add, sum_add_distrib]
  --> ⊢ … - (∑ x_1 ∈ range n, ∑ i ∈ range n, x x_1 * (e x_1 i * w x_1 / w i / 2) * x x_1 + ∑ x_1 ∈ range n, ∑ i ∈ range n, x x_1 * (e i x_1 * w x_1 / w i / 2) * x x_1) ≤ …
  rw [sum_comm (f := fun A l => x A*(e l A*w A/w l/2)*x A)]
  --> ⊢ … - (… + ∑ y ∈ range n, ∑ x_1 ∈ range n, x x_1 * (e y x_1 * w x_1 / w y / 2) * x x_1) ≤ …
  simp only [← sum_add_distrib, ← sum_sub_distrib]
  --> ⊢ ∑ x_1 ∈ range n, ∑ x_2 ∈ range n, (x x_1 * M' x_1 x_2 * x x_2 - (x x_1 * (e x_1 x_2 * w x_1 / w x_2 / 2) * x x_1 + x x_2 * (e x_1 x_2 * w x_2 / w x_1 / 2) * x x_2)) ≤ …
  refine sum_le_sum fun A hA => sum_le_sum fun B hB => ?_
  --> A : ℕ;  hA : A ∈ range n;  B : ℕ;  hB : B ∈ range n
  --> ⊢ x A * M' A B * x B - (x A * (e A B * w A / w B / 2) * x A + x B * (e A B * w B / w A / 2) * x B) ≤ x A * M A B * x B
  rw [mem_range] at hA hB
  --> hA : A < n;  hB : B < n
  have := hw A hA; have := hw B hB
  --> this✝ : 0 < w A;  this : 0 < w B
  obtain ⟨a, b⟩ := abs_le.1 (he A hA B hB)
  --> a : -e A B ≤ M A B - M' A B;  b : M A B - M' A B ≤ e A B
  field_simp
  --> ⊢ x A * M' A B * x B * w A * w B * 2 - e A B * (x A ^ 2 * w A ^ 2 + x B ^ 2 * w B ^ 2) ≤ x A * x B * w A * w B * 2 * M A B
  linarith [mul_nonneg (sub_nonneg.2 a) (sq_nonneg (x A*w A+x B*w B)), mul_nonneg (sub_nonneg.2 b) (sq_nonneg (x A*w A-x B*w B))]
namespace Ck
variable (D : Ck)
def ek (i j k : ℕ) : ℝ := exp (-D.b j*D.t i^2) * dp (-D.b j) k
def er (i j : ℕ) : ℝ := exp (-D.b j*D.t i^2) * dp (D.b j*(D.t (i+1)^2-D.t i^2)) 18
def G (i A B m k : ℕ) : ℝ := if m < D.cnt A B then ∑ j ∈ range D.J, D.c A B j (D.off A B+2*m) * D.ek i j k else 0
def C (i A B n : ℕ) : ℝ := ∑ m ∈ range (D.cnt A B), ∑ k ∈ range 18, D.G i A B m k * pw (D.t i) (D.t (i+1)-D.t i) (D.off A B+2*m) k n
def R (i A B : ℕ) : ℝ := ∑ m ∈ range (D.cnt A B), (∑ j ∈ range D.J, |D.c A B j (D.off A B+2*m)| * D.er i j) * D.t (i+1)^(D.off A B+2*m)
def E (i A B : ℕ) : ℝ := D.R i A B + (∑ n ∈ range 48, |D.C i A B (12+n)|) + ∑ n ∈ range 12, |D.C i A B n| * ((n.choose 3:ℝ)*(1/(D.S i:ℝ))^3)
def OK : Prop := (D.t 0 = 0 ∧ ∀ j < D.J, 0 ≤ D.b j) ∧
  (∀ A < D.n, ∀ B < D.n, D.off A B+2*D.cnt A B ≤ 26 ∧ ∀ e < 25, (D.off A B ≤ e ∧ (e-D.off A B)%2 = 0 ∧ e < D.off A B+2*D.cnt A B) ∨ ∀ j < D.J, D.c A B j e = 0) ∧
  ∀ i < D.I, 0 ≤ D.t i ∧ 0 < D.S i ∧ (∀ A < D.n, 0 < D.w i A) ∧ ∀ s < D.S i, ∀ c < 3, PSD D.n fun A B =>
    (∑ n ∈ range 12, D.C i A B n * bw (D.S i) s c n) - if A = B then ∑ l ∈ range D.n, (D.E i A l+D.E i l A)*D.w i A/D.w i l/2 else 0
lemma model (h : D.OK) {i A B : ℕ} (hA : A < D.n) (hB : B < D.n) {x u : ℝ} (h0 : 0 ≤ D.t i) (h1 : D.t i ≤ x) (h2 : x ≤ D.t (i+1)) (hx : D.t i+(D.t (i+1)-D.t i)*u = x) :
    |GP D.J D.b (D.c A B) x - ∑ n ∈ range 60, D.C i A B n*u^n| ≤ D.R i A B := by
  obtain ⟨a, b⟩ := h.2.1 A hA B hB
  --> a : D.off A B + 2 * D.cnt A B ≤ 26
  --> b : ∀ e < 25, D.off A B ≤ e ∧ (e - D.off A B) % 2 = 0 ∧ e < D.off A B + 2 * D.cnt A B ∨ ∀ j < D.J, D.c A B j e = 0
  have e1 : GP D.J D.b (D.c A B) x = ∑ m ∈ range (D.cnt A B), (∑ j ∈ range D.J, D.c A B j (D.off A B+2*m)*exp (-D.b j*x^2)) * x^(D.off A B+2*m) := by
    rw [GP, pull]; symm
    --> ⊢ … = ∑ i ∈ range 25, ∑ e ∈ range D.J, D.c A B e i * x ^ i * rexp (-D.b e * x ^ 2)
    refine sum_of_injOn (D.off A B+2*·) (by intro _ _ _ _; simp) (by intro _; simp; omega) (fun e he k => ?_) (fun m _ => by simp only [sum_mul, mul_right_comm])
    --> e : ℕ;  he : e ∈ range 25;  k : e ∉ (fun x => D.off A B + 2 * x) '' ↑(range (D.cnt A B))
    --> ⊢ ∑ e_1 ∈ range D.J, D.c A B e_1 e * x ^ e * rexp (-D.b e_1 * x ^ 2) = 0
    rcases b e (mem_range.1 he) with b | b
    --> b : D.off A B ≤ e ∧ (e - D.off A B) % 2 = 0 ∧ e < D.off A B + 2 * D.cnt A B
    · exact (k ⟨(e-D.off A B)/2, by simp; omega, by simp; omega⟩).elim
    --> b : ∀ j < D.J, D.c A B j e = 0
    · exact sum_eq_zero fun j hj => by simp [b j (mem_range.1 hj)]
  have e2 : ∑ n ∈ range 60, D.C i A B n*u^n = ∑ m ∈ range (D.cnt A B), (∑ j ∈ range D.J, D.c A B j (D.off A B+2*m)*(exp (-D.b j*D.t i^2)*∑ k ∈ range 18, dp (-(D.b j*(x^2-D.t i^2))) k)) * x^(D.off A B+2*m) := by
    simp only [C, pull]
    --> ⊢ ∑ x ∈ range (D.cnt A B), ∑ i_1 ∈ range 18, ∑ e ∈ range 60, D.G i A B x i_1 * pw (D.t i) (D.t (i + 1) - D.t i) (D.off A B + 2 * x) i_1 e * u ^ e = ∑ i_1 ∈ range D.J, ∑ e ∈ range (D.cnt A B), D.c A B i_1 (D.off A B + 2 * e) * (rexp (-D.b i_1 * D.t i ^ 2) * ∑ k ∈ range 18, dp (-(D.b i_1 * (x ^ 2 - D.t i ^ 2))) k) * x ^ (D.off A B + 2 * e)
    conv_rhs => rw [← pull]
    --> ⊢ … = ∑ e ∈ range (D.cnt A B), (∑ i_1 ∈ range D.J, …) * x ^ (D.off A B + 2 * e)
    refine sum_congr rfl fun m hm => ?_
    --> m : ℕ;  hm : m ∈ range (D.cnt A B)
    --> ⊢ ∑ i_1 ∈ range 18, ∑ e ∈ range 60, D.G i A B m i_1 * pw (D.t i) (D.t (i + 1) - D.t i) (D.off A B + 2 * m) i_1 e * u ^ e = (∑ i_1 ∈ range D.J, D.c A B i_1 (D.off A B + 2 * m) * …) * x ^ (D.off A B + 2 * m)
    simp only [mul_sum, sum_mul]; rw [sum_comm (s := range D.J)]
    --> ⊢ … = ∑ y ∈ range 18, ∑ x_1 ∈ range D.J, D.c A B x_1 (D.off A B + 2 * m) * (rexp (-D.b x_1 * D.t i ^ 2) * dp (-(D.b x_1 * (x ^ 2 - D.t i ^ 2))) y) * x ^ (D.off A B + 2 * m)
    refine sum_congr rfl fun k hk => ?_
    --> k : ℕ;  hk : k ∈ range 18
    --> ⊢ ∑ e ∈ range 60, D.G i A B m k * pw (D.t i) (D.t (i + 1) - D.t i) (D.off A B + 2 * m) k e * u ^ e = ∑ x_1 ∈ range D.J, D.c A B x_1 (D.off A B + 2 * m) * (rexp (-D.b x_1 * D.t i ^ 2) * dp (-(D.b x_1 * (x ^ 2 - D.t i ^ 2))) k) * x ^ (D.off A B + 2 * m)
    rw [mem_range] at hm hk
    --> hm : m < D.cnt A B;  hk : k < 18
    simp only [mul_assoc, ← mul_sum]
    --> ⊢ D.G i A B m k * ∑ i_1 ∈ range 60, pw (D.t i) (D.t (i + 1) - D.t i) (D.off A B + 2 * m) k i_1 * u ^ i_1 = ∑ x_1 ∈ range D.J, D.c A B x_1 (D.off A B + 2 * m) * (rexp (-D.b x_1 * D.t i ^ 2) * (… * x ^ (D.off A B + 2 * m)))
    rw [pw_sum _ _ _ (by omega), hx, G, if_pos hm, sum_mul]
    --> ⊢ ∑ i_1 ∈ range D.J, D.c A B i_1 (D.off A B + 2 * m) * D.ek i i_1 k * (x ^ (D.off A B + 2 * m) * (x ^ 2 - D.t i ^ 2) ^ k) = …
    refine sum_congr rfl fun j _ => ?_
    --> j : ℕ;  x✝ : j ∈ range D.J
    --> ⊢ D.c A B j (D.off A B + 2 * m) * D.ek i j k * … = D.c A B j (D.off A B + 2 * m) * (rexp (-D.b j * D.t i ^ 2) * (dp (-(D.b j * (x ^ 2 - D.t i ^ 2))) k * x ^ (D.off A B + 2 * m)))
    simp only [ek, dp, ← neg_mul, mul_pow]; /-> ⊢ D.c A B j (D.off A B + 2 * m) * (rexp (-D.b j * D.t i ^ 2) * ((-D.b j) ^ k / ↑k.factorial)) * … = D.c A B j (D.off A B + 2 * m) * (rexp (-D.b j * D.t i ^ 2) * ((-D.b j) ^ k * (x ^ 2 - D.t i ^ 2) ^ k / ↑k.factorial * x ^ (D.off A B + 2 * m))) -/ ring
  rw [e1, e2, ← sum_sub_distrib]
  --> ⊢ |∑ x_1 ∈ range (D.cnt A B), ((∑ j ∈ range D.J, D.c A B j (D.off A B + 2 * x_1) * rexp (-D.b j * x ^ 2)) * x ^ (D.off A B + 2 * x_1) - (∑ j ∈ range D.J, D.c A B j (D.off A B + 2 * x_1) * (rexp (-D.b j * D.t i ^ 2) * ∑ k ∈ range 18, dp (-(D.b j * (x ^ 2 - D.t i ^ 2))) k)) * x ^ (D.off A B + 2 * x_1))| ≤ D.R i A B
  refine abs_sum_le' fun m _ => ?_
  --> m : ℕ;  x✝ : m ∈ range (D.cnt A B)
  --> ⊢ |(∑ j ∈ range D.J, D.c A B j (D.off A B + 2 * m) * rexp (-D.b j * x ^ 2)) * x ^ (D.off A B + 2 * m) - (∑ j ∈ range D.J, D.c A B j (D.off A B + 2 * m) * …) * x ^ (D.off A B + 2 * m)| ≤ (∑ j ∈ range D.J, |D.c A B j (D.off A B + 2 * m)| * D.er i j) * D.t (i + 1) ^ (D.off A B + 2 * m)
  have x0 := h0.trans h1
  --> x0 : 0 ≤ x
  rw [← sub_mul, abs_mul, ← sum_sub_distrib, abs_pow, abs_of_nonneg x0]
  --> ⊢ |∑ x_1 ∈ range D.J, (D.c A B x_1 (D.off A B + 2 * m) * rexp (-D.b x_1 * x ^ 2) - D.c A B x_1 (D.off A B + 2 * m) * (rexp (-D.b x_1 * D.t i ^ 2) * ∑ k ∈ range 18, dp (-(D.b x_1 * (x ^ 2 - D.t i ^ 2))) k))| * x ^ (D.off A B + 2 * m) ≤ …
  refine mul_le_mul_of_nonneg (abs_sum_le' fun j hj => ?_) (by gcongr) (abs_nonneg _) (pow_nonneg (x0.trans h2) _)
  --> j : ℕ;  hj : j ∈ range D.J
  --> ⊢ |D.c A B j (D.off A B + 2 * m) * rexp (-D.b j * x ^ 2) - D.c A B j (D.off A B + 2 * m) * (rexp (-D.b j * D.t i ^ 2) * ∑ k ∈ range 18, dp (-(D.b j * (x ^ 2 - D.t i ^ 2))) k)| ≤ …
  have b0 := h.1.2 j (mem_range.1 hj)
  --> b0 : 0 ≤ D.b j
  have : 0 ≤ x^2-D.t i^2 := by nlinarith only [h0, h1]
  rw [show -D.b j*x^2 = -D.b j*D.t i^2 + -(D.b j*(x^2-D.t i^2)) by ring, exp_add, ← mul_sub, ← mul_sub, abs_mul, abs_mul, abs_exp]
  --> ⊢ |D.c A B j (D.off A B + 2 * m)| * (rexp (-D.b j * D.t i ^ 2) * |rexp (-(D.b j * (x ^ 2 - D.t i ^ 2))) - …|) ≤ …
  grw [exp_rem 18 (by positivity)]; unfold er dp; /-> ⊢ |D.c A B j (D.off A B + 2 * m)| * (rexp (-D.b j * D.t i ^ 2) * ((D.b j * (x ^ 2 - D.t i ^ 2)) ^ 18 / ↑(Nat.factorial 18))) ≤ |D.c A B j (D.off A B + 2 * m)| * (rexp (-D.b j * D.t i ^ 2) * ((D.b j * (D.t (i + 1) ^ 2 - D.t i ^ 2)) ^ 18 / ↑(Nat.factorial 18))) -/ gcongr
lemma psd (h : D.OK) {x : ℝ} (h0 : 0 ≤ x) (h1 : x < D.t D.I) : PSD D.n fun A B => GP D.J D.b (D.c A B) x := by
  obtain ⟨i, hi, a, b⟩ := find_iv D.t (h.1.1.trans_le h0) h1
  --> i : ℕ;  hi : i < D.I;  a : D.t i ≤ x;  b : x < D.t (i + 1)
  obtain ⟨t0, S0, w0, p⟩ := h.2.2 i hi
  --> t0 : 0 ≤ D.t i;  S0 : 0 < D.S i;  w0 : ∀ A < D.n, 0 < D.w i A
  --> p : ∀ s < D.S i, ∀ c < 3, PSD D.n fun A B => ∑ n ∈ range 12, D.C i A B n * bw (D.S i) s c n - if A = B then ∑ l ∈ range D.n, (D.E i A l + D.E i l A) * D.w i A / D.w i l / 2 else 0
  have d : 0 < D.t (i+1)-D.t i := by linarith
  obtain ⟨u, hu⟩ : ∃ u, D.t i+(D.t (i+1)-D.t i)*u = x := ⟨(x-D.t i)/(D.t (i+1)-D.t i), by field_simp; /-> ⊢ D.t i + (x - D.t i) = x -/ ring⟩
  have u0 : 0 ≤ u := by nlinarith
  have u1 : u < 1 := by nlinarith
  have S1 : (0:ℝ) < D.S i := by positivity
  obtain ⟨s, hs, s0, s1⟩ := find_iv (fun s => s) (I := D.S i) (x := u*D.S i) (by simp; positivity) (by nlinarith)
  --> s : ℕ;  hs : s < D.S i;  s0 : ↑s ≤ u * ↑(D.S i);  s1 : u * ↑(D.S i) < ↑(s + 1)
  obtain ⟨v, hv⟩ : ∃ v, u*D.S i = s+v := ⟨u*D.S i-s, by ring⟩
  push_cast at s1
  --> s1 : u * ↑(D.S i) < ↑s + 1
  have v0 : 0 ≤ v := by linarith
  have v1 : v ≤ 1 := by linarith
  have uv : s/D.S i+v/D.S i = u := by field_simp; /-> ⊢ ↑s + v = ↑(D.S i) * u -/ linarith
  apply PSD.near w0 (e := D.E i) (M' := fun A B => (1-v)^2*(∑ n ∈ range 12, D.C i A B n*bw (D.S i) s 0 n) + 2*v*(1-v)*(∑ n ∈ range 12, D.C i A B n*bw (D.S i) s 1 n) + v^2*∑ n ∈ range 12, D.C i A B n*bw (D.S i) s 2 n)
  --> ⊢ ∀ A < D.n, ∀ B < D.n, |GP D.J D.b (D.c A B) x - ((1 - v) ^ 2 * ∑ n ∈ range 12, D.C i A B n * bw (D.S i) s 0 n + 2 * v * (1 - v) * ∑ n ∈ range 12, D.C i A B n * bw (D.S i) s 1 n + v ^ 2 * ∑ n ∈ range 12, D.C i A B n * bw (D.S i) s 2 n)| ≤ D.E i A B
  · intro A hA B hB
    --> A : ℕ;  hA : A < D.n;  B : ℕ;  hB : B < D.n
    have m := D.model h hA hB t0 a b.le hu
    --> m : |GP D.J D.b (D.c A B) x - ∑ n ∈ range 60, D.C i A B n * u ^ n| ≤ D.R i A B
    refine (abs_sub_le _ (∑ n ∈ range 12, D.C i A B n*u^n) _).trans (add_le_add ((abs_sub_le _ _ _).trans (add_le_add m ?_)) ?_)
    --> ⊢ |∑ n ∈ range 60, D.C i A B n * u ^ n - ∑ n ∈ range 12, D.C i A B n * u ^ n| ≤ ∑ n ∈ range 48, |D.C i A B (12 + n)|
    · rw [sum_range_add _ 12 48, add_sub_cancel_left]
      --> ⊢ |∑ x ∈ range 48, D.C i A B (12 + x) * u ^ (12 + x)| ≤ ∑ n ∈ range 48, |D.C i A B (12 + n)|
      refine abs_sum_le' fun n _ => ?_
      --> n : ℕ;  x✝ : n ∈ range 48  ⊢ |D.C i A B (12 + n) * u ^ (12 + n)| ≤ |D.C i A B (12 + n)|
      grw [abs_mul, abs_pow, abs_of_nonneg u0, u1]; /-> ⊢ |D.C i A B (12 + n)| * 1 ^ (12 + n) ≤ |D.C i A B (12 + n)| -/ simp
    --> ⊢ |∑ n ∈ range 12, D.C i A B n * u ^ n - …| ≤ ∑ n ∈ range 12, |D.C i A B n| * (↑(n.choose 3) * (1 / ↑(D.S i)) ^ 3)
    · simp only [mul_sum, ← sum_add_distrib, ← sum_sub_distrib]
      --> ⊢ |∑ x ∈ range 12, (D.C i A B x * u ^ x - ((1 - v) ^ 2 * (D.C i A B x * bw (D.S i) s 0 x) + 2 * v * (1 - v) * (D.C i A B x * bw (D.S i) s 1 x) + v ^ 2 * (D.C i A B x * bw (D.S i) s 2 x)))| ≤ …
      refine abs_sum_le' fun n _ => ?_
      --> n : ℕ;  x✝ : n ∈ range 12
      --> ⊢ |D.C i A B n * u ^ n - ((1 - v) ^ 2 * (D.C i A B n * bw (D.S i) s 0 n) + 2 * v * (1 - v) * (D.C i A B n * bw (D.S i) s 1 n) + v ^ 2 * (D.C i A B n * bw (D.S i) s 2 n))| ≤ …
      have := (pow_quad (by positivity) (by positivity) (uv.trans_le u1.le) n).trans (show _ ≤ (n.choose 3:ℝ)*(1/D.S i)^3 by gcongr)
      --> this : |(↑s / ↑(D.S i) + v / ↑(D.S i)) ^ n - ((↑s / ↑(D.S i)) ^ n + ↑n * (↑s / ↑(D.S i)) ^ (n - 1) * (v / ↑(D.S i)) + ↑(n.choose 2) * (↑s / ↑(D.S i)) ^ (n - 2) * (v / ↑(D.S i)) ^ 2)| ≤ ↑(n.choose 3) * (1 / ↑(D.S i)) ^ 3
      grw [← this, ← abs_mul, uv]; apply le_of_eq; congr 1; norm_num [bw]; ring
  --> ⊢ PSD D.n fun A B => (1 - v) ^ 2 * ∑ n ∈ range 12, D.C i A B n * bw (D.S i) s 0 n + 2 * v * (1 - v) * ∑ n ∈ range 12, D.C i A B n * bw (D.S i) s 1 n + v ^ 2 * ∑ n ∈ range 12, D.C i A B n * bw (D.S i) s 2 n - if A = B then ∑ l ∈ range D.n, (D.E i A l + D.E i l A) * D.w i A / D.w i l / 2 else 0
  · intro y
    have v2 := sub_nonneg.2 v1
    --> v2 : 0 ≤ 1 - v
    refine (add_nonneg (add_nonneg (mul_nonneg (sq_nonneg (1-v)) (p s hs 0 (by omega) y)) (mul_nonneg (show 0 ≤ 2*v*(1-v) by positivity) (p s hs 1 (by omega) y))) (mul_nonneg (sq_nonneg v) (p s hs 2 (by omega) y))).trans_eq ?_
    simp only [mul_sum (range D.n), ← sum_add_distrib]
    exact sum_congr rfl fun A _ => sum_congr rfl fun B _ => by ring
end Ck
def tailB (J : ℕ) (b : ℕ → ℝ) (c : ℕ → ℕ → ℝ) (a T : ℝ) (d : ℕ) : ℝ := ∑ j ∈ range J, ∑ e ∈ range 25, |c j e| * (T^(e+d)*exp (-(b j-a)*T^2))
lemma GP_tail {J : ℕ} {b : ℕ → ℝ} (c : ℕ → ℕ → ℝ) {a T t : ℝ} {d : ℕ} (hd : d ≤ 16) (hT : 0 < T) (ht : T ≤ t) (h : ∀ j < J, 20 ≤ (b j-a)*T^2 ∨ ∀ e < 25, c j e = 0) :
    |GP J b c t * (t^d*exp (a*t^2))| ≤ tailB J b c a T d := by
  simp only [GP, sum_mul]
  --> ⊢ |∑ x ∈ range J, ∑ i ∈ range 25, c x i * t ^ i * rexp (-b x * t ^ 2) * (t ^ d * rexp (a * t ^ 2))| ≤ tailB J b c a T d
  refine abs_sum_le' fun j hj => abs_sum_le' fun e he => ?_
  --> j : ℕ;  hj : j ∈ range J;  e : ℕ;  he : e ∈ range 25
  --> ⊢ |c j e * t ^ e * rexp (-b j * t ^ 2) * (t ^ d * rexp (a * t ^ 2))| ≤ |c j e| * (T ^ (e + d) * rexp (-(b j - a) * T ^ 2))
  rw [mem_range] at hj he
  --> hj : j < J;  he : e < 25
  obtain h | h := (h j hj).symm; /-> h : ∀ e < 25, c j e = 0 -/ · simp [h e he]
  --> h : 20 ≤ (b j - a) * T ^ 2
  have t0 := hT.trans_le ht
  --> t0 : 0 < t
  rw [show c j e*t^e*exp (-b j*t^2)*(t^d*exp (a*t^2)) = c j e*(t^(e+d)*(exp (-b j*t^2)*exp (a*t^2))) by ring, abs_mul, ← exp_add]
  --> ⊢ |c j e| * |t ^ (e + d) * rexp (-b j * t ^ 2 + a * t ^ 2)| ≤ …
  refine mul_le_mul_of_nonneg_left ?_ (abs_nonneg _)
  --> ⊢ |t ^ (e + d) * rexp (-b j * t ^ 2 + a * t ^ 2)| ≤ T ^ (e + d) * rexp (-(b j - a) * T ^ 2)
  rw [abs_of_pos (by positivity)]
  --> ⊢ t ^ (e + d) * rexp (-b j * t ^ 2 + a * t ^ 2) ≤ T ^ (e + d) * rexp (-(b j - a) * T ^ 2)
  obtain ⟨s, rfl⟩ : ∃ s, t = T*(s+1) := ⟨t/T-1, by field_simp; /-> ⊢ t = t - T + T -/ ring⟩
  --> ⊢ (T * (s + 1)) ^ (e + d) * rexp (-b j * (T * (s + 1)) ^ 2 + a * (T * (s + 1)) ^ 2) ≤ …
  have s0 : 0 ≤ s := by nlinarith
  rw [mul_pow, mul_assoc]
  --> ⊢ T ^ (e + d) * ((s + 1) ^ (e + d) * …) ≤ …
  refine mul_le_mul_of_nonneg_left ?_ (by positivity)
  --> ⊢ (s + 1) ^ (e + d) * rexp (-b j * (T * (s + 1)) ^ 2 + a * (T * (s + 1)) ^ 2) ≤ rexp (-(b j - a) * T ^ 2)
  have : (s+1)^(e+d) ≤ exp s^40 := (pow_le_pow_right₀ (by linarith) (show e+d ≤ 40 by omega)).trans (by grw [add_one_le_exp s])
  grw [this, ← exp_nat_mul, ← exp_add, exp_le_exp]
  --> ⊢ ↑40 * s + (-b j * (T * (s + 1)) ^ 2 + a * (T * (s + 1)) ^ 2) ≤ -(b j - a) * T ^ 2
  push_cast
  --> ⊢ 40 * s + (-b j * (T * (s + 1)) ^ 2 + a * (T * (s + 1)) ^ 2) ≤ -(b j - a) * T ^ 2
  nlinarith [mul_nonneg (sub_nonneg.2 h) (show 0 ≤ s^2+2*s by positivity), sq_nonneg s]

def CM (f : ℝ → ℝ) : Prop := ConvexOn ℝ (.Ici 0) f ∧ AntitoneOn f (.Ici 0)
def gr (s q : ℝ) (i : ℕ) : ℝ := s*q^i
def Below (f g : ℝ → ℝ) (s q : ℝ) (I : ℕ) : Prop := 0 < s ∧ 1 < q ∧ f 0 ≤ g s ∧
  ∀ i < I, f (gr s q i) ≤ g (gr s q i) ∧ f (gr s q i*q) ≤ (1+q)*g (gr s q i) - q*g (gr s q i/q)
lemma Below.le {f g s q I} (h : Below f g s q I) (hf : CM f) (hg : CM g) {x : ℝ} (h0 : 0 ≤ x) (h1 : x < gr s q I) : f x ≤ g x := by
  obtain ⟨s0, q1, a, b⟩ := h
  --> s0 : 0 < s;  q1 : 1 < q;  a : f 0 ≤ g s
  --> b : ∀ i < I, f (gr s q i) ≤ g (gr s q i) ∧ f (gr s q i * q) ≤ (1 + q) * g (gr s q i) - q * g (gr s q i / q)
  rcases le_total x s with h | h
  --> h : x ≤ s
  · exact (hf.2 Set.self_mem_Ici h0 h0).trans (a.trans (hg.2 h0 s0.le h))
  --> h : s ≤ x
  obtain ⟨i, hi, l, r⟩ := find_iv (gr s q) (by simpa [gr]) h1
  --> i : ℕ;  hi : i < I;  l : gr s q i ≤ x;  r : x < gr s q (i + 1)
  obtain ⟨b, c⟩ := b i hi
  --> b : f (gr s q i) ≤ g (gr s q i);  c : f (gr s q i * q) ≤ (1 + q) * g (gr s q i) - q * g (gr s q i / q)
  rw [show gr s q (i+1) = gr s q i*q by unfold gr; ring] at r
  --> r : x < gr s q i * q
  have y0 : 0 < gr s q i := by unfold gr; /-> ⊢ 0 < s * q ^ i -/ positivity
  generalize gr s q i = y at *
  --> y : ℝ;  l : y ≤ x;  r : x < y * q;  b : f y ≤ g y;  c : f (y * q) ≤ (1 + q) * g y - q * g (y / q)
  --> y0 : 0 < y
  rcases l.eq_or_lt with rfl | l; /-> h0 : 0 ≤ y;  h1 : y < gr s q I;  h : s ≤ y;  l : y ≤ y;  r : y < y * q  ⊢ f y ≤ g y -/ · exact b
  --> l : y < x
  have u := hf.1.secant_mono (a := y) (x := x) (y := y*q) y0.le h0 (h0.trans r.le) l.ne' (l.trans r).ne' r.le
  --> u : (f x - f y) / (x - y) ≤ (f (y * q) - f y) / (y * q - y)
  have v := hg.1.slope_mono_adjacent (x := y/q) (y := y) (z := x) (Set.mem_Ici.2 (by positivity)) h0 (div_lt_self y0 q1) l
  --> v : (g y - g (y / q)) / (y - y / q) ≤ (g x - g y) / (x - y)
  have d : 0 < y*q-y := by linarith
  have e : 0 < x-y := by linarith
  rw [show y-y/q = (y*q-y)/q by field_simp, div_div_eq_mul_div, div_le_div_iff₀ d e] at v
  --> v : (g y - g (y / q)) * q * (x - y) ≤ (g x - g y) * (y * q - y)
  rw [div_le_div_iff₀ e d] at u
  --> u : (f x - f y) * (y * q - y) ≤ (f (y * q) - f y) * (x - y)
  apply le_of_mul_le_mul_right _ d
  --> ⊢ f x * (y * q - y) ≤ g x * (y * q - y)
  linarith [mul_le_mul_of_nonneg_right c e.le, mul_le_mul_of_nonneg_right b (sub_pos.2 r).le]
lemma Below.all {f g s q I} (h : Below f g s q I) (hf : CM f) (hg : CM g) {x : ℝ} (h0 : 0 ≤ x) (h1 : f (gr s q I) ≤ g x) : f x ≤ g x := by
  rcases lt_or_ge x (gr s q I) with k | k
  --> k : x < gr s q I
  · exact h.le hf hg h0 k
  --> k : gr s q I ≤ x
  · exact (hf.2 (mul_pos h.1 (pow_pos (one_pos.trans h.2.1) I)).le h0 k).trans h1
lemma CM.add {f g} (hf : CM f) (hg : CM g) : CM fun x => f x+g x := ⟨hf.1.add hg.1, hf.2.add hg.2⟩
lemma CM.const (c : ℝ) : CM fun _ => c := ⟨convexOn_const _ (convex_Ici _), antitoneOn_const⟩
lemma CM.mul {f} (hf : CM f) {c : ℝ} (h : 0 ≤ c) : CM fun x => c*f x := ⟨hf.1.smul h, fun _ a _ b c => mul_le_mul_of_nonneg_left (hf.2 a b c) h⟩
lemma CM.exp {a : ℝ} (h : 0 ≤ a) : CM fun x => exp (-a*x) :=
  ⟨(convexOn_exp.comp_linearMap (LinearMap.mul ℝ ℝ (-a))).subset (by simp) (convex_Ici _), fun _ _ _ _ c => exp_le_exp.2 (by nlinarith)⟩
def mix (J : ℕ) (c a : ℕ → ℝ) (x : ℝ) : ℝ := ∑ j ∈ range J, c j*exp (-a j*x)
def Pos (J : ℕ) (c a : ℕ → ℝ) : Prop := ∀ j < J, 0 ≤ c j ∧ 0 < a j
lemma Pos.cm {J c a} (h : Pos J c a) : CM (mix J c a) := by
  unfold mix
  --> ⊢ CM fun x => ∑ j ∈ range J, c j * rexp (-a j * x)
  induction J with
  --> h : Pos 0 c a  ⊢ CM fun x => ∑ j ∈ range 0, c j * rexp (-a j * x)
  | zero => exact CM.const 0
  --> ih : Pos J c a → CM fun x => ∑ j ∈ range J, c j * rexp (-a j * x);  h : Pos (J + 1) c a
  --> ⊢ CM fun x => ∑ j ∈ range (J + 1), c j * rexp (-a j * x)
  | succ J ih => simp only [sum_range_succ]; /-> ⊢ CM fun x => ∑ j ∈ range J, c j * rexp (-a j * x) + c J * rexp (-a J * x) -/ exact (ih fun j hj => h j (by omega)).add ((CM.exp (h J (by omega)).2.le).mul (h J (by omega)).1)
lemma Pos.nn {J c a} (h : Pos J c a) (x : ℝ) : 0 ≤ mix J c a x := sum_nonneg fun j hj => mul_nonneg (h j (mem_range.1 hj)).1 (exp_pos _).le
def VV (T x : ℝ) : ℝ := cc*T*∫ t in (0:ℝ)..1, t^(2*0)*exp (-(T^2*x)*t^2)
lemma VV_eq {T : ℝ} (h : 0 ≤ T) (x : ℝ) : VV T x = cc*∫ t in .Ioc 0 T, exp (-t^2*x) := by
  have := intervalIntegral.mul_integral_comp_mul_left (a := 0) (b := 1) (c := T) (f := fun t => exp (-t^2*x))
  --> this : T * ∫ (x_1 : ℝ) in 0..1, rexp (-(T * x_1) ^ 2 * x) = ∫ (x_1 : ℝ) in T * 0..T * 1, rexp (-x_1 ^ 2 * x)
  rw [mul_zero, mul_one] at this
  --> this : T * ∫ (x_1 : ℝ) in 0..1, rexp (-(T * x_1) ^ 2 * x) = ∫ (x_1 : ℝ) in 0..T, rexp (-x_1 ^ 2 * x)
  rw [← intervalIntegral.integral_of_le h, ← this, VV, mul_assoc]; congr 3; ext t; /-> t : ℝ  ⊢ t ^ (2 * 0) * rexp (-(T ^ 2 * x) * t ^ 2) = rexp (-(T * t) ^ 2 * x) -/ ring_nf
lemma VV_cm {T : ℝ} (h : 0 ≤ T) : CM (VV T) := by
  rw [funext (VV_eq h)]
  --> ⊢ CM fun x => cc * ∫ (t : ℝ) in Set.Ioc 0 T, rexp (-t ^ 2 * x)
  have i (x : ℝ) : IntegrableOn (fun t => exp (-t^2*x)) (.Ioc 0 T) := Continuous.integrableOn_Ioc (by fun_prop)
  refine CM.mul ⟨⟨convex_Ici _, fun x hx y hy a b ha hb e => ?_⟩, fun x hx y hy e => integral_mono (i y) (i x) fun t => (CM.exp (sq_nonneg t)).2 hx hy e⟩ cc_pos.le
  --> x : ℝ;  hx : x ∈ Set.Ici 0;  y : ℝ;  hy : y ∈ Set.Ici 0;  a b : ℝ;  ha : 0 ≤ a;  hb : 0 ≤ b
  --> e : a + b = 1
  --> ⊢ ∫ (x_1 : ℝ) in Set.Ioc 0 T, rexp (-x_1 ^ 2 * (a • x + b • y)) ≤ (a • ∫ (x_1 : ℝ) in Set.Ioc 0 T, rexp (-x_1 ^ 2 * x)) + b • ∫ (x : ℝ) in Set.Ioc 0 T, rexp (-x ^ 2 * y)
  simp only [smul_eq_mul, ← integral_const_mul]
  --> ⊢ ∫ (x_1 : ℝ) in Set.Ioc 0 T, rexp (-x_1 ^ 2 * (a * x + b * y)) ≤ (∫ (a_1 : ℝ) in Set.Ioc 0 T, a * rexp (-a_1 ^ 2 * x)) + ∫ (a : ℝ) in Set.Ioc 0 T, b * rexp (-a ^ 2 * y)
  rw [← integral_add ((i x).const_mul a) ((i y).const_mul b)]
  --> ⊢ … ≤ ∫ (a_1 : ℝ) in Set.Ioc 0 T, a * rexp (-a_1 ^ 2 * x) + b * rexp (-a_1 ^ 2 * y)
  exact integral_mono (i _) (((i x).const_mul a).add ((i y).const_mul b)) fun t => (CM.exp (sq_nonneg t)).1.2 hx hy ha hb e
lemma inv4_cm : CM fun x => 1/(1+x)^4 := by
  constructor
  --> ⊢ ConvexOn ℝ (Set.Ici 0) fun x => 1 / (1 + x) ^ 4
  · convert! ((convexOn_zpow (𝕜 := ℝ) (-4)).translate_right 1).subset (s := .Ici 0) (fun x (hx : 0 ≤ x) => show 0 < 1+x by positivity) (convex_Ici _) using 1
    --> ⊢ (fun x => 1 / (1 + x) ^ 4) = (fun x => x ^ (-4)) ∘ fun z => 1 + z
    ext; /-> x✝ : ℝ  ⊢ 1 / (1 + x✝) ^ 4 = ((fun x => x ^ (-4)) ∘ fun z => 1 + z) x✝ -/ simp
  --> ⊢ AntitoneOn (fun x => 1 / (1 + x) ^ 4) (Set.Ici 0)
  · intro x (hx : 0 ≤ x) y _ h; dsimp only; /-> x : ℝ;  hx : 0 ≤ x;  y : ℝ;  x✝ : y ∈ Set.Ici 0;  h : x ≤ y  ⊢ 1 / (1 + y) ^ 4 ≤ 1 / (1 + x) ^ 4 -/ gcongr
def VD (T x : ℝ) : ℝ := VV 1000 x-VV T x
lemma VV_sub {T U : ℝ} (h : 0 ≤ T) (k : T ≤ U) (x : ℝ) : VV U x-VV T x = cc*∫ t in .Ioc T U, exp (-t^2*x) := by
  rw [VV_eq h, VV_eq (h.trans k), ← Set.Ioc_union_Ioc_eq_Ioc h k, setIntegral_union (Set.Ioc_disjoint_Ioc_of_le le_rfl) measurableSet_Ioc (Continuous.integrableOn_Ioc (by fun_prop)) (Continuous.integrableOn_Ioc (by fun_prop))]; /-> ⊢ cc * ((∫ (x_1 : ℝ) in Set.Ioc 0 T, rexp (-x_1 ^ 2 * x)) + ∫ (x_1 : ℝ) in Set.Ioc T U, rexp (-x_1 ^ 2 * x)) - cc * ∫ (t : ℝ) in Set.Ioc 0 T, rexp (-t ^ 2 * x) = … -/ ring
lemma mix_low {J c a T s q I} (hp : Pos J c a) (hT : 0 < T) (h : Below (mix J c a) (VD T) s q I) {U e : ℝ} (hU : T ≤ 1000)
    (ha : ∀ j < J, U ≤ a j) (ht : 0 < e ∧ e < gr s q I ∧ exp (U*(0.99*e))*VD T (0.99*e) ≤ exp (U*e)*VD T e) (z : ℂ) (hz : z ≠ 0) :
    ∑ j ∈ range J, c j*ga (a j) z ≤ cc*∫ s in .Ioi T, ga (s^2) z := by
  have c0 := cc_pos
  --> c0 : 0 < cc
  have cv (U : ℝ) : ConvexOn ℝ (.Ici 0) fun x => exp (U*x)*VD T x := by
    simp only [VD, VV_sub hT.le hU, mul_left_comm _ cc]
    --> ⊢ ConvexOn ℝ (Set.Ici 0) fun x => cc * (rexp (U * x) * ∫ (t : ℝ) in Set.Ioc T 1000, rexp (-t ^ 2 * x))
    refine ConvexOn.smul c0.le ⟨convex_Ici _, fun x hx y hy a b ha hb e => ?_⟩
    --> hp : Pos J c a✝;  h : Below (mix J c a✝) (VD T) s q I;  ha✝ : ∀ j < J, U✝ ≤ a✝ j
    --> ht : 0 < e✝ ∧ e✝ < gr s q I ∧ rexp (U✝ * (0.99 * e✝)) * VD T (0.99 * e✝) ≤ rexp (U✝ * e✝) * VD T e✝
    --> x : ℝ;  hx : x ∈ Set.Ici 0;  y : ℝ;  hy : y ∈ Set.Ici 0;  a b : ℝ;  ha : 0 ≤ a;  hb : 0 ≤ b
    --> e : a + b = 1
    --> ⊢ (fun x => rexp (U * x) * …) (a • x + b • y) ≤ a • (fun x => rexp (U * x) * ∫ (t : ℝ) in Set.Ioc T 1000, rexp (-t ^ 2 * x)) x + b • (fun x => rexp (U * x) * ∫ (t : ℝ) in Set.Ioc T 1000, rexp (-t ^ 2 * x)) y
    simp only [smul_eq_mul, ← integral_const_mul]
    --> ⊢ ∫ (a_1 : ℝ) in Set.Ioc T 1000, rexp (U * (a * x + b * y)) * rexp (-a_1 ^ 2 * (a * x + b * y)) ≤ (∫ (a_1 : ℝ) in Set.Ioc T 1000, a * (rexp (U * x) * rexp (-a_1 ^ 2 * x))) + ∫ (a : ℝ) in Set.Ioc T 1000, b * (rexp (U * y) * rexp (-a ^ 2 * y))
    rw [← integral_add (Continuous.integrableOn_Ioc (by fun_prop)) (Continuous.integrableOn_Ioc (by fun_prop))]
    --> ⊢ … ≤ ∫ (a_1 : ℝ) in Set.Ioc T 1000, … + b * (rexp (U * y) * rexp (-a_1 ^ 2 * y))
    refine integral_mono (Continuous.integrableOn_Ioc (by fun_prop)) (Continuous.integrableOn_Ioc (by fun_prop)) fun t => ?_
    --> t : ℝ
    --> ⊢ rexp (U * (a * x + b * y)) * rexp (-t ^ 2 * (a * x + b * y)) ≤ a * (rexp (U * x) * rexp (-t ^ 2 * x)) + b * (rexp (U * y) * rexp (-t ^ 2 * y))
    simp only [← exp_add]
    --> ⊢ rexp (U * (a * x + b * y) + -t ^ 2 * (a * x + b * y)) ≤ a * rexp (U * x + -t ^ 2 * x) + b * rexp (U * y + -t ^ 2 * y)
    exact le_trans (exp_le_exp.2 (by simp only [smul_eq_mul]; linarith)) (convexOn_exp.2 trivial trivial ha hb e)
  have cm : CM (VD T) := ⟨by simpa using cv 0, fun x hx y hy e => by
    --> ht : 0 < e✝ ∧ e✝ < gr s q I ∧ rexp (U * (0.99 * e✝)) * VD T (0.99 * e✝) ≤ rexp (U * e✝) * VD T e✝
    --> x : ℝ;  hx : x ∈ Set.Ici 0;  y : ℝ;  hy : y ∈ Set.Ici 0;  e : x ≤ y  ⊢ VD T y ≤ VD T x
    simp only [VD, VV_sub hT.le hU]
    --> ⊢ cc * ∫ (t : ℝ) in Set.Ioc T 1000, rexp (-t ^ 2 * y) ≤ cc * ∫ (t : ℝ) in Set.Ioc T 1000, rexp (-t ^ 2 * x)
    exact mul_le_mul_of_nonneg_left (integral_mono (Continuous.integrableOn_Ioc (by fun_prop)) (Continuous.integrableOn_Ioc (by fun_prop)) fun t => (CM.exp (sq_nonneg t)).2 hx hy e) c0.le⟩
  have key (x : ℝ) (hx : 0 ≤ x) : mix J c a x ≤ VD T x := by
    obtain ⟨e0, e1, e2⟩ := ht
    --> e0 : 0 < e;  e1 : e < gr s q I;  e2 : rexp (U * (0.99 * e)) * VD T (0.99 * e) ≤ rexp (U * e) * VD T e
    rcases le_total x e with k | k
    --> k : x ≤ e
    · exact h.le hp.cm cm hx (k.trans_lt e1)
    --> k : e ≤ x
    apply le_of_mul_le_mul_left _ (exp_pos (U*x))
    --> ⊢ rexp (U * x) * mix J c a x ≤ rexp (U * x) * VD T x
    refine le_trans ?_ ((cv U).le_right_of_left_le'' (x := 0.99*e) (Set.mem_Ici.2 (by positivity)) hx (by linarith) k e2)
    --> ⊢ rexp (U * x) * mix J c a x ≤ rexp (U * e) * VD T e
    grw [← h.le hp.cm cm e0.le e1]; simp only [mix, mul_sum, mul_left_comm (exp _), ← exp_add]
    --> ⊢ ∑ x_1 ∈ range J, c x_1 * rexp (U * x + -a x_1 * x) ≤ ∑ x ∈ range J, c x * rexp (U * e + -a x * e)
    refine sum_le_sum fun j hj => ?_
    --> j : ℕ;  hj : j ∈ range J  ⊢ c j * rexp (U * x + -a j * x) ≤ c j * rexp (U * e + -a j * e)
    rw [mem_range] at hj
    --> hj : j < J
    exact mul_le_mul_of_nonneg_left (exp_le_exp.2 (by nlinarith only [k, ha j hj])) (hp j hj).1
  refine (key _ (sq_nonneg ‖z‖)).trans ?_
  --> ⊢ VD T (‖z‖ ^ 2) ≤ cc * ∫ (s : ℝ) in Set.Ioi T, ga (s ^ 2) z
  rw [VD, VV_sub hT.le hU, split_Ioi hU (gat_intb hz).integrableOn]
  --> ⊢ cc * ∫ (t : ℝ) in Set.Ioc T 1000, rexp (-t ^ 2 * ‖z‖ ^ 2) ≤ cc * ((∫ (t : ℝ) in Set.Ioc T 1000, ga (t ^ 2) z) + ∫ (t : ℝ) in Set.Ioi 1000, ga (t ^ 2) z)
  exact mul_le_mul_of_nonneg_left (le_add_of_nonneg_right (integral_nonneg fun _ => (ga_pos _ _).le)) c0.le
end W
end
end

/-! ## Lower bound: algebra of the certificate -/
section
open MeasureTheory Finset Real Filter Topology ComplexConjugate
noncomputable section
namespace W
def kr (a b u : ℕ) : ℝ := ∑ i ∈ range (a+1), ∑ l ∈ range (b+1), if i+l = u then (a.choose i:ℝ)*(b.choose l:ℝ)*(-1/2)^(a-i)*(1/2)^(b-l) else 0
def Tc (a b m : ℕ) : ℝ := kr (a%3) (b/3) (m/5) * kr (a/3) (b%3) (m%5)
def Te (a b m : ℕ) : ℕ := (a%3+b/3-m/5)+(a/3+b%3-m%5)
lemma kr_sum {a b : ℕ} (ha : a < 3) (hb : b < 3) (t x : ℂ) : ∑ u ∈ range 5, kr a b u*(t^(a+b-u)*x^u) = (x-t/2)^a*(x+t/2)^b := by
  simp only [kr, Complex.ofReal_sum, pull, apply_ite Complex.ofReal, Complex.ofReal_zero]
  --> ⊢ ∑ x_1 ∈ range (a + 1), ∑ i ∈ range (b + 1), ∑ e ∈ range 5, (if x_1 + i = e then ↑(↑(a.choose x_1) * ↑(b.choose i) * (-1 / 2) ^ (a - x_1) * (1 / 2) ^ (b - i)) else 0) * (t ^ (a + b - e) * x ^ e) = (x - t / 2) ^ a * (x + t / 2) ^ b
  rw [show x-t/2 = x+(-1/2)*t by ring, add_pow, add_pow, sum_mul_sum]
  --> ⊢ … = ∑ i ∈ range (a + 1), ∑ j ∈ range (b + 1), x ^ i * (-1 / 2 * t) ^ (a - i) * ↑(a.choose i) * (x ^ j * (t / 2) ^ (b - j) * ↑(b.choose j))
  refine sum_congr rfl fun i hi => sum_congr rfl fun l hl => ?_
  --> i : ℕ;  hi : i ∈ range (a + 1);  l : ℕ;  hl : l ∈ range (b + 1)
  --> ⊢ ∑ e ∈ range 5, (if i + l = e then ↑(↑(a.choose i) * ↑(b.choose l) * (-1 / 2) ^ (a - i) * (1 / 2) ^ (b - l)) else 0) * (t ^ (a + b - e) * x ^ e) = … * (x ^ l * (t / 2) ^ (b - l) * ↑(b.choose l))
  rw [mem_range] at hi hl
  --> hi : i < a + 1;  hl : l < b + 1
  rw [pick (by omega), show a+b-(i+l) = (a-i)+(b-l) by omega]; push_cast; /-> ⊢ … * (1 / 2) ^ (b - l) * (t ^ (a - i + (b - l)) * x ^ (i + l)) = … -/ ring
def Gm (p : ℂ) : ℝ := 1/(1+‖p‖^2)^2
def uu (a : ℕ) (p : ℂ) : ℂ := p^(a/3)*conj p^(a%3)*Gm p
def un (k : ℂ) : ℂ := k/‖k‖
def mrk (k p : ℂ) (m : ℕ) : ℂ := ((p+k/2)*conj (un k))^(m/5) * conj ((p+k/2)*conj (un k))^(m%5) * (Gm p*Gm (p+k))
def la (a : ℕ) : ℕ := a/3+(2-a%3)
def lA (A : ℕ) : ℕ := la (A/9)+la (A%9)
def LL (A B : ℕ) : ℕ := (lA A-lA B)+(lA B-lA A)
lemma LL_le {A B : ℕ} (a : A < 81) (b : B < 81) : LL A B ≤ 8 := by
  have h : ∀ A < 81, lA A ≤ 8 := by decide
  have := h A a; have := h B b; unfold LL; /-> this✝ : lA A ≤ 8;  this : lA B ≤ 8  ⊢ lA A - lA B + (lA B - lA A) ≤ 8 -/ omega
def tv (t : ℝ) (a b : ℕ) (v : ℕ → ℂ) : ℂ := ∑ m ∈ range 25, Tc a b m*t^Te a b m*v m
lemma un_facts {k : ℂ} (h : k ≠ 0) : un k ≠ 0 ∧ conj (un k) = (un k)⁻¹ ∧ k = ‖k‖*un k := by
  have : (‖k‖:ℂ) ≠ 0 := by simpa
  exact ⟨div_ne_zero h this, (Complex.inv_eq_conj (by simp [un, h])).symm, (mul_div_cancel₀ _ this).symm⟩
lemma tv_mrk {k : ℂ} (h : k ≠ 0) {a b : ℕ} (ha : a < 9) (hb : b < 9) (p : ℂ) :
    tv ‖k‖ a b (mrk k p) = un k^la a/un k^la b*(conj (uu a p)*uu b (p+k)) := by
  obtain ⟨w0, wc, e⟩ := un_facts h
  --> w0 : un k ≠ 0;  wc : (starRingEnd ℂ) (un k) = (un k)⁻¹;  e : k = ↑‖k‖ * un k
  have := congrArg (·*(Gm p*Gm (p+k):ℂ)) (congrArg₂ (·*·) (kr_sum (a := a%3) (b := b/3) (by omega) (by omega) ‖k‖ ((p+k/2)*conj (un k)))
    (kr_sum (a := a/3) (b := b%3) (by omega) (by omega) ‖k‖ (conj ((p+k/2)*conj (un k)))))
  beta_reduce at this
  rw [sum_mul_sum, ← sum_dm, sum_mul] at this
  refine .trans (sum_congr rfl fun m _ => by unfold Tc Te mrk; push_cast; simp only [pow_add]; ac_rfl) (this.trans ?_)
  --> ⊢ ((p + k / 2) * (starRingEnd ℂ) (un k) - ↑‖k‖ / 2) ^ (a % 3) * ((p + k / 2) * (starRingEnd ℂ) (un k) + ↑‖k‖ / 2) ^ (b / 3) * (((starRingEnd ℂ) ((p + k / 2) * (starRingEnd ℂ) (un k)) - ↑‖k‖ / 2) ^ (a / 3) * ((starRingEnd ℂ) ((p + k / 2) * (starRingEnd ℂ) (un k)) + ↑‖k‖ / 2) ^ (b % 3)) * (↑(Gm p) * ↑(Gm (p + k))) = …
  unfold uu
  --> ⊢ … = un k ^ la a / un k ^ la b * ((starRingEnd ℂ) (p ^ (a / 3) * (starRingEnd ℂ) p ^ (a % 3) * ↑(Gm p)) * ((p + k) ^ (b / 3) * (starRingEnd ℂ) (p + k) ^ (b % 3) * ↑(Gm (p + k))))
  generalize un k = w at *
  --> w : ℂ;  w0 : w ≠ 0;  wc : (starRingEnd ℂ) w = w⁻¹;  e : k = ↑‖k‖ * w
  --> ⊢ ((p + k / 2) * (starRingEnd ℂ) w - ↑‖k‖ / 2) ^ (a % 3) * ((p + k / 2) * (starRingEnd ℂ) w + ↑‖k‖ / 2) ^ (b / 3) * (((starRingEnd ℂ) ((p + k / 2) * (starRingEnd ℂ) w) - ↑‖k‖ / 2) ^ (a / 3) * ((starRingEnd ℂ) ((p + k / 2) * (starRingEnd ℂ) w) + ↑‖k‖ / 2) ^ (b % 3)) * (↑(Gm p) * ↑(Gm (p + k))) = w ^ la a / w ^ la b * …
  generalize Gm (p+k) = G
  --> G : ℝ  ⊢ … * (↑(Gm p) * ↑G) = w ^ la a / w ^ la b * (… * (… * ↑G))
  generalize ‖k‖ = t at *
  --> t : ℝ;  e : k = ↑t * w
  --> ⊢ ((p + k / 2) * (starRingEnd ℂ) w - ↑t / 2) ^ (a % 3) * ((p + k / 2) * (starRingEnd ℂ) w + ↑t / 2) ^ (b / 3) * ((… - ↑t / 2) ^ (a / 3) * (… + ↑t / 2) ^ (b % 3)) * (↑(Gm p) * ↑G) = …
  clear this; subst e
  --> h : ↑t * w ≠ 0
  --> ⊢ ((p + ↑t * w / 2) * (starRingEnd ℂ) w - ↑t / 2) ^ (a % 3) * ((p + ↑t * w / 2) * (starRingEnd ℂ) w + ↑t / 2) ^ (b / 3) * (((starRingEnd ℂ) ((p + ↑t * w / 2) * (starRingEnd ℂ) w) - ↑t / 2) ^ (a / 3) * ((starRingEnd ℂ) ((p + ↑t * w / 2) * (starRingEnd ℂ) w) + ↑t / 2) ^ (b % 3)) * (↑(Gm p) * ↑G) = w ^ la a / w ^ la b * (… * ((p + ↑t * w) ^ (b / 3) * (starRingEnd ℂ) (p + ↑t * w) ^ (b % 3) * ↑G))
  rw [show (p+t*w/2)*conj w-t/2 = p/w by rw [wc]; field_simp; ring, show (p+t*w/2)*conj w+t/2 = (p+t*w)/w by rw [wc]; field_simp; /-> ⊢ p * 2 + ↑t * w + ↑t * w = 2 * (p + ↑t * w) -/ ring,
    show conj ((p+t*w/2)*conj w)-t/2 = conj p*w by simp [wc, map_ofNat]; field_simp; /-> ⊢ (starRingEnd ℂ) p * w * 2 + ↑t - ↑t = (starRingEnd ℂ) p * w * 2 -/ ring,
    show conj ((p+t*w/2)*conj w)+t/2 = conj (p+t*w)*w by simp [wc, map_ofNat]; field_simp; /-> ⊢ (starRingEnd ℂ) p * w * 2 + ↑t + ↑t = 2 * ((starRingEnd ℂ) p * w + ↑t) -/ ring]
  --> ⊢ (p / w) ^ (a % 3) * ((p + ↑t * w) / w) ^ (b / 3) * (((starRingEnd ℂ) p * w) ^ (a / 3) * ((starRingEnd ℂ) (p + ↑t * w) * w) ^ (b % 3)) * (↑(Gm p) * ↑G) = …
  generalize p+t*w = q
  --> q : ℂ
  --> ⊢ (p / w) ^ (a % 3) * (q / w) ^ (b / 3) * (((starRingEnd ℂ) p * w) ^ (a / 3) * ((starRingEnd ℂ) q * w) ^ (b % 3)) * (↑(Gm p) * ↑G) = w ^ la a / w ^ la b * (… * (q ^ (b / 3) * (starRingEnd ℂ) q ^ (b % 3) * ↑G))
  simp only [la, pow_add, pow_sub₀ w w0 (show a%3 ≤ 2 by omega), pow_sub₀ w w0 (show b%3 ≤ 2 by omega), map_mul, map_pow, Complex.conj_conj, Complex.conj_ofReal, div_pow, mul_pow]
  --> ⊢ p ^ (a % 3) / w ^ (a % 3) * (q ^ (b / 3) / w ^ (b / 3)) * ((starRingEnd ℂ) p ^ (a / 3) * w ^ (a / 3) * ((starRingEnd ℂ) q ^ (b % 3) * w ^ (b % 3))) * (↑(Gm p) * ↑G) = w ^ (a / 3) * (w ^ 2 * (w ^ (a % 3))⁻¹) / (w ^ (b / 3) * (w ^ 2 * (w ^ (b % 3))⁻¹)) * ((starRingEnd ℂ) p ^ (a / 3) * p ^ (a % 3) * ↑(Gm p) * …)
  field_simp
def Pv (a : ℕ) : ℝ := if a = 4 then 2 else if a%4 = 0 then 1 else 0
def PP (A : ℕ) : ℝ := Pv (A/9)*Pv (A%9)
lemma Pv_sum (p : ℂ) : ∑ a ∈ range 9, Pv a*uu a p = (1+‖p‖^2 : ℝ)^2*Gm p := by
  push_cast; rw [← Complex.mul_conj']
  --> ⊢ ∑ a ∈ range 9, ↑(Pv a) * uu a p = (1 + p * (starRingEnd ℂ) p) ^ 2 * ↑(Gm p)
  simp [sum_range_succ, Pv, uu]; /-> ⊢ ↑(Gm p) + 2 * (p * (starRingEnd ℂ) p * ↑(Gm p)) + p ^ 2 * (starRingEnd ℂ) p ^ 2 * ↑(Gm p) = … -/ ring
lemma Pv_one (p : ℂ) : ∑ a ∈ range 9, Pv a*uu a p = 1 := by
  rw [Pv_sum, Gm]; norm_cast; /-> ⊢ (1 + ‖p‖ ^ 2) ^ 2 * (1 / (1 + ‖p‖ ^ 2) ^ 2) = 1 -/ field_simp
lemma Pv_la {a : ℕ} (h : a < 9) : Pv a = 0 ∨ la a = 2 := by interval_cases a <;> simp [Pv, la]
lemma ang_eq {w : ℂ} (w0 : w ≠ 0) (a b : ℕ) : w^(a-b)*w⁻¹^(b-a) = w^a/w^b := by
  rw [inv_pow, ← div_eq_mul_inv, div_eq_div_iff (pow_ne_zero _ w0) (pow_ne_zero _ w0), ← pow_add, ← pow_add]; congr 1; /-> ⊢ a - b + b = a + (b - a) -/ omega
lemma PSD.cx {n : ℕ} {M : ℕ → ℕ → ℝ} (h : PSD n M) (v : ℕ → ℂ) : 0 ≤ (∑ A ∈ range n, ∑ B ∈ range n, M A B*(conj (v A)*v B)).re := by
  refine (add_nonneg (h fun A => (v A).re) (h fun A => (v A).im)).trans_eq ?_
  --> ⊢ ∑ i ∈ range n, ∑ j ∈ range n, (v i).re * M i j * (v j).re + ∑ i ∈ range n, ∑ j ∈ range n, (v i).im * M i j * (v j).im = …
  simp only [Complex.re_sum, ← sum_add_distrib]
  --> ⊢ ∑ x ∈ range n, ∑ x_1 ∈ range n, ((v x).re * M x x_1 * (v x_1).re + (v x).im * M x x_1 * (v x_1).im) = ∑ x ∈ range n, ∑ i ∈ range n, (↑(M x i) * ((starRingEnd ℂ) (v x) * v i)).re
  exact sum_congr rfl fun _ _ => sum_congr rfl fun _ _ => by simp; /-> x✝² : x✝³ ∈ range n;  x✝ : x✝¹ ∈ range n  ⊢ (v x✝³).re * M x✝³ x✝¹ * (v x✝¹).re + (v x✝³).im * M x✝³ x✝¹ * (v x✝¹).im = M x✝³ x✝¹ * ((v x✝³).re * (v x✝¹).re + (v x✝³).im * (v x✝¹).im) -/ ring
def bar (m : ℕ) : ℕ := m%5*5+m/5
def sg (m : ℕ) : ℝ := (-1)^(m/5+m%5)
lemma mrk_neg (k p : ℂ) (m : ℕ) : mrk (-k) (p+k) m = sg m*mrk k p m := by
  unfold mrk sg
  --> ⊢ ((p + k + -k / 2) * (starRingEnd ℂ) (un (-k))) ^ (m / 5) * (starRingEnd ℂ) ((p + k + -k / 2) * (starRingEnd ℂ) (un (-k))) ^ (m % 5) * (↑(Gm (p + k)) * ↑(Gm (p + k + -k))) = ↑((-1) ^ (m / 5 + m % 5)) * (((p + k / 2) * (starRingEnd ℂ) (un k)) ^ (m / 5) * (starRingEnd ℂ) ((p + k / 2) * (starRingEnd ℂ) (un k)) ^ (m % 5) * (↑(Gm p) * ↑(Gm (p + k))))
  rw [show (p+k+ -k/2)*conj (un (-k)) = -((p+k/2)*conj (un k)) by simp [un]; ring, map_neg, add_neg_cancel_right]
  --> ⊢ (-…) ^ (m / 5) * (-…) ^ (m % 5) * (↑(Gm (p + k)) * ↑(Gm p)) = ↑((-1) ^ (m / 5 + m % 5)) * (((p + k / 2) * (starRingEnd ℂ) (un k)) ^ (m / 5) * (starRingEnd ℂ) ((p + k / 2) * (starRingEnd ℂ) (un k)) ^ (m % 5) * (↑(Gm p) * ↑(Gm (p + k))))
  generalize (p+k/2)*conj (un k) = x
  --> x : ℂ
  --> ⊢ (-x) ^ (m / 5) * (-(starRingEnd ℂ) x) ^ (m % 5) * (↑(Gm (p + k)) * ↑(Gm p)) = ↑((-1) ^ (m / 5 + m % 5)) * (x ^ (m / 5) * (starRingEnd ℂ) x ^ (m % 5) * (↑(Gm p) * ↑(Gm (p + k))))
  push_cast; /-> ⊢ … = (-1) ^ (m / 5 + m % 5) * … -/ ring
lemma mrk_bar (k p : ℂ) {m : ℕ} (h : m < 25) : sg (bar m)*mrk k p (bar m) = sg m*conj (mrk k p m) := by
  unfold mrk sg
  --> ⊢ ↑((-1) ^ (bar m / 5 + bar m % 5)) * (((p + k / 2) * (starRingEnd ℂ) (un k)) ^ (bar m / 5) * (starRingEnd ℂ) ((p + k / 2) * (starRingEnd ℂ) (un k)) ^ (bar m % 5) * (↑(Gm p) * ↑(Gm (p + k)))) = ↑((-1) ^ (m / 5 + m % 5)) * (starRingEnd ℂ) (((p + k / 2) * (starRingEnd ℂ) (un k)) ^ (m / 5) * (starRingEnd ℂ) ((p + k / 2) * (starRingEnd ℂ) (un k)) ^ (m % 5) * (↑(Gm p) * ↑(Gm (p + k))))
  generalize (p+k/2)*conj (un k) = x
  --> x : ℂ
  --> ⊢ ↑((-1) ^ (bar m / 5 + bar m % 5)) * (x ^ (bar m / 5) * (starRingEnd ℂ) x ^ (bar m % 5) * (↑(Gm p) * ↑(Gm (p + k)))) = ↑((-1) ^ (m / 5 + m % 5)) * (starRingEnd ℂ) (x ^ (m / 5) * (starRingEnd ℂ) x ^ (m % 5) * (↑(Gm p) * ↑(Gm (p + k))))
  rw [show bar m/5 = m%5 by unfold bar; omega, show bar m%5 = m/5 by unfold bar; /-> ⊢ (m % 5 * 5 + m / 5) % 5 = m / 5 -/ omega]
  --> ⊢ ↑((-1) ^ (m % 5 + m / 5)) * (x ^ (m % 5) * (starRingEnd ℂ) x ^ (m / 5) * (↑(Gm p) * ↑(Gm (p + k)))) = …
  simp only [map_mul, map_pow, Complex.conj_conj, Complex.conj_ofReal]; push_cast; /-> ⊢ (-1) ^ (m % 5 + m / 5) * … = (-1) ^ (m / 5 + m % 5) * ((starRingEnd ℂ) x ^ (m / 5) * x ^ (m % 5) * (↑(Gm p) * ↑(Gm (p + k)))) -/ ring
lemma sum_bar (f : ℕ → ℂ) : ∑ m ∈ range 25, f m = ∑ m ∈ range 25, f (bar m) := by
  symm; /-> ⊢ ∑ m ∈ range 25, f (bar m) = ∑ m ∈ range 25, f m -/ apply sum_nbij' bar bar <;> first | decide | simp
section
variable {E : Type*} [NormedAddCommGroup E] [MeasurableSpace E] {f : E → ℂ}
@[fun_prop] lemma PB.unit (h : PB f) : PB fun x => un (f x) := by
  have := h.1.measurable
  --> this : Measurable f
  exact ⟨Measurable.stronglyMeasurable (by unfold un; fun_prop), 1, 0, by simp [un, div_self_le_one]⟩
@[fun_prop] lemma PB.gm (h : PB f) : PB fun x => Gm (f x) := by
  have := h.1.measurable
  --> this : Measurable f
  refine ⟨Measurable.stronglyMeasurable (by unfold Gm; fun_prop), 1, 0, by simp, fun x => ?_⟩
  --> x : E  ⊢ ‖(fun x => Gm (f x)) x‖ ≤ 1 * (1 + ‖x‖) ^ 0
  beta_reduce; rw [Gm, norm_of_nonneg (by positivity), div_le_iff₀ (by positivity)]; /-> ⊢ 1 ≤ 1 * (1 + ‖x‖) ^ 0 * (1 + ‖f x‖ ^ 2) ^ 2 -/ nlinarith [sq_nonneg ‖f x‖]
end
def form (M : ℕ → ℕ → ℝ) (v w : ℕ → ℂ) : ℂ := ∑ m ∈ range 25, ∑ n ∈ range 25, M m n*(conj (v m)*w n)
def ev (c : ℕ → ℝ) (t : ℝ) : ℝ := ∑ e ∈ range 25, c e*t^e
def Kof (J : ℕ) (a : ℕ → ℝ) (q : ℕ → ℕ → ℕ → ℕ → ℝ) (k p r : ℂ) : ℂ := ∑ j ∈ range J, om (a j) k*form (fun m n => ev (q m n j) ‖k‖) (mrk k p) (mrk k r)
lemma Kof_sym (J a q) : Sym J a (Kof J a q) := by
  refine ⟨fun j x => form (fun m n => ev (q m n j) ‖x.1‖) (mrk x.1 x.2.1) (mrk x.1 x.2.2), fun j => ?_, fun _ _ _ => rfl⟩
  --> j : ℕ  ⊢ PB ((fun j x => form (fun m n => ev (q m n j) ‖x.1‖) (mrk x.1 x.2.1) (mrk x.1 x.2.2)) j)
  have (k p r : ℂ × ℂ × ℂ → ℂ) (hk : PB k) (hp : PB p) (hr : PB r) : PB fun x => form (fun m n => ev (q m n j) ‖k x‖) (mrk (k x) (p x)) (mrk (k x) (r x)) := by
    unfold form ev mrk; fun_prop
  exact (this _ _ _ (PB.clm (.fst ℝ ℂ (ℂ × ℂ))) (PB.clm (.comp (.fst ℝ ℂ ℂ) (.snd ℝ ℂ (ℂ × ℂ)))) (PB.clm (.comp (.snd ℝ ℂ ℂ) (.snd ℝ ℂ (ℂ × ℂ)))) :)
structure Lo where
  J : ℕ
  a : ℕ → ℝ
  c : ℕ → ℝ
  c' : ℕ → ℝ
  z : ℕ → ℝ
  L : ℕ → ℝ
  jg : ℕ
  d : ℕ → ℕ → ℕ → ℝ
  cd : ℕ → ℕ → ℕ → ℝ
  ce : ℕ → ℕ → ℕ
namespace Lo
variable (D : Lo)
def y (A B j : ℕ) : ℝ := D.c j*PP A*PP B - D.d A B j
def yc (A B j e : ℕ) : ℝ := if LL A B = e then D.y A B j*(2*D.a j)^LL A B*(-1)^(lA B-lA A) else 0
def q0 (m n j e : ℕ) : ℝ := ∑ A ∈ range 81, ∑ B ∈ range 81,
  if LL A B+Te (B/9) (A/9) m+Te (A%9) (B%9) n = e then D.d A B j*Tc (B/9) (A/9) m*Tc (A%9) (B%9) n else 0
def cm (m n j e : ℕ) : ℝ := if D.ce m n = e then D.cd m n j else 0
def q1 (m n j e : ℕ) : ℝ := D.q0 m n j e + (D.cm m n j e - sg m*sg n*D.cm (bar n) (bar m) j e)
def row (m j e : ℕ) : ℝ := ∑ a ∈ range 9, ∑ b ∈ range 9, if Te a b m = e then ((if a = b ∧ j = D.jg then D.L a else 0) - D.c' j*Pv a*Pv b)*Tc a b m else 0
def q2 (m n j e : ℕ) : ℝ := if m < 25 then (if n < 25 then D.q1 m n j e else 2*D.row m j e) else if n = 25 ∧ e = 0 then D.z j else 0
def qc (m n j e : ℕ) : ℝ := D.q2 m n j e/(4*π*D.a j)
def b (j : ℕ) : ℝ := 1/(4*D.a j)
def Q (t : ℝ) (m n : ℕ) : ℝ := GP D.J D.b (D.qc m n) t
lemma Q_eq (k : ℂ) (m n : ℕ) : D.Q ‖k‖ m n = ∑ j ∈ range D.J, om (D.a j) k*ev (D.q2 m n j) ‖k‖ := by
  simp only [Q, GP, qc, ev, om, ga, b, mul_sum, sum_mul]
  --> ⊢ ∑ j ∈ range D.J, ∑ i ∈ range 25, D.q2 m n j i / (4 * π * D.a j) * ‖k‖ ^ i * rexp (-(1 / (4 * D.a j)) * ‖k‖ ^ 2) = ∑ j ∈ range D.J, ∑ i ∈ range 25, 1 / (4 * π * D.a j) * rexp (-(1 / (4 * D.a j)) * ‖k‖ ^ 2) * (D.q2 m n j i * ‖k‖ ^ i)
  exact sum_congr rfl fun _ _ => sum_congr rfl fun _ _ => by ring
lemma K_eq (k p r : ℂ) : Kof D.J D.a D.q1 k p r = form (D.Q ‖k‖) (mrk k p) (mrk k r) := by
  simp only [Kof, form, mul_sum, Q_eq]
  --> ⊢ ∑ x ∈ range D.J, ∑ x_1 ∈ range 25, ∑ i ∈ range 25, ↑(om (D.a x) k) * (↑(ev (D.q1 x_1 i x) ‖k‖) * ((starRingEnd ℂ) (mrk k p x_1) * mrk k r i)) = ∑ x ∈ range 25, ∑ x_1 ∈ range 25, ↑(∑ j ∈ range D.J, om (D.a j) k * ev (D.q2 x x_1 j) ‖k‖) * ((starRingEnd ℂ) (mrk k p x) * mrk k r x_1)
  rw [sum_comm]; refine sum_congr rfl fun m hm => ?_
  --> m : ℕ;  hm : m ∈ range 25
  --> ⊢ ∑ x ∈ range D.J, ∑ i ∈ range 25, ↑(om (D.a x) k) * (↑(ev (D.q1 m i x) ‖k‖) * ((starRingEnd ℂ) (mrk k p m) * mrk k r i)) = ∑ x ∈ range 25, ↑(∑ j ∈ range D.J, om (D.a j) k * ev (D.q2 m x j) ‖k‖) * ((starRingEnd ℂ) (mrk k p m) * mrk k r x)
  rw [sum_comm]; refine sum_congr rfl fun n hn => ?_
  --> n : ℕ;  hn : n ∈ range 25
  --> ⊢ ∑ x ∈ range D.J, ↑(om (D.a x) k) * (↑(ev (D.q1 m n x) ‖k‖) * ((starRingEnd ℂ) (mrk k p m) * mrk k r n)) = ↑(∑ j ∈ range D.J, om (D.a j) k * ev (D.q2 m n j) ‖k‖) * ((starRingEnd ℂ) (mrk k p m) * mrk k r n)
  rw [mem_range] at hm hn
  --> hm : m < 25;  hn : n < 25
  unfold q2
  --> ⊢ … = ↑(∑ j ∈ range D.J, om (D.a j) k * ev (fun e => if m < 25 then if n < 25 then D.q1 m n j e else 2 * D.row m j e else if n = 25 ∧ e = 0 then D.z j else 0) ‖k‖) * …
  simp [hm, hn, sum_mul, mul_assoc]
lemma hY (h : ∀ t, 0 ≤ t → PSD 81 fun A B => GP D.J D.a (D.yc A B) t) (r : ℂ) (v : ℕ → ℂ) :
    0 ≤ (∑ A ∈ range 81, ∑ B ∈ range 81, ∑ j ∈ range D.J, D.y A B j * (ga (D.a j) r * ((2*D.a j*.I*r)^(lA A-lA B)*(2*D.a j*.I*conj r)^(lA B-lA A)) * (conj (v A) * v B))).re := by
  obtain ⟨w, w1, e⟩ : ∃ w : ℂ, ‖w‖ = 1 ∧ .I*r = ‖r‖*w := ⟨cis (Complex.arg (.I*r)), by simp, by simpa [cis] using (Complex.norm_mul_exp_arg_mul_I (.I*r)).symm⟩
  have wc := (Complex.inv_eq_conj w1).symm
  --> wc : (starRingEnd ℂ) w = w⁻¹
  have w0 : w ≠ 0 := by rintro rfl; /-> w1 : ‖0‖ = 1;  e : Complex.I * r = ↑‖r‖ * 0;  wc : (starRingEnd ℂ) 0 = 0⁻¹  ⊢ False -/ simp at w1
  have e' : .I*conj r = -1*(‖r‖*w⁻¹) := by have := congrArg conj e; simp [wc] at this; /-> this : -(Complex.I * (starRingEnd ℂ) r) = ↑‖r‖ * w⁻¹ -/ linear_combination -this
  refine ((h _ (norm_nonneg r)).cx fun A => v A/w^lA A).trans_eq (congrArg _ (sum_congr rfl fun A hA => sum_congr rfl fun B hB => ?_))
  --> A : ℕ;  hA : A ∈ range 81;  B : ℕ;  hB : B ∈ range 81
  --> ⊢ ↑(GP D.J D.a (D.yc A B) ‖r‖) * ((starRingEnd ℂ) (v A / w ^ lA A) * (v B / w ^ lA B)) = …
  rw [mem_range] at hA hB
  --> hA : A < 81;  hB : B < 81
  rw [GP, Complex.ofReal_sum, sum_mul]; refine sum_congr rfl fun j _ => ?_
  --> j : ℕ;  x✝ : j ∈ range D.J
  --> ⊢ ↑((∑ e ∈ range 25, D.yc A B j e * ‖r‖ ^ e) * rexp (-D.a j * ‖r‖ ^ 2)) * … = …
  unfold yc
  --> ⊢ ↑((∑ e ∈ range 25, (if LL A B = e then D.y A B j * (2 * D.a j) ^ LL A B * (-1) ^ (lA B - lA A) else 0) * ‖r‖ ^ e) * rexp (-D.a j * ‖r‖ ^ 2)) * … = …
  rw [pick (by have := LL_le hA hB; omega), mul_assoc _ Complex.I, mul_assoc _ Complex.I, e, e', ← ga]
  --> ⊢ ↑(… * ‖r‖ ^ LL A B * ga (D.a j) r) * … = ↑(D.y A B j) * (↑(ga (D.a j) r) * ((2 * ↑(D.a j) * (↑‖r‖ * w)) ^ (lA A - lA B) * (2 * ↑(D.a j) * (-1 * (↑‖r‖ * w⁻¹))) ^ (lA B - lA A)) * ((starRingEnd ℂ) (v A) * v B))
  simp only [map_div₀, map_pow, wc, inv_pow, div_inv_eq_mul, LL, mul_pow]; push_cast
  linear_combination (-D.y A B j*(2*D.a j*‖r‖)^(lA A-lA B+(lA B-lA A))*(-1)^(lA B-lA A)*ga (D.a j) r*conj (v A)*v B) * ang_eq w0 (lA A) (lA B)
lemma form0 (j : ℕ) (t : ℝ) (v w : ℕ → ℂ) : form (fun m n => ev (D.q0 m n j) t) v w =
    ∑ A ∈ range 81, ∑ B ∈ range 81, D.d A B j*t^LL A B*(conj (tv t (B/9) (A/9) v)*tv t (A%9) (B%9) w) := by
  simp only [form, ev, q0, pull, tv, map_sum, sum_mul_sum]
  simp only [Complex.ofReal_sum (range 81), sum_mul, mul_sum, sum_comm (s := range 25) (t := range 81)]
  refine sum_congr rfl fun A hA => sum_congr rfl fun B hB => sum_congr rfl fun m _ => sum_congr rfl fun n _ => ?_
  --> A : ℕ;  hA : A ∈ range 81;  B : ℕ;  hB : B ∈ range 81;  m : ℕ;  x✝¹ : m ∈ range 25;  n : ℕ
  --> x✝ : n ∈ range 25
  --> ⊢ ↑(∑ e ∈ range 25, (if LL A B + Te (B / 9) (A / 9) m + Te (A % 9) (B % 9) n = e then D.d A B j * Tc (B / 9) (A / 9) m * Tc (A % 9) (B % 9) n else 0) * t ^ e) * ((starRingEnd ℂ) (v m) * w n) = ↑(D.d A B j) * ↑t ^ LL A B * ((starRingEnd ℂ) (↑(Tc (B / 9) (A / 9) m) * ↑t ^ Te (B / 9) (A / 9) m * v m) * (↑(Tc (A % 9) (B % 9) n) * ↑t ^ Te (A % 9) (B % 9) n * w n))
  rw [mem_range] at hA hB
  --> hA : A < 81;  hB : B < 81
  have a : LL A B ≤ 8 := by have := LL_le hA hB; /-> this : LL A B ≤ 8 -/ omega
  have b (a b m) (_ : a < 9) (_ : b < 9) : Te a b m ≤ 8 := by unfold Te; /-> ⊢ a % 3 + b / 3 - m / 5 + (a / 3 + b % 3 - m % 5) ≤ 8 -/ omega
  rw [pick (by have := b (B/9) (A/9) m; have := b (A%9) (B%9) n; /-> this✝ : B / 9 < 9 → A / 9 < 9 → Te (B / 9) (A / 9) m ≤ 8;  this : A % 9 < 9 → B % 9 < 9 → Te (A % 9) (B % 9) n ≤ 8  ⊢ LL A B + Te (B / 9) (A / 9) m + Te (A % 9) (B % 9) n < 25 -/ omega)]
  --> ⊢ ↑(… * t ^ (LL A B + Te (B / 9) (A / 9) m + Te (A % 9) (B % 9) n)) * ((starRingEnd ℂ) (v m) * w n) = …
  simp only [map_mul, map_pow, Complex.conj_ofReal]; push_cast; /-> ⊢ ↑(D.d A B j) * ↑(Tc (B / 9) (A / 9) m) * ↑(Tc (A % 9) (B % 9) n) * ↑t ^ … * ((starRingEnd ℂ) (v m) * w n) = ↑(D.d A B j) * ↑t ^ LL A B * (… * (starRingEnd ℂ) (v m) * …) -/ ring
def ys (k p q : ℂ) (A B : ℕ) : ℂ := (k^(lA A-lA B)*conj k^(lA B-lA A)) * (conj (uu (A/9) (p+k) * uu (A%9) q) * (uu (B/9) p * uu (B%9) (q+k)))
lemma form1 (j : ℕ) {k : ℂ} (h : k ≠ 0) (p q : ℂ) : form (fun m n => ev (D.q0 m n j) ‖k‖) (mrk k p) (mrk k q) =
    ∑ A ∈ range 81, ∑ B ∈ range 81, D.d A B j*ys k p q A B := by
  rw [form0]
  --> ⊢ ∑ A ∈ range 81, ∑ B ∈ range 81, ↑(D.d A B j) * ↑‖k‖ ^ LL A B * ((starRingEnd ℂ) (tv ‖k‖ (B / 9) (A / 9) (mrk k p)) * tv ‖k‖ (A % 9) (B % 9) (mrk k q)) = …
  refine sum_congr rfl fun A hA => sum_congr rfl fun B hB => ?_
  --> A : ℕ;  hA : A ∈ range 81;  B : ℕ;  hB : B ∈ range 81  ⊢ … = ↑(D.d A B j) * ys k p q A B
  rw [mem_range] at hA hB
  --> hA : A < 81;  hB : B < 81
  obtain ⟨w0, wc, e⟩ := un_facts h
  --> w0 : un k ≠ 0;  wc : (starRingEnd ℂ) (un k) = (un k)⁻¹;  e : k = ↑‖k‖ * un k
  have : k^(lA A-lA B)*conj k^(lA B-lA A) = ‖k‖^LL A B*(un k^lA A/un k^lA B) := by
    conv_lhs => rw [e]
    --> ⊢ (↑‖k‖ * un k) ^ (lA A - lA B) * (starRingEnd ℂ) (↑‖k‖ * un k) ^ (lA B - lA A) = …
    rw [← ang_eq w0, map_mul, wc, Complex.conj_ofReal, LL]; /-> ⊢ (↑‖k‖ * un k) ^ (lA A - lA B) * (↑‖k‖ * (un k)⁻¹) ^ (lA B - lA A) = ↑‖k‖ ^ (lA A - lA B + (lA B - lA A)) * (un k ^ (lA A - lA B) * (un k)⁻¹ ^ (lA B - lA A)) -/ ring
  rw [tv_mrk h (by omega) (by omega), tv_mrk h (by omega) (by omega), ys, this]
  --> ⊢ ↑(D.d A B j) * ↑‖k‖ ^ LL A B * ((starRingEnd ℂ) (un k ^ la (B / 9) / un k ^ la (A / 9) * ((starRingEnd ℂ) (uu (B / 9) p) * uu (A / 9) (p + k))) * (un k ^ la (A % 9) / un k ^ la (B % 9) * ((starRingEnd ℂ) (uu (A % 9) q) * uu (B % 9) (q + k)))) = ↑(D.d A B j) * (↑‖k‖ ^ LL A B * (un k ^ lA A / un k ^ lA B) * ((starRingEnd ℂ) (uu (A / 9) (p + k) * uu (A % 9) q) * (uu (B / 9) p * uu (B % 9) (q + k))))
  simp only [map_mul, map_div₀, map_pow, wc, Complex.conj_conj, lA, inv_pow, div_inv_eq_mul]; /-> ⊢ ↑(D.d A B j) * ↑‖k‖ ^ LL A B * ((un k ^ la (B / 9))⁻¹ * un k ^ la (A / 9) * (uu (B / 9) p * (starRingEnd ℂ) (uu (A / 9) (p + k))) * …) = ↑(D.d A B j) * (↑‖k‖ ^ LL A B * (un k ^ (la (A / 9) + la (A % 9)) / un k ^ (la (B / 9) + la (B % 9))) * ((starRingEnd ℂ) (uu (A / 9) (p + k)) * (starRingEnd ℂ) (uu (A % 9) q) * (uu (B / 9) p * uu (B % 9) (q + k)))) -/ ring
lemma ys_one (k p q : ℂ) : ∑ A ∈ range 81, ∑ B ∈ range 81, PP A*PP B*ys k p q A B = 1 := by
  have e (p q : ℂ) : ∑ A ∈ range 81, Pv (A/9)*uu (A/9) p*(Pv (A%9)*uu (A%9) q) = 1 := by
    rw [sum_dm 9 9 fun a b => Pv a*uu a p*(Pv b*uu b q), ← sum_mul_sum, Pv_one, Pv_one, mul_one]
  have := congrArg₂ (conj · * ·) (e (p+k) q) (e p (q+k))
  --> this : (starRingEnd ℂ) (∑ A ∈ range 81, ↑(Pv (A / 9)) * uu (A / 9) (p + k) * (↑(Pv (A % 9)) * uu (A % 9) q)) * ∑ A ∈ range 81, ↑(Pv (A / 9)) * uu (A / 9) p * (↑(Pv (A % 9)) * uu (A % 9) (q + k)) = (starRingEnd ℂ) 1 * 1
  simp only [map_sum, sum_mul_sum, map_one, mul_one] at this
  --> this : ∑ i ∈ range 81, ∑ j ∈ range 81, (starRingEnd ℂ) (↑(Pv (i / 9)) * uu (i / 9) (p + k) * (↑(Pv (i % 9)) * uu (i % 9) q)) * (↑(Pv (j / 9)) * uu (j / 9) p * (↑(Pv (j % 9)) * uu (j % 9) (q + k))) = 1
  refine .trans (sum_congr rfl fun A hA => sum_congr rfl fun B hB => ?_) this
  --> A : ℕ;  hA : A ∈ range 81;  B : ℕ;  hB : B ∈ range 81
  --> ⊢ ↑(PP A) * ↑(PP B) * ys k p q A B = (starRingEnd ℂ) (↑(Pv (A / 9)) * uu (A / 9) (p + k) * (↑(Pv (A % 9)) * uu (A % 9) q)) * (↑(Pv (B / 9)) * uu (B / 9) p * (↑(Pv (B % 9)) * uu (B % 9) (q + k)))
  rw [mem_range] at hA hB
  --> hA : A < 81;  hB : B < 81
  --> ⊢ ↑(PP A) * ↑(PP B) * ys k p q A B = (fun j => … * (↑(Pv (j / 9)) * uu (j / 9) p * (↑(Pv (j % 9)) * uu (j % 9) (q + k)))) B
  rcases Pv_la (a := A/9) (by omega) with a | a; /-> a : Pv (A / 9) = 0 -/ · simp [PP, a]
  --> a : la (A / 9) = 2
  rcases Pv_la (a := A%9) (by omega) with b | b; /-> b : Pv (A % 9) = 0 -/ · simp [PP, b]
  --> b : la (A % 9) = 2
  rcases Pv_la (a := B/9) (by omega) with c | c; /-> c : Pv (B / 9) = 0 -/ · simp [PP, c]
  --> c : la (B / 9) = 2
  rcases Pv_la (a := B%9) (by omega) with d | d; /-> d : Pv (B % 9) = 0 -/ · simp [PP, d]
  --> d : la (B % 9) = 2
  simp [ys, lA, a, b, c, d, PP]; /-> ⊢ ↑(Pv (A / 9)) * ↑(Pv (A % 9)) * (↑(Pv (B / 9)) * ↑(Pv (B % 9))) * ((starRingEnd ℂ) (uu (A / 9) (p + k)) * (starRingEnd ℂ) (uu (A % 9) q) * (uu (B / 9) p * uu (B % 9) (q + k))) = ↑(Pv (A / 9)) * (starRingEnd ℂ) (uu (A / 9) (p + k)) * (↑(Pv (A % 9)) * (starRingEnd ℂ) (uu (A % 9) q)) * (↑(Pv (B / 9)) * uu (B / 9) p * (↑(Pv (B % 9)) * uu (B % 9) (q + k))) -/ ring
lemma form2 (j : ℕ) (k p q : ℂ) : form (fun m n => ev (D.q1 m n j) ‖k‖) (mrk k p) (mrk k q) =
    form (fun m n => ev (D.q0 m n j) ‖k‖) (mrk k p) (mrk k q) + (form (fun m n => ev (D.cm m n j) ‖k‖) (mrk k p) (mrk k q) -
    form (fun m n => ev (D.cm m n j) ‖-k‖) (mrk (-k) (q+k)) (mrk (-k) (p+k))) := by
  have (M : ℕ → ℕ → ℝ) (v w : ℕ → ℂ) : form M v w = ∑ m ∈ range 25, ∑ n ∈ range 25, M (bar n) (bar m)*(conj (v (bar n))*w (bar m)) := by
    rw [form, sum_comm, sum_bar]; /-> ⊢ ∑ m ∈ range 25, ∑ x ∈ range 25, ↑(M x (bar m)) * ((starRingEnd ℂ) (v x) * w (bar m)) = … -/ exact sum_congr rfl fun _ _ => sum_bar _
  rw [this _ (mrk (-k) _)]
  --> ⊢ … = … + (… - ∑ m ∈ range 25, ∑ n ∈ range 25, ↑(ev (D.cm (bar n) (bar m) j) ‖-k‖) * ((starRingEnd ℂ) (mrk (-k) (q + k) (bar n)) * mrk (-k) (p + k) (bar m)))
  simp only [form, ← sum_sub_distrib, ← sum_add_distrib]
  --> ⊢ ∑ x ∈ range 25, ∑ x_1 ∈ range 25, ↑(ev (D.q1 x x_1 j) ‖k‖) * ((starRingEnd ℂ) (mrk k p x) * mrk k q x_1) = ∑ x ∈ range 25, ∑ x_1 ∈ range 25, (↑(ev (D.q0 x x_1 j) ‖k‖) * ((starRingEnd ℂ) (mrk k p x) * mrk k q x_1) + (↑(ev (D.cm x x_1 j) ‖k‖) * ((starRingEnd ℂ) (mrk k p x) * mrk k q x_1) - ↑(ev (D.cm (bar x_1) (bar x) j) ‖-k‖) * ((starRingEnd ℂ) (mrk (-k) (q + k) (bar x_1)) * mrk (-k) (p + k) (bar x))))
  refine sum_congr rfl fun m hm => sum_congr rfl fun n hn => ?_
  --> m : ℕ;  hm : m ∈ range 25;  n : ℕ;  hn : n ∈ range 25
  --> ⊢ ↑(ev (D.q1 m n j) ‖k‖) * ((starRingEnd ℂ) (mrk k p m) * mrk k q n) = ↑(ev (D.q0 m n j) ‖k‖) * ((starRingEnd ℂ) (mrk k p m) * mrk k q n) + (↑(ev (D.cm m n j) ‖k‖) * ((starRingEnd ℂ) (mrk k p m) * mrk k q n) - ↑(ev (D.cm (bar n) (bar m) j) ‖-k‖) * ((starRingEnd ℂ) (mrk (-k) (q + k) (bar n)) * mrk (-k) (p + k) (bar m)))
  rw [mem_range] at hm hn
  --> hm : m < 25;  hn : n < 25
  have : ev (D.q1 m n j) ‖k‖ = ev (D.q0 m n j) ‖k‖ + (ev (D.cm m n j) ‖k‖ - sg m*sg n*ev (D.cm (bar n) (bar m) j) ‖k‖) := by
    simp only [ev, q1, add_mul, sub_mul, sum_add_distrib, sum_sub_distrib, mul_sum, mul_assoc]
  rw [this, mrk_neg, mrk_neg, mrk_bar _ _ hm, mrk_bar _ _ hn]; simp; /-> ⊢ (↑(ev (D.q0 m n j) ‖k‖) + (↑(ev (D.cm m n j) ‖k‖) - ↑(sg m) * ↑(sg n) * ↑(ev (D.cm (bar n) (bar m) j) ‖k‖))) * … = … + (… - ↑(ev (D.cm (bar n) (bar m) j) ‖k‖) * (↑(sg n) * mrk k q n * (↑(sg m) * (starRingEnd ℂ) (mrk k p m)))) -/ ring
lemma hK {k : ℂ} (h : k ≠ 0) (p q : ℂ) : Kof D.J D.a D.q1 k p q = vh D.J D.a D.c k -
    (∑ A ∈ range 81, ∑ B ∈ range 81, ∑ j ∈ range D.J, D.y A B j*(om (D.a j) k*ys k p q A B)) + (Kof D.J D.a D.cm k p q - Kof D.J D.a D.cm (-k) (q+k) (p+k)) := by
  simp only [Kof, form2, show ∀ b, om b (-k) = om b k by simp [om, ga], mul_add, mul_sub, sum_add_distrib, sum_sub_distrib]
  congr 1
  --> ⊢ ∑ x ∈ range D.J, ↑(om (D.a x) k) * form (fun m n => ev (D.q0 m n x) ‖k‖) (mrk k p) (mrk k q) = …
  simp only [sum_comm (s := range 81) (t := range D.J), vh, ← sum_sub_distrib]
  --> ⊢ … = ∑ x ∈ range D.J, (↑(D.c x) * ↑(om (D.a x) k) - ∑ x_1 ∈ range 81, ∑ x_2 ∈ range 81, ↑(D.y x_1 x_2 x) * (↑(om (D.a x) k) * ys k p q x_1 x_2))
  refine sum_congr rfl fun j _ => ?_
  --> j : ℕ;  x✝ : j ∈ range D.J
  --> ⊢ ↑(om (D.a j) k) * form (fun m n => ev (D.q0 m n j) ‖k‖) (mrk k p) (mrk k q) = ↑(D.c j) * ↑(om (D.a j) k) - ∑ x ∈ range 81, ∑ x_1 ∈ range 81, ↑(D.y x x_1 j) * (↑(om (D.a j) k) * ys k p q x x_1)
  rw [D.form1 j h, ← mul_one (D.c j*om (D.a j) k : ℂ), ← ys_one k p q]
  --> ⊢ ↑(om (D.a j) k) * ∑ A ∈ range 81, ∑ B ∈ range 81, ↑(D.d A B j) * ys k p q A B = ↑(D.c j) * ↑(om (D.a j) k) * ∑ A ∈ range 81, ∑ B ∈ range 81, ↑(PP A) * ↑(PP B) * ys k p q A B - …
  simp only [mul_sum, ← sum_sub_distrib]
  --> ⊢ ∑ x ∈ range 81, ∑ i ∈ range 81, ↑(om (D.a j) k) * (↑(D.d x i j) * ys k p q x i) = ∑ x ∈ range 81, ∑ x_1 ∈ range 81, (↑(D.c j) * ↑(om (D.a j) k) * (↑(PP x) * ↑(PP x_1) * ys k p q x x_1) - …)
  exact sum_congr rfl fun _ _ => sum_congr rfl fun _ _ => by unfold y; push_cast; /-> x✝² : x✝³ ∈ range 81;  x✝ : x✝¹ ∈ range 81  ⊢ ↑(om (D.a j) k) * (↑(D.d x✝³ x✝¹ j) * ys k p q x✝³ x✝¹) = ↑(D.c j) * ↑(om (D.a j) k) * (↑(PP x✝³) * ↑(PP x✝¹) * ys k p q x✝³ x✝¹) - (↑(D.c j) * ↑(PP x✝³) * ↑(PP x✝¹) - ↑(D.d x✝³ x✝¹ j)) * (↑(om (D.a j) k) * ys k p q x✝³ x✝¹) -/ ring
lemma row_eq (hj : D.jg < D.J) {k : ℂ} (h : k ≠ 0) (p : ℂ) : ∑ m ∈ range 25, D.Q ‖k‖ m 25*conj (mrk k p m) =
    2*(∑ A ∈ range 9, D.L A * (om (D.a D.jg) k * (conj (uu A (p+k)) * uu A p)) - vh D.J D.a D.c' k) := by
  have o : ∑ a ∈ range 9, ∑ b ∈ range 9, Pv a*(Pv b*conj (tv ‖k‖ a b (mrk k p))) = 1 := by
    have := congrArg₂ (· * conj ·) (Pv_one p) (Pv_one (p+k))
    --> this : (∑ a ∈ range 9, ↑(Pv a) * uu a p) * (starRingEnd ℂ) (∑ a ∈ range 9, ↑(Pv a) * uu a (p + k)) = 1 * (starRingEnd ℂ) 1
    simp only [map_sum, sum_mul_sum, map_one, mul_one] at this
    --> this : ∑ i ∈ range 9, ∑ j ∈ range 9, ↑(Pv i) * uu i p * (starRingEnd ℂ) (↑(Pv j) * uu j (p + k)) = 1
    refine .trans (sum_congr rfl fun A hA => sum_congr rfl fun B hB => ?_) this
    --> A : ℕ;  hA : A ∈ range 9;  B : ℕ;  hB : B ∈ range 9
    --> ⊢ ↑(Pv A) * (↑(Pv B) * (starRingEnd ℂ) (tv ‖k‖ A B (mrk k p))) = ↑(Pv A) * uu A p * (starRingEnd ℂ) (↑(Pv B) * uu B (p + k))
    rw [mem_range] at hA hB
    --> hA : A < 9;  hB : B < 9
    --> ⊢ … = (fun j => ↑(Pv A) * uu A p * (starRingEnd ℂ) (↑(Pv j) * uu j (p + k))) B
    rcases Pv_la hA with a | a; /-> a : Pv A = 0 -/ · simp [a]
    --> a : la A = 2
    rcases Pv_la hB with b | b; /-> b : Pv B = 0 -/ · simp [b]
    --> b : la B = 2
    simp [tv_mrk h hA hB, a, b, (un_facts h).1]; /-> ⊢ ↑(Pv A) * (↑(Pv B) * (uu A p * (starRingEnd ℂ) (uu B (p + k)))) = ↑(Pv A) * uu A p * (↑(Pv B) * (starRingEnd ℂ) (uu B (p + k))) -/ ring
  have e (j) : ∑ m ∈ range 25, ev (D.q2 m 25 j) ‖k‖*conj (mrk k p m) =
      2*∑ a ∈ range 9, ∑ b ∈ range 9, ((if a = b ∧ j = D.jg then D.L a else 0 : ℝ) - D.c' j*Pv a*Pv b)*conj (tv ‖k‖ a b (mrk k p)) := by
    simp only [tv, map_sum, mul_sum, sum_comm (s := range 9) (t := range 25)]
    --> ⊢ … = ∑ x ∈ range 25, ∑ x_1 ∈ range 9, ∑ i ∈ range 9, 2 * ((↑(if x_1 = i ∧ j = D.jg then D.L x_1 else 0) - ↑(D.c' j) * ↑(Pv x_1) * ↑(Pv i)) * (starRingEnd ℂ) (↑(Tc x_1 i x) * ↑‖k‖ ^ Te x_1 i x * mrk k p x))
    refine sum_congr rfl fun m hm => ?_
    --> m : ℕ;  hm : m ∈ range 25
    --> ⊢ … = ∑ x ∈ range 9, ∑ i ∈ range 9, 2 * ((↑(if x = i ∧ j = D.jg then D.L x else 0) - ↑(D.c' j) * ↑(Pv x) * ↑(Pv i)) * (starRingEnd ℂ) (↑(Tc x i m) * ↑‖k‖ ^ Te x i m * mrk k p m))
    simp only [ev, q2, mem_range.1 hm, lt_irrefl, if_true, if_false, mul_assoc (2:ℝ), ← mul_sum _ _ (2:ℝ), row, pull]
    --> ⊢ ↑(2 * ∑ x ∈ range 9, ∑ i ∈ range 9, ∑ e ∈ range 25, (if Te x i m = e then (… - D.c' j * Pv x * Pv i) * Tc x i m else 0) * ‖k‖ ^ e) * (starRingEnd ℂ) (mrk k p m) = ∑ x ∈ range 9, ∑ i ∈ range 9, 2 * ((↑(if x = i ∧ j = D.jg then D.L x else 0) - ↑(D.c' j) * ↑(Pv x) * ↑(Pv i)) * …)
    simp only [Complex.ofReal_mul, Complex.ofReal_sum (range 9), mul_sum (range 9), sum_mul]
    --> ⊢ ∑ x ∈ range 9, ∑ i ∈ range 9, ↑2 * ↑(∑ e ∈ range 25, …) * (starRingEnd ℂ) (mrk k p m) = …
    refine sum_congr rfl fun A hA => sum_congr rfl fun B hB => ?_
    --> A : ℕ;  hA : A ∈ range 9;  B : ℕ;  hB : B ∈ range 9
    --> ⊢ ↑2 * ↑(∑ e ∈ range 25, (if Te A B m = e then ((if A = B ∧ j = D.jg then D.L A else 0) - D.c' j * Pv A * Pv B) * Tc A B m else 0) * ‖k‖ ^ e) * (starRingEnd ℂ) (mrk k p m) = 2 * ((↑(if A = B ∧ j = D.jg then D.L A else 0) - ↑(D.c' j) * ↑(Pv A) * ↑(Pv B)) * (starRingEnd ℂ) (↑(Tc A B m) * ↑‖k‖ ^ Te A B m * mrk k p m))
    rw [mem_range] at hA hB
    --> hA : A < 9;  hB : B < 9
    rw [pick (by unfold Te; omega)]; simp only [map_mul, map_pow, Complex.conj_ofReal]; push_cast; /-> ⊢ 2 * (… * ↑(Tc A B m) * ↑‖k‖ ^ Te A B m) * (starRingEnd ℂ) (mrk k p m) = 2 * ((↑(if A = B ∧ j = D.jg then D.L A else 0) - ↑(D.c' j) * ↑(Pv A) * ↑(Pv B)) * (↑(Tc A B m) * ↑‖k‖ ^ Te A B m * (starRingEnd ℂ) (mrk k p m))) -/ ring
  simp only [sub_mul, sum_sub_distrib, mul_assoc, ← mul_sum _ _ (D.c' _ : ℂ), o] at e
  --> e : ∀ (j : ℕ), … = 2 * (∑ x ∈ range 9, ∑ x_1 ∈ range 9, ↑(if x = x_1 ∧ j = D.jg then D.L x else 0) * (starRingEnd ℂ) (tv ‖k‖ x x_1 (mrk k p)) - ↑(D.c' j) * 1)
  simp only [Q_eq, Complex.ofReal_sum, pull, Complex.ofReal_mul, mul_assoc, ← mul_sum, e]
  --> ⊢ ∑ x ∈ range D.J, ↑(om (D.a x) k) * (2 * (∑ x_1 ∈ range 9, ∑ x_2 ∈ range 9, ↑(if x_1 = x_2 ∧ x = D.jg then D.L x_1 else 0) * (starRingEnd ℂ) (tv ‖k‖ x_1 x_2 (mrk k p)) - ↑(D.c' x) * 1)) = …
  simp only [mul_left_comm _ (2:ℂ), ← mul_sum]; congr 1
  --> ⊢ ∑ i ∈ range D.J, ↑(om (D.a i) k) * (∑ x ∈ range 9, ∑ x_1 ∈ range 9, ↑(if x = x_1 ∧ i = D.jg then D.L x else 0) * (starRingEnd ℂ) (tv ‖k‖ x x_1 (mrk k p)) - ↑(D.c' i) * 1) = … - vh D.J D.a D.c' k
  simp only [mul_sub, sum_sub_distrib]; congr 1
  --> ⊢ ∑ x ∈ range D.J, ↑(om (D.a x) k) * ∑ x_1 ∈ range 9, ∑ x_2 ∈ range 9, ↑(if x_1 = x_2 ∧ x = D.jg then D.L x_1 else 0) * (starRingEnd ℂ) (tv ‖k‖ x_1 x_2 (mrk k p)) = …
  · rw [sum_eq_single_of_mem D.jg (mem_range.2 hj) (by simp +contextual), mul_sum]
    --> ⊢ ∑ i ∈ range 9, ↑(om (D.a D.jg) k) * ∑ x ∈ range 9, ↑(if i = x ∧ D.jg = D.jg then D.L i else 0) * (starRingEnd ℂ) (tv ‖k‖ i x (mrk k p)) = …
    refine sum_congr rfl fun A hA => ?_
    --> A : ℕ;  hA : A ∈ range 9
    --> ⊢ ↑(om (D.a D.jg) k) * ∑ x ∈ range 9, ↑(if A = x ∧ D.jg = D.jg then D.L A else 0) * (starRingEnd ℂ) (tv ‖k‖ A x (mrk k p)) = …
    rw [sum_eq_single_of_mem A hA (fun b _ h => by simp [h.symm]), tv_mrk h (mem_range.1 hA) (mem_range.1 hA)]
    --> ⊢ ↑(om (D.a D.jg) k) * (↑(if A = A ∧ D.jg = D.jg then D.L A else 0) * (starRingEnd ℂ) (un k ^ la A / un k ^ la A * ((starRingEnd ℂ) (uu A p) * uu A (p + k)))) = …
    simp [(un_facts h).1]; /-> ⊢ ↑(om (D.a D.jg) k) * (↑(D.L A) * (uu A p * (starRingEnd ℂ) (uu A (p + k)))) = … -/ ring
  --> ⊢ ∑ x ∈ range D.J, ↑(om (D.a x) k) * (↑(D.c' x) * 1) = vh D.J D.a D.c' k
  · simp [vh, mul_comm]
lemma hP (hj : D.jg < D.J) (h : ∀ t, 0 ≤ t → PSD 26 (D.Q t)) (k : ℂ) (hk : k ≠ 0) (N : ℕ) (p F : Fin N → ℂ) (G : ℂ) :
    0 ≤ (∑ i, ∑ l, (Kof D.J D.a D.q1 k (p i) (p l) * (conj (F i)*F l)).re) +
    2*(∑ i, ((∑ A ∈ range 9, D.L A * (om (D.a D.jg) k * (conj (uu A (p i+k)) * uu A (p i))) - vh D.J D.a D.c' k) * (conj (F i)*G)).re) + (∑ j ∈ range D.J, D.z j * om (D.a j) k) * ‖G‖^2 := by
  refine ((h _ (norm_nonneg k)).cx fun m => if m ∈ range 25 then ∑ i, mrk k (p i) m*F i else G).trans_eq ?_
  --> ⊢ (∑ A ∈ range 26, ∑ B ∈ range 26, ↑(D.Q ‖k‖ A B) * ((starRingEnd ℂ) (if A ∈ range 25 then ∑ i, mrk k (p i) A * F i else G) * if B ∈ range 25 then ∑ i, mrk k (p i) B * F i else G)).re = …
  simp +contextual only [sum_range_succ _ 25, sum_add_distrib, if_true, notMem_range_self, if_false]
  --> ⊢ (∑ x ∈ range 25, ∑ x_1 ∈ range 25, ↑(D.Q ‖k‖ x x_1) * ((starRingEnd ℂ) (∑ i, mrk k (p i) x * F i) * ∑ i, mrk k (p i) x_1 * F i) + ∑ x ∈ range 25, ↑(D.Q ‖k‖ x 25) * ((starRingEnd ℂ) (∑ i, mrk k (p i) x * F i) * G) + (∑ x ∈ range 25, ↑(D.Q ‖k‖ 25 x) * ((starRingEnd ℂ) G * ∑ i, mrk k (p i) x * F i) + ↑(D.Q ‖k‖ 25 25) * ((starRingEnd ℂ) G * G))).re = …
  rw [sum_eq_zero (f := fun n => (D.Q ‖k‖ 25 n:ℂ)*_) (fun n hn => by simp [Q_eq, ev, q2, (mem_range.1 hn).ne]), zero_add, Complex.add_re, Complex.add_re]
  --> ⊢ (∑ x ∈ range 25, …).re + (∑ x ∈ range 25, …).re + (↑(D.Q ‖k‖ 25 25) * ((starRingEnd ℂ) G * G)).re = …
  refine congrArg₂ _ (congrArg₂ _ ?_ ?_) ?_
  --> ⊢ (∑ x ∈ range 25, ∑ x_1 ∈ range 25, ↑(D.Q ‖k‖ x x_1) * ((starRingEnd ℂ) (∑ i, mrk k (p i) x * F i) * ∑ i, mrk k (p i) x_1 * F i)).re = ∑ i, ∑ l, (Kof D.J D.a D.q1 k (p i) (p l) * ((starRingEnd ℂ) (F i) * F l)).re
  · simp only [← Complex.re_sum, K_eq, form, map_sum, sum_mul_sum]
    --> ⊢ (∑ x ∈ range 25, ∑ x_1 ∈ range 25, ↑(D.Q ‖k‖ x x_1) * ∑ i, ∑ j, (starRingEnd ℂ) (mrk k (p i) x * F i) * (mrk k (p j) x_1 * F j)).re = (∑ i, ∑ i_1, (∑ m ∈ range 25, ∑ n ∈ range 25, ↑(D.Q ‖k‖ m n) * ((starRingEnd ℂ) (mrk k (p i) m) * mrk k (p i_1) n)) * ((starRingEnd ℂ) (F i) * F i_1)).re
    simp only [sum_mul, mul_sum, sum_comm (s := range 25) (t := univ), map_mul]
    --> ⊢ (∑ x, ∑ y, ∑ x_1 ∈ range 25, ∑ x_2 ∈ range 25, ↑(D.Q ‖k‖ x_1 x_2) * ((starRingEnd ℂ) (mrk k (p x) x_1) * (starRingEnd ℂ) (F x) * (mrk k (p y) x_2 * F y))).re = (∑ x, ∑ x_1, ∑ x_2 ∈ range 25, ∑ i ∈ range 25, ↑(D.Q ‖k‖ x_2 i) * ((starRingEnd ℂ) (mrk k (p x) x_2) * mrk k (p x_1) i) * ((starRingEnd ℂ) (F x) * F x_1)).re
    exact congrArg _ (sum_congr rfl fun _ _ => sum_congr rfl fun _ _ => sum_congr rfl fun _ _ => sum_congr rfl fun _ _ => by ring)
  --> ⊢ (∑ x ∈ range 25, ↑(D.Q ‖k‖ x 25) * ((starRingEnd ℂ) (∑ i, mrk k (p i) x * F i) * G)).re = 2 * ∑ i, ((∑ A ∈ range 9, ↑(D.L A) * (↑(om (D.a D.jg) k) * ((starRingEnd ℂ) (uu A (p i + k)) * uu A (p i))) - vh D.J D.a D.c' k) * ((starRingEnd ℂ) (F i) * G)).re
  · rw [← Complex.re_sum, ← Complex.re_ofReal_mul, mul_sum]
    --> ⊢ … = (∑ i, ↑2 * …).re
    simp only [Complex.ofReal_ofNat, ← mul_assoc (2:ℂ), ← D.row_eq hj hk]
    --> ⊢ … = (∑ x, (∑ m ∈ range 25, ↑(D.Q ‖k‖ m 25) * (starRingEnd ℂ) (mrk k (p x) m)) * ((starRingEnd ℂ) (F x) * G)).re
    simp only [map_sum, sum_mul, mul_sum, sum_comm (s := range 25) (t := univ), map_mul, mul_assoc]
  --> ⊢ (↑(D.Q ‖k‖ 25 25) * ((starRingEnd ℂ) G * G)).re = (∑ j ∈ range D.J, D.z j * om (D.a j) k) * ‖G‖ ^ 2
  · rw [Complex.conj_mul', ← Complex.ofReal_pow, Complex.re_ofReal_mul, Complex.ofReal_re]
    --> ⊢ D.Q ‖k‖ 25 25 * ‖G‖ ^ 2 = (∑ j ∈ range D.J, D.z j * om (D.a j) k) * ‖G‖ ^ 2
    simp [Q_eq, ev, q2, mul_comm]
end Lo
end W
end
end

/-! ## Lower bound: tails, self-energy and conclusion -/
section
open MeasureTheory Finset Real Filter Topology ComplexConjugate
noncomputable section
namespace W
lemma kr_inv {t M : ℝ} (ht : 2 ≤ t) {v : ℕ → ℝ} (h : ∀ a < 3, ∀ b < 3, |∑ u ∈ range 5, kr a b u*t^(a+b-u)*v u| ≤ M) : ∀ u < 5, |v u| ≤ t^4*M := by
  have h00 := h 0 (by omega) 0 (by omega)
  --> h00 : |∑ u ∈ range 5, kr 0 0 u * t ^ (0 + 0 - u) * v u| ≤ M
  have h01 := h 0 (by omega) 1 (by omega)
  --> h01 : |∑ u ∈ range 5, kr 0 1 u * t ^ (0 + 1 - u) * v u| ≤ M
  have h11 := h 1 (by omega) 1 (by omega)
  --> h11 : |∑ u ∈ range 5, kr 1 1 u * t ^ (1 + 1 - u) * v u| ≤ M
  have h12 := h 1 (by omega) 2 (by omega)
  --> h12 : |∑ u ∈ range 5, kr 1 2 u * t ^ (1 + 2 - u) * v u| ≤ M
  have h22 := h 2 (by omega) 2 (by omega)
  --> h22 : |∑ u ∈ range 5, kr 2 2 u * t ^ (2 + 2 - u) * v u| ≤ M
  have M0 := (abs_nonneg _).trans h00
  --> M0 : 0 ≤ M
  have t0 : 0 ≤ t := by linarith
  norm_num [sum_range_succ, kr, abs_le] at h00 h01 h11 h12 h22
  --> h00 : -M ≤ v 0 ∧ v 0 ≤ M;  h01 : -M ≤ 1 / 2 * t * v 0 + v 1 ∧ 1 / 2 * t * v 0 + v 1 ≤ M
  --> h11 : 1 / 4 * t ^ 2 * v 0 ≤ v 2 + M ∧ v 2 ≤ 1 / 4 * t ^ 2 * v 0 + M
  --> h12 : -M ≤ -(1 / 8 * t ^ 3 * v 0) + -(1 / 4 * t ^ 2 * v 1) + 1 / 2 * t * v 2 + v 3 ∧ -(1 / 8 * t ^ 3 * v 0) + -(1 / 4 * t ^ 2 * v 1) + 1 / 2 * t * v 2 + v 3 ≤ M
  --> h22 : -M ≤ 1 / 16 * t ^ 4 * v 0 + -(1 / 2 * t ^ 2 * v 2) + v 4 ∧ 1 / 16 * t ^ 4 * v 0 + -(1 / 2 * t ^ 2 * v 2) + v 4 ≤ M
  have k (n : ℕ) : 2*(t^n*M) ≤ t*(t^n*M) := by gcongr
  have k0 := k 0; have k1 := k 1; have k2 := k 2; have k3 := k 3
  --> k0 : 2 * (t ^ 0 * M) ≤ t * (t ^ 0 * M);  k1 : 2 * (t ^ 1 * M) ≤ t * (t ^ 1 * M)
  --> k2 : 2 * (t ^ 2 * M) ≤ t * (t ^ 2 * M);  k3 : 2 * (t ^ 3 * M) ≤ t * (t ^ 3 * M)
  have m {x y : ℝ} (h : -y ≤ x ∧ x ≤ y) (n : ℕ) : t^n*(-y) ≤ t^n*x ∧ t^n*x ≤ t^n*y := by constructor <;> gcongr; /-> ⊢ -y ≤ x -/ exacts [h.1, h.2]
  have a1 : -(t*M) ≤ v 1 ∧ v 1 ≤ t*M := by constructor <;> linarith only [h01, k0, m h00 1]
  have a2 : -(t^2*M) ≤ v 2 ∧ v 2 ≤ t^2*M := by constructor <;> linarith only [h11, k0, k1, M0, m h00 2]
  intro u hu
  --> u : ℕ;  hu : u < 5
  rw [abs_le]
  --> ⊢ -(t ^ 4 * M) ≤ v u ∧ v u ≤ t ^ 4 * M
  interval_cases u <;> constructor <;> linarith [m h00 3, m h00 4, m a1 2, m a2 1, m a2 2]
lemma Tc_inv {t M : ℝ} (ht : 2 ≤ t) {v : ℕ → ℝ} (h : ∀ a < 9, ∀ b < 9, |∑ m ∈ range 25, Tc a b m*t^Te a b m*v m| ≤ M) {m : ℕ} (hm : m < 25) : |v m| ≤ t^4*(t^4*M) := by
  rw [← Nat.div_add_mod m 5]
  --> ⊢ |v (5 * (m / 5) + m % 5)| ≤ t ^ 4 * (t ^ 4 * M)
  refine kr_inv ht (v := fun w => v (5*(m/5)+w)) (fun a ha b hb => ?_) _ (by omega)
  --> a : ℕ;  ha : a < 3;  b : ℕ;  hb : b < 3
  --> ⊢ |∑ u ∈ range 5, kr a b u * t ^ (a + b - u) * v (5 * (m / 5) + u)| ≤ t ^ 4 * M
  refine kr_inv ht (v := fun u => ∑ w ∈ range 5, kr a b w*t^(a+b-w)*v (5*u+w)) (fun c hc d hd => ?_) _ (by omega)
  --> c : ℕ;  hc : c < 3;  d : ℕ;  hd : d < 3
  --> ⊢ |∑ u ∈ range 5, kr c d u * t ^ (c + d - u) * ∑ w ∈ range 5, kr a b w * t ^ (a + b - w) * v (5 * u + w)| ≤ M
  refine le_trans (le_of_eq (congrArg _ ?_)) (h (3*a+c) (by omega) (3*d+b) (by omega))
  --> ⊢ … = ∑ m ∈ range 25, Tc (3 * a + c) (3 * d + b) m * t ^ Te (3 * a + c) (3 * d + b) m * v m
  simp only [mul_sum]; rw [← sum_dm]
  --> ⊢ ∑ A ∈ range (5 * 5), kr c d (A / 5) * t ^ (c + d - A / 5) * (kr a b (A % 5) * t ^ (a + b - A % 5) * v (5 * (A / 5) + A % 5)) = …
  refine sum_congr rfl fun m _ => ?_
  --> hm : m✝ < 25;  x✝ : m ∈ range 25
  --> ⊢ kr c d (m / 5) * t ^ (c + d - m / 5) * (kr a b (m % 5) * t ^ (a + b - m % 5) * v (5 * (m / 5) + m % 5)) = …
  rw [Nat.div_add_mod, Tc, Te, show (3*a+c)%3 = c by omega, show (3*a+c)/3 = a by omega, show (3*d+b)%3 = b by omega, show (3*d+b)/3 = d by omega]; /-> ⊢ … * (… * v m) = kr c d (m / 5) * kr a b (m % 5) * t ^ (c + d - m / 5 + (a + b - m % 5)) * v m -/ ring
def mg (m n e : ℕ) : ℝ := ∑ a ∈ range 9, ∑ b ∈ range 9, if Te a b m+Te a b n = e then Tc a b m*Tc a b n else 0
lemma mg_form (t : ℝ) (x : ℕ → ℝ) : ∑ m ∈ range 25, ∑ n ∈ range 25, x m*ev (mg m n) t*x n = ∑ a ∈ range 9, ∑ b ∈ range 9, (∑ m ∈ range 25, Tc a b m*t^Te a b m*x m)^2 := by
  simp only [ev, mg, pull, sq, sum_mul_sum]
  --> ⊢ ∑ x_1 ∈ range 25, ∑ x_2 ∈ range 25, (x x_1 * ∑ x ∈ range 9, ∑ i ∈ range 9, ∑ e ∈ range 25, (if Te x i x_1 + Te x i x_2 = e then Tc x i x_1 * Tc x i x_2 else 0) * t ^ e) * x x_2 = ∑ x_1 ∈ range 9, ∑ x_2 ∈ range 9, ∑ i ∈ range 25, ∑ j ∈ range 25, Tc x_1 x_2 i * t ^ Te x_1 x_2 i * x i * (Tc x_1 x_2 j * t ^ Te x_1 x_2 j * x j)
  simp only [mul_sum (range 9), sum_mul (range 9), sum_comm (s := range 25) (t := range 9)]
  --> ⊢ ∑ x_1 ∈ range 9, ∑ y ∈ range 9, ∑ x_2 ∈ range 25, ∑ x_3 ∈ range 25, (x x_2 * ∑ e ∈ range 25, (if Te x_1 y x_2 + Te x_1 y x_3 = e then Tc x_1 y x_2 * Tc x_1 y x_3 else 0) * t ^ e) * x x_3 = …
  refine sum_congr rfl fun A hA => sum_congr rfl fun B hB => sum_congr rfl fun m _ => sum_congr rfl fun n _ => ?_
  --> A : ℕ;  hA : A ∈ range 9;  B : ℕ;  hB : B ∈ range 9;  m : ℕ;  x✝¹ : m ∈ range 25;  n : ℕ
  --> x✝ : n ∈ range 25
  --> ⊢ (x m * ∑ e ∈ range 25, (if Te A B m + Te A B n = e then Tc A B m * Tc A B n else 0) * t ^ e) * x n = Tc A B m * t ^ Te A B m * x m * (Tc A B n * t ^ Te A B n * x n)
  rw [mem_range] at hA hB
  --> hA : A < 9;  hB : B < 9
  rw [pick (by unfold Te; omega)]; /-> ⊢ x m * (Tc A B m * Tc A B n * t ^ (Te A B m + Te A B n)) * x n = … -/ ring
def mg2 (Z : ℝ) (m n e : ℕ) : ℝ := if m < 25 ∧ n < 25 then mg m n e else if m = n ∧ e = 0 then Z else 0
lemma mg2_form {t Z : ℝ} (ht : 2 ≤ t) (hZ : 1 ≤ Z) (x : ℕ → ℝ) : ∃ M, 0 ≤ M ∧ ∑ m ∈ range 26, ∑ n ∈ range 26, x m*ev (mg2 Z m n) t*x n = M^2 ∧ ∀ m ∈ range 26, |x m| ≤ t^4*(t^4*M) := by
  set F := ∑ a ∈ range 9, ∑ b ∈ range 9, (∑ m ∈ range 25, Tc a b m*t^Te a b m*x m)^2 with hF
  have F0 : 0 ≤ F := by positivity
  refine ⟨√(F+Z*x 25^2), sqrt_nonneg _, ?_, fun m hm => ?_⟩
  --> ⊢ ∑ m ∈ range 26, ∑ n ∈ range 26, x m * ev (mg2 Z m n) t * x n = √(F + Z * x 25 ^ 2) ^ 2
  · rw [sq_sqrt (by positivity), hF, ← mg_form, sum_range_succ _ 25]
    --> ⊢ ∑ x_1 ∈ range 25, ∑ n ∈ range 26, x x_1 * ev (mg2 Z x_1 n) t * x n + ∑ n ∈ range 26, x 25 * ev (mg2 Z 25 n) t * x n = ∑ m ∈ range 25, ∑ n ∈ range 25, x m * ev (mg m n) t * x n + Z * x 25 ^ 2
    refine congrArg₂ _ (sum_congr rfl fun m hm => ?_) ?_
    --> m : ℕ;  hm : m ∈ range 25
    --> ⊢ ∑ n ∈ range 26, x m * ev (mg2 Z m n) t * x n = ∑ n ∈ range 25, x m * ev (mg m n) t * x n
    · rw [sum_range_succ _ 25, ← add_zero (∑ n ∈ range 25, x m*ev (mg m n) t*x n)]
      --> ⊢ ∑ x_1 ∈ range 25, x m * ev (mg2 Z m x_1) t * x x_1 + x m * ev (mg2 Z m 25) t * x 25 = … + 0
      rw [mem_range] at hm
      --> hm : m < 25
      exact congrArg₂ _ (sum_congr rfl fun n hn => by simp [ev, mg2, hm, mem_range.1 hn]) (by simp [ev, mg2, hm.ne])
    --> ⊢ ∑ n ∈ range 26, x 25 * ev (mg2 Z 25 n) t * x n = Z * x 25 ^ 2
    · rw [sum_eq_single_of_mem 25 (by simp) fun b _ h => by simp [ev, mg2, h.symm]]; simp [ev, mg2]; /-> ⊢ x 25 * Z * x 25 = Z * x 25 ^ 2 -/ ring
  --> m : ℕ;  hm : m ∈ range 26  ⊢ |x m| ≤ t ^ 4 * (t ^ 4 * √(F + Z * x 25 ^ 2))
  rw [mem_range] at hm
  --> hm : m < 26
  obtain h | rfl : m < 25 ∨ m = 25 := by omega
  · refine Tc_inv ht (fun a ha b hb => abs_le_sqrt (le_add_of_le_of_nonneg ?_ (by positivity))) h
    --> a : ℕ;  ha : a < 9;  b : ℕ;  hb : b < 9  ⊢ (∑ m ∈ range 25, Tc a b m * t ^ Te a b m * x m) ^ 2 ≤ F
    refine le_trans ?_ (single_le_sum (fun _ _ => by positivity) (mem_range.2 ha))
    --> ⊢ … ≤ ∑ b ∈ range 9, (∑ m ∈ range 25, Tc a b m * t ^ Te a b m * x m) ^ 2
    exact single_le_sum (f := fun b => (∑ m ∈ range 25, Tc a b m*t^Te a b m*x m)^2) (fun _ _ => by positivity) (mem_range.2 hb)
  --> ⊢ |x 25| ≤ t ^ 4 * (t ^ 4 * √(F + Z * x 25 ^ 2))
  · have o : 1 ≤ t^4 := one_le_pow₀ (by linarith)
    grw [← o, ← o]; simp only [one_mul]; /-> ⊢ |x 25| ≤ √(F + Z * x 25 ^ 2) -/ exact abs_le_sqrt (le_add_of_nonneg_of_le F0 (le_mul_of_one_le_left (sq_nonneg _) hZ))
lemma Q_tail {J : ℕ} {b : ℕ → ℝ} {c : ℕ → ℕ → ℕ → ℕ → ℝ} {T Z ε t : ℝ} (hT : 2 ≤ T) (hZ : 1 ≤ Z) (hb : ∀ j < J, 20 ≤ (b j-b J)*T^2 ∨ ∀ m < 26, ∀ n < 26, ∀ e < 25, c m n j e = 0)
    (hc : ∀ m < 26, ∀ n < 26, ∀ e < 25, c m n J e = ε*mg2 Z m n e) (hε : ∑ m ∈ range 26, ∑ n ∈ range 26, tailB J b (c m n) (b J) T 16 ≤ ε) (ht : T ≤ t) :
    PSD 26 fun m n => GP (J+1) b (c m n) t := by
  intro x
  obtain ⟨M, M0, e, hx⟩ := mg2_form (hT.trans ht) hZ x
  --> M : ℝ;  M0 : 0 ≤ M;  e : ∑ m ∈ range 26, ∑ n ∈ range 26, x m * ev (mg2 Z m n) t * x n = M ^ 2
  --> hx : ∀ m ∈ range 26, |x m| ≤ t ^ 4 * (t ^ 4 * M)
  have t0 : 0 < t := by linarith
  rw [← mul_nonneg_iff_of_pos_left (exp_pos (b J*t^2))]
  --> ⊢ 0 ≤ rexp (b J * t ^ 2) * ∑ i ∈ range 26, ∑ j ∈ range 26, x i * (fun m n => GP (J + 1) b (c m n) t) i j * x j
  have := sub_nonneg.2 (mul_le_mul_of_nonneg_right hε (sq_nonneg M))
  --> this : 0 ≤ ε * M ^ 2 - (∑ m ∈ range 26, ∑ n ∈ range 26, tailB J b (c m n) (b J) T 16) * M ^ 2
  nth_rw 1 [← e] at this
  --> this : 0 ≤ ε * ∑ m ∈ range 26, ∑ n ∈ range 26, x m * ev (mg2 Z m n) t * x n - …
  refine this.trans ?_
  --> ⊢ ε * ∑ m ∈ range 26, ∑ n ∈ range 26, x m * ev (mg2 Z m n) t * x n - (∑ m ∈ range 26, ∑ n ∈ range 26, tailB J b (c m n) (b J) T 16) * M ^ 2 ≤ …
  simp only [mul_sum, sum_mul, ← sum_sub_distrib]
  --> ⊢ ∑ x_1 ∈ range 26, ∑ x_2 ∈ range 26, (ε * (x x_1 * ev (mg2 Z x_1 x_2) t * x x_2) - tailB J b (c x_1 x_2) (b J) T 16 * M ^ 2) ≤ ∑ x_1 ∈ range 26, ∑ i ∈ range 26, rexp (b J * t ^ 2) * (x x_1 * GP (J + 1) b (c x_1 i) t * x i)
  refine sum_le_sum fun m hm => sum_le_sum fun n hn => ?_
  --> m : ℕ;  hm : m ∈ range 26;  n : ℕ;  hn : n ∈ range 26
  --> ⊢ ε * (x m * ev (mg2 Z m n) t * x n) - tailB J b (c m n) (b J) T 16 * M ^ 2 ≤ rexp (b J * t ^ 2) * (x m * GP (J + 1) b (c m n) t * x n)
  have a : GP (J+1) b (c m n) t = GP J b (c m n) t + ε*ev (mg2 Z m n) t/exp (b J*t^2) := by
    rw [GP, sum_range_succ, neg_mul, exp_neg, ev, mul_sum, sum_congr (s₁ := range 25) rfl fun e he => by rw [hc m (mem_range.1 hm) n (mem_range.1 hn) e (mem_range.1 he), mul_assoc]]; /-> ⊢ ∑ x ∈ range J, (∑ e ∈ range 25, c m n x e * t ^ e) * rexp (-b x * t ^ 2) + (∑ e ∈ range 25, ε * (mg2 Z m n e * t ^ e)) * (rexp (b J * t ^ 2))⁻¹ = GP J b (c m n) t + (∑ i ∈ range 25, ε * (mg2 Z m n i * t ^ i)) / rexp (b J * t ^ 2) -/ rfl
  have k : |x m*x n*(GP J b (c m n) t*exp (b J*t^2))| ≤ tailB J b (c m n) (b J) T 16*M^2 := by
    grw [← GP_tail _ le_rfl (by linarith) ht fun j h => (hb j h).imp_right fun h => h m (mem_range.1 hm) n (mem_range.1 hn)]; simp only [abs_mul, abs_pow, abs_of_pos t0]
    --> ⊢ |x m| * |x n| * (|GP J b (c m n) t| * |rexp (b J * t ^ 2)|) ≤ |GP J b (c m n) t| * (t ^ 16 * |rexp (b J * t ^ 2)|) * M ^ 2
    grw [hx m hm, hx n hn]; apply le_of_eq; /-> ⊢ t ^ 4 * (t ^ 4 * M) * (t ^ 4 * (t ^ 4 * M)) * … = … -/ ring
  rw [a]; field_simp; /-> ⊢ ε * x m * ev (mg2 Z m n) t * x n - … ≤ x m * x n * (rexp (b J * t ^ 2) * GP J b (c m n) t + ε * ev (mg2 Z m n) t) -/ linarith [(abs_le.1 k).1]
lemma Y_tail {J : ℕ} {b : ℕ → ℝ} {c : ℕ → ℕ → ℕ → ℕ → ℝ} {T ε t : ℝ} (hT : 0 < T) (hb : ∀ j < J, 20 ≤ (b (j+1)-b 0)*T^2 ∨ ∀ m < 81, ∀ n < 81, ∀ e < 25, c m n (j+1) e = 0)
    (hc : ∀ m < 81, ∀ n < 81, ∀ e < 25, c m n 0 e = if m = n ∧ e = 0 then ε else 0)
    (hε : ∑ m ∈ range 81, ∑ n ∈ range 81, tailB J (fun j => b (j+1)) (fun j => c m n (j+1)) (b 0) T 0 ≤ ε) (ht : T ≤ t) :
    PSD 81 fun m n => GP (J+1) b (c m n) t := by
  intro x
  obtain ⟨M, M0, e, hx⟩ : ∃ M, 0 ≤ M ∧ ∑ m ∈ range 81, ∑ n ∈ range 81, (if m = n then x m*x n else 0) = M^2 ∧ ∀ m ∈ range 81, |x m| ≤ M :=
    ⟨√(∑ m ∈ range 81, x m^2), sqrt_nonneg _, by rw [sq_sqrt (by positivity)]; /-> ⊢ (∑ m ∈ range 81, ∑ n ∈ range 81, if m = n then x m * x n else 0) = ∑ m ∈ range 81, x m ^ 2 -/ simp only [sum_ite_eq, sum_ite_mem, inter_self, sq],
      fun m hm => abs_le_sqrt (single_le_sum (fun i _ => sq_nonneg (x i)) hm)⟩
  rw [← mul_nonneg_iff_of_pos_left (exp_pos (b 0*t^2))]
  --> ⊢ 0 ≤ rexp (b 0 * t ^ 2) * ∑ i ∈ range 81, ∑ j ∈ range 81, x i * (fun m n => GP (J + 1) b (c m n) t) i j * x j
  have := sub_nonneg.2 (mul_le_mul_of_nonneg_right hε (sq_nonneg M))
  --> this : 0 ≤ ε * M ^ 2 - (∑ m ∈ range 81, ∑ n ∈ range 81, tailB J (fun j => b (j + 1)) (fun j => c m n (j + 1)) (b 0) T 0) * M ^ 2
  nth_rw 1 [← e] at this
  --> this : 0 ≤ (ε * ∑ m ∈ range 81, ∑ n ∈ range 81, if m = n then x m * x n else 0) - …
  refine this.trans ?_
  --> ⊢ (ε * ∑ m ∈ range 81, ∑ n ∈ range 81, if m = n then x m * x n else 0) - (∑ m ∈ range 81, ∑ n ∈ range 81, tailB J (fun j => b (j + 1)) (fun j => c m n (j + 1)) (b 0) T 0) * M ^ 2 ≤ …
  simp only [mul_sum, sum_mul, ← sum_sub_distrib]
  --> ⊢ ∑ x_1 ∈ range 81, ∑ x_2 ∈ range 81, ((ε * if x_1 = x_2 then x x_1 * x x_2 else 0) - tailB J (fun j => b (j + 1)) (fun j => c x_1 x_2 (j + 1)) (b 0) T 0 * M ^ 2) ≤ ∑ x_1 ∈ range 81, ∑ i ∈ range 81, rexp (b 0 * t ^ 2) * (x x_1 * GP (J + 1) b (c x_1 i) t * x i)
  refine sum_le_sum fun m hm => sum_le_sum fun n hn => ?_
  --> m : ℕ;  hm : m ∈ range 81;  n : ℕ;  hn : n ∈ range 81
  --> ⊢ (ε * if m = n then x m * x n else 0) - tailB J (fun j => b (j + 1)) (fun j => c m n (j + 1)) (b 0) T 0 * M ^ 2 ≤ rexp (b 0 * t ^ 2) * (x m * GP (J + 1) b (c m n) t * x n)
  have a : GP (J+1) b (c m n) t = GP J (fun j => b (j+1)) (fun j => c m n (j+1)) t + (if m = n then ε else 0)/exp (b 0*t^2) := by
    rw [GP, sum_range_succ', neg_mul, exp_neg, sum_congr (s₁ := range 25) rfl fun e he => by rw [hc m (mem_range.1 hm) n (mem_range.1 hn) e (mem_range.1 he)]]
    --> ⊢ ∑ k ∈ range J, (∑ e ∈ range 25, c m n (k + 1) e * t ^ e) * rexp (-b (k + 1) * t ^ 2) + (∑ e ∈ range 25, (if m = n ∧ e = 0 then ε else 0) * t ^ e) * (rexp (b 0 * t ^ 2))⁻¹ = …
    refine congrArg₂ _ rfl ?_
    --> ⊢ (∑ e ∈ range 25, (if m = n ∧ e = 0 then ε else 0) * t ^ e) * (rexp (b 0 * t ^ 2))⁻¹ = (if m = n then ε else 0) / rexp (b 0 * t ^ 2)
    by_cases h : m = n <;> simp [h, div_eq_mul_inv]
  have k : |x m*x n*(GP J (fun j => b (j+1)) (fun j => c m n (j+1)) t*exp (b 0*t^2))| ≤ tailB J (fun j => b (j+1)) (fun j => c m n (j+1)) (b 0) T 0*M^2 := by
    grw [← GP_tail _ (by omega) hT ht fun j h => (hb j h).imp_right fun h => h m (mem_range.1 hm) n (mem_range.1 hn)]; simp only [abs_mul, abs_pow]
    --> ⊢ |x m| * |x n| * (|…| * |rexp (b 0 * t ^ 2)|) ≤ |GP J (fun j => b (j + 1)) (fun j => c m n (j + 1)) t| * (|t| ^ 0 * |rexp (b 0 * t ^ 2)|) * M ^ 2
    grw [hx m hm, hx n hn]; apply le_of_eq; /-> ⊢ M * M * (|GP J (fun j => b (j + 1)) (fun j => c m n (j + 1)) t| * |rexp (b 0 * t ^ 2)|) = |GP J (fun j => b (j + 1)) (fun j => c m n (j + 1)) t| * (|t| ^ 0 * |rexp (b 0 * t ^ 2)|) * M ^ 2 -/ ring
  rw [a]; /-> ⊢ … ≤ rexp (b 0 * t ^ 2) * (x m * (GP J (fun j => b (j + 1)) (fun j => c m n (j + 1)) t + (if m = n then ε else 0) / rexp (b 0 * t ^ 2)) * x n) -/ split_ifs <;> field_simp <;> linarith [(abs_le.1 k).1]

def sc (q : ℕ → ℕ → ℕ → ℝ) (a b e : ℕ) : ℝ := ∑ m ∈ range 25, ∑ n ∈ range 25, ∑ f ∈ range 25,
  if f+(m%5+n/5-a)+(m/5+n%5-b) = e then q m n f*(((m%5+n/5).choose a:ℝ)*(-1/2)^(m%5+n/5-a))*(((m/5+n%5).choose b:ℝ)*(-1/2)^(m/5+n%5-b)) else 0
lemma binom9 {A : ℕ} (h : A < 9) (x y : ℂ) : (x+y)^A = ∑ a ∈ range 9, x^a*y^(A-a)*A.choose a := by
  rw [add_pow]; refine sum_subset (range_mono h) fun a _ h => ?_
  --> a : ℕ;  x✝ : a ∈ range 9;  h : a ∉ range (A + 1)  ⊢ x ^ a * y ^ (A - a) * ↑(A.choose a) = 0
  rw [Nat.choose_eq_zero_of_lt (by simpa using h)]; /-> ⊢ x ^ a * y ^ (A - a) * ↑0 = 0 -/ simp
lemma self_exp (q : ℕ → ℕ → ℕ → ℝ) {k : ℂ} (h : k ≠ 0) (p : ℂ) : form (fun m n => ev (q m n) ‖k‖) (mrk k (p-k)) (mrk k (p-k)) =
    (Gm p^2*Gm (p-k)^2 : ℝ)*∑ a ∈ range 9, ∑ b ∈ range 9, ∑ e ∈ range 41, sc q a b e*(‖k‖^e*((p*conj (un k))^a*(conj p*un k)^b)) := by
  simp only [sc, Complex.ofReal_sum, pull, sum_comm (s := range 9) (t := range 25), mul_sum (range 25), apply_ite Complex.ofReal, Complex.ofReal_zero]
  refine sum_congr rfl fun m hm => sum_congr rfl fun n hn => ?_
  --> m : ℕ;  hm : m ∈ range 25;  n : ℕ;  hn : n ∈ range 25  ⊢ (long)
  simp only [ev, Complex.ofReal_sum, sum_mul]
  refine sum_congr rfl fun f hf => ?_
  --> f : ℕ;  hf : f ∈ range 25  ⊢ (long)
  rw [mem_range] at hm hn hf
  --> hm : m < 25;  hn : n < 25;  hf : f < 25  ⊢ (long)
  obtain ⟨w0, wc, e⟩ := un_facts h
  --> w0 : un k ≠ 0;  wc : (starRingEnd ℂ) (un k) = (un k)⁻¹;  e : k = ↑‖k‖ * un k  ⊢ (long)
  have : k*conj (un k) = ‖k‖ := by rw [wc, mul_inv_eq_iff_eq_mul₀ w0]; /-> ⊢ k = ↑‖k‖ * un k -/ exact e
  have x : (p-k+k/2)*conj (un k) = p*conj (un k)+(-1/2)*‖k‖ := by linear_combination -this/2
  trans (Gm p^2*Gm (p-k)^2 : ℝ)*(q m n f*‖k‖^f*((p*conj (un k)+(-1/2)*‖k‖)^(m%5+n/5)*(conj p*un k+(-1/2)*‖k‖)^(m/5+n%5)))
  --> ⊢ ↑(q m n f * ‖k‖ ^ f) * ((starRingEnd ℂ) (mrk k (p - k) m) * mrk k (p - k) n) = ↑(Gm p ^ 2 * Gm (p - k) ^ 2) * (↑(q m n f) * ↑‖k‖ ^ f * ((p * (starRingEnd ℂ) (un k) + -1 / 2 * ↑‖k‖) ^ (m % 5 + n / 5) * ((starRingEnd ℂ) p * un k + -1 / 2 * ↑‖k‖) ^ (m / 5 + n % 5)))
  · rw [show conj p*un k+(-1/2)*‖k‖ = conj (p*conj (un k)+(-1/2)*‖k‖) by simp [map_ofNat], mrk, mrk, x, sub_add_cancel]
    generalize p*conj (un k)+(-1/2)*‖k‖ = y
    --> y : ℂ
    --> ⊢ ↑(q m n f * ‖k‖ ^ f) * ((starRingEnd ℂ) (y ^ (m / 5) * (starRingEnd ℂ) y ^ (m % 5) * (↑(Gm (p - k)) * ↑(Gm p))) * (y ^ (n / 5) * (starRingEnd ℂ) y ^ (n % 5) * (↑(Gm (p - k)) * ↑(Gm p)))) = ↑(Gm p ^ 2 * Gm (p - k) ^ 2) * (↑(q m n f) * ↑‖k‖ ^ f * (y ^ (m % 5 + n / 5) * (starRingEnd ℂ) y ^ (m / 5 + n % 5)))
    simp only [map_mul, map_pow, Complex.conj_conj, Complex.conj_ofReal]; push_cast; /-> ⊢ ↑(q m n f) * ↑‖k‖ ^ f * ((starRingEnd ℂ) y ^ (m / 5) * y ^ (m % 5) * (↑(Gm (p - k)) * ↑(Gm p)) * …) = ↑(Gm p) ^ 2 * ↑(Gm (p - k)) ^ 2 * … -/ ring
  congr 1
  rw [binom9 (by omega), binom9 (by omega), sum_mul_sum]; simp only [mul_sum]
  refine sum_congr rfl fun a _ => sum_congr rfl fun b _ => ?_
  --> a : ℕ;  x✝¹ : a ∈ range 9;  b : ℕ;  x✝ : b ∈ range 9  ⊢ (long)
  rw [pick (by omega)]; push_cast; ring
abbrev valid (a b e : ℕ) : Prop := a ≤ e+b ∧ b ≤ e+a ∧ (e+a+b)%2 = 0 ∧ e+a+b < 25
def gmo (β c : ℝ) (a M N f : ℕ) : ℝ := ∑ r ∈ range (min M N+1), if 2*(a+(M-r)) = f then
  π/(β+c)*(M.factorial:ℝ)*(N.factorial:ℝ)*dp (1/(β+c)) r*dp (c/(β+c)) (M-r)*dp (c/(β+c)) (N-r) else 0
lemma gmo_is {β c : ℝ} (h : 0 < β+c) {a b M N : ℕ} (e : a+M = b+N) (e' : a+M < 13) (p : ℂ) :
    Is volume (fun k : ℂ => p^a*conj p^b*(k^M*conj k^N)*(ga β k*ga c (p-k) : ℝ)) ((ev (gmo β c a M N) ‖p‖*ga (β*c/(β+c)) p : ℝ) : ℂ) := by
  have b0 : (β+c:ℂ) ≠ 0 := mod_cast h.ne'
  have m : Mom fun k : ℂ => ga (β+c) k*Complex.exp (c*conj p*k+c*p*conj k) := by
    refine mom_of_gauss (Continuous.aestronglyMeasurable (by fun_prop)) (‖c*conj p‖+‖c*p‖) h (intb_gauss (half_pos h)) fun k => ?_
    --> k : ℂ  ⊢ ‖…‖ ≤ rexp (-(β + c) * ‖k‖ ^ 2 + (‖↑c * (starRingEnd ℂ) p‖ + ‖↑c * p‖) * ‖k‖)
    have := ga_pos (β+c) k
    --> this : 0 < ga (β + c) k
    grw [norm_mul, Complex.norm_real, ga_norm, Complex.norm_exp_le_exp_norm, norm_add_le, ga, ← exp_add]; /-> ⊢ rexp (-(β + c) * ‖k‖ ^ 2 + (‖↑c * (starRingEnd ℂ) p * k‖ + ‖↑c * p * (starRingEnd ℂ) k‖)) ≤ … -/ simp [add_mul]
  refine (Is.mul ⟨m.int (by fun_prop), iso_moment h (c*conj p) (c*p) M N⟩ (p^a*conj p^b*ga c p)).congr (fun k => ?_) ?_
  --> k : ℂ
  --> ⊢ p ^ a * (starRingEnd ℂ) p ^ b * ↑(ga c p) * (k ^ M * (starRingEnd ℂ) k ^ N * (↑(ga (β + c) k) * Complex.exp (↑c * (starRingEnd ℂ) p * k + ↑c * p * (starRingEnd ℂ) k))) = …
  · have : (ga β k*ga c (p-k) : ℝ) = ga c p*(ga (β+c) k*Complex.exp (c*conj p*k+c*p*conj k)) := by
      unfold ga; push_cast; simp only [← Complex.exp_add, ← Complex.mul_conj', map_sub]; congr 1; /-> ⊢ -↑β * (k * (starRingEnd ℂ) k) + -↑c * ((p - k) * ((starRingEnd ℂ) p - (starRingEnd ℂ) k)) = -↑c * (p * (starRingEnd ℂ) p) + (-(↑β + ↑c) * (k * (starRingEnd ℂ) k) + …) -/ ring
    rw [this]; /-> ⊢ … = … * (↑(ga c p) * (↑(ga (β + c) k) * Complex.exp (↑c * (starRingEnd ℂ) p * k + ↑c * p * (starRingEnd ℂ) k))) -/ ring
  --> ⊢ p ^ a * (starRingEnd ℂ) p ^ b * ↑(ga c p) * (↑π / ↑(β + c) * Complex.exp (↑c * (starRingEnd ℂ) p * (↑c * p) / ↑(β + c)) * (↑M.factorial * ↑N.factorial * ∑ r ∈ range (min M N + 1), dp (1 / ↑(β + c)) r * (dp (↑c * p / ↑(β + c)) (M - r) * dp (↑c * (starRingEnd ℂ) p / ↑(β + c)) (N - r)))) = …
  · have : ga (β*c/(β+c)) p = ga c p*Complex.exp (c*conj p*(c*p)/(β+c:ℝ)) := by
      unfold ga; push_cast; simp only [← Complex.exp_add, ← Complex.mul_conj']; congr 1; field_simp; /-> ⊢ -(↑β * ↑c * p * (starRingEnd ℂ) p) = ↑c * p * (starRingEnd ℂ) p * (-(↑β + ↑c) + ↑c) -/ ring
    simp only [ev, gmo, pull]
    --> ⊢ … = ↑((∑ i ∈ range (min M N + 1), ∑ e ∈ range 25, (if 2 * (a + (M - i)) = e then π / (β + c) * ↑M.factorial * ↑N.factorial * dp (1 / (β + c)) i * dp (c / (β + c)) (M - i) * dp (c / (β + c)) (N - i) else 0) * ‖p‖ ^ e) * ga (β * c / (β + c)) p)
    rw [Complex.ofReal_mul, this, Complex.ofReal_sum, sum_mul]; simp only [mul_sum]
    --> ⊢ ∑ i ∈ range (min M N + 1), … * (… * (↑M.factorial * ↑N.factorial * (dp (1 / ↑(β + c)) i * (dp (↑c * p / ↑(β + c)) (M - i) * dp (↑c * (starRingEnd ℂ) p / ↑(β + c)) (N - i))))) = ∑ i ∈ range (min M N + 1), ↑(∑ e ∈ range 25, …) * (↑(ga c p) * Complex.exp (↑c * (starRingEnd ℂ) p * (↑c * p) / ↑(β + c)))
    refine sum_congr rfl fun r hr => ?_
    --> r : ℕ;  hr : r ∈ range (min M N + 1)
    --> ⊢ … * (… * (↑M.factorial * ↑N.factorial * (dp (1 / ↑(β + c)) r * (dp (↑c * p / ↑(β + c)) (M - r) * dp (↑c * (starRingEnd ℂ) p / ↑(β + c)) (N - r))))) = ↑(∑ e ∈ range 25, (if 2 * (a + (M - r)) = e then … * dp (1 / (β + c)) r * dp (c / (β + c)) (M - r) * dp (c / (β + c)) (N - r) else 0) * ‖p‖ ^ e) * …
    rw [mem_range] at hr
    --> hr : r < min M N + 1
    rw [pick (by omega), pow_mul]
    --> ⊢ … = ↑(… * (‖p‖ ^ 2) ^ (a + (M - r))) * …
    have : ((‖p‖:ℂ)^2)^(a+(M-r)) = p^(a+(M-r))*conj p^(b+(N-r)) := by rw [← Complex.mul_conj', mul_pow]; congr 2; /-> ⊢ a + (M - r) = b + (N - r) -/ omega
    unfold dp; push_cast; rw [this]; generalize (β+c:ℂ) = B; /-> B : ℂ  ⊢ (long) -/ ring
def so (s : ℕ → ℕ → ℕ → ℝ) (β c : ℝ) (f : ℕ) : ℝ := ∑ a ∈ range 9, ∑ b ∈ range 9, ∑ e ∈ range 41,
  if valid a b e then s a b e*gmo β c a ((e+b-a)/2) ((e+a-b)/2) f else 0
lemma so_is {s : ℕ → ℕ → ℕ → ℝ} (hs : ∀ a < 9, ∀ b < 9, ∀ e < 41, valid a b e ∨ s a b e = 0) {β c : ℝ} (h : 0 < β+c) (p : ℂ) :
    Is volume (fun k : ℂ => (∑ a ∈ range 9, ∑ b ∈ range 9, ∑ e ∈ range 41, s a b e*(‖k‖^e*((p*conj (un k))^a*(conj p*un k)^b))).re*(ga β k*ga c (p-k))) (ev (so s β c) ‖p‖*ga (β*c/(β+c)) p) := by
  simp only [ev, so, pull]
  --> ⊢ Is volume … ((∑ x ∈ range 9, ∑ x_1 ∈ range 9, ∑ i ∈ range 41, ∑ e ∈ range 25, (if valid x x_1 i then s x x_1 i * gmo β c x ((i + x_1 - x) / 2) ((i + x - x_1) / 2) e else 0) * ‖p‖ ^ e) * ga (β * c / (β + c)) p)
  simp only [Complex.re_sum, sum_mul (range 9), sum_mul (range 41)]
  --> ⊢ Is volume (fun k => ∑ x ∈ range 9, ∑ x_1 ∈ range 9, ∑ i ∈ range 41, (↑(s x x_1 i) * (↑‖k‖ ^ i * ((p * (starRingEnd ℂ) (un k)) ^ x * ((starRingEnd ℂ) p * un k) ^ x_1))).re * (ga β k * ga c (p - k))) (∑ x ∈ range 9, ∑ x_1 ∈ range 9, ∑ i ∈ range 41, (∑ e ∈ range 25, …) * ga (β * c / (β + c)) p)
  refine Is.sum _ fun a ha => Is.sum _ fun b hb => Is.sum _ fun e he => ?_
  --> a : ℕ;  ha : a ∈ range 9;  b : ℕ;  hb : b ∈ range 9;  e : ℕ;  he : e ∈ range 41
  --> ⊢ Is volume (fun k => (↑(s a b e) * (↑‖k‖ ^ e * ((p * (starRingEnd ℂ) (un k)) ^ a * ((starRingEnd ℂ) p * un k) ^ b))).re * (ga β k * ga c (p - k))) ((∑ e_1 ∈ range 25, (if valid a b e then s a b e * gmo β c a ((e + b - a) / 2) ((e + a - b) / 2) e_1 else 0) * ‖p‖ ^ e_1) * ga (β * c / (β + c)) p)
  rw [mem_range] at ha hb he
  --> ha : a < 9;  hb : b < 9;  he : e < 41
  by_cases v : valid a b e
  swap; /-> v : ¬valid a b e -/ · simp only [if_neg v]; /-> ⊢ Is volume … ((∑ x ∈ range 25, 0 * ‖p‖ ^ x) * ga (β * c / (β + c)) p) -/ simp [(hs a ha b hb e he).resolve_left v, Is]
  --> v : valid a b e
  simp only [if_pos v]
  --> ⊢ Is volume … ((∑ x ∈ range 25, s a b e * gmo β c a ((e + b - a) / 2) ((e + a - b) / 2) x * ‖p‖ ^ x) * ga (β * c / (β + c)) p)
  have e1 : a+(e+b-a)/2 = b+(e+a-b)/2 := by omega
  have e2 : e = (e+b-a)/2+(e+a-b)/2 := by omega
  have t := (gmo_is h e1 (by omega) p).re.mul (s a b e)
  --> t : Is volume (fun x => s a b e * (p ^ a * (starRingEnd ℂ) p ^ b * (x ^ ((e + b - a) / 2) * (starRingEnd ℂ) x ^ ((e + a - b) / 2)) * ↑(ga β x * ga c (p - x))).re) (s a b e * (↑(ev (gmo β c a ((e + b - a) / 2) ((e + a - b) / 2)) ‖p‖ * ga (β * c / (β + c)) p)).re)
  generalize (e+b-a)/2 = M at *
  --> M : ℕ;  e1 : a + M = b + (e + a - b) / 2;  e2 : e = M + (e + a - b) / 2
  --> t : Is volume (fun x => s a b e * (p ^ a * (starRingEnd ℂ) p ^ b * (x ^ M * …) * ↑(ga β x * ga c (p - x))).re) (s a b e * (↑(ev (gmo β c a M ((e + a - b) / 2)) ‖p‖ * ga (β * c / (β + c)) p)).re)
  --> ⊢ Is volume … ((∑ x ∈ range 25, s a b e * gmo β c a M ((e + a - b) / 2) x * ‖p‖ ^ x) * ga (β * c / (β + c)) p)
  generalize (e+a-b)/2 = N at *
  --> N : ℕ;  e1 : a + M = b + N;  e2 : e = M + N
  --> t : Is volume (fun x => s a b e * (p ^ a * (starRingEnd ℂ) p ^ b * (x ^ M * (starRingEnd ℂ) x ^ N) * ↑(ga β x * ga c (p - x))).re) (s a b e * (↑(ev (gmo β c a M N) ‖p‖ * ga (β * c / (β + c)) p)).re)
  --> ⊢ Is volume … ((∑ x ∈ range 25, s a b e * gmo β c a M N x * ‖p‖ ^ x) * ga (β * c / (β + c)) p)
  suffices q : _ =ᵐ[volume] _ from ⟨t.1.congr q, by rw [← integral_congr_ae q, t.2, Complex.ofReal_re, ← mul_assoc, ev, mul_sum]; /-> q : (fun x => s a b e * (p ^ a * (starRingEnd ℂ) p ^ b * (x ^ M * (starRingEnd ℂ) x ^ N) * ↑(ga β x * ga c (p - x))).re) =ᵐ[volume] fun k => (↑(s a b e) * (↑‖k‖ ^ e * ((p * (starRingEnd ℂ) (un k)) ^ a * ((starRingEnd ℂ) p * un k) ^ b))).re * (ga β k * ga c (p - k))  ⊢ (∑ i ∈ range 25, s a b e * (gmo β c a M N i * ‖p‖ ^ i)) * ga (β * c / (β + c)) p = … * ga (β * c / (β + c)) p -/ simp only [mul_assoc]⟩
  --> ⊢ (fun x => s a b e * (p ^ a * (starRingEnd ℂ) p ^ b * (x ^ M * (starRingEnd ℂ) x ^ N) * ↑(ga β x * ga c (p - x))).re) =ᵐ[volume] fun k => …
  filter_upwards [Measure.ae_ne volume 0] with k hk
  --> k : ℂ;  hk : k ≠ 0
  --> ⊢ s a b e * (p ^ a * (starRingEnd ℂ) p ^ b * (k ^ M * (starRingEnd ℂ) k ^ N) * ↑(ga β k * ga c (p - k))).re = …
  rw [← Complex.re_ofReal_mul, ← Complex.re_mul_ofReal]; congr 1
  --> ⊢ ↑(s a b e) * … = ↑(s a b e) * … * ↑(ga β k * ga c (p - k))
  obtain ⟨w0, wc, ek⟩ := un_facts hk
  --> w0 : un k ≠ 0;  wc : (starRingEnd ℂ) (un k) = (un k)⁻¹;  ek : k = ↑‖k‖ * un k
  generalize ga β k*ga c (p-k) = G
  --> G : ℝ  ⊢ ↑(s a b e) * (… * ↑G) = … * ↑G
  conv_lhs => rw [ek]
  --> ⊢ ↑(s a b e) * (p ^ a * (starRingEnd ℂ) p ^ b * ((↑‖k‖ * un k) ^ M * (starRingEnd ℂ) (↑‖k‖ * un k) ^ N) * ↑G) = …
  subst e2
  --> he : M + N < 41;  v : valid a b (M + N)
  --> t : Is volume (fun x => s a b (M + N) * …) (s a b (M + N) * …)
  --> ⊢ ↑(s a b (M + N)) * … = ↑(s a b (M + N)) * (↑‖k‖ ^ (M + N) * …) * ↑G
  have : un k^M*(un k)⁻¹^N = un k^b*(un k)⁻¹^a := by
    simp only [inv_pow]; field_simp; simp only [← pow_add]; congr 1; /-> ⊢ M + a = N + b -/ omega
  simp only [map_mul, Complex.conj_ofReal, wc]
  --> ⊢ ↑(s a b (M + N)) * (p ^ a * (starRingEnd ℂ) p ^ b * ((↑‖k‖ * un k) ^ M * (↑‖k‖ * (un k)⁻¹) ^ N) * ↑G) = ↑(s a b (M + N)) * (↑‖k‖ ^ (M + N) * ((p * (un k)⁻¹) ^ a * ((starRingEnd ℂ) p * un k) ^ b)) * ↑G
  linear_combination s a b (M+N)*p^a*conj p^b*‖k‖^(M+N)*G*this
lemma Gm_le {I : ℕ} {w c : ℕ → ℝ} {s q : ℝ} {n : ℕ} (hp : Pos I w c) (h : Below (fun x => 1/(1+x)^4) (mix I w c) s q n) (p k : ℂ) :
    Gm (p-k)^2 ≤ ∑ i ∈ range I, w i*ga (c i) (p-k) + 8000/gr s q n/(1+‖p‖^2)^3*ga (-3/10) k := by
  have g0 : 0 < gr s q n := mul_pos h.1 (pow_pos (one_pos.trans h.2.1) n)
  rw [Gm, div_pow, one_pow, ← pow_mul]
  --> ⊢ 1 / (1 + ‖p - k‖ ^ 2) ^ (2 * 2) ≤ …
  rcases lt_or_ge (‖p-k‖^2) (gr s q n) with l | l
  --> l : ‖p - k‖ ^ 2 < gr s q n
  · exact le_add_of_le_of_nonneg (h.le inv4_cm hp.cm (sq_nonneg _) l) (by unfold ga; /-> ⊢ 0 ≤ 8000 / gr s q n / (1 + ‖p‖ ^ 2) ^ 3 * rexp (-(-3 / 10) * ‖k‖ ^ 2) -/ positivity)
  --> l : gr s q n ≤ ‖p - k‖ ^ 2
  refine le_add_of_nonneg_of_le (hp.nn _) ?_
  --> ⊢ 1 / (1 + ‖p - k‖ ^ 2) ^ (2 * 2) ≤ 8000 / gr s q n / (1 + ‖p‖ ^ 2) ^ 3 * ga (-3 / 10) k
  have : 1+‖p‖^2 ≤ 20*exp (‖k‖^2/10)*(1+‖p-k‖^2) := by
    grw [← add_one_le_exp, norm_le_norm_add_norm_sub' p k]; /-> ⊢ 1 + (‖k‖ + ‖p - k‖) ^ 2 ≤ 20 * (‖k‖ ^ 2 / 10 + 1) * (1 + ‖p - k‖ ^ 2) -/ nlinarith only [sq_nonneg (‖k‖-‖p-k‖), sq_nonneg (‖k‖*‖p-k‖)]
  rw [show ga (-3/10) k = exp (‖k‖^2/10)^3 by rw [← exp_nat_mul, ga]; congr 1; push_cast; /-> ⊢ -(-3 / 10) * ‖k‖ ^ 2 = 3 * (‖k‖ ^ 2 / 10) -/ ring]
  --> ⊢ 1 / (1 + ‖p - k‖ ^ 2) ^ (2 * 2) ≤ 8000 / gr s q n / (1 + ‖p‖ ^ 2) ^ 3 * rexp (‖k‖ ^ 2 / 10) ^ 3
  grw [this, show gr s q n ≤ 1+‖p-k‖^2 by linarith]
  --> ⊢ 1 / (1 + ‖p - k‖ ^ 2) ^ (2 * 2) ≤ 8000 / (1 + ‖p - k‖ ^ 2) / (20 * rexp (‖k‖ ^ 2 / 10) * (1 + ‖p - k‖ ^ 2)) ^ 3 * rexp (‖k‖ ^ 2 / 10) ^ 3
  apply le_of_eq; field_simp; /-> ⊢ (1 + ‖p - k‖ ^ 2) ^ 4 * 20 ^ 3 = (1 + ‖p - k‖ ^ 2) ^ (2 * 2) * 8000 -/ norm_num
namespace Lo
variable (D : Lo)
def s (j : ℕ) := sc fun m n => D.qc m n j
def inf (f : ℕ) : ℝ := ∑ j ∈ range D.J, so (D.s j) (D.b j-3/10) 0 f
lemma self_le (hQ : ∀ t, 0 ≤ t → PSD 26 (D.Q t)) (hs : ∀ j < D.J, ∀ a < 9, ∀ b < 9, ∀ e < 41, (valid a b e ∧ 3/10 < D.b j) ∨ D.s j a b e = 0)
    {I : ℕ} {w c : ℕ → ℝ} {s q : ℝ} {n : ℕ} (hp : Pos I w c) (h : Below (fun x => 1/(1+x)^4) (mix I w c) s q n) (p : ℂ) :
    ∫ k, (Kof D.J D.a D.q1 k (p-k) (p-k)).re ≤ Gm p^2*(∑ i ∈ range I, w i*(∑ j ∈ range D.J, ev (so (D.s j) (D.b j) (c i)) ‖p‖*ga (D.b j*c i/(D.b j+c i)) p)
      + 8000/gr s q n/(1+‖p‖^2)^3*ev D.inf ‖p‖) := by
  obtain ⟨F, hF⟩ : ∃ F : ℕ → ℂ → ℝ, ∀ j k, F j k = (∑ a ∈ range 9, ∑ b ∈ range 9, ∑ e ∈ range 41, D.s j a b e*(‖k‖^e*((p*conj (un k))^a*(conj p*un k)^b))).re := ⟨_, fun _ _ => rfl⟩
  have is (j) (hj : j ∈ range D.J) {β c : ℝ} (h : D.b j-3/10 ≤ β+c) : Is volume (fun k => F j k*(ga β k*ga c (p-k))) (ev (so (D.s j) β c) ‖p‖*ga (β*c/(β+c)) p) := by
    have hs := hs j (mem_range.1 hj)
    --> hs : ∀ a < 9, ∀ b < 9, ∀ e < 41, valid a b e ∧ 3 / 10 < D.b j ∨ D.s j a b e = 0
    simp only [hF]
    --> ⊢ Is volume (fun k => (∑ a ∈ range 9, ∑ b ∈ range 9, ∑ e ∈ range 41, ↑(D.s j a b e) * (↑‖k‖ ^ e * ((p * (starRingEnd ℂ) (un k)) ^ a * ((starRingEnd ℂ) p * un k) ^ b))).re * (ga β k * ga c (p - k))) …
    by_cases l : 3/10 < D.b j
    --> l : 3 / 10 < D.b j
    · exact so_is (fun a ha b hb e he => (hs a ha b hb e he).imp_left And.left) (by linarith) p
    --> l : ¬3 / 10 < D.b j
    · simp only [l, and_false, false_or, ← mem_range] at hs
      --> hs : ∀ a ∈ range 9, ∀ b ∈ range 9, ∀ e ∈ range 41, D.s j a b e = 0
      simp +contextual only [ev, so, hs]; /-> ⊢ Is volume (fun k => (∑ x ∈ range 9, ∑ x_1 ∈ range 9, ∑ x_2 ∈ range 41, ↑0 * (↑‖k‖ ^ x_2 * ((p * (starRingEnd ℂ) (un k)) ^ x * ((starRingEnd ℂ) p * un k) ^ x_1))).re * (ga β k * ga c (p - k))) ((∑ x ∈ range 25, (∑ x_1 ∈ range 9, ∑ x_2 ∈ range 9, ∑ x_3 ∈ range 41, if valid x_1 x_2 x_3 then 0 * gmo β c x_1 ((x_3 + x_2 - x_1) / 2) ((x_3 + x_1 - x_2) / 2) x else 0) * ‖p‖ ^ x) * ga (β * c / (β + c)) p) -/ simp [Is]
  have e (k) (hk : k ≠ 0) : (Kof D.J D.a D.q1 k (p-k) (p-k)).re = Gm p^2*Gm (p-k)^2*∑ j ∈ range D.J, F j k*ga (D.b j) k := by
    rw [Kof, Complex.re_sum, mul_sum]; refine sum_congr rfl fun j _ => ?_
    --> j : ℕ;  x✝ : j ∈ range D.J
    --> ⊢ (↑(om (D.a j) k) * form (fun m n => ev (D.q1 m n j) ‖k‖) (mrk k (p - k)) (mrk k (p - k))).re = Gm p ^ 2 * Gm (p - k) ^ 2 * (F j k * ga (D.b j) k)
    rw [hF, ← mul_assoc, ← Complex.re_ofReal_mul, Lo.s, ← self_exp _ hk, ← Complex.re_mul_ofReal]; congr 1
    --> ⊢ ↑(om (D.a j) k) * … = form (fun m n => ev (D.qc m n j) ‖k‖) (mrk k (p - k)) (mrk k (p - k)) * ↑(ga (D.b j) k)
    simp only [form, ev, Complex.ofReal_sum, sum_mul, mul_sum]
    --> ⊢ ∑ x ∈ range 25, ∑ x_1 ∈ range 25, ∑ i ∈ range 25, ↑(om (D.a j) k) * (↑(D.q1 x x_1 j i * ‖k‖ ^ i) * ((starRingEnd ℂ) (mrk k (p - k) x) * mrk k (p - k) x_1)) = ∑ x ∈ range 25, ∑ x_1 ∈ range 25, ∑ i ∈ range 25, ↑(D.qc x x_1 j i * ‖k‖ ^ i) * ((starRingEnd ℂ) (mrk k (p - k) x) * mrk k (p - k) x_1) * ↑(ga (D.b j) k)
    refine sum_congr rfl fun _ hm => sum_congr rfl fun _ hn => sum_congr rfl fun _ _ => ?_
    --> hm : x✝³ ∈ range 25;  hn : x✝² ∈ range 25;  x✝ : x✝¹ ∈ range 25
    --> ⊢ ↑(om (D.a j) k) * (↑(D.q1 x✝³ x✝² j x✝¹ * ‖k‖ ^ x✝¹) * ((starRingEnd ℂ) (mrk k (p - k) x✝³) * mrk k (p - k) x✝²)) = ↑(D.qc x✝³ x✝² j x✝¹ * ‖k‖ ^ x✝¹) * ((starRingEnd ℂ) (mrk k (p - k) x✝³) * mrk k (p - k) x✝²) * ↑(ga (D.b j) k)
    unfold om qc b q2; rw [if_pos (mem_range.1 hm), if_pos (mem_range.1 hn)]; push_cast; /-> ⊢ 1 / (4 * ↑π * ↑(D.a j)) * ↑(ga (1 / (4 * D.a j)) k) * (↑(D.q1 x✝³ x✝² j x✝¹) * ↑‖k‖ ^ x✝¹ * …) = ↑(D.q1 x✝³ x✝² j x✝¹) / (4 * ↑π * ↑(D.a j)) * ↑‖k‖ ^ x✝¹ * … * ↑(ga (1 / (4 * D.a j)) k) -/ ring
  have nn (k) : 0 ≤ (Kof D.J D.a D.q1 k (p-k) (p-k)).re := by 
    have := (hQ ‖k‖ (norm_nonneg k)).cx fun m => if m ∈ range 25 then mrk k (p-k) m else 0
    --> this : 0 ≤ (∑ A ∈ range 26, ∑ B ∈ range 26, ↑(D.Q ‖k‖ A B) * ((starRingEnd ℂ) (if A ∈ range 25 then mrk k (p - k) A else 0) * if B ∈ range 25 then mrk k (p - k) B else 0)).re
    rw [K_eq, form]
    --> ⊢ 0 ≤ (∑ m ∈ range 25, ∑ n ∈ range 25, ↑(D.Q ‖k‖ m n) * ((starRingEnd ℂ) (mrk k (p - k) m) * mrk k (p - k) n)).re
    simpa +contextual only [sum_range_succ _ 25, if_true, notMem_range_self, if_false, map_zero, zero_mul, mul_zero, add_zero, sum_const_zero] using this
  have t := ((Is.sum (range I) fun i hi => (Is.sum _ fun j hj => is j hj (β := D.b j) (c := c i) (by linarith [(hp i (mem_range.1 hi)).2])).mul (w i)).add
    ((Is.sum _ fun j hj => is j hj (add_zero _).ge).mul (8000/gr s q n/(1+‖p‖^2)^3))).mul (Gm p^2)
  refine (integral_mono_of_nonneg (.of_forall nn) t.1 ?_).trans_eq (t.2.trans ?_)
  --> ⊢ (fun x => (Kof D.J D.a D.q1 x (p - x) (p - x)).re) ≤ᵐ[volume] fun x => Gm p ^ 2 * (∑ i ∈ range I, w i * ∑ i_1 ∈ range D.J, F i_1 x * (ga (D.b i_1) x * ga (c i) (p - x)) + 8000 / gr s q n / (1 + ‖p‖ ^ 2) ^ 3 * ∑ i ∈ range D.J, F i x * (ga (D.b i - 3 / 10) x * ga 0 (p - x)))
  · filter_upwards [Measure.ae_ne volume 0] with k hk
    --> k : ℂ;  hk : k ≠ 0
    --> ⊢ (Kof D.J D.a D.q1 k (p - k) (p - k)).re ≤ Gm p ^ 2 * (∑ i ∈ range I, w i * ∑ i_1 ∈ range D.J, F i_1 k * (ga (D.b i_1) k * ga (c i) (p - k)) + 8000 / gr s q n / (1 + ‖p‖ ^ 2) ^ 3 * ∑ i ∈ range D.J, F i k * (ga (D.b i - 3 / 10) k * ga 0 (p - k)))
    have nn := nn k
    --> nn : 0 ≤ (Kof D.J D.a D.q1 k (p - k) (p - k)).re
    rw [e k hk] at nn ⊢
    --> nn : 0 ≤ Gm p ^ 2 * Gm (p - k) ^ 2 * ∑ j ∈ range D.J, F j k * ga (D.b j) k
    --> ⊢ Gm p ^ 2 * Gm (p - k) ^ 2 * ∑ j ∈ range D.J, F j k * ga (D.b j) k ≤ …
    rw [mul_nonneg_iff_of_pos_left (by unfold Gm; positivity)] at nn
    --> nn : 0 ≤ ∑ j ∈ range D.J, F j k * ga (D.b j) k
    grw [Gm_le hp h p k, mul_assoc, add_mul, sum_mul]
    --> ⊢ Gm p ^ 2 * (∑ i ∈ range I, w i * ga (c i) (p - k) * … + 8000 / gr s q n / (1 + ‖p‖ ^ 2) ^ 3 * ga (-3 / 10) k * ∑ j ∈ range D.J, F j k * ga (D.b j) k) ≤ …
    refine le_of_eq (congrArg _ (congrArg₂ _ (sum_congr rfl fun i _ => ?_) ?_)) <;> simp only [mul_sum] <;> refine sum_congr rfl fun j _ => ?_
    --> i : ℕ;  x✝¹ : i ∈ range I;  j : ℕ;  x✝ : j ∈ range D.J
    --> ⊢ w i * ga (c i) (p - k) * (F j k * ga (D.b j) k) = w i * (F j k * (ga (D.b j) k * ga (c i) (p - k)))
    · ring
    --> j : ℕ;  x✝ : j ∈ range D.J
    --> ⊢ … * (F j k * ga (D.b j) k) = 8000 / gr s q n / (1 + ‖p‖ ^ 2) ^ 3 * (F j k * (ga (D.b j - 3 / 10) k * ga 0 (p - k)))
    · rw [show ga (D.b j-3/10) k*ga 0 (p-k) = ga (D.b j) k*ga (-3/10) k by simp only [ga, ← exp_add]; congr 1; ring]; /-> ⊢ … = 8000 / gr s q n / (1 + ‖p‖ ^ 2) ^ 3 * (F j k * (ga (D.b j) k * ga (-3 / 10) k)) -/ ring
  --> ⊢ Gm p ^ 2 * (∑ i ∈ range I, w i * ∑ i_1 ∈ range D.J, ev (so (D.s i_1) (D.b i_1) (c i)) ‖p‖ * ga (D.b i_1 * c i / (D.b i_1 + c i)) p + 8000 / gr s q n / (1 + ‖p‖ ^ 2) ^ 3 * ∑ i ∈ range D.J, ev (so (D.s i) (D.b i - 3 / 10) 0) ‖p‖ * ga ((D.b i - 3 / 10) * 0 / (D.b i - 3 / 10 + 0)) p) = …
  · rw [show ev D.inf ‖p‖ = ∑ j ∈ range D.J, ev (so (D.s j) (D.b j-3/10) 0) ‖p‖ from pull ..]; /-> ⊢ … = Gm p ^ 2 * (… + 8000 / gr s q n / (1 + ‖p‖ ^ 2) ^ 3 * ∑ j ∈ range D.J, ev (so (D.s j) (D.b j - 3 / 10) 0) ‖p‖) -/ simp [ga]
end Lo
def pc (u v M : ℝ) (L : ℕ → ℝ) (e : ℕ) : ℝ := (∑ i ∈ range 6, if 2*i = e then u*(Nat.choose 5 i:ℝ)-v*(Nat.choose 4 i:ℝ) else 0) - ∑ A ∈ range 9, if 2*(A/3+A%3) = e then M*L A else 0
lemma pc_ev (u v M : ℝ) (L : ℕ → ℝ) (t : ℝ) : ev (pc u v M L) t = u*(1+t^2)^5-v*(1+t^2)^4-M*∑ A ∈ range 9, L A*t^(2*(A/3+A%3)) := by
  simp only [ev, pc, sub_mul (∑ _ ∈ _, _), sum_sub_distrib, pull]
  --> ⊢ ∑ i ∈ range 6, ∑ e ∈ range 25, (if 2 * i = e then u * ↑(Nat.choose 5 i) - v * ↑(Nat.choose 4 i) else 0) * t ^ e - ∑ i ∈ range 9, ∑ e ∈ range 25, (if 2 * (i / 3 + i % 3) = e then M * L i else 0) * t ^ e = …
  refine congrArg₂ _ ?_ ?_
  --> ⊢ ∑ i ∈ range 6, ∑ e ∈ range 25, (if 2 * i = e then u * ↑(Nat.choose 5 i) - v * ↑(Nat.choose 4 i) else 0) * t ^ e = u * (1 + t ^ 2) ^ 5 - v * (1 + t ^ 2) ^ 4
  · rw [sum_congr rfl fun i hi => pick (by rw [mem_range] at hi; omega) _ _]
    --> ⊢ ∑ i ∈ range 6, (u * ↑(Nat.choose 5 i) - v * ↑(Nat.choose 4 i)) * t ^ (2 * i) = …
    norm_num [sum_range_succ, Nat.choose]; /-> ⊢ u - v + (u * 5 - v * 4) * t ^ 2 + (u * 10 - v * 6) * t ^ 4 + (u * 10 - v * 4) * t ^ 6 + (u * 5 - v) * t ^ 8 + u * t ^ 10 = … -/ ring
  --> ⊢ ∑ i ∈ range 9, ∑ e ∈ range 25, (if 2 * (i / 3 + i % 3) = e then M * L i else 0) * t ^ e = M * ∑ A ∈ range 9, L A * t ^ (2 * (A / 3 + A % 3))
  · rw [sum_congr rfl fun i hi => pick (by rw [mem_range] at hi; omega) _ _]; /-> ⊢ ∑ i ∈ range 9, M * L i * t ^ (2 * (i / 3 + i % 3)) = M * ∑ A ∈ range 9, L A * t ^ (2 * (A / 3 + A % 3)) -/ simp only [mul_sum, mul_assoc]
lemma pc_big {u v M T t X : ℝ} {L : ℕ → ℝ} (hu : 0 ≤ u) (hM : 0 ≤ M) (hL : ∀ A < 9, 0 ≤ L A) (hT : 0 < T) (ht : T ≤ t)
    (h : 1+v+M*∑ A ∈ range 9, L A ≤ u*T^2) (hX : |X| ≤ 1) : 0 ≤ X+ev (pc u v M L) t := by
  have : ∑ A ∈ range 9, L A*t^(2*(A/3+A%3)) ≤ (∑ A ∈ range 9, L A)*(1+t^2)^4 := by
    rw [sum_mul]; refine sum_le_sum fun A hA => ?_
    --> A : ℕ;  hA : A ∈ range 9  ⊢ L A * t ^ (2 * (A / 3 + A % 3)) ≤ L A * (1 + t ^ 2) ^ 4
    rw [mem_range] at hA
    --> hA : A < 9
    refine mul_le_mul_of_nonneg_left (le_trans ?_ (pow_le_pow_right₀ (by nlinarith only) (show A/3+A%3 ≤ 4 by omega))) (hL A hA)
    --> ⊢ t ^ (2 * (A / 3 + A % 3)) ≤ (1 + t ^ 2) ^ (A / 3 + A % 3)
    rw [pow_mul]; gcongr; /-> ⊢ t ^ 2 ≤ 1 + t ^ 2 -/ linarith
  grw [pc_ev, this, ← (abs_le.1 hX).1]
  --> ⊢ 0 ≤ -1 + (u * (1 + t ^ 2) ^ 5 - v * (1 + t ^ 2) ^ 4 - M * ((∑ A ∈ range 9, L A) * (1 + t ^ 2) ^ 4))
  grw [ht] at h
  --> h : 1 + v + M * ∑ A ∈ range 9, L A ≤ u * t ^ 2
  have o : 1 ≤ (1+t^2)^4 := one_le_pow₀ (by nlinarith only)
  linear_combination (1+t^2)^4*(h+hu)+o
lemma uu_temp (a : ℕ) : (uu a).HasTemperateGrowth := by
  convert! ((Function.HasTemperateGrowth.id'.pow (a/3)).mul (Complex.conjCLE.hasTemperateGrowth.pow (a%3))).mul
    (Complex.ofRealCLM.hasTemperateGrowth.comp (Function.hasTemperateGrowth_one_add_norm_sq_rpow ℂ (-2))) using 1
  --> ⊢ uu a = (fun x => x) ^ (a / 3) * ⇑Complex.conjCLE ^ (a % 3) * ⇑Complex.ofRealCLM ∘ fun x => (1 + ‖x‖ ^ 2) ^ (-2)
  ext1 p; /-> p : ℂ  ⊢ uu a p = (… * …) p -/ simp [uu, Gm]
structure Grid where
  I : ℕ
  off : ℕ → ℕ → ℕ
  cnt : ℕ → ℕ → ℕ
  t : ℕ → ℝ
  S : ℕ → ℕ
  w : ℕ → ℕ → ℝ
def Grid.ck (G : Grid) (n J : ℕ) (b : ℕ → ℝ) (c : ℕ → ℕ → ℕ → ℕ → ℝ) : Ck := ⟨n, J, G.I, b, c, G.off, G.cnt, G.t, G.S, G.w⟩
namespace Lo
variable (D : Lo)
lemma Y_ok (G : Grid) {J : ℕ} (hJ : D.J = J+1) {ε : ℝ} (ok : (G.ck 81 D.J D.a D.yc).OK)
    (h : 0 < G.t G.I ∧ (∀ j < J, 20 ≤ (D.a (j+1)-D.a 0)*G.t G.I^2 ∨ ∀ m < 81, ∀ n < 81, ∀ e < 25, D.yc m n (j+1) e = 0) ∧ (∀ m < 81, ∀ n < 81, ∀ e < 25, D.yc m n 0 e = if m = n ∧ e = 0 then ε else 0) ∧
      ∑ m ∈ range 81, ∑ n ∈ range 81, tailB J (fun j => D.a (j+1)) (fun j => D.yc m n (j+1)) (D.a 0) (G.t G.I) 0 ≤ ε) (t : ℝ) (ht : 0 ≤ t) :
    PSD 81 fun A B => GP D.J D.a (D.yc A B) t := by
  rcases lt_or_ge t (G.t G.I) with k | k
  --> k : t < G.t G.I
  · exact Ck.psd _ ok ht k
  --> k : G.t G.I ≤ t
  · rw [hJ]; /-> ⊢ PSD 81 fun A B => GP (J + 1) D.a (D.yc A B) t -/ exact Y_tail h.1 h.2.1 h.2.2.1 h.2.2.2 k
lemma Q_ok (G : Grid) {J : ℕ} (hJ : D.J = J+1) {ε Z : ℝ} (ok : (G.ck 26 D.J D.b D.qc).OK)
    (h : 2 ≤ G.t G.I ∧ 1 ≤ Z ∧ (∀ j < J, 20 ≤ (D.b j-D.b J)*G.t G.I^2 ∨ ∀ m < 26, ∀ n < 26, ∀ e < 25, D.qc m n j e = 0) ∧ (∀ m < 26, ∀ n < 26, ∀ e < 25, D.q2 m n J e = ε*mg2 Z m n e) ∧
      ∑ m ∈ range 26, ∑ n ∈ range 26, tailB J D.b (D.qc m n) (D.b J) (G.t G.I) 16 ≤ ε/(4*π*D.a J)) (t : ℝ) (ht : 0 ≤ t) : PSD 26 (D.Q t) := by
  rcases lt_or_ge t (G.t G.I) with k | k
  --> k : t < G.t G.I
  · exact Ck.psd _ ok ht k
  --> k : G.t G.I ≤ t
  · unfold Q; rw [hJ]; /-> ⊢ PSD 26 fun m n => GP (J + 1) D.b (D.qc m n) t -/ exact Q_tail h.1 h.2.1 h.2.2.1 (fun m hm n hn e he => by rw [qc, h.2.2.2.1 m hm n hn e he]; ring) h.2.2.2.2 k
def pb (I : ℕ) (c : ℕ → ℝ) (j : ℕ) : ℝ := if j < I*D.J then D.b (j%D.J)*c (j/D.J)/(D.b (j%D.J)+c (j/D.J)) else 0
def pu (κ g : ℝ) : ℝ := κ^2 - 8000/g*∑ f ∈ range 25, |D.inf f|
def pM (κ : ℝ) : ℝ := 2*(rp/(D.a D.jg*κ^2))
def pcf (I : ℕ) (w c : ℕ → ℝ) (κ g m : ℝ) (j e : ℕ) : ℝ :=
  if j < I*D.J then -(w (j/D.J)*so (D.s (j%D.J)) (D.b (j%D.J)) (c (j/D.J)) e) else pc (D.pu κ g) (κ^2+2*m) (D.pM κ) D.L e
lemma claim (G : Grid) (hY : ∀ t, 0 ≤ t → PSD 81 fun A B => GP D.J D.a (D.yc A B) t) (hQ : ∀ t, 0 ≤ t → PSD 26 (D.Q t))
    {I : ℕ} {w c : ℕ → ℝ} {s q : ℝ} {n : ℕ} (κ m T U e b : ℝ) (hp : Pos I w c) (hB : Below (fun x => 1/(1+x)^4) (mix I w c) s q n)
    (ok : (G.ck 1 (I*D.J+1) (D.pb I c) fun _ _ => D.pcf I w c κ (gr s q n) m).OK)
    {s' q' : ℝ} {n' : ℕ} (hC : Below (mix D.J D.c fun j => D.a j*κ^2) (VD T) s' q' n')
    (h : 0 < κ ∧ 0 < T ∧ T ≤ 1000 ∧ D.jg < D.J ∧ (∀ A < 9, 0 ≤ D.L A) ∧ (∀ j < D.J, 0 < D.a j ∧ 0 ≤ D.c j ∧ D.c' j ≤ D.c j ∧ U ≤ D.a j*κ^2) ∧
      (0 < e ∧ e < gr s' q' n' ∧ exp (U*(0.99*e))*VD T (0.99*e) ≤ exp (U*e)*VD T e) ∧
      (∀ j < D.J, ∀ a < 9, ∀ b < 9, ∀ e < 41, (valid a b e ∧ 3/10 < D.b j) ∨ D.s j a b e = 0) ∧ (∀ f < 25, f ≤ 16 ∨ D.inf f = 0) ∧
      0 < G.t G.I ∧ (∀ j < I*D.J, 20 ≤ (D.pb I c j-0)*G.t G.I^2) ∧ tailB (I*D.J) (D.pb I c) (D.pcf I w c κ (gr s q n) m) 0 (G.t G.I) 0 ≤ 1 ∧
      0 ≤ D.pu κ (gr s q n) ∧ 0 ≤ D.pM κ ∧ 1+(κ^2+2*m)+D.pM κ*∑ A ∈ range 9, D.L A ≤ D.pu κ (gr s q n)*G.t G.I^2 ∧ b ≤ 0 ∧
      b < m + ∑ j ∈ range D.J, D.c' j*(rp/(D.a j*κ^2)) - cc*(rp/T+T/2) + cc*(rp/T)/2 - (∑ j ∈ range D.J, D.z j*(rp/(D.a j*κ^2)))/2) : Claim b := by
  obtain ⟨κ0, T0, TU, jg, hL, hj, hm, hs, hi, G0, G1, G2, u0, M0, G3, b0, hb⟩ := h
  --> κ0 : 0 < κ;  T0 : 0 < T;  TU : T ≤ 1000;  jg : D.jg < D.J;  hL : ∀ A < 9, 0 ≤ D.L A
  --> hj : ∀ j < D.J, 0 < D.a j ∧ 0 ≤ D.c j ∧ D.c' j ≤ D.c j ∧ U ≤ D.a j * κ ^ 2
  --> hm : 0 < e ∧ e < gr s' q' n' ∧ rexp (U * (0.99 * e)) * VD T (0.99 * e) ≤ rexp (U * e) * VD T e
  --> hs : ∀ j < D.J, ∀ a < 9, ∀ b < 9, ∀ e < 41, valid a b e ∧ 3 / 10 < D.b j ∨ D.s j a b e = 0
  --> hi : ∀ f < 25, f ≤ 16 ∨ D.inf f = 0;  G0 : 0 < G.t G.I
  --> G1 : ∀ j < I * D.J, 20 ≤ (D.pb I c j - 0) * G.t G.I ^ 2
  --> G2 : tailB (I * D.J) (D.pb I c) (D.pcf I w c κ (gr s q n) m) 0 (G.t G.I) 0 ≤ 1
  --> u0 : 0 ≤ D.pu κ (gr s q n);  M0 : 0 ≤ D.pM κ
  --> G3 : 1 + (κ ^ 2 + 2 * m) + D.pM κ * ∑ A ∈ range 9, D.L A ≤ D.pu κ (gr s q n) * G.t G.I ^ 2
  --> b0 : b ≤ 0
  --> hb : b < m + ∑ j ∈ range D.J, D.c' j * (rp / (D.a j * κ ^ 2)) - cc * (rp / T + T / 2) + cc * (rp / T) / 2 - (∑ j ∈ range D.J, D.z j * (rp / (D.a j * κ ^ 2))) / 2
  have pos (t : ℝ) (ht : 0 ≤ t) : 0 ≤ GP (I*D.J) (D.pb I c) (D.pcf I w c κ (gr s q n) m) t + ev (pc (D.pu κ (gr s q n)) (κ^2+2*m) (D.pM κ) D.L) t := by
    rcases lt_or_ge t (G.t G.I) with k | k
    --> k : t < G.t G.I
    · have := Ck.psd _ ok ht k 1
      simp only [Grid.ck, sum_range_one, Pi.one_apply, one_mul, mul_one] at this
      --> this : 0 ≤ GP (I * D.J + 1) (D.pb I c) (D.pcf I w c κ (gr s q n) m) t
      rw [GP, sum_range_succ] at this
      --> this : 0 ≤ ∑ x ∈ range (I * D.J), (∑ e ∈ range 25, D.pcf I w c κ (gr s q n) m x e * t ^ e) * rexp (-D.pb I c x * t ^ 2) + (∑ e ∈ range 25, D.pcf I w c κ (gr s q n) m (I * D.J) e * t ^ e) * rexp (-D.pb I c (I * D.J) * t ^ 2)
      exact this.trans_eq (congrArg₂ _ rfl (by simp [pb, pcf, ev]))
    --> k : G.t G.I ≤ t
    · exact pc_big u0 M0 hL G0 k G3 (by simpa using (GP_tail _ (by omega) G0 k fun j h => .inl (G1 j h)).trans G2)
  refine Cert.claim (S := fun p => κ^2*‖p‖^2-2*m-2*(rp/(D.a D.jg*κ^2)*∑ A ∈ range 9, D.L A*‖uu A p‖^2))
    ⟨D.y, lA, _, _, fun j h => (hj j (mem_range.1 h)).1, (hj _ jg).1, uu_temp, fun A h => hL A (mem_range.1 h), Kof_sym D.J D.a D.q1, Kof_sym D.J D.a D.cm,
      by unfold uu; fun_prop, D.hY hY, fun k h p q => by simpa only [ys, mul_assoc] using D.hK h p q, D.hP jg hQ, fun p => ?_⟩ κ0 (fun p => sub_add_cancel _ _) T0
    (mix_low (fun j h => ⟨(hj j h).2.1, mul_pos (hj j h).1 (pow_pos κ0 2)⟩) T0 hC TU (fun j h => (hj j h).2.2.2) hm) b0 (fun j h => (hj j h).2.2.1) hb
  --> p : ℂ
  --> ⊢ ∫ (k : ℂ), (Kof D.J D.a D.q1 k (p - k) (p - k)).re ≤ κ ^ 2 * ‖p‖ ^ 2 - 2 * m - 2 * (rp / (D.a D.jg * κ ^ 2) * ∑ A ∈ range 9, D.L A * ‖uu A p‖ ^ 2)
  refine (D.self_le hQ hs hp hB p).trans ?_
  --> ⊢ Gm p ^ 2 * (∑ i ∈ range I, w i * ∑ j ∈ range D.J, ev (so (D.s j) (D.b j) (c i)) ‖p‖ * ga (D.b j * c i / (D.b j + c i)) p + 8000 / gr s q n / (1 + ‖p‖ ^ 2) ^ 3 * ev D.inf ‖p‖) ≤ …
  have g0 : 0 < gr s q n := mul_pos hB.1 (pow_pos (one_pos.trans hB.2.1) n)
  have e1 : ∑ i ∈ range I, w i*(∑ j ∈ range D.J, ev (so (D.s j) (D.b j) (c i)) ‖p‖*ga (D.b j*c i/(D.b j+c i)) p) = -GP (I*D.J) (D.pb I c) (D.pcf I w c κ (gr s q n) m) ‖p‖ := by
    simp only [mul_sum]; rw [← sum_dm, GP, ← sum_neg_distrib]
    --> ⊢ ∑ A ∈ range (I * D.J), w (A / D.J) * (ev (so (D.s (A % D.J)) (D.b (A % D.J)) (c (A / D.J))) ‖p‖ * ga (D.b (A % D.J) * c (A / D.J) / (D.b (A % D.J) + c (A / D.J))) p) = ∑ x ∈ range (I * D.J), -((∑ e ∈ range 25, D.pcf I w c κ (gr s q n) m x e * ‖p‖ ^ e) * rexp (-D.pb I c x * ‖p‖ ^ 2))
    refine sum_congr rfl fun j h => ?_
    --> j : ℕ;  h : j ∈ range (I * D.J)
    --> ⊢ w (j / D.J) * (ev (so (D.s (j % D.J)) (D.b (j % D.J)) (c (j / D.J))) ‖p‖ * ga (D.b (j % D.J) * c (j / D.J) / (D.b (j % D.J) + c (j / D.J))) p) = -((∑ e ∈ range 25, D.pcf I w c κ (gr s q n) m j e * ‖p‖ ^ e) * rexp (-D.pb I c j * ‖p‖ ^ 2))
    simp [pb, pcf, mem_range.1 h, ev, ga, sum_mul, mul_sum, mul_assoc]
  have e2 : ev D.inf ‖p‖ ≤ (∑ f ∈ range 25, |D.inf f|)*(1+‖p‖^2)^8 := by
    rw [sum_mul]; refine sum_le_sum fun f hf => ?_
    --> f : ℕ;  hf : f ∈ range 25  ⊢ D.inf f * ‖p‖ ^ f ≤ |D.inf f| * (1 + ‖p‖ ^ 2) ^ 8
    rcases hi f (mem_range.1 hf) with h | h
    --> h : f ≤ 16
    · refine mul_le_mul (le_abs_self _) ?_ (by positivity) (abs_nonneg _)
      --> ⊢ ‖p‖ ^ f ≤ (1 + ‖p‖ ^ 2) ^ 8
      rw [← sq_sqrt (show 0 ≤ 1+‖p‖^2 by positivity), ← pow_mul]
      --> ⊢ ‖p‖ ^ f ≤ √(1 + ‖p‖ ^ 2) ^ (2 * 8)
      exact (pow_le_pow_left₀ (norm_nonneg _) (le_sqrt_of_sq_le (by simp)) _).trans (pow_le_pow_right₀ (by simp) h)
    --> h : D.inf f = 0
    · simp [h]
  have e3 : ∑ A ∈ range 9, D.L A*‖uu A p‖^2 = Gm p^2*∑ A ∈ range 9, D.L A*‖p‖^(2*(A/3+A%3)) := by
    rw [mul_sum]; refine sum_congr rfl fun _ _ => ?_
    --> x✝ : x✝¹ ∈ range 9
    --> ⊢ D.L x✝¹ * ‖uu x✝¹ p‖ ^ 2 = Gm p ^ 2 * (D.L x✝¹ * ‖p‖ ^ (2 * (x✝¹ / 3 + x✝¹ % 3)))
    simp [uu, mul_pow]; /-> ⊢ D.L x✝¹ * ((‖p‖ ^ (x✝¹ / 3)) ^ 2 * (‖p‖ ^ (x✝¹ % 3)) ^ 2 * Gm p ^ 2) = … -/ ring
  have := pos _ (norm_nonneg p)
  --> this : 0 ≤ GP (I * D.J) (D.pb I c) (D.pcf I w c κ (gr s q n) m) ‖p‖ + ev (pc (D.pu κ (gr s q n)) (κ ^ 2 + 2 * m) (D.pM κ) D.L) ‖p‖
  rw [← neg_le_iff_add_nonneg', pc_ev] at this
  --> this : -… ≤ D.pu κ (gr s q n) * (1 + ‖p‖ ^ 2) ^ 5 - (κ ^ 2 + 2 * m) * (1 + ‖p‖ ^ 2) ^ 4 - D.pM κ * ∑ A ∈ range 9, D.L A * ‖p‖ ^ (2 * (A / 3 + A % 3))
  grw [e1, e2, e3, this]
  --> ⊢ Gm p ^ 2 * (D.pu κ (gr s q n) * (1 + ‖p‖ ^ 2) ^ 5 - (κ ^ 2 + 2 * m) * (1 + ‖p‖ ^ 2) ^ 4 - D.pM κ * ∑ A ∈ range 9, D.L A * ‖p‖ ^ (2 * (A / 3 + A % 3)) + 8000 / gr s q n / (1 + ‖p‖ ^ 2) ^ 3 * ((∑ f ∈ range 25, |D.inf f|) * (1 + ‖p‖ ^ 2) ^ 8)) ≤ κ ^ 2 * ‖p‖ ^ 2 - 2 * m - 2 * (rp / (D.a D.jg * κ ^ 2) * (Gm p ^ 2 * ∑ A ∈ range 9, D.L A * ‖p‖ ^ (2 * (A / 3 + A % 3))))
  apply le_of_eq; unfold Gm pu pM
  --> ⊢ (1 / (1 + ‖p‖ ^ 2) ^ 2) ^ 2 * ((κ ^ 2 - 8000 / gr s q n * ∑ f ∈ range 25, |D.inf f|) * (1 + ‖p‖ ^ 2) ^ 5 - (κ ^ 2 + 2 * m) * (1 + ‖p‖ ^ 2) ^ 4 - 2 * (rp / (D.a D.jg * κ ^ 2)) * … + …) = κ ^ 2 * ‖p‖ ^ 2 - 2 * m - 2 * (rp / (D.a D.jg * κ ^ 2) * ((1 / (1 + ‖p‖ ^ 2) ^ 2) ^ 2 * …))
  generalize rp/(D.a D.jg*κ^2) = M
  --> M : ℝ  ⊢ (1 / (1 + ‖p‖ ^ 2) ^ 2) ^ 2 * (… - 2 * M * … + …) = κ ^ 2 * ‖p‖ ^ 2 - 2 * m - 2 * (M * …)
  field_simp; /-> ⊢ (1 + ‖p‖ ^ 2) ^ 4 * ((1 + ‖p‖ ^ 2) * (κ ^ 2 * gr s q n - 8000 * ∑ f ∈ range 25, |D.inf f|) - gr s q n * (κ ^ 2 + 2 * m)) - gr s q n * 2 * M * ∑ x ∈ range 9, D.L x * ‖p‖ ^ (2 * (x / 3 + x % 3)) + (1 + ‖p‖ ^ 2) ^ 5 * 8000 * ∑ f ∈ range 25, |D.inf f| = gr s q n * ((1 + ‖p‖ ^ 2) ^ 4 * (‖p‖ ^ 2 * κ ^ 2 - 2 * m) - 2 * M * ∑ x ∈ range 9, D.L x * ‖p‖ ^ (2 * (x / 3 + x % 3))) -/ ring
end Lo
end W
end
end

/-! ## Upper bound: from distinguishable particles to fermions -/
section
open MeasureTheory Finset Real Filter Topology
noncomputable section
namespace W
def Hyp (n N up : ℕ) (e : ℝ) : Prop := ∀ ψ, IsState N up ψ → e ≤ energy (coulomb n) ψ
abbrev Sm {ι : Type*} [Fintype ι] (f : (ι → Space) → ℝ) : Prop := ContDiff ℝ (⊤ : ℕ∞) f
section
variable {ι : Type*} [Fintype ι] [DecidableEq ι] {f : (ι → Space) → ℝ}
def bv (i : ι) (k : Fin 2) : ι → Space := Pi.single i (EuclideanSpace.single k 1)
lemma pd_has (h : Sm f) (i k x) : HasDerivAt (fun t : ℝ => f (x+t • bv i k)) (pd f i k x) 0 :=
  (h.differentiable (by simp) x).hasFDerivAt.hasLineDerivAt _
lemma pd_cont (h : Sm f) (i k) : Continuous (pd f i k) := (h.continuous_fderiv (by simp)).clm_apply continuous_const
lemma pd_zero {x} (h : x ∉ tsupport f) (i k) : pd f i k x = 0 := by simp [pd, fderiv_of_notMem_tsupport ℝ h]
end
def dens {N : ℕ} (n : ℕ) (e : ℝ) (f : (Fin N → Space) → ℝ) (x : Fin N → Space) : ℝ :=
  1/2*(∑ i, ∑ k, pd f i k x^2) + (coul n univ (fun i => zc (x i))-e)*f x^2
variable {n N up : ℕ} {e : ℝ}
lemma Hyp.anti (H : Hyp n N up e) {f : (Fin N → Space) → ℝ} (s : Sm f) (c : HasCompactSupport f)
    (a : ∀ i j : Fin N, i ≠ j → (i.val < up ↔ j.val < up) → ∀ x, f (x ∘ Equiv.swap i j) = -f x) (i : Integrable (dens n e f)) : 0 ≤ ∫ x, dens n e f x := by
  have i0 := Is.of (s.continuous.memLp_of_hasCompactSupport (μ := volume) c).integrable_sq
  --> i0 : Is volume (fun x => f x ^ 2) (∫ (x : Fin N → Space), f x ^ 2)
  have i1 := Is.of (Is.sum univ fun i _ => Is.sum univ fun k _ => Is.of ((pd_cont s i k).memLp_of_hasCompactSupport (μ := volume) (c.fderiv_apply ℝ _)).integrable_sq).1
  --> i1 : Is volume (fun x => ∑ i, ∑ i_1, pd f i i_1 x ^ 2) (∫ (x : Fin N → Space), ∑ i, ∑ i_1, pd f i i_1 x ^ 2)
  rcases (show 0 ≤ ∫ x, f x^2 by positivity).eq_or_lt with z | z
  --> z : 0 = ∫ (x : Fin N → Space), f x ^ 2
  · apply integral_nonneg_of_ae
    --> ⊢ 0 ≤ᵐ[volume] dens n e f
    filter_upwards [(integral_eq_zero_iff_of_nonneg (fun x => sq_nonneg _) i0.1).1 z.symm] with x (hx : f x^2 = 0)
    --> x : Fin N → Space;  hx : f x ^ 2 = 0  ⊢ 0 x ≤ dens n e f x
    rw [dens, hx, mul_zero, Pi.zero_apply]; /-> ⊢ 0 ≤ 1 / 2 * ∑ i, ∑ k, pd f i k x ^ 2 + 0 -/ positivity
  --> z : 0 < ∫ (x : Fin N → Space), f x ^ 2
  have i2 := ((((Is.of i).sub (i1.mul (1/2))).add (i0.mul e)).congr (g := fun x => coulomb n x*f x^2) (fun x => by rw [dens, coul_eq]; ring) rfl).2
  --> i2 : ∫ (x : Fin N → Space), (fun x => coulomb n x * f x ^ 2) x = ((∫ (x : Fin N → Space), dens n e f x) - 1 / 2 * ∫ (x : Fin N → Space), ∑ i, ∑ i_1, pd f i i_1 x ^ 2) + e * ∫ (x : Fin N → Space), f x ^ 2
  obtain ⟨w, hw⟩ : ∃ w : ℝ, w^2 = (∫ x, f x^2)⁻¹ := ⟨_, sq_sqrt (by positivity)⟩
  have s' : Sm fun x => w*f x := contDiff_const.mul s
  have := H (fun x => w*f x) ⟨s', c.mul_left, fun i j h k x => by simp [a i j h k], by simp only [mul_pow, integral_const_mul, hw, inv_mul_cancel₀ z.ne']⟩
  --> this : e ≤ energy (coulomb n) fun x => w * f x
  have d (i k x) := (pd_has s' i k x).unique ((pd_has s i k x).const_mul w)
  --> d : ∀ (i : Fin N) (k : Fin 2) (x : Fin N → Space), pd (fun x => w * f x) i k x = w * pd f i k x
  change e ≤ 1/2*(∫ x, ∑ i, ∑ k, pd (fun x => w*f x) i k x^2)+∫ x, coulomb n x*(w*f x)^2 at this
  simp only [d, mul_pow, ← mul_sum, mul_left_comm _ (w^2), integral_const_mul, i2] at this
  --> this : e ≤ w ^ 2 * (1 / 2 * ∫ (a : Fin N → Space), ∑ i, ∑ i_1, pd f i i_1 a ^ 2) + w ^ 2 * (((∫ (x : Fin N → Space), dens n e f x) - 1 / 2 * ∫ (x : Fin N → Space), ∑ i, ∑ i_1, pd f i i_1 x ^ 2) + e * ∫ (x : Fin N → Space), f x ^ 2)
  rw [← mul_add, hw, le_inv_mul_iff₀ z] at this; /-> this : (∫ (x : Fin N → Space), f x ^ 2) * e ≤ … + … -/ linarith
lemma Hyp.rigid (H : Hyp n N up e) {f : (Fin N → Space) → ℝ} (s : Sm f) (c : HasCompactSupport f)
    (r : ∀ p : Equiv.Perm (Fin N), (∀ i, (p i).val < up ↔ i.val < up) → ∀ x ∈ tsupport f, x ∘ p ∈ tsupport f → p = 1)
    (i : Integrable (dens n e f)) : 0 ≤ ∫ x, dens n e f x := by
  obtain ⟨G, hG⟩ : ∃ G : Finset (Equiv.Perm (Fin N)), ∀ p, p ∈ G ↔ ∀ i, (p i).val < up ↔ i.val < up := ⟨univ.filter fun p => ∀ i, (p i).val < up ↔ i.val < up, by simp⟩
  let A (x : Fin N → Space) := ∑ p ∈ G, (p.sign:ℝ)*f (x ∘ p)
  have sA : Sm A := ContDiff.sum fun p _ => contDiff_const.mul (s.comp (contDiff_pi.2 fun i => contDiff_apply ℝ Space (p i)))
  have sq' (x : Fin N → Space) (F : Equiv.Perm (Fin N) → ℝ) (h : ∀ p : Equiv.Perm (Fin N), x ∘ p ∉ tsupport f → F p = 0) : (∑ p ∈ G, (p.sign:ℝ)*F p)^2 = ∑ p ∈ G, F p^2 := by
    rw [sq, sum_mul]; refine sum_congr rfl fun p hp => ?_
    --> p : Equiv.Perm (Fin N);  hp : p ∈ G
    --> ⊢ ↑↑(Equiv.Perm.sign p) * F p * ∑ p ∈ G, ↑↑(Equiv.Perm.sign p) * F p = F p ^ 2
    by_cases k : x ∘ p ∈ tsupport f
    swap; /-> k : x ∘ ⇑p ∉ tsupport f -/ · simp [h p k]
    --> k : x ∘ ⇑p ∈ tsupport f
    rw [sum_eq_single_of_mem p hp]
    --> ⊢ ↑↑(Equiv.Perm.sign p) * F p * (↑↑(Equiv.Perm.sign p) * F p) = F p ^ 2
    · rcases Int.units_eq_one_or p.sign with h | h <;> simp [h, sq]
    --> ⊢ ∀ b ∈ G, b ≠ p → ↑↑(Equiv.Perm.sign b) * F b = 0
    intro q hq ne
    --> q : Equiv.Perm (Fin N);  hq : q ∈ G;  ne : q ≠ p  ⊢ ↑↑(Equiv.Perm.sign q) * F q = 0
    rw [h q fun l => ne (inv_mul_eq_one.1 (r (p⁻¹*q) (fun i => ?_) _ k (by simpa [Function.comp_def] using l))).symm, mul_zero]
    --> l : x ∘ ⇑q ∈ tsupport f;  i : Fin N  ⊢ ↑((p⁻¹ * q) i) < up ↔ ↑i < up
    rw [← (hG p).1 hp, ← (hG q).1 hq i]; /-> ⊢ ↑(p ((p⁻¹ * q) i)) < up ↔ ↑(q i) < up -/ simp
  have d (i k x) : pd A i k x = ∑ p ∈ G, (p.sign:ℝ)*pd f (p.symm i) k (x ∘ p) := by
    refine (pd_has sA i k x).unique (HasDerivAt.fun_sum fun p _ => .const_mul _ ?_)
    --> p : Equiv.Perm (Fin N);  x✝ : p ∈ G
    --> ⊢ HasDerivAt (fun t => f ((x + t • bv i k) ∘ ⇑p)) (pd f ((Equiv.symm p) i) k (x ∘ ⇑p)) 0
    convert! pd_has s (p.symm i) k (x ∘ p) using 3
    --> ⊢ (x + x✝ • bv i k) ∘ ⇑p = x ∘ ⇑p + x✝ • bv ((Equiv.symm p) i) k
    ext1 j; /-> j : Fin N  ⊢ ((x + x✝ • bv i k) ∘ ⇑p) j = (x ∘ ⇑p + x✝ • bv ((Equiv.symm p) i) k) j -/ simp [bv, Pi.single_apply, Equiv.eq_symm_apply]
  have I : Is volume (dens n e A) (#G*∫ x, dens n e f x) := by
    refine (Is.sum G fun p _ => (Is.of i).comp (T := fun x : Fin N → Space => x ∘ p) (volume_measurePreserving_piCongrLeft (fun _ => Space) p).symm).congr (fun x => ?_) (by simp)
    --> x : Fin N → Space  ⊢ ∑ i ∈ G, dens n e f (x ∘ ⇑i) = dens n e A x
    simp only [dens, d, fun i k => sq' x (fun p => pd f (p.symm i) k (x ∘ p)) fun p h => pd_zero h _ _]
    --> ⊢ ∑ i ∈ G, (1 / 2 * ∑ i_1, ∑ k, pd f i_1 k (x ∘ ⇑i) ^ 2 + ((coul n univ fun i_1 => zc ((x ∘ ⇑i) i_1)) - e) * f (x ∘ ⇑i) ^ 2) = 1 / 2 * ∑ x_1, ∑ x_2, ∑ p ∈ G, pd f ((Equiv.symm p) x_1) x_2 (x ∘ ⇑p) ^ 2 + ((coul n univ fun i => zc (x i)) - e) * A x ^ 2
    simp only [A, sq' x (fun p => f (x ∘ p)) fun p h => image_eq_zero_of_notMem_tsupport h, sum_comm (s := univ) (t := G), mul_sum G, ← sum_add_distrib]
    --> ⊢ … = ∑ x_1 ∈ G, (1 / 2 * ∑ x_2, ∑ x_3, pd f ((Equiv.symm x_1) x_2) x_3 (x ∘ ⇑x_1) ^ 2 + … * f (x ∘ ⇑x_1) ^ 2)
    refine sum_congr rfl fun p _ => ?_
    --> p : Equiv.Perm (Fin N);  x✝ : p ∈ G
    --> ⊢ 1 / 2 * ∑ i, ∑ k, pd f i k (x ∘ ⇑p) ^ 2 + ((coul n univ fun i => zc ((x ∘ ⇑p) i)) - e) * f (x ∘ ⇑p) ^ 2 = 1 / 2 * ∑ x_1, ∑ x_2, pd f ((Equiv.symm p) x_1) x_2 (x ∘ ⇑p) ^ 2 + … * f (x ∘ ⇑p) ^ 2
    rw [p.symm.sum_comp fun i => ∑ k, pd f i k (x ∘ p)^2]
    --> ⊢ … = 1 / 2 * ∑ i, ∑ k, pd f i k (x ∘ ⇑p) ^ 2 + …
    simp only [coul, Function.comp, Equiv.sum_comp p fun i => bg n (zc (x i)), fun z => Equiv.sum_comp p fun j => 1/‖z-zc (x j)‖, Equiv.sum_comp p fun i => ∑ j, 1/‖zc (x i)-zc (x j)‖]
  have := H.anti sA ?_ ?_ I.1
  --> this : 0 ≤ ∫ (x : Fin N → Space), dens n e A x
  · rwa [I.2, mul_nonneg_iff_of_pos_left (Nat.cast_pos.2 (card_pos.2 ⟨1, by simp [hG]⟩))] at this
  --> ⊢ HasCompactSupport A
  · convert! HasCompactSupport.finset_sum (s := G) fun p _ => (c.comp_homeomorph (Homeomorph.piCongrLeft (Y := fun _ => Space) p).symm).mul_left (f := fun _ => (p.sign:ℝ)) using 1
    --> ⊢ A = ∑ i ∈ G, (fun x => ↑↑(Equiv.Perm.sign i)) * f ∘ ⇑(Homeomorph.piCongrLeft i).symm
    ext x; rw [Finset.sum_apply]; /-> x : Fin N → Space  ⊢ A x = ∑ c ∈ G, ((fun x => ↑↑(Equiv.Perm.sign c)) * f ∘ ⇑(Homeomorph.piCongrLeft c).symm) x -/ rfl
  --> ⊢ ∀ (i j : Fin N), i ≠ j → (↑i < up ↔ ↑j < up) → ∀ (x : Fin N → Space), A (x ∘ ⇑(Equiv.swap i j)) = -A x
  intro i j ne h x
  --> i j : Fin N;  ne : i ≠ j;  h : ↑i < up ↔ ↑j < up;  x : Fin N → Space
  simp only [A, ← sum_neg_distrib]
  --> ⊢ ∑ p ∈ G, ↑↑(Equiv.Perm.sign p) * f ((x ∘ ⇑(Equiv.swap i j)) ∘ ⇑p) = ∑ x_1 ∈ G, -(↑↑(Equiv.Perm.sign x_1) * f (x ∘ ⇑x_1))
  have (k : Fin N) : (Equiv.swap i j k).val < up ↔ k.val < up := by grind
  exact sum_equiv (.mulLeft (Equiv.swap i j)) (by simp [hG, this]) (by simp [ne, Function.comp_assoc])
variable {ι Λ : Type*} [Fintype ι] [DecidableEq ι] [DecidableEq Λ]
lemma slice {m : Fin N → ι} (hm : Function.Injective m) {F : (ι → Space) → ℝ} (i : Integrable F)
    (h : ∀ y : ι → Space, Integrable (fun x => F (Function.extend m x y)) → 0 ≤ ∫ x, F (Function.extend m x y)) : 0 ≤ ∫ x, F x := by
  let q : Fin N ⊕ {i // i ∉ Set.range m} ≃ ι := ((Equiv.ofInjective m hm).sumCongr (.refl _)).trans (.sumCompl (· ∈ Set.range m))
  let T := (MeasurableEquiv.sumPiEquivProdPi fun _ => Space).symm.trans (MeasurableEquiv.piCongrLeft (fun _ => Space) q)
  have p : MeasurePreserving T := (volume_measurePreserving_piCongrLeft (fun _ => Space) q).comp (volume_measurePreserving_sumPiEquivProdPi_symm _)
  have t (z j) : T z (q j) = Sum.elim z.1 z.2 j := (MeasurableEquiv.piCongrLeft_apply_apply (β := fun _ => Space) q _ j).trans (by cases j <;> rfl)
  have I := (Is.of i).comp p
  --> I : Is volume (fun x => F (T x)) (∫ (x : ι → Space), F x)
  rw [← I.2, Measure.volume_eq_prod, integral_prod_symm _ I.1]
  --> ⊢ 0 ≤ ∫ (y : { i // i ∉ Set.range m } → Space) (x : Fin N → Space), F (T (x, y))
  apply integral_nonneg_of_ae
  --> ⊢ 0 ≤ᵐ[volume] fun x => ∫ (x_1 : Fin N → Space), F (T (x_1, x))
  filter_upwards [I.1.prod_left_ae] with y
  --> y : { i // i ∉ Set.range m } → Space
  --> ⊢ Integrable (fun x => F (T (x, y))) volume → 0 y ≤ ∫ (x : Fin N → Space), F (T (x, y))
  have (x : Fin N → Space) : Function.extend m x (T (0,y)) = T (x,y) := by
    ext1 i; obtain ⟨j | j, rfl⟩ := q.surjective i
    --> j : Fin N  ⊢ Function.extend m x (T (0, y)) (q (Sum.inl j)) = T (x, y) (q (Sum.inl j))
    · rw [t]; /-> ⊢ Function.extend m x (T (0, y)) (q (Sum.inl j)) = Sum.elim (x, y).1 (x, y).2 (Sum.inl j) -/ exact hm.extend_apply _ _ j
    --> j : { i // i ∉ Set.range m }
    --> ⊢ Function.extend m x (T (0, y)) (q (Sum.inr j)) = T (x, y) (q (Sum.inr j))
    · rw [Function.extend_apply' _ _ (q (.inr j)) j.2, t, t]; /-> ⊢ Sum.elim (0, y).1 (0, y).2 (Sum.inr j) = Sum.elim (x, y).1 (x, y).2 (Sum.inr j) -/ rfl
  simpa only [this, Pi.zero_apply] using h (T (0,y))
@[fun_prop] lemma coul_meas (S : Finset Λ) (m : Λ → ι) : Measurable fun x : ι → Space => coul n S fun i => zc (x (m i)) := by unfold coul; /-> ⊢ Measurable fun x => (∑ i ∈ S, ∑ j ∈ S, 1 / ‖(fun i => zc (x (m i))) i - (fun i => zc (x (m i))) j‖) / 2 - ∑ i ∈ S, bg n ((fun i => zc (x (m i))) i) + (cc * ∫ (t : ℝ) in Set.Ioi 0, Dm (be n) (be n) (t ^ 2)) / 2 -/ fun_prop
def Cs : ℝ := cc*(1/2+rp)
lemma Cs_pos : 0 < Cs := by have := cc_pos; have := rp_pos; unfold Cs; /-> this✝ : 0 < cc;  this : 0 < rp  ⊢ 0 < cc * (1 / 2 + rp) -/ positivity
lemma ae_stable (n : ℕ) {S : Finset Λ} {m : Λ → ι} (hm : Set.InjOn m S) : ∀ᵐ x : ι → Space, -Cs*#S ≤ coul n S fun i => zc (x (m i)) :=
  ae_inj.mono fun _ h => coul_stable n (h.comp_injOn hm)
def Geo (S : Finset Λ) (m : Λ → ι) (sp : Λ → Bool) (row : Λ → ℝ) (K : Λ → Set (ι → Space)) : Prop :=
  Set.InjOn m S ∧ (∀ i, IsClosed (K i) ∧ ∃ R, ∀ x ∈ K i, ‖x (m i)‖ ≤ R) ∧
  (∀ i ∈ S, ∀ j ∈ S, sp i = sp j → ∀ x ∈ K i, ∀ y ∈ K j, x (m i) = y (m j) → row i = row j) ∧
  ∀ i ∈ S, ∀ j ∈ S, i ≠ j → row i = row j → ∀ x ∈ K i ∩ K j, ∀ y ∈ K i ∩ K j, 0 < (x (m i) 0-x (m j) 0)*(y (m i) 0-y (m j) 0)
def cap (N up : ℕ) (s : Bool) : ℕ := if s then up else N-up
lemma enum {S : Finset Λ} {sp : Λ → Bool} (hu : up ≤ N) (hc : ∀ s, #{i ∈ S | sp i = s} = cap N up s) :
    ∃ l : Fin N ≃ S, ∀ i, sp (l i) = decide (i.val < up) := by
  have q (s : Bool) : {i : Fin N // decide (i.val < up) = s} ≃ {i : S // sp i = s} := by
    refine .trans (Fintype.equivOfCardEq ?_) (Equiv.subtypeSubtypeEquivSubtypeInter (· ∈ S) (sp · = s) |>.trans (Equiv.subtypeEquivRight fun i => (mem_filter (s := S) (p := (sp · = s)) (a := i)).symm)).symm
    --> ⊢ Fintype.card { i // decide (↑i < up) = s } = Fintype.card ↥({x ∈ S | sp x = s})
    rw [Fintype.card_coe, hc]
    --> ⊢ Fintype.card { i // decide (↑i < up) = s } = cap N up s
    cases s
    --> ⊢ Fintype.card { i // decide (↑i < up) = false } = cap N up false
    · simp only [decide_eq_false_iff_not]; rw [Fintype.card_subtype_compl, Fintype.card_fin_lt_of_le hu]; /-> ⊢ Fintype.card (Fin N) - up = cap N up false -/ simp [cap]
    --> ⊢ Fintype.card { i // decide (↑i < up) = true } = cap N up true
    · simp [cap, Fintype.card_fin_lt_of_le hu]
  exact ⟨.ofFiberEquiv q, Equiv.ofFiberEquiv_map q⟩
lemma Hyp.sliced (H : Hyp n N up e) (hu : up ≤ N) {S : Finset Λ} {m : Λ → ι} {sp row K} (G : Geo S m sp row K) (hc : ∀ s, #{i ∈ S | sp i = s} = cap N up s)
    {f : (ι → Space) → ℝ} (s : Sm f) (hK : ∀ i ∈ S, ∀ x, f x ≠ 0 → x ∈ K i) :
    0 ≤ ∫ x, (1/2*(∑ i ∈ S, ∑ k, pd f (m i) k x^2) + (coul n S (fun i => zc (x (m i)))-e)*f x^2) := by
  by_contra neg
  --> neg : ¬0 ≤ ∫ (x : ι → Space), 1 / 2 * ∑ i ∈ S, ∑ k, pd f (m i) k x ^ 2 + ((coul n S fun i => zc (x (m i))) - e) * f x ^ 2
  --> ⊢ False
  have I := Integrable.of_integral_ne_zero (not_le.1 neg).ne
  --> I : Integrable (fun a => 1 / 2 * ∑ i ∈ S, ∑ k, pd f (m i) k a ^ 2 + ((coul n S fun i => zc (a (m i))) - e) * f a ^ 2) volume
  obtain ⟨l, hl⟩ := enum hu hc
  --> l : Fin N ≃ ↥S;  hl : ∀ (i : Fin N), sp ↑(l i) = decide (↑i < up)
  have inj : Function.Injective fun i => m (l i) := G.1.injective.comp l.injective
  refine neg (slice inj I fun y => ?_)
  --> y : ι → Space  ⊢ (long)
  obtain ⟨T, hT⟩ : ∃ T : (Fin N → Space) → ι → Space, ∀ x, Function.extend (fun i => m (l i)) x y = T x := ⟨_, fun _ => rfl⟩
  have t1 (x i) : T x (m (l i)) = x i := by rw [← hT]; /-> ⊢ Function.extend (fun i => m ↑(l i)) x y (m ↑(l i)) = x i -/ exact inj.extend_apply x y i
  have t2 (x j) (h : ¬∃ i, m (l i) = j) : T x j = y j := by rw [← hT]; /-> ⊢ Function.extend (fun i => m ↑(l i)) x y j = y j -/ exact Function.extend_apply' _ _ _ h
  have sT : ContDiff ℝ (⊤ : ℕ∞) T := contDiff_pi.2 fun j => by
    --> j : ι  ⊢ ContDiff ℝ ↑⊤ fun x => T x j
    by_cases h : ∃ i, m (l i) = j
    --> h : ∃ i, m ↑(l i) = j
    · obtain ⟨i, rfl⟩ := h; simp only [t1]; /-> i : Fin N  ⊢ ContDiff ℝ ↑⊤ fun x => x i -/ fun_prop
    --> h : ¬∃ i, m ↑(l i) = j
    · simp only [t2 _ _ h]; /-> ⊢ ContDiff ℝ ↑⊤ fun x => y j -/ fun_prop
  have d (i k x) : pd (f ∘ T) i k x = pd f (m (l i)) k (T x) := by
    refine (pd_has (s.comp sT) i k x).unique ?_
    --> ⊢ HasDerivAt (fun t => (f ∘ T) (x + t • bv i k)) (pd f (m ↑(l i)) k (T x)) 0
    convert! pd_has s (m (l i)) k (T x) using 2
    --> ⊢ (f ∘ T) (x + x✝ • bv i k) = f (T x + x✝ • bv (m ↑(l i)) k)
    refine congrArg f (funext fun j => ?_)
    --> j : ι  ⊢ T (x + x✝ • bv i k) j = (T x + x✝ • bv (m ↑(l i)) k) j
    by_cases h : ∃ i, m (l i) = j
    --> h : ∃ i, m ↑(l i) = j
    · obtain ⟨j, rfl⟩ := h; /-> j : Fin N  ⊢ T (x + x✝ • bv i k) (m ↑(l j)) = (T x + x✝ • bv (m ↑(l i)) k) (m ↑(l j)) -/ simp [t1, bv, Pi.single_apply, inj.eq_iff]
    --> h : ¬∃ i, m ↑(l i) = j
    · simp [t2 _ _ h, bv, Ne.symm (not_exists.1 h i)]
  have sl (F : Λ → ℝ) : ∑ i ∈ S, F i = ∑ i, F (l i) := by rw [← sum_coe_sort, ← l.sum_comp]
  have k {x} (h : x ∈ tsupport (f ∘ T)) (i) : T x ∈ K (l i) :=
    closure_minimal (t := T ⁻¹' K (l i)) (fun x h => hK _ (l i).2 _ h) ((G.2.1 _).1.preimage sT.continuous) h
  have := H.rigid (s.comp sT) ?_ ?_
  --> this : Integrable (dens n e (f ∘ T)) volume → 0 ≤ ∫ (x : Fin N → Space), dens n e (f ∘ T) x  ⊢ (long)
  · unfold dens at this; /-> this : Integrable (fun x => 1 / 2 * ∑ i, ∑ k, pd (f ∘ T) i k x ^ 2 + ((coul n univ fun i => zc (x i)) - e) * (f ∘ T) x ^ 2) volume → 0 ≤ ∫ (x : Fin N → Space), 1 / 2 * ∑ i, ∑ k, pd (f ∘ T) i k x ^ 2 + ((coul n univ fun i => zc (x i)) - e) * (f ∘ T) x ^ 2  ⊢ (long) -/ simpa only [hT, coul, sl, t1, d, Function.comp_apply] using this
  --> ⊢ HasCompactSupport (f ∘ T)
  · choose R hR using fun i => (G.2.1 i).2
    --> R : Λ → ℝ;  hR : ∀ (i : Λ), ∀ x ∈ K i, ‖x (m i)‖ ≤ R i
    exact (isCompact_univ_pi fun i => isCompact_closedBall (0:Space) (R (l i))).of_isClosed_subset (isClosed_tsupport _) fun x h i _ => by simpa [t1] using hR _ _ (k h i)
  --> ⊢ ∀ (p : Equiv.Perm (Fin N)), (∀ (i : Fin N), ↑(p i) < up ↔ ↑i < up) → ∀ x ∈ tsupport (f ∘ T), x ∘ ⇑p ∈ tsupport (f ∘ T) → p = 1
  intro p hp x a b
  --> p : Equiv.Perm (Fin N);  hp : ∀ (i : Fin N), ↑(p i) < up ↔ ↑i < up;  x : Fin N → Space
  --> a : x ∈ tsupport (f ∘ T);  b : x ∘ ⇑p ∈ tsupport (f ∘ T)
  by_contra ne
  --> ne : ¬p = 1  ⊢ False
  obtain ⟨i, hi, mi⟩ := p.support.exists_min_image (fun i => x i 0) (by simpa [nonempty_iff_ne_empty])
  --> i : Fin N;  hi : i ∈ p.support;  mi : ∀ x' ∈ p.support, (x i).ofLp 0 ≤ (x x').ofLp 0
  obtain ⟨j, rfl⟩ := p.surjective i
  --> j : Fin N;  hi : p j ∈ p.support;  mi : ∀ x' ∈ p.support, (x (p j)).ofLp 0 ≤ (x x').ofLp 0
  have hj := Equiv.Perm.apply_mem_support.1 hi
  --> hj : j ∈ p.support
  have := G.2.2.2 _ (l (p j)).2 _ (l j).2 (by simpa using hj) (G.2.2.1 _ (l (p j)).2 _ (l j).2 (by simp [hl, hp]) _ (k a _) _ (k b _) (by simp [t1])) _ ⟨k a _, k a _⟩ _ ⟨k b _, k b _⟩
  --> this : 0 < ((T x (m ↑(l (p j)))).ofLp 0 - (T x (m ↑(l j))).ofLp 0) * ((T (x ∘ ⇑p) (m ↑(l (p j)))).ofLp 0 - (T (x ∘ ⇑p) (m ↑(l j))).ofLp 0)
  simp only [t1, Function.comp] at this
  --> this : 0 < ((x (p j)).ofLp 0 - (x j).ofLp 0) * ((x (p (p j))).ofLp 0 - (x (p j)).ofLp 0)
  nlinarith only [this, mi _ hj, mi _ (Equiv.Perm.apply_mem_support.2 hi)]
lemma Hyp.fill (H : Hyp n N up e) (hu : up ≤ N) (he : e ≤ 0) {A B : Finset Λ} (hB : B ⊆ A) {m : Λ → ι} {sp row K} (G : Geo A m sp row K)
    (kp : Λ → Prop) [DecidablePred kp] {f : (ι → Space) → ℝ} (s : Sm f) (hK : ∀ i ∈ A, kp i → ∀ x, f x ≠ 0 → x ∈ K i)
    (far : ∀ i ∈ A, ∀ j ∈ A, i ∉ B → ∀ x ∈ K i ∩ K j, 1/‖zc (x (m i))-zc (x (m j))‖ ≤ 1/(#A:ℝ)^2)
    {P : ℝ} (P0 : 0 ≤ P) (hP : P < 1 → ∀ s, #{i ∈ {i ∈ B | sp i = s} | kp i} ≤ cap N up s ∧ cap N up s ≤ #{i ∈ {i ∈ A | sp i = s} | kp i})
    (i0 : Integrable fun x => f x^2) (i1 : ∀ i ∈ A, ∀ k, Integrable fun x => pd f (m i) k x^2)
    (i2 : Integrable fun x => coul n (B.filter kp) (fun i => zc (x (m i)))*f x^2) :
    ∃ c, 0 ≤ c ∧ Is volume (fun x => 1/2*(∑ i ∈ A, ∑ k, pd f (m i) k x^2) + (coul n (B.filter kp) (fun i => zc (x (m i)))*f x^2+(1-e+Cs*#B*P)*f x^2)) c := by
  have I := Is.of (((Is.sum A fun i hi => Is.sum univ fun k _ => Is.of (i1 i hi k)).mul (1/2)).add ((Is.of i2).add ((Is.of i0).mul (1-e+Cs*#B*P)))).1
  --> I : Is volume (fun x => 1 / 2 * ∑ i ∈ A, ∑ i_1, pd f (m i) i_1 x ^ 2 + ((coul n (filter kp B) fun i => zc (x (m i))) * f x ^ 2 + (1 - e + Cs * ↑(#B) * P) * f x ^ 2)) (∫ (x : ι → Space), 1 / 2 * ∑ i ∈ A, ∑ i_1, pd f (m i) i_1 x ^ 2 + ((coul n (filter kp B) fun i => zc (x (m i))) * f x ^ 2 + (1 - e + Cs * ↑(#B) * P) * f x ^ 2) ∂volume)
  refine ⟨_, ?_, I⟩
  --> ⊢ 0 ≤ ∫ (x : ι → Space), 1 / 2 * ∑ i ∈ A, ∑ i_1, pd f (m i) i_1 x ^ 2 + … ∂volume
  have C0 := Cs_pos
  --> C0 : 0 < Cs
  rcases le_or_gt 1 P with h | h
  --> h : 1 ≤ P
  · apply integral_nonneg_of_ae
    --> ⊢ 0 ≤ᵐ[volume] fun x => …
    filter_upwards [ae_stable n (G.1.mono ((filter_subset kp B).trans hB))] with x hx
    --> x : ι → Space;  hx : -Cs * ↑(#(filter kp B)) ≤ coul n (filter kp B) fun i => zc (x (m i))
    --> ⊢ 0 x ≤ 1 / 2 * ∑ i ∈ A, ∑ i_1, pd f (m i) i_1 x ^ 2 + ((coul n (filter kp B) fun i => zc (x (m i))) * f x ^ 2 + (1 - e + Cs * ↑(#B) * P) * f x ^ 2)
    grw [neg_mul, card_filter_le] at hx
    --> hx : -(Cs * ↑(#B)) ≤ coul n (filter kp B) fun i => zc (x (m i))
    grw [← h, ← add_mul]
    --> ⊢ 0 x ≤ … + (… + (1 - e + Cs * ↑(#B) * 1)) * f x ^ 2
    exact add_nonneg (by positivity) (mul_nonneg (by linarith) (sq_nonneg _))
  --> h : P < 1
  choose U u1 u2 u3 using fun s => exists_subsuperset_card_eq (filter_subset_filter _ (filter_subset_filter _ hB)) (hP h s).1 (hP h s).2
  --> U : Bool → Finset Λ;  u1 : ∀ (s : Bool), {i ∈ {i ∈ B | sp i = s} | kp i} ⊆ U s
  --> u2 : ∀ (s : Bool), U s ⊆ {i ∈ {i ∈ A | sp i = s} | kp i};  u3 : ∀ (s : Bool), #(U s) = cap N up s
  simp only [subset_iff, mem_filter] at u1 u2
  --> u1 : ∀ (s : Bool) ⦃x : Λ⦄, (x ∈ B ∧ sp x = s) ∧ kp x → x ∈ U s
  --> u2 : ∀ (s : Bool) ⦃x : Λ⦄, x ∈ U s → (x ∈ A ∧ sp x = s) ∧ kp x
  obtain ⟨S, s1, s2, s3⟩ : ∃ S, B.filter kp = S ∩ B ∧ (∀ i ∈ S, i ∈ A ∧ kp i) ∧ ∀ s, {i ∈ S | sp i = s} = U s := by
    refine ⟨univ.biUnion U, ?_, ?_, fun s => ?_⟩
    --> ⊢ filter kp B = univ.biUnion U ∩ B
    · ext i; simp only [mem_filter, mem_inter, mem_biUnion]
      --> i : Λ  ⊢ i ∈ B ∧ kp i ↔ (∃ a ∈ univ, i ∈ U a) ∧ i ∈ B
      exact ⟨fun h => ⟨⟨_, mem_univ _, u1 _ ⟨⟨h.1, rfl⟩, h.2⟩⟩, h.1⟩, fun ⟨⟨s, _, h⟩, k⟩ => ⟨k, (u2 s h).2⟩⟩
    --> ⊢ ∀ i ∈ univ.biUnion U, i ∈ A ∧ kp i
    · intro i hi; obtain ⟨s, _, h⟩ := mem_biUnion.1 hi; /-> i : Λ;  hi : i ∈ univ.biUnion U;  s : Bool;  left✝ : s ∈ univ;  h : i ∈ U s -/ exact ⟨(u2 s h).1.1, (u2 s h).2⟩
    --> s : Bool  ⊢ {i ∈ univ.biUnion U | sp i = s} = U s
    · ext i; simp only [mem_filter, mem_biUnion]
      --> i : Λ  ⊢ (∃ a ∈ univ, i ∈ U a) ∧ sp i = s ↔ i ∈ U s
      exact ⟨fun ⟨⟨t, _, h⟩, k⟩ => by rwa [← k, (u2 t h).1.2], fun h => ⟨⟨s, mem_univ _, h⟩, (u2 s h).1.2⟩⟩
  have sA : S ⊆ A := fun i h => (s2 i h).1
  have := H.sliced hu (S := S) ⟨G.1.mono sA, G.2.1, fun i a j b => G.2.2.1 i (sA a) j (sA b), fun i a j b => G.2.2.2 i (sA a) j (sA b)⟩ (fun s => by rw [s3, u3]) s fun i h => hK i (sA h) (s2 i h).2
  --> this : 0 ≤ ∫ (x : ι → Space), 1 / 2 * ∑ i ∈ S, ∑ k, pd f (m i) k x ^ 2 + ((coul n S fun i => zc (x (m i))) - e) * f x ^ 2
  suffices le : _ ≤ _ by
    --> le : ?m.1198 ≤ ?m.1200
    refine this.trans (integral_mono (integrable_of_le_of_le (g₁ := fun x => (-Cs*#S-e)*f x^2) (Measurable.aestronglyMeasurable ?_) ?_ (.of_forall le) (i0.const_mul _) I.1) I.1 le)
    --> le : (fun x => 1 / 2 * ∑ i ∈ S, ∑ k, pd f (m i) k x ^ 2 + ((coul n S fun i => zc (x (m i))) - e) * f x ^ 2) ≤ fun x => 1 / 2 * ∑ i ∈ A, ∑ i_1, pd f (m i) i_1 x ^ 2 + ((coul n (filter kp B) fun i => zc (x (m i))) * f x ^ 2 + (1 - e + Cs * ↑(#B) * P) * f x ^ 2)
    --> ⊢ Measurable fun x => 1 / 2 * ∑ i ∈ S, ∑ k, pd f (m i) k x ^ 2 + ((coul n S fun i => zc (x (m i))) - e) * f x ^ 2
    · have := pd_cont s; have := s.continuous; have := coul_meas (n := n) S m; /-> this✝¹ : ∀ (i : ι) (k : Fin 2), Continuous (pd f i k);  this✝ : Continuous f;  this : Measurable fun x => coul n S fun i => zc (x (m i)) -/ fun_prop
    --> le : (fun x => 1 / 2 * ∑ i ∈ S, ∑ k, pd f (m i) k x ^ 2 + ((coul n S fun i => zc (x (m i))) - e) * f x ^ 2) ≤ fun x => 1 / 2 * ∑ i ∈ A, ∑ i_1, pd f (m i) i_1 x ^ 2 + ((coul n (filter kp B) fun i => zc (x (m i))) * f x ^ 2 + (1 - e + Cs * ↑(#B) * P) * f x ^ 2)
    --> ⊢ (fun x => (-Cs * ↑(#S) - e) * f x ^ 2) ≤ᵐ[volume] fun x => 1 / 2 * ∑ i ∈ S, ∑ k, pd f (m i) k x ^ 2 + ((coul n S fun i => zc (x (m i))) - e) * f x ^ 2
    · filter_upwards [ae_stable n (G.1.mono sA)] with x hx
      --> x : ι → Space;  hx : -Cs * ↑(#S) ≤ coul n S fun i => zc (x (m i))  ⊢ (-Cs * ↑(#S) - e) * f x ^ 2 ≤ …
      grw [hx]; /-> ⊢ … ≤ 1 / 2 * ∑ i ∈ S, ∑ k, pd f (m i) k x ^ 2 + ((coul n S fun i => zc (x (m i))) - e) * f x ^ 2 -/ exact le_add_of_nonneg_left (by positivity)
  --> ⊢ (fun x => 1 / 2 * ∑ i ∈ S, ∑ k, pd f (m i) k x ^ 2 + ((coul n S fun i => zc (x (m i))) - e) * f x ^ 2) ≤ fun x => …
  refine fun x => add_le_add (by gcongr) ?_
  --> x : ι → Space  ⊢ … ≤ … + (1 - e + Cs * ↑(#B) * P) * f x ^ 2
  by_cases z : f x = 0; /-> z : f x = 0 -/ · simp [z]
  --> z : ¬f x = 0
  grw [← add_mul, ← P0]; refine mul_le_mul_of_nonneg_right ?_ (sq_nonneg _)
  --> ⊢ (coul n S fun i => zc (x (m i))) - e ≤ (coul n (filter kp B) fun i => zc (x (m i))) + (1 - e + Cs * ↑(#B) * 0)
  have b : ∑ i ∈ S ∩ B, bg n (zc (x (m i))) ≤ ∑ i ∈ S, bg n (zc (x (m i))) :=
    sum_le_sum_of_subset_of_nonneg inter_subset_left fun _ _ _ => mul_nonneg cc_pos.le (integral_nonneg fun _ => Bg_nn ..)
  have a : ∑ i ∈ S, ∑ j ∈ S, 1/‖zc (x (m i))-zc (x (m j))‖ ≤ ∑ i ∈ S, ∑ j ∈ S, ((if i ∈ B then if j ∈ B then 1/‖zc (x (m i))-zc (x (m j))‖ else 0 else 0)+1/(#A:ℝ)^2) := by
    refine sum_le_sum fun i hi => sum_le_sum fun j hj => ?_
    --> i : Λ;  hi : i ∈ S;  j : Λ;  hj : j ∈ S  ⊢ 1 / ‖zc (x (m i)) - zc (x (m j))‖ ≤ … + 1 / ↑(#A) ^ 2
    have k {i} (h : i ∈ S) := hK i (sA h) (s2 i h).2 x z
    --> k : ∀ {i : Λ}, i ∈ S → x ∈ K i
    split_ifs with a b
    --> a : i ∈ B;  b : j ∈ B
    --> ⊢ 1 / ‖zc (x (m i)) - zc (x (m j))‖ ≤ 1 / ‖zc (x (m i)) - zc (x (m j))‖ + 1 / ↑(#A) ^ 2
    · exact le_add_of_nonneg_right (by positivity)
    --> a : i ∈ B;  b : j ∉ B  ⊢ 1 / ‖zc (x (m i)) - zc (x (m j))‖ ≤ 0 + 1 / ↑(#A) ^ 2
    · rw [zero_add, norm_sub_rev]; /-> ⊢ 1 / ‖zc (x (m j)) - zc (x (m i))‖ ≤ 1 / ↑(#A) ^ 2 -/ exact far j (sA hj) i (sA hi) b x ⟨k hj, k hi⟩
    --> a : i ∉ B  ⊢ 1 / ‖zc (x (m i)) - zc (x (m j))‖ ≤ 0 + 1 / ↑(#A) ^ 2
    · rw [zero_add]; /-> ⊢ 1 / ‖zc (x (m i)) - zc (x (m j))‖ ≤ 1 / ↑(#A) ^ 2 -/ exact far i (sA hi) j (sA hj) a x ⟨k hi, k hj⟩
  simp only [sum_add_distrib, sum_ite_irrel, sum_const, nsmul_eq_mul, mul_zero, sum_ite_mem] at a
  --> a : … ≤ ∑ i ∈ S ∩ B, ∑ i_1 ∈ S ∩ B, 1 / ‖zc (x (m i)) - zc (x (m i_1))‖ + ↑(#S) * (↑(#S) * (1 / ↑(#A) ^ 2))
  have c : #S*(#S*(1/(#A:ℝ)^2)) ≤ 1 := by grw [← mul_assoc, ← sq, card_le_card sA, mul_one_div, div_self_le_one]
  rw [s1, coul, coul]; /-> ⊢ (∑ i ∈ S, ∑ j ∈ S, 1 / ‖zc (x (m i)) - zc (x (m j))‖) / 2 - ∑ i ∈ S, bg n (zc (x (m i))) + (cc * ∫ (t : ℝ) in Set.Ioi 0, Dm (be n) (be n) (t ^ 2)) / 2 - e ≤ (∑ i ∈ S ∩ B, ∑ j ∈ S ∩ B, 1 / ‖zc (x (m i)) - zc (x (m j))‖) / 2 - ∑ i ∈ S ∩ B, bg n (zc (x (m i))) + (cc * ∫ (t : ℝ) in Set.Ioi 0, Dm (be n) (be n) (t ^ 2)) / 2 + (1 - e + Cs * ↑(#B) * 0) -/ linarith only [a, b, c]
section
variable {C : Type*} [Fintype C] [DecidableEq C]
def tr (s : Bool) (x : ℝ) : ℝ := if s then cos x else sin x
def tr' (s : Bool) (x : ℝ) : ℝ := if s then -sin x else cos x
def chi (θ : C → ℝ) (σ : C → Bool) : ℝ := ∏ c, tr (σ c) (θ c)
def chi' (θ : C → ℝ) (d : Option C) (σ : C → Bool) : ℝ := ∏ c, if d = some c then tr' (σ c) (θ c) else tr (σ c) (θ c)
lemma chi_orth (θ : C → ℝ) (v : Option C → ℝ) : ∑ σ, (∑ d, v d*chi' θ d σ)^2 = ∑ d, v d^2 := by
  have (a b : Option C) : ∑ σ, chi' θ a σ*chi' θ b σ = if a = b then 1 else 0 := by
    simp only [chi', ← prod_mul_distrib]
    --> ⊢ (∑ σ, ∏ x, (if a = some x then tr' (σ x) (θ x) else tr (σ x) (θ x)) * if b = some x then tr' (σ x) (θ x) else tr (σ x) (θ x)) = if a = b then 1 else 0
    rw [← Fintype.prod_sum fun c s => (if a = some c then tr' s (θ c) else tr s (θ c))*(if b = some c then tr' s (θ c) else tr s (θ c))]
    --> ⊢ (∏ i, ∑ j, (if a = some i then tr' j (θ i) else tr j (θ i)) * if b = some i then tr' j (θ i) else tr j (θ i)) = if a = b then 1 else 0
    trans ∏ c, if (a = some c ↔ b = some c) then 1 else 0
    --> ⊢ … = ∏ c, if a = some c ↔ b = some c then 1 else 0
    · refine prod_congr rfl fun c _ => ?_
      --> c : C;  x✝ : c ∈ univ
      --> ⊢ (∑ j, (if a = some c then tr' j (θ c) else tr j (θ c)) * if b = some c then tr' j (θ c) else tr j (θ c)) = …
      by_cases h : a = some c <;> by_cases k : b = some c <;> simp [h, k, tr, tr', ← sq] <;> ring
    --> ⊢ (∏ c, if a = some c ↔ b = some c then 1 else 0) = if a = b then 1 else 0
    · simp only [Fintype.prod_boole, ← Option.ext_iff]
  simp only [sq, sum_mul_sum, mul_mul_mul_comm (v _)]
  --> ⊢ ∑ x, ∑ x_1, ∑ x_2, v x_1 * v x_2 * (chi' θ x_1 x * chi' θ x_2 x) = ∑ x, v x * v x
  rw [sum_comm]; refine sum_congr rfl fun a _ => ?_
  --> a : Option C;  x✝ : a ∈ univ  ⊢ ∑ x, ∑ x_1, v a * v x_1 * (chi' θ a x * chi' θ x_1 x) = v a * v a
  rw [sum_comm]; simp only [← mul_sum, this]; /-> ⊢ (∑ x, v a * v x * if a = x then 1 else 0) = v a * v a -/ simp
lemma chi_avg (θ : C → ℝ) (p : C → Prop) [DecidablePred p] : ∑ σ, chi θ σ^2*(if ∀ c, p c → σ c then 1 else 0) = ∏ c, if p c then cos (θ c)^2 else 1 := by
  trans ∑ σ : C → Bool, ∏ c, tr (σ c) (θ c)^2*(if p c → σ c then 1 else 0)
  --> ⊢ … = ∑ σ, ∏ c, tr (σ c) (θ c) ^ 2 * if p c → σ c = true then 1 else 0
  · simp only [prod_mul_distrib, Fintype.prod_boole, chi, prod_pow]
  --> ⊢ (∑ σ, ∏ c, tr (σ c) (θ c) ^ 2 * if p c → σ c = true then 1 else 0) = ∏ c, if p c then cos (θ c) ^ 2 else 1
  rw [← Fintype.prod_sum fun c s => tr s (θ c)^2*(if p c → s then 1 else 0)]
  --> ⊢ (∏ i, ∑ j, tr j (θ i) ^ 2 * if p i → j = true then 1 else 0) = ∏ c, if p c then cos (θ c) ^ 2 else 1
  refine prod_congr rfl fun c _ => ?_
  --> c : C;  x✝ : c ∈ univ
  --> ⊢ (∑ j, tr j (θ c) ^ 2 * if p c → j = true then 1 else 0) = if p c then cos (θ c) ^ 2 else 1
  by_cases h : p c <;> simp [h, tr]
lemma chi_one (θ : C → ℝ) : ∑ σ, chi θ σ^2 = 1 := by simpa using chi_avg θ fun _ => False
lemma chi_sm {θ : C → (ι → Space) → ℝ} (h : ∀ c, Sm (θ c)) (σ) : Sm fun x => chi (θ · x) σ :=
  contDiff_prod fun c _ => by cases σ c; /-> ⊢ ContDiff ℝ ↑⊤ fun x => tr false ((fun x_1 => θ x_1 x) c) -/ exacts [(h c).sin, (h c).cos]
lemma ims {θ : C → (ι → Space) → ℝ} (h : ∀ c, Sm (θ c)) {f : (ι → Space) → ℝ} (s : Sm f) (i k x) :
    ∑ σ, pd (fun x => chi (θ · x) σ*f x) i k x^2 = pd f i k x^2+(∑ c, pd (θ c) i k x^2)*f x^2 := by
  refine .trans (sum_congr rfl fun σ _ => congrArg (·^2) ?_) ((chi_orth (θ · x) fun d => d.elim (pd f i k x) fun c => pd (θ c) i k x*f x).trans (by simp [mul_pow, sum_mul]))
  --> σ : C → Bool;  x✝ : σ ∈ univ
  --> ⊢ … = ∑ d, (d.elim (pd f i k x) fun c => pd (θ c) i k x * f x) * chi' (fun x_1 => θ x_1 x) d σ
  have t (s : Bool) (x : ℝ) : HasDerivAt (tr s) (tr' s x) x := by cases s; /-> s : Sm f  ⊢ HasDerivAt (tr false) (tr' false x) x -/ exacts [hasDerivAt_sin x, hasDerivAt_cos x]
  refine ((pd_has ((chi_sm h σ).mul s) i k x).unique ((HasDerivAt.fun_finsetProd (u := univ) fun c _ => (t (σ c) _).comp 0 (pd_has (h c) i k x)).fun_mul (pd_has s i k x))).trans ?_
  --> ⊢ (∑ i_1, (∏ j ∈ univ.erase i_1, (tr (σ j) ∘ fun t => θ j (x + t • bv i k)) 0) • (tr' (σ i_1) (θ i_1 (x + 0 • bv i k)) * pd (θ i_1) i k x)) * f (x + 0 • bv i k) + (∏ i_1, (tr (σ i_1) ∘ fun t => θ i_1 (x + t • bv i k)) 0) * pd f i k x = …
  simp only [Function.comp, zero_smul, add_zero, Fintype.sum_option, Option.elim]
  --> ⊢ (∑ x_1, (∏ x_2 ∈ univ.erase x_1, tr (σ x_2) (θ x_2 x)) • (tr' (σ x_1) (θ x_1 x) * pd (θ x_1) i k x)) * f x + (∏ x_1, tr (σ x_1) (θ x_1 x)) * pd f i k x = pd f i k x * chi' (fun x_1 => θ x_1 x) none σ + ∑ x_1, pd (θ x_1) i k x * f x * chi' (fun x_2 => θ x_2 x) (some x_1) σ
  rw [add_comm, sum_mul]; refine congrArg₂ _ (by simp [chi', mul_comm]) (sum_congr rfl fun c hc => ?_)
  --> c : C;  hc : c ∈ univ
  --> ⊢ (∏ x_1 ∈ univ.erase c, tr (σ x_1) (θ x_1 x)) • (tr' (σ c) (θ c x) * pd (θ c) i k x) * f x = pd (θ c) i k x * f x * chi' (fun x_1 => θ x_1 x) (some c) σ
  symm
  --> ⊢ … = (∏ x_1 ∈ univ.erase c, tr (σ x_1) (θ x_1 x)) • (tr' (σ c) (θ c x) * pd (θ c) i k x) * f x
  rw [chi', ← mul_prod_erase _ _ hc, if_pos rfl, prod_congr rfl fun d hd => if_neg (by simpa using (ne_of_mem_erase hd).symm), smul_eq_mul]; /-> ⊢ pd (θ c) i k x * f x * (tr' (σ c) (θ c x) * ∏ x_1 ∈ univ.erase c, tr (σ x_1) (θ x_1 x)) = … * … * f x -/ ring
end
def coulW (n : ℕ) (S : Finset Λ) (g : Λ → ℝ) (x : Λ → ℂ) : ℝ :=
  1/2*(∑ i ∈ S, ∑ j ∈ S.erase i, 1/‖x i-x j‖*(g i*g j)) - ∑ i ∈ S, bg n (x i)*g i + (cc*∫ t in .Ioi (0:ℝ), Dm (be n) (be n) (t^2))/2
def fl (q : ℝ) (sp : Λ → Bool) (S : Finset Λ) (g : Λ → ℝ) : ℝ := ∑ s, (∑ i ∈ S with sp i = s, (g i-q))^2
lemma intb_term {α κ : Type*} [MeasurableSpace α] {μ : Measure α} {s : Finset κ} {f : κ → α → ℝ} (h : Integrable (fun x => ∑ i ∈ s, f i x) μ)
    (h0 : ∀ᵐ x ∂μ, ∀ i, 0 ≤ f i x) {i} (hi : i ∈ s) (m : Measurable (f i)) : Integrable (f i) μ :=
  h.mono' m.aestronglyMeasurable (h0.mono fun x h => by rw [norm_of_nonneg (h i)]; /-> ⊢ f i x ≤ ∑ i ∈ s, f i x -/ exact single_le_sum (fun i _ => h i) hi)
lemma avg_calc {κ : Type*} [Fintype κ] {w : κ → ℝ} {kp : κ → Λ → Prop} [∀ σ, DecidablePred (kp σ)] {g : Λ → ℝ} {S : Finset Λ} (h0 : ∑ σ, w σ = 1)
    (h : ∀ i ∈ S, ∀ j ∈ S, ∑ σ, w σ*((if kp σ i then 1 else 0)*(if kp σ j then 1 else 0)) = if i = j then g i else g i*g j) (q : ℝ) (sp : Λ → Bool) :
    (∀ n x, ∑ σ, w σ*coul n (S.filter (kp σ)) x = coulW n S g x) ∧ ∑ σ, w σ*fl q sp S (fun i => if kp σ i then 1 else 0) ≤ fl q sp S g+#S := by
  have h1 (i) (hi : i ∈ S) : ∑ σ, w σ*(if kp σ i then 1 else 0) = g i := by simpa +contextual using h i hi i hi
  constructor
  --> ⊢ ∀ (n : ℕ) (x : Λ → ℂ), ∑ σ, w σ * coul n (filter (kp σ) S) x = coulW n S g x
  · intro n x
    --> n : ℕ;  x : Λ → ℂ
    have (σ : κ) : coul n (S.filter (kp σ)) x = coulW n S (fun i => if kp σ i then 1 else 0) x := by
      rw [coulW, sum_congr rfl fun i _ => sum_erase S (by simp)]
      --> ⊢ coul n (filter (kp σ) S) x = (1 / 2 * ∑ i ∈ S, ∑ x_1 ∈ S, 1 / ‖x i - x x_1‖ * ((if kp σ i then 1 else 0) * if kp σ x_1 then 1 else 0) - ∑ i ∈ S, bg n (x i) * if kp σ i then 1 else 0) + (cc * ∫ (t : ℝ) in Set.Ioi 0, Dm (be n) (be n) (t ^ 2)) / 2
      simp only [coul, sum_filter]
      --> ⊢ ((∑ a ∈ S, if kp σ a then ∑ a_1 ∈ S, if kp σ a_1 then 1 / ‖x a - x a_1‖ else 0 else 0) / 2 - ∑ a ∈ S, if kp σ a then bg n (x a) else 0) + … = (1 / 2 * ∑ i ∈ S, ∑ x_1 ∈ S, 1 / ‖x i - x x_1‖ * ((if kp σ i then 1 else 0) * if kp σ x_1 then 1 else 0) - ∑ i ∈ S, bg n (x i) * if kp σ i then 1 else 0) + (cc * ∫ (t : ℝ) in Set.Ioi 0, Dm (be n) (be n) (t ^ 2)) / 2
      rw [one_div_mul_eq_div]; congr 2
      --> ⊢ … = (∑ i ∈ S, …) / 2
      · congr 1; refine sum_congr rfl fun i _ => ?_; /-> i : Λ;  x✝ : i ∈ S  ⊢ (if kp σ i then ∑ a ∈ S, if kp σ a then 1 / ‖x i - x a‖ else 0 else 0) = … -/ split_ifs <;> simp
      --> ⊢ (∑ a ∈ S, if kp σ a then bg n (x a) else 0) = ∑ i ∈ S, bg n (x i) * if kp σ i then 1 else 0
      · simp
    simp only [this, coulW, mul_add, mul_sub, sum_add_distrib, sum_sub_distrib, ← sum_mul, h0, one_mul]
    simp only [mul_sum, sum_comm (s := (univ : Finset κ))]
    congr 2 <;> refine sum_congr rfl fun i hi => ?_
    --> i : Λ;  hi : i ∈ S
    --> ⊢ ∑ y ∈ S.erase i, ∑ x_1, w x_1 * (1 / 2 * (1 / ‖x i - x y‖ * ((if kp x_1 i then 1 else 0) * if kp x_1 y then 1 else 0))) = ∑ i_1 ∈ S.erase i, 1 / 2 * (1 / ‖x i - x i_1‖ * (g i * g i_1))
    · refine sum_congr rfl fun j hj => ?_
      --> j : Λ;  hj : j ∈ S.erase i
      --> ⊢ ∑ x_1, w x_1 * (1 / 2 * (1 / ‖x i - x j‖ * ((if kp x_1 i then 1 else 0) * if kp x_1 j then 1 else 0))) = 1 / 2 * (1 / ‖x i - x j‖ * (g i * g j))
      rw [← (h i hi j (mem_of_mem_erase hj)).trans (if_neg (ne_of_mem_erase hj).symm), mul_sum, mul_sum]; /-> ⊢ … = ∑ i_1, 1 / 2 * (1 / ‖x i - x j‖ * (w i_1 * ((if kp i_1 i then 1 else 0) * if kp i_1 j then 1 else 0))) -/ exact sum_congr rfl fun _ _ => by ring
    --> i : Λ;  hi : i ∈ S  ⊢ ∑ x_1, w x_1 * (bg n (x i) * if kp x_1 i then 1 else 0) = bg n (x i) * g i
    · rw [← h1 i hi, mul_sum]; /-> ⊢ … = ∑ i_1, bg n (x i) * (w i_1 * if kp i_1 i then 1 else 0) -/ exact sum_congr rfl fun _ _ => by ring
  --> ⊢ (∑ σ, w σ * fl q sp S fun i => if kp σ i then 1 else 0) ≤ fl q sp S g + ↑(#S)
  rw [card_eq_sum_card_fiberwise (f := sp) (t := univ) (fun _ _ => mem_univ _)]
  --> ⊢ (∑ σ, w σ * fl q sp S fun i => if kp σ i then 1 else 0) ≤ fl q sp S g + ↑(∑ b, #({a ∈ S | sp a = b}))
  simp only [fl, mul_sum]
  --> ⊢ ∑ x, ∑ i, w x * (∑ x_1 ∈ S with sp x_1 = i, ((if kp x x_1 then 1 else 0) - q)) ^ 2 ≤ ∑ s, (∑ i ∈ S with sp i = s, (g i - q)) ^ 2 + ↑(∑ b, #({a ∈ S | sp a = b}))
  rw [sum_comm, Nat.cast_sum, ← sum_add_distrib]; refine sum_le_sum fun s _ => ?_
  --> s : Bool;  x✝ : s ∈ univ
  --> ⊢ ∑ x, w x * (∑ x_1 ∈ S with sp x_1 = s, ((if kp x x_1 then 1 else 0) - q)) ^ 2 ≤ … + ↑(#({a ∈ S | sp a = s}))
  rw [cast_card]
  --> ⊢ … ≤ … + ∑ x ∈ S with sp x = s, 1
  simp only [sq, sum_mul_sum]; simp only [mul_sum, sum_comm (s := (univ : Finset κ)), ← sum_add_distrib]
  --> ⊢ ∑ x ∈ S with sp x = s, ∑ y ∈ S with sp y = s, ∑ x_1, w x_1 * (((if kp x_1 x then 1 else 0) - q) * ((if kp x_1 y then 1 else 0) - q)) ≤ ∑ x ∈ S with sp x = s, (∑ j ∈ S with sp j = s, (g x - q) * (g j - q) + 1)
  refine sum_le_sum fun i hi => ?_
  --> i : Λ;  hi : i ∈ {i ∈ S | sp i = s}
  --> ⊢ ∑ y ∈ S with sp y = s, ∑ x, w x * (((if kp x i then 1 else 0) - q) * ((if kp x y then 1 else 0) - q)) ≤ ∑ j ∈ S with sp j = s, (g i - q) * (g j - q) + 1
  refine le_trans ?_ (add_le_add le_rfl (sum_ite_eq_of_mem _ i (fun _ => (1:ℝ)) hi).le)
  --> ⊢ … ≤ … + ∑ x ∈ S with sp x = s, if i = x then 1 else 0
  rw [← sum_add_distrib]; refine sum_le_sum fun j hj => ?_
  --> j : Λ;  hj : j ∈ {i ∈ S | sp i = s}
  --> ⊢ ∑ x, w x * (((if kp x i then 1 else 0) - q) * ((if kp x j then 1 else 0) - q)) ≤ (g i - q) * (g j - q) + if i = j then 1 else 0
  replace hi := (mem_filter.1 hi).1; replace hj := (mem_filter.1 hj).1
  --> hi : i ∈ S;  hj : j ∈ S
  simp only [show ∀ w a b : ℝ, w*((a-q)*(b-q)) = w*(a*b)-w*a*q-w*b*q+w*q^2 by intros; ring, sum_add_distrib, sum_sub_distrib, ← sum_mul, h0, h1 i hi, h1 j hj, h i hi j hj]
  --> ⊢ (if i = j then g i else g i * g j) - g i * q - g j * q + 1 * q ^ 2 ≤ …
  split_ifs with e
  --> e : i = j  ⊢ g i - g i * q - g j * q + 1 * q ^ 2 ≤ (g i - q) * (g j - q) + 1
  · subst e; /-> hj : i ∈ S  ⊢ g i - g i * q - g i * q + 1 * q ^ 2 ≤ (g i - q) * (g i - q) + 1 -/ nlinarith [sq_nonneg (g i-1/2)]
  --> e : ¬i = j  ⊢ g i * g j - g i * q - g j * q + 1 * q ^ 2 ≤ (g i - q) * (g j - q) + 0
  · linarith
def gw (θ : Fin 6 → ℝ) : ℝ := ∏ c, cos (θ c)^2
set_option maxHeartbeats 1000000 in
lemma Hyp.main (H : Hyp n N up e) (hu : up ≤ N) (he : e ≤ 0) {A B : Finset Λ} (hB : B ⊆ A) {m : Λ → ι} {sp row K} (G : Geo A m sp row K)
    {f : (ι → Space) → ℝ} (s : Sm f) {θ : Λ → Fin 6 → (ι → Space) → ℝ} (sθ : ∀ i c, Sm (θ i c)) (hK : ∀ i ∈ A, ∀ x, gw (θ i · x) ≠ 0 → x ∈ K i)
    (far : ∀ i ∈ A, ∀ j ∈ A, i ∉ B → ∀ x ∈ K i ∩ K j, 1/‖zc (x (m i))-zc (x (m j))‖ ≤ 1/(#A:ℝ)^2) {q D : ℝ} (D0 : 0 < D)
    (hc : ∀ s, #{i ∈ B | sp i = s}*q+D ≤ cap N up s ∧ cap N up s+D ≤ #{i ∈ A | sp i = s}*q) {Z T L V F : ℝ}
    (i0 : Is volume (fun x => f x^2) Z) (i1 : Up volume (fun x => ∑ i ∈ A, ∑ k, pd f (m i) k x^2) T)
    (i2 : Up volume (fun x => (∑ j ∈ A, ∑ c, ∑ i, ∑ k, pd (θ j c) i k x^2)*f x^2) L)
    (i3 : Up volume (fun x => coulW n B (fun i => gw (θ i · x)) (fun i => zc (x (m i)))*f x^2) V)
    (i4 : Up volume (fun x => (fl q sp A (fun i => gw (θ i · x))+fl q sp B (fun i => gw (θ i · x)))*f x^2) F) :
    0 ≤ 1/2*(T+L)+(V+((1-e)*Z+Cs*#B/D^2*(F+(#A+#B)*Z))) := by
  let th (x) (c : A × Fin 6) := θ c.1 c.2 x
  let kp (σ : A × Fin 6 → Bool) (i : Λ) := ∀ c, c.1.1 = i → σ c
  have sm (σ) : Sm fun x => chi (th x) σ*f x := (chi_sm (θ := fun c x => th x c) (fun c => sθ _ _) σ).mul s
  have co (σ) := (sm σ).continuous
  --> co : ∀ (σ : ↥A × Fin 6 → Bool), Continuous fun x => chi (th x) σ * f x
  have pc (σ) := pd_cont (sm σ)
  --> pc : ∀ (σ : ↥A × Fin 6 → Bool) (i : ι) (k : Fin 2), Continuous (pd (fun x => chi (th x) σ * f x) i k)
  have C0 := Cs_pos
  --> C0 : 0 < Cs
  have av (x) {S} (hS : S ⊆ A) := avg_calc (kp := kp) (g := fun i => gw (θ i · x)) (S := S) (chi_one (th x)) (fun i hi j hj => by
    --> x : ι → Space;  S : Finset Λ;  hS : S ⊆ A;  i : Λ;  hi : i ∈ S;  j : Λ;  hj : j ∈ S
    --> ⊢ ∑ σ, chi (th x) σ ^ 2 * ((if kp σ i then 1 else 0) * if kp σ j then 1 else 0) = if i = j then gw fun x_1 => θ i x_1 x else (gw fun x_1 => θ i x_1 x) * gw fun x_1 => θ j x_1 x
    trans ∏ c, if c.1.1 ∈ ({i,j} : Finset Λ) then cos (th x c)^2 else 1
    --> ⊢ … = ∏ c, if ↑c.1 ∈ {i, j} then cos (th x c) ^ 2 else 1
    · rw [← chi_avg]; refine sum_congr rfl fun σ _ => congrArg _ ?_
      --> σ : ↥A × Fin 6 → Bool;  x✝ : σ ∈ univ
      --> ⊢ … = if ∀ (c : ↥A × Fin 6), ↑c.1 ∈ {i, j} → σ c = true then 1 else 0
      rw [ite_zero_mul_ite_zero, mul_one]; /-> ⊢ (if kp σ i ∧ kp σ j then 1 else 0) = if ∀ (c : ↥A × Fin 6), ↑c.1 ∈ {i, j} → σ c = true then 1 else 0 -/ exact if_congr (by simp only [kp, mem_insert, mem_singleton, or_imp, forall_and]) rfl rfl
    --> ⊢ (∏ c, if ↑c.1 ∈ {i, j} then cos (th x c) ^ 2 else 1) = …
    rw [Fintype.prod_prod_type]
    --> ⊢ (∏ x_1, ∏ y, if ↑(x_1, y).1 ∈ {i, j} then cos (th x (x_1, y)) ^ 2 else 1) = …
    refine .trans (prod_congr rfl fun l _ => by dsimp only; split_ifs; exacts [rfl, prod_const_one]) ((prod_coe_sort A fun l => if l ∈ ({i,j} : Finset Λ) then gw (θ l · x) else 1).trans ?_)
    --> ⊢ (∏ i_1 ∈ A, if i_1 ∈ {i, j} then gw fun x_1 => θ i_1 x_1 x else 1) = …
    rw [prod_ite_mem, inter_eq_right.2 (insert_subset (hS hi) (singleton_subset_iff.2 (hS hj)))]
    --> ⊢ (∏ i ∈ {i, j}, gw fun x_1 => θ i x_1 x) = …
    split_ifs with h <;> simp [h]) q sp
  --> av : ∀ (x : ι → Space) {S : Finset Λ}, S ⊆ A → (∀ (n : ℕ) (x_1 : Λ → ℂ), ∑ σ, chi (th x) σ ^ 2 * coul n (filter (kp σ) S) x_1 = coulW n S (fun i => gw fun x_2 => θ i x_2 x) x_1) ∧ (∑ σ, chi (th x) σ ^ 2 * fl q sp S fun i => if kp σ i then 1 else 0) ≤ (fl q sp S fun i => gw fun x_1 => θ i x_1 x) + ↑(#S)
  have kin (x) : ∑ σ, ∑ i ∈ A, ∑ k, pd (fun x => chi (th x) σ*f x) (m i) k x^2 ≤ ∑ i ∈ A, ∑ k, pd f (m i) k x^2+(∑ j ∈ A, ∑ c, ∑ i, ∑ k, pd (θ j c) i k x^2)*f x^2 := by
    simp only [sum_comm (s := (univ : Finset (A × Fin 6 → Bool))), ims (θ := fun c x => th x c) (fun c => sθ _ _) s, sum_add_distrib, ← sum_mul]
    --> ⊢ ∑ x_1 ∈ A, ∑ x_2, pd f (m x_1) x_2 x ^ 2 + (∑ i ∈ A, ∑ i_1, ∑ c, pd (fun x => th x c) (m i) i_1 x ^ 2) * f x ^ 2 ≤ ∑ x_1 ∈ A, ∑ x_2, pd f (m x_1) x_2 x ^ 2 + …
    gcongr _+?_*_
    --> ⊢ ∑ i ∈ A, ∑ i_1, ∑ c, pd (fun x => th x c) (m i) i_1 x ^ 2 ≤ ∑ j ∈ A, ∑ c, ∑ i, ∑ k, pd (θ j c) i k x ^ 2
    simp only [sum_comm (t := (univ : Finset (A × Fin 6)))]
    --> ⊢ ∑ y, ∑ x_1 ∈ A, ∑ x_2, pd (fun x => th x y) (m x_1) x_2 x ^ 2 ≤ ∑ j ∈ A, ∑ c, ∑ i, ∑ k, pd (θ j c) i k x ^ 2
    rw [← sum_coe_sort A, Fintype.sum_prod_type]
    --> ⊢ ∑ x_1, ∑ y, ∑ x_2 ∈ A, ∑ x_3, pd (fun x => th x (x_1, y)) (m x_2) x_3 x ^ 2 ≤ ∑ i, ∑ c, ∑ i_1, ∑ k, pd (θ (↑i) c) i_1 k x ^ 2
    refine sum_le_sum fun j _ => sum_le_sum fun c _ => ?_
    --> j : ↥A;  x✝¹ : j ∈ univ;  c : Fin 6;  x✝ : c ∈ univ
    --> ⊢ ∑ x_1 ∈ A, ∑ x_2, pd (fun x => th x (j, c)) (m x_1) x_2 x ^ 2 ≤ ∑ i, ∑ k, pd (θ (↑j) c) i k x ^ 2
    exact (sum_image (f := fun i => ∑ k, pd (θ j c) i k x^2) G.1).ge.trans (sum_le_univ_sum_of_nonneg fun _ => by positivity)
  have j0 (σ) : Integrable fun x => (chi (th x) σ*f x)^2 :=
    intb_term (f := fun σ x => (chi (th x) σ*f x)^2) (by simpa only [mul_pow, ← sum_mul, chi_one, one_mul] using i0.1) (.of_forall fun _ _ => sq_nonneg _) (mem_univ σ) ((co σ).pow 2).measurable
  have m1 (σ i) := measurable_sum univ fun k _ => (pc σ i k).measurable.pow_const 2
  --> m1 : ∀ (σ : ↥A × Fin 6 → Bool) (i : ι), Measurable fun a => ∑ i_1, pd (fun x => chi (th x) σ * f x) i i_1 a ^ 2
  have m2 (σ) := measurable_sum A fun i _ => m1 σ (m i)
  --> m2 : ∀ (σ : ↥A × Fin 6 → Bool), Measurable fun a => ∑ i ∈ A, ∑ i_1, pd (fun x => chi (th x) σ * f x) (m i) i_1 a ^ 2
  have j1 := (i1.add i2).1.mono' (measurable_sum univ fun σ _ => m2 σ).aestronglyMeasurable (.of_forall fun x => by rw [norm_of_nonneg (by positivity)]; /-> x : ι → Space  ⊢ ∑ i, ∑ i_1 ∈ A, ∑ i_2, pd (fun x => chi (th x) i * f x) (m i_1) i_2 x ^ 2 ≤ ∑ i ∈ A, ∑ k, pd f (m i) k x ^ 2 + (∑ j ∈ A, ∑ c, ∑ i, ∑ k, pd (θ j c) i k x ^ 2) * f x ^ 2 -/ exact kin x)
  --> j1 : Integrable (fun a => ∑ i, ∑ i_1 ∈ A, ∑ i_2, pd (fun x => chi (th x) i * f x) (m i_1) i_2 a ^ 2) volume
  have j2 (σ) : Integrable fun x => (coul n (B.filter (kp σ)) (fun i => zc (x (m i)))+Cs*#B)*(chi (th x) σ*f x)^2 := by
    refine intb_term (f := fun σ x => (coul n (B.filter (kp σ)) (fun i => zc (x (m i)))+Cs*#B)*(chi (th x) σ*f x)^2) ?_ (ae_all_iff.2 fun σ => ?_) (mem_univ σ) (((coul_meas _ m).add_const _).mul ((co σ).pow 2).measurable)
    --> ⊢ Integrable (fun x => ∑ i, ((coul n (filter (kp i) B) fun i => zc (x (m i))) + Cs * ↑(#B)) * (chi (th x) i * f x) ^ 2) volume
    · simp only [add_mul, sum_add_distrib]
      --> ⊢ Integrable (fun x => ∑ x_1, (coul n (filter (kp x_1) B) fun i => zc (x (m i))) * (chi (th x) x_1 * f x) ^ 2 + ∑ x_1, Cs * ↑(#B) * (chi (th x) x_1 * f x) ^ 2) volume
      refine .fun_add (i3.1.congr (.of_forall fun x => ?_)) (integrable_finsetSum _ fun σ _ => (j0 σ).const_mul _)
      --> x : ι → Space
      --> ⊢ (fun x => (coulW n B (fun i => gw fun x_1 => θ i x_1 x) fun i => zc (x (m i))) * f x ^ 2) x = (fun x => …) x
      simp only [← (av x hB).1, sum_mul]; /-> ⊢ ∑ i, (chi (th x) i ^ 2 * coul n (filter (kp i) B) fun i => zc (x (m i))) * f x ^ 2 = … -/ exact sum_congr rfl fun _ _ => by ring
    --> ⊢ ∀ᵐ (a : ι → Space), 0 ≤ ((coul n (filter (kp σ) B) fun i => zc (a (m i))) + Cs * ↑(#B)) * (chi (th a) σ * f a) ^ 2
    · filter_upwards [ae_stable n (G.1.mono ((filter_subset (kp σ) B).trans hB))] with x hx
      --> x : ι → Space;  hx : -Cs * ↑(#(filter (kp σ) B)) ≤ coul n (filter (kp σ) B) fun i => zc (x (m i))
      --> ⊢ 0 ≤ ((coul n (filter (kp σ) B) fun i => zc (x (m i))) + Cs * ↑(#B)) * (chi (th x) σ * f x) ^ 2
      grw [neg_mul, card_filter_le] at hx
      --> hx : -(Cs * ↑(#B)) ≤ coul n (filter (kp σ) B) fun i => zc (x (m i))
      exact mul_nonneg (by linarith) (sq_nonneg _)
  have key (σ) := H.fill hu he hB G (kp σ) (sm σ) (fun i hi k x h => hK i hi x (prod_ne_zero_iff.2 fun c _ => pow_ne_zero _ (by
      --> σ : ↥A × Fin 6 → Bool;  i : Λ;  hi : i ∈ A;  k : kp σ i;  x : ι → Space;  h : chi (th x) σ * f x ≠ 0
      --> c : Fin 6;  x✝ : c ∈ univ  ⊢ cos ((fun x_1 => θ i x_1 x) c) ≠ 0
      have := prod_ne_zero_iff.1 (left_ne_zero_of_mul h) (⟨i, hi⟩, c) (mem_univ _)
      --> this : tr (σ (⟨i, hi⟩, c)) (th x (⟨i, hi⟩, c)) ≠ 0
      rwa [k _ rfl] at this))) far
    (P := (fl q sp A (fun i => if kp σ i then 1 else 0)+fl q sp B (fun i => if kp σ i then 1 else 0))/D^2) (by unfold fl; positivity) (fun h s => by
      --> σ : ↥A × Fin 6 → Bool
      --> h : ((fl q sp A fun i => if kp σ i then 1 else 0) + fl q sp B fun i => if kp σ i then 1 else 0) / D ^ 2 < 1
      --> s : Bool
      --> ⊢ #({i ∈ {i ∈ B | sp i = s} | kp σ i}) ≤ cap N up s ∧ cap N up s ≤ #({i ∈ {i ∈ A | sp i = s} | kp σ i})
      rw [div_lt_one (by positivity), fl, fl, ← sum_add_distrib] at h
      --> h : ∑ x, ((∑ i ∈ A with sp i = x, ((if kp σ i then 1 else 0) - q)) ^ 2 + (∑ i ∈ B with sp i = x, ((if kp σ i then 1 else 0) - q)) ^ 2) < D ^ 2
      have := lt_of_le_of_lt (single_le_sum (fun _ _ => by positivity) (mem_univ s)) h
      --> this : (∑ i ∈ A with sp i = s, ((if kp σ i then 1 else 0) - q)) ^ 2 + (∑ i ∈ B with sp i = s, ((if kp σ i then 1 else 0) - q)) ^ 2 < D ^ 2
      simp only [sum_sub_distrib, sum_boole, sum_const, nsmul_eq_mul] at this
      --> this : (↑(#({x ∈ {i ∈ A | sp i = s} | kp σ x})) - ↑(#({i ∈ A | sp i = s})) * q) ^ 2 + (↑(#({x ∈ {i ∈ B | sp i = s} | kp σ x})) - ↑(#({i ∈ B | sp i = s})) * q) ^ 2 < D ^ 2
      have a := (abs_lt_of_sq_lt_sq' (lt_of_add_lt_of_nonneg_left this (sq_nonneg _)) D0.le).1
      --> a : -D < ↑(#({x ∈ {i ∈ A | sp i = s} | kp σ x})) - ↑(#({i ∈ A | sp i = s})) * q
      have b := (abs_lt_of_sq_lt_sq' (lt_of_add_lt_of_nonneg_right this (sq_nonneg _)) D0.le).2
      --> b : ↑(#({x ∈ {i ∈ B | sp i = s} | kp σ x})) - ↑(#({i ∈ B | sp i = s})) * q < D
      constructor <;> rw [← Nat.cast_le (α := ℝ)] <;> linarith only [a, b, hc s])
    (j0 σ) (fun i hi k => by
      --> σ : ↥A × Fin 6 → Bool;  i : Λ;  hi : i ∈ A;  k : Fin 2
      --> ⊢ Integrable (fun x => pd (fun x => chi (th x) σ * f x) (m i) k x ^ 2) volume
      have a := intb_term j1 (.of_forall fun _ _ => by positivity) (mem_univ σ) (m2 σ)
      --> a : Integrable (fun x => ∑ i ∈ A, ∑ i_1, pd (fun x => chi (th x) σ * f x) (m i) i_1 x ^ 2) volume
      have b := intb_term a (.of_forall fun _ _ => by positivity) hi (m1 σ _)
      --> b : Integrable (fun x => ∑ i_1, pd (fun x => chi (th x) σ * f x) (m i) i_1 x ^ 2) volume
      exact (intb_term b (.of_forall fun _ _ => by positivity) (mem_univ k) ((pc σ _ k).measurable.pow_const 2) :))
    (((j2 σ).sub ((j0 σ).const_mul (Cs*#B))).congr (.of_forall fun x => by simp only [Pi.sub_apply]; /-> σ : ↥A × Fin 6 → Bool;  x : ι → Space  ⊢ ((coul n (filter (kp σ) B) fun i => zc (x (m i))) + Cs * ↑(#B)) * (chi (th x) σ * f x) ^ 2 - Cs * ↑(#B) * (chi (th x) σ * f x) ^ 2 = (coul n (filter (kp σ) B) fun i => zc (x (m i))) * (chi (th x) σ * f x) ^ 2 -/ ring))
  --> key : ∀ (σ : ↥A × Fin 6 → Bool), ∃ c, 0 ≤ c ∧ Is volume (fun x => 1 / 2 * ∑ i ∈ A, ∑ k, pd (fun x => chi (th x) σ * f x) (m i) k x ^ 2 + ((coul n (filter (kp σ) B) fun i => zc (x (m i))) * (chi (th x) σ * f x) ^ 2 + (1 - e + Cs * ↑(#B) * (((fl q sp A fun i => if kp σ i then 1 else 0) + fl q sp B fun i => if kp σ i then 1 else 0) / D ^ 2)) * (chi (th x) σ * f x) ^ 2)) c
  choose c c0 I using key
  --> c : (↥A × Fin 6 → Bool) → ℝ;  c0 : ∀ (σ : ↥A × Fin 6 → Bool), 0 ≤ c σ
  --> I : ∀ (σ : ↥A × Fin 6 → Bool), Is volume (fun x => 1 / 2 * ∑ i ∈ A, ∑ k, pd (fun x => chi (th x) σ * f x) (m i) k x ^ 2 + ((coul n (filter (kp σ) B) fun i => zc (x (m i))) * (chi (th x) σ * f x) ^ 2 + (1 - e + Cs * ↑(#B) * (((fl q sp A fun i => if kp σ i then 1 else 0) + fl q sp B fun i => if kp σ i then 1 else 0) / D ^ 2)) * (chi (th x) σ * f x) ^ 2)) (c σ)
  refine (sum_nonneg fun σ _ => c0 σ).trans ((Is.sum univ fun σ _ => I σ).le
    (((i1.add i2).mul (by norm_num)).add (i3.add ((i0.mul _).up.add ((i4.add (i0.mul _).up).mul (by positivity))))) (.of_forall fun x => ?_))
  --> x : ι → Space  ⊢ (long)
  rw [sum_add_distrib, sum_add_distrib, ← mul_sum]
  refine add_le_add (by grw [kin]) (add_le_add ?_ ?_)
  --> ⊢ ∑ x_1, (coul n (filter (kp x_1) B) fun i => zc (x (m i))) * (chi (th x) x_1 * f x) ^ 2 ≤ (coulW n B (fun i => gw fun x_1 => θ i x_1 x) fun i => zc (x (m i))) * f x ^ 2
  · simp only [← (av x hB).1, sum_mul]; /-> ⊢ … ≤ ∑ i, (chi (th x) i ^ 2 * coul n (filter (kp i) B) fun i => zc (x (m i))) * f x ^ 2 -/ exact sum_le_sum fun _ _ => le_of_eq (by ring)
  --> ⊢ ∑ x_1, (1 - e + Cs * ↑(#B) * (((fl q sp A fun i => if kp x_1 i then 1 else 0) + fl q sp B fun i => if kp x_1 i then 1 else 0) / D ^ 2)) * (chi (th x) x_1 * f x) ^ 2 ≤ (1 - e) * f x ^ 2 + Cs * ↑(#B) / D ^ 2 * (((fl q sp A fun i => gw fun x_1 => θ i x_1 x) + fl q sp B fun i => gw fun x_1 => θ i x_1 x) * f x ^ 2 + (↑(#A) + ↑(#B)) * f x ^ 2)
  · simp only [show ∀ a b w : ℝ, (1-e+Cs*#B*((a+b)/D^2))*(w*f x)^2 = (1-e)*f x^2*w^2+Cs*#B/D^2*f x^2*(w^2*a+w^2*b) by intros; ring, sum_add_distrib, ← mul_sum, chi_one]
    --> ⊢ (1 - e) * f x ^ 2 * 1 + Cs * ↑(#B) / D ^ 2 * f x ^ 2 * ((∑ x_1, chi (th x) x_1 ^ 2 * fl q sp A fun i => if kp x_1 i then 1 else 0) + ∑ x_1, chi (th x) x_1 ^ 2 * …) ≤ …
    grw [(av x hB).2, (av x subset_rfl).2]; apply le_of_eq; /-> ⊢ (1 - e) * f x ^ 2 * 1 + Cs * ↑(#B) / D ^ 2 * f x ^ 2 * (… + ↑(#A) + ((fl q sp B fun i => gw fun x_1 => θ i x_1 x) + ↑(#B))) = (1 - e) * f x ^ 2 + Cs * ↑(#B) / D ^ 2 * (((fl q sp A fun i => gw fun x_1 => θ i x_1 x) + …) * f x ^ 2 + (↑(#A) + ↑(#B)) * f x ^ 2) -/ ring
end W
end
end

/-! ## Upper bound: the wavefunction of a cell of 16 electrons -/
section
open MeasureTheory Finset Real Filter Topology
noncomputable section
namespace W
def He : ℕ → ℝ → ℝ
  | 0, _ => 1
  | 1, x => x
  | n+2, x => x*He (n+1) x-(n+1)*He n x
lemma He_succ (n : ℕ) (x : ℝ) : He (n+1) x = x*He n x-n*He (n-1) x := by cases n <;> simp [He]
lemma He_deriv (n : ℕ) (x : ℝ) : HasDerivAt (fun x => He n x) (n*He (n-1) x) x := by
  induction n using Nat.twoStepInduction with
  | zero => simpa [He] using hasDerivAt_const x (1:ℝ)
  | one => simpa [He] using hasDerivAt_id' x
  | more n a b =>
    refine (((hasDerivAt_id' x).fun_mul b).fun_sub (a.const_mul (n+1:ℝ))).congr_deriv ?_
    simp [He_succ]; ring
section
variable {E : Type*} [NormedAddCommGroup E] [MeasurableSpace E]
@[fun_prop] lemma PB.he {f : E → ℝ} (h : PB f) (n : ℕ) : PB fun x => He n (f x) := by
  induction n using Nat.twoStepInduction with
  --> ⊢ PB fun x => He 0 (f x)
  | zero => exact .const _
  --> ⊢ PB fun x => He 1 (f x)
  | one => exact h
  --> a : PB fun x => He n (f x);  b : PB fun x => He (n + 1) (f x)  ⊢ PB fun x => He (n + 2) (f x)
  | more n a b => exact (h.mul b).sub ((PB.const _).mul a)
@[fun_prop] lemma PB.prod {ι : Type*} (s : Finset ι) {f : ι → E → ℝ} (hf : ∀ i, PB (f i)) : PB fun x => ∏ i ∈ s, f i x := …  -- left out, as it's much like another proof
end
lemma stein {E : Type*} [NormedAddCommGroup E] [NormedSpace ℝ E] [FiniteDimensional ℝ E] [MeasureSpace E] [BorelSpace E] [(volume : Measure E).IsAddHaarMeasure]
    {w l f f' : E → ℝ} {v : E} (m : Mom w) (pl : PB l) (p : PB f) (p' : PB f') (dw : ∀ x, HasDerivAt (fun t : ℝ => w (x+t • v)) (-l x*w x) 0)
    (d : ∀ x, HasDerivAt (fun t : ℝ => f (x+t • v)) (f' x) 0) : Is volume (fun x => (f' x-l x*f x)*w x) 0 := by
  have i : Integrable fun x => f x*(-l x*w x) := by simpa only [mul_assoc] using m.int (p.mul pl.neg)
  have := integral_bilinear_hasLineDerivAt_right_eq_neg_left_of_integrable (μ := volume) (B := ContinuousLinearMap.mul ℝ ℝ) (f := f) (g := w) (f' := f') (g' := fun x => -l x*w x)
    (m.int p') i (m.int p) (fun x _ => d x) (fun x _ => dw x)
  --> this : ∫ (x : E), ((ContinuousLinearMap.mul ℝ ℝ) (f x)) (-l x * w x) = -∫ (x : E), ((ContinuousLinearMap.mul ℝ ℝ) (f' x)) (w x)
  exact ((Is.of (m.int p')).add ⟨i, this⟩).congr (fun x => by ring) (add_neg_cancel _)
lemma He_orth (a b : ℕ) : Is volume (fun x => He a x*He b x*exp (-(1/2)*x^2)) (if a = b then a.factorial*√(π/(1/2)) else 0) := by
  have m : Mom fun x : ℝ => exp (-(1/2)*x^2) := mom_of_gauss (c := 1/2) (by fun_prop) 0 (by norm_num) (by simpa only [norm_eq_abs, sq_abs] using integrable_exp_neg_mul_sq (b := 1/2/2) (by norm_num)) (by simp)
  have p : PB fun x : ℝ => x := PB.clm (.id ℝ ℝ)
  have s (a b : ℕ) := stein (v := 1) m p ((p.he a).mul (p.he b)) ((((PB.const (a:ℝ)).mul (p.he (a-1))).mul (p.he b)).add ((p.he a).mul ((PB.const (b:ℝ)).mul (p.he (b-1)))))
    (fun x => by simp only [smul_eq_mul, mul_one]; /-> x : ℝ  ⊢ HasDerivAt (fun t => rexp (-(1 / 2) * (x + t) ^ 2)) (-x * rexp (-(1 / 2) * x ^ 2)) 0 -/ exact ((((hasDerivAt_id' 0).const_add x).fun_pow 2).const_mul _).exp.congr_deriv (by simp; /-> ⊢ rexp (-(2⁻¹ * x ^ 2)) * x = x * rexp (-(2⁻¹ * x ^ 2)) -/ ring))
    (fun x => by simpa using ((He_deriv a (x+0)).fun_mul (He_deriv b (x+0))).comp_const_add x 0)
  --> s : ∀ (a b : ℕ), Is volume (fun x => (↑a * He (a - 1) x * He b x + He a x * (↑b * He (b - 1) x) - x * (He a x * He b x)) * rexp (-(1 / 2) * x ^ 2)) 0
  induction a generalizing b with
  --> ⊢ Is volume (fun x => He 0 x * He b x * rexp (-(1 / 2) * x ^ 2)) (if 0 = b then ↑(Nat.factorial 0) * √(π / (1 / 2)) else 0)
  | zero => cases b with
    --> ⊢ Is volume (fun x => He 0 x * He 0 x * rexp (-(1 / 2) * x ^ 2)) (if 0 = 0 then ↑(Nat.factorial 0) * √(π / (1 / 2)) else 0)
    | zero => exact Is.congr ⟨integrable_exp_neg_mul_sq one_half_pos, integral_gaussian _⟩ (by simp [He]) (by simp)
    --> ⊢ Is volume (fun x => He 0 x * He (b + 1) x * rexp (-(1 / 2) * x ^ 2)) (if 0 = b + 1 then ↑(Nat.factorial 0) * √(π / (1 / 2)) else 0)
    | succ b => exact ((s 0 b).mul (-1)).congr (fun x => by rw [He_succ]; push_cast; ring) (by simp)
  | succ a ih =>
    --> ih : ∀ (b : ℕ), Is volume (fun x => He a x * He b x * rexp (-(1 / 2) * x ^ 2)) (if a = b then ↑a.factorial * √(π / (1 / 2)) else 0)
    --> ⊢ Is volume (fun x => He (a + 1) x * He b x * rexp (-(1 / 2) * x ^ 2)) (if a + 1 = b then ↑(a + 1).factorial * √(π / (1 / 2)) else 0)
    refine (((ih (b-1)).mul b).sub (s a b)).congr (fun x => by rw [He_succ]; ring) ?_
    --> ⊢ (↑b * if a = b - 1 then ↑a.factorial * √(π / (1 / 2)) else 0) - 0 = if a + 1 = b then ↑(a + 1).factorial * √(π / (1 / 2)) else 0
    rcases b with _ | b; /-> ⊢ (↑0 * if a = 0 - 1 then ↑a.factorial * √(π / (1 / 2)) else 0) - 0 = if a + 1 = 0 then ↑(a + 1).factorial * √(π / (1 / 2)) else 0 -/ · simp
    --> ⊢ (↑(b + 1) * if a = b + 1 - 1 then ↑a.factorial * √(π / (1 / 2)) else 0) - 0 = if a + 1 = b + 1 then ↑(a + 1).factorial * √(π / (1 / 2)) else 0
    by_cases h : a = b <;> simp [h, Nat.factorial_succ, mul_assoc]
abbrev X := Fin 32 → ℝ
def vec (v : ℕ → ℝ) : X := fun m => v m
def dot (v : ℕ → ℝ) (x : X) : ℝ := ∑ m : Fin 32, v m*x m
def ip (v w : ℕ → ℝ) : ℝ := ∑ m ∈ range 32, v m*w m
def gam (x : X) : ℝ := ∏ m, exp (-(1/2)*x m^2)
lemma PB.ap (m : Fin 32) : PB fun x : X => x m := PB.clm (.proj m : X →L[ℝ] ℝ)
@[fun_prop] lemma dot_pb (v) : PB fun x => dot v x := .sum _ fun m => (PB.const _).mul (.ap m)
lemma gam_mom : Mom gam := by
  have : Integrable fun x : X => ∏ m, exp (-(1/4)*x m^2) := Integrable.fintype_prod (f := fun _ x => exp (-(1/4)*x^2)) fun _ => integrable_exp_neg_mul_sq (by norm_num)
  unfold gam
  --> ⊢ Mom fun x => ∏ m, rexp (-(1 / 2) * x m ^ 2)
  refine ⟨Continuous.aestronglyMeasurable (by fun_prop), fun d => (this.const_mul (∏ _m : Fin 32, exp (d^2))).mono' (Continuous.aestronglyMeasurable (by fun_prop)) (.of_forall fun x => ?_)⟩
  --> d : ℕ;  x : X
  --> ⊢ ‖(1 + ‖x‖) ^ d * ‖(fun x => ∏ m, rexp (-(1 / 2) * x m ^ 2)) x‖‖ ≤ (∏ _m, rexp (↑d ^ 2)) * ∏ m, rexp (-(1 / 4) * x m ^ 2)
  have h : ‖x‖ ≤ ∑ m, |x m| := (pi_norm_le_iff_of_nonneg (by positivity)).2 fun m => single_le_sum (fun m _ => abs_nonneg (x m)) (mem_univ m)
  rw [norm_of_nonneg (by positivity), norm_of_nonneg (by positivity), add_comm]
  --> ⊢ (‖x‖ + 1) ^ d * … ≤ …
  grw [add_one_le_exp, h]
  --> ⊢ rexp (∑ m, |x m|) ^ d * … ≤ …
  simp only [← exp_sum, ← exp_nat_mul, ← exp_add, exp_le_exp, mul_sum, ← sum_add_distrib]
  --> ⊢ ∑ x_1, (↑d * |x x_1| + -(1 / 2) * x x_1 ^ 2) ≤ ∑ x_1, (↑d ^ 2 + -(1 / 4) * x x_1 ^ 2)
  exact sum_le_sum fun m _ => by nlinarith only [sq_abs (x m), sq_nonneg (|x m|-2*d)]
lemma gam_shift (x : X) (v : ℕ → ℝ) (t : ℝ) : gam (x+t • vec v) = exp (-(t*dot v x)-t^2*ip v v/2)*gam x := by
  simp only [gam, dot, ip, sum_range, ← exp_sum, ← exp_add, mul_sum, sum_div, ← sum_neg_distrib, ← sum_sub_distrib, ← sum_add_distrib]
  --> ⊢ rexp (∑ x_1, -(1 / 2) * (x + t • vec v) x_1 ^ 2) = rexp (∑ x_1, (-(t * (v ↑x_1 * x x_1)) - t ^ 2 * (v ↑x_1 * v ↑x_1) / 2 + -(1 / 2) * x x_1 ^ 2))
  exact congrArg _ (sum_congr rfl fun _ _ => by simp [vec]; /-> x✝¹ : Fin 32;  x✝ : x✝¹ ∈ univ  ⊢ -(2⁻¹ * (x x✝¹ + t * v ↑x✝¹) ^ 2) = -(t * (v ↑x✝¹ * x x✝¹)) - t ^ 2 * (v ↑x✝¹ * v ↑x✝¹) / 2 + -(2⁻¹ * x x✝¹ ^ 2) -/ ring)
lemma dot_shift (x : X) (v : ℕ → ℝ) (t : ℝ) : dot v (x+t • vec v) = dot v x+t*ip v v := by
  simp only [dot, ip, sum_range, mul_sum, ← sum_add_distrib]
  --> ⊢ ∑ m, v ↑m * (x + t • vec v) m = ∑ x_1, (v ↑x_1 * x x_1 + t * (v ↑x_1 * v ↑x_1))
  exact sum_congr rfl fun _ _ => by simp [vec]; /-> x✝¹ : Fin 32;  x✝ : x✝¹ ∈ univ  ⊢ v ↑x✝¹ * (x x✝¹ + t * v ↑x✝¹) = v ↑x✝¹ * x x✝¹ + t * (v ↑x✝¹ * v ↑x✝¹) -/ ring
lemma gam_pos (x : X) : 0 < gam x := by unfold gam; /-> ⊢ 0 < ∏ m, rexp (-(1 / 2) * x m ^ 2) -/ positivity
lemma gam_deriv (v : ℕ → ℝ) (x : X) : HasDerivAt (fun t : ℝ => gam (x+t • vec v)) (-dot v x*gam x) 0 := by
  simp only [gam_shift]
  --> ⊢ HasDerivAt (fun t => rexp (-(t * dot v x) - t ^ 2 * ip v v / 2) * gam x) (-dot v x * gam x) 0
  exact ((((hasDerivAt_id' (0:ℝ)).mul_const _).fun_neg.fun_sub (((hasDerivAt_pow 2 (0:ℝ)).mul_const _).div_const 2)).exp.mul_const _).congr_deriv (by simp)
lemma taylor (n : ℕ) (f : ℕ → ℝ → ℝ) (h : ∀ q < n, ∀ t, HasDerivAt (f q) ((q+1)*f (q+1) t) t) (z : ∀ t, f n t = 0) (t : ℝ) : f 0 t = ∑ q ∈ range n, t^q*f q 0 := by
  rcases n with _ | n; /-> h : ∀ q < 0, ∀ (t : ℝ), HasDerivAt (f q) ((↑q + 1) * f (q + 1) t) t;  z : ∀ (t : ℝ), f 0 t = 0  ⊢ f 0 t = ∑ q ∈ range 0, t ^ q * f q 0 -/ · simp [z]
  --> h : ∀ q < n + 1, ∀ (t : ℝ), HasDerivAt (f q) ((↑q + 1) * f (q + 1) t) t
  --> z : ∀ (t : ℝ), f (n + 1) t = 0  ⊢ f 0 t = ∑ q ∈ range (n + 1), t ^ q * f q 0
  have d (s : ℝ) : HasDerivAt (fun s => ∑ q ∈ range (n+1), (t-s)^q*f q s) 0 s := by
    refine (HasDerivAt.fun_sum fun q hq => (((hasDerivAt_id' s).const_sub t).fun_pow q).fun_mul (h q (mem_range.1 hq) s)).congr_deriv ?_
    --> ⊢ ∑ i ∈ range (n + 1), (↑i * (t - s) ^ (i - 1) * -1 * f i s + (t - s) ^ i * ((↑i + 1) * f (i + 1) s)) = 0
    exact .trans (sum_congr rfl fun q _ => by simp; ring) ((sum_range_sub (fun q => q*(t-s)^(q-1)*f q s) (n+1)).trans (by simp [z]))
  simpa [sum_range_succ'] using is_const_of_deriv_eq_zero (fun s => (d s).differentiableAt) (fun s => (d s).deriv) t 0
def Tri (n : ℕ) : Finset (ℕ × ℕ) := {p ∈ range n ×ˢ range n | p.1+p.2 < n}
@[simp] lemma mem_Tri {n : ℕ} {p : ℕ × ℕ} : p ∈ Tri n ↔ p.1+p.2 < n := by simp [Tri]; omega
lemma sum_Tri {K : Type*} [AddCommMonoid K] (n : ℕ) (f : ℕ → ℕ → K) : ∑ a ∈ range n, ∑ b ∈ range (n-a), f a b = ∑ p ∈ Tri n, f p.1 p.2 :=
  (sum_finset_product' _ _ _ (by simp; omega)).symm
attribute [irreducible] Tri
lemma sum_conv {K : Type*} [AddCommMonoid K] (n m : ℕ) (f : ℕ × ℕ → ℕ × ℕ → K) :
    ∑ c ∈ Tri n, ∑ q ∈ Tri m, (if q.1 ≤ c.1 ∧ q.2 ≤ c.2 then f c q else 0) = ∑ q ∈ Tri m, ∑ p ∈ Tri (n-(q.1+q.2)), f (p+q) q := by
  rw [sum_comm]; refine sum_congr rfl fun q _ => ?_
  --> q : ℕ × ℕ;  x✝ : q ∈ Tri m
  --> ⊢ (∑ x ∈ Tri n, if q.1 ≤ x.1 ∧ q.2 ≤ x.2 then f x q else 0) = ∑ p ∈ Tri (n - (q.1 + q.2)), f (p + q) q
  rw [← sum_filter]; symm
  --> ⊢ ∑ p ∈ Tri (n - (q.1 + q.2)), f (p + q) q = ∑ a ∈ Tri n with q.1 ≤ a.1 ∧ q.2 ≤ a.2, f a q
  apply sum_nbij' (·+q) (·-q) <;> simp [Prod.ext_iff] <;> omega
structure Fock where
  cut : ℕ → ℕ
  occ : ℕ → ℕ → ℕ
  low : ℕ → ℕ → ℕ
  pos : ℕ → ℕ → ℕ
  ec : ℕ → ℕ
  src : ℕ → ℕ → ℕ
  md : ℕ → ℕ → ℕ
  c : ℕ → ℝ
namespace Fock
variable (D : Fock)
def fa (s : ℕ) : ℝ := ∏ m ∈ range 32, ((D.occ s m).factorial : ℝ)
def Z : ℝ := ∑ s ∈ range (D.cut 0), D.fa s*D.c s*D.c s
def OK : Prop := 0 < D.Z ∧ D.cut 7 = 0 ∧ (∀ d < 8, D.cut d ≤ D.cut 0) ∧
  (∀ s < D.cut 0, ∀ r < s, 0 < ∑ m ∈ range 32, ((D.occ s m-D.occ r m)+(D.occ r m-D.occ s m))) ∧
  (∀ j < D.cut 0, ∀ e < D.ec j, D.md j e < 32 ∧ D.low (D.src j e) (D.md j e) = j ∧ D.pos (D.src j e) (D.md j e) = e) ∧
  ∀ s < D.cut 0, ∀ m < 32, D.occ s m = 0 ∨ (D.pos s m < D.ec (D.low s m) ∧ D.src (D.low s m) (D.pos s m) = s ∧ D.md (D.low s m) (D.pos s m) = m ∧
    (∀ l < 32, D.occ (D.low s m) l = D.occ s l - if l = m then 1 else 0) ∧ ∀ d < 7, D.cut d ≤ s ∨ D.low s m < D.cut (d+1))
def H (s : ℕ) (x : X) : ℝ := ∏ m : Fin 32, He (D.occ s m) (x m)
def F (d : ℕ) (c : ℕ → ℝ) (x : X) : ℝ := ∑ s ∈ range (D.cut d), c s*D.H s x
@[fun_prop] lemma F_pb (d c) : PB fun x => D.F d c x := .sum _ fun _ => (PB.const _).mul (.prod _ fun m => (PB.ap m).he _)
def lw (d : ℕ) (v c : ℕ → ℝ) (j : ℕ) : ℝ := ∑ e ∈ range (D.ec j), if D.src j e < D.cut d then v (D.md j e)*(D.occ (D.src j e) (D.md j e):ℝ)*c (D.src j e) else 0
def inn (d e : ℕ) (a b : ℕ → ℝ) : ℝ := (∑ s ∈ range (min (D.cut d) (D.cut e)), D.fa s*a s*b s)/D.Z
def N : ℝ := (D.Z*√(π/(1/2))^32)⁻¹
def phi (x : X) : ℝ := D.F 0 D.c x*√(D.N*gam x)
def V (l : ℕ → ℕ → ℝ) : ℕ → ℕ → ℕ → ℝ
  | 0, _, j => D.c j
  | d+1, p, j => D.lw d (l (if p ≤ d then 1 else 0)) (V l d (min p d)) j/((if p ≤ d then d+1-p else p : ℕ):ℝ)
def V' (l : ℕ → ℕ → ℝ) (d p j : ℕ) : ℝ := if d = 0 then D.V l 0 p j else if d = 1 then D.V l 1 p j else if d = 2 then D.V l 2 p j else
  if d = 3 then D.V l 3 p j else if d = 4 then D.V l 4 p j else if d = 5 then D.V l 5 p j else D.V l 6 p j
lemma V'_eq (l) {d : ℕ} (h : d < 7) : D.V' l d = D.V l d := by ext p j; /-> p j : ℕ  ⊢ D.V' l d p j = D.V l d p j -/ interval_cases d <;> simp [V']
def Q (l : ℕ → ℕ → ℝ) (a b : ℕ) : ℝ := ∑ p ∈ range 7, ∑ q ∈ range (7-p), if p ≤ a ∧ q ≤ b then
  (if (a-p)+(b-q) < 7 then D.inn (p+q) ((a-p)+(b-q)) (D.V' l (p+q) p) (D.V' l ((a-p)+(b-q)) (a-p)) else 0) else 0
def kin (v : ℕ → ℝ) : ℝ := ip v v/4+(D.inn 1 1 (D.lw 0 v D.c) (D.lw 0 v D.c)-D.inn 2 0 (D.lw 1 v (D.lw 0 v D.c)) D.c)/2
def mu : Measure X := volume.withDensity fun x => .ofReal (D.phi x^2)
variable {D} (h : D.OK)
include h
lemma F_deriv {d : ℕ} (hd : d < 7) (v c : ℕ → ℝ) (x : X) (t : ℝ) : HasDerivAt (fun t : ℝ => D.F d c (x+t • vec v)) (D.F (d+1) (D.lw d v c) (x+t • vec v)) t := by
  obtain ⟨-, -, h1, -, h2, h3⟩ := h
  --> h1 : ∀ d < 8, D.cut d ≤ D.cut 0
  --> h2 : ∀ j < D.cut 0, ∀ e < D.ec j, D.md j e < 32 ∧ D.low (D.src j e) (D.md j e) = j ∧ D.pos (D.src j e) (D.md j e) = e
  --> h3 : ∀ s < D.cut 0, ∀ m < 32, D.occ s m = 0 ∨ D.pos s m < D.ec (D.low s m) ∧ D.src (D.low s m) (D.pos s m) = s ∧ D.md (D.low s m) (D.pos s m) = m ∧ (∀ l < 32, D.occ (D.low s m) l = D.occ s l - if l = m then 1 else 0) ∧ ∀ d < 7, D.cut d ≤ s ∨ D.low s m < D.cut (d + 1)
  have c0 := h1 d (by omega)
  --> c0 : D.cut d ≤ D.cut 0
  have c1 := h1 (d+1) (by omega)
  --> c1 : D.cut (d + 1) ≤ D.cut 0
  refine (HasDerivAt.fun_sum fun s _ => (HasDerivAt.fun_finsetProd (u := univ) fun (m : Fin 32) _ => (He_deriv (D.occ s m) _).comp t (((hasDerivAt_id' t).mul_const (v m)).const_add (x m))).const_mul (c s)).congr_deriv ?_
  --> ⊢ ∑ i ∈ range (D.cut d), c i * ∑ i_1, (∏ j ∈ univ.erase i_1, ((fun x => He (D.occ i ↑j) x) ∘ fun x_1 => x j + x_1 * v ↑j) t) • (↑(D.occ i ↑i_1) * He (D.occ i ↑i_1 - 1) (x i_1 + t * v ↑i_1) * (1 * v ↑i_1)) = D.F (d + 1) (D.lw d v c) (x + t • vec v)
  trans ∑ s ∈ range (D.cut d), ∑ m ∈ range 32, v m*D.occ s m*c s*D.H (D.low s m) (x+t • vec v)
  --> ⊢ … = ∑ s ∈ range (D.cut d), ∑ m ∈ range 32, v m * ↑(D.occ s m) * c s * D.H (D.low s m) (x + t • vec v)
  · refine sum_congr rfl fun s hs => ?_
    --> s : ℕ;  hs : s ∈ range (D.cut d)
    --> ⊢ c s * ∑ i, (∏ j ∈ univ.erase i, ((fun x => He (D.occ s ↑j) x) ∘ fun x_1 => x j + x_1 * v ↑j) t) • (↑(D.occ s ↑i) * He (D.occ s ↑i - 1) (x i + t * v ↑i) * (1 * v ↑i)) = …
    rw [mem_range] at hs
    --> hs : s < D.cut d
    rw [sum_range, mul_sum]; refine sum_congr rfl fun m hm => ?_
    --> m : Fin 32;  hm : m ∈ univ
    --> ⊢ c s * (∏ j ∈ univ.erase m, …) • (↑(D.occ s ↑m) * He (D.occ s ↑m - 1) (x m + t * v ↑m) * (1 * v ↑m)) = v ↑m * ↑(D.occ s ↑m) * c s * D.H (D.low s ↑m) (x + t • vec v)
    rcases h3 s (by omega) m m.2 with z | ⟨-, -, -, z, -⟩; /-> z : D.occ s ↑m = 0 -/ · simp [z]
    --> z : ∀ l < 32, D.occ (D.low s ↑m) l = D.occ s l - if l = ↑m then 1 else 0
    symm
    --> ⊢ … = c s * (∏ j ∈ univ.erase m, ((fun x => He (D.occ s ↑j) x) ∘ fun x_1 => x j + x_1 * v ↑j) t) • (↑(D.occ s ↑m) * He (D.occ s ↑m - 1) (x m + t * v ↑m) * (1 * v ↑m))
    rw [H, ← mul_prod_erase _ _ hm, z m m.2, prod_congr rfl fun (l : Fin 32) hl => by rw [z l l.2, if_neg (Fin.val_ne_of_ne (ne_of_mem_erase hl))]]
    --> ⊢ v ↑m * ↑(D.occ s ↑m) * c s * (He (D.occ s ↑m - if ↑m = ↑m then 1 else 0) ((x + t • vec v) m) * ∏ l ∈ univ.erase m, He (D.occ s ↑l - 0) ((x + t • vec v) l)) = …
    simp [vec]; /-> ⊢ v ↑m * ↑(D.occ s ↑m) * c s * (… * ∏ l ∈ univ.erase m, He (D.occ s ↑l) (x l + t * v ↑l)) = c s * ((∏ x_1 ∈ univ.erase m, He (D.occ s ↑x_1) (x x_1 + t * v ↑x_1)) * (↑(D.occ s ↑m) * He (D.occ s ↑m - 1) (x m + t * v ↑m) * v ↑m)) -/ ring
  --> ⊢ ∑ s ∈ range (D.cut d), ∑ m ∈ range 32, v m * ↑(D.occ s m) * c s * D.H (D.low s m) (x + t • vec v) = …
  generalize x+t • vec v = y
  --> y : X
  --> ⊢ ∑ s ∈ range (D.cut d), ∑ m ∈ range 32, v m * ↑(D.occ s m) * c s * D.H (D.low s m) y = D.F (d + 1) (D.lw d v c) y
  simp only [F, lw, ← sum_filter, sum_mul]
  --> ⊢ … = ∑ x ∈ range (D.cut (d + 1)), ∑ i ∈ range (D.ec x) with D.src x i < D.cut d, v (D.md x i) * ↑(D.occ (D.src x i) (D.md x i)) * c (D.src x i) * D.H x y
  rw [sum_sigma', sum_sigma']; symm
  --> ⊢ ∑ x ∈ (range (D.cut (d + 1))).sigma fun x => {a ∈ range (D.ec x) | D.src x a < D.cut d}, v (D.md x.fst x.snd) * ↑(D.occ (D.src x.fst x.snd) (D.md x.fst x.snd)) * c (D.src x.fst x.snd) * D.H x.fst y = ∑ x ∈ (range (D.cut d)).sigma fun s => range 32, v x.snd * ↑(D.occ x.fst x.snd) * c x.fst * D.H (D.low x.fst x.snd) y
  refine sum_of_injOn (fun p => ⟨D.src p.1 p.2, D.md p.1 p.2⟩) ?_ ?_ ?_ ?_
  --> ⊢ Set.InjOn (fun p => ⟨D.src p.fst p.snd, D.md p.fst p.snd⟩) ↑((range (D.cut (d + 1))).sigma …)
  · rintro ⟨j, e⟩ a ⟨j', e'⟩ b c
    --> j e : ℕ
    --> a : ⟨j, e⟩ ∈ ↑((range (D.cut (d + 1))).sigma fun x => {a ∈ range (D.ec x) | D.src x a < D.cut d})
    --> j' e' : ℕ
    --> b : ⟨j', e'⟩ ∈ ↑((range (D.cut (d + 1))).sigma fun x => {a ∈ range (D.ec x) | D.src x a < D.cut d})
    --> c : (fun p => ⟨D.src p.fst p.snd, D.md p.fst p.snd⟩) ⟨j, e⟩ = (fun p => ⟨D.src p.fst p.snd, D.md p.fst p.snd⟩) ⟨j', e'⟩
    --> ⊢ ⟨j, e⟩ = ⟨j', e'⟩
    simp at a b c
    --> a : j < D.cut (d + 1) ∧ e < D.ec j ∧ D.src j e < D.cut d
    --> b : j' < D.cut (d + 1) ∧ e' < D.ec j' ∧ D.src j' e' < D.cut d
    --> c : D.src j e = D.src j' e' ∧ D.md j e = D.md j' e'
    have u := h2 j (by omega) e a.2.1; have w := h2 j' (by omega) e' b.2.1
    --> u : D.md j e < 32 ∧ D.low (D.src j e) (D.md j e) = j ∧ D.pos (D.src j e) (D.md j e) = e
    --> w : D.md j' e' < 32 ∧ D.low (D.src j' e') (D.md j' e') = j' ∧ D.pos (D.src j' e') (D.md j' e') = e'
    rw [c.1, c.2] at u; simp; /-> u : D.md j' e' < 32 ∧ D.low (D.src j' e') (D.md j' e') = j ∧ D.pos (D.src j' e') (D.md j' e') = e  ⊢ j = j' ∧ e = e' -/ omega
  --> ⊢ Set.MapsTo (fun p => ⟨D.src p.fst p.snd, D.md p.fst p.snd⟩) ↑((range (D.cut (d + 1))).sigma …) ↑((range (D.cut d)).sigma fun s => range 32)
  · rintro ⟨j, e⟩ a; simp at a ⊢; /-> j e : ℕ;  a : j < D.cut (d + 1) ∧ e < D.ec j ∧ D.src j e < D.cut d  ⊢ D.src j e < D.cut d ∧ D.md j e < 32 -/ exact ⟨a.2.2, (h2 j (by omega) e a.2.1).1⟩
  --> ⊢ ∀ i ∈ …, i ∉ (fun p => ⟨D.src p.fst p.snd, D.md p.fst p.snd⟩) '' ↑((range (D.cut (d + 1))).sigma fun x => {a ∈ range (D.ec x) | D.src x a < D.cut d}) → v i.snd * ↑(D.occ i.fst i.snd) * c i.fst * D.H (D.low i.fst i.snd) y = 0
  · rintro ⟨s, m⟩ a b; simp at a
    --> s m : ℕ
    --> b : ⟨s, m⟩ ∉ (fun p => ⟨D.src p.fst p.snd, D.md p.fst p.snd⟩) '' ↑((range (D.cut (d + 1))).sigma fun x => {a ∈ range (D.ec x) | D.src x a < D.cut d})
    --> a : s < D.cut d ∧ m < 32
    --> ⊢ v ⟨s, m⟩.snd * ↑(D.occ ⟨s, m⟩.fst ⟨s, m⟩.snd) * c ⟨s, m⟩.fst * D.H (D.low ⟨s, m⟩.fst ⟨s, m⟩.snd) y = 0
    rcases h3 s (by omega) m a.2 with z | ⟨p, q, r, -, z⟩; /-> z : D.occ s m = 0 -/ · simp [z]
    --> p : D.pos s m < D.ec (D.low s m);  q : D.src (D.low s m) (D.pos s m) = s
    --> r : D.md (D.low s m) (D.pos s m) = m;  z : ∀ d < 7, D.cut d ≤ s ∨ D.low s m < D.cut (d + 1)
    have := z d hd
    --> this : D.cut d ≤ s ∨ D.low s m < D.cut (d + 1)
    exact (b ⟨⟨D.low s m, D.pos s m⟩, by simp; omega, by simp [q, r]⟩).elim
  --> ⊢ ∀ i ∈ …, v (D.md i.fst i.snd) * ↑(D.occ (D.src i.fst i.snd) (D.md i.fst i.snd)) * c (D.src i.fst i.snd) * D.H i.fst y = v ⟨D.src i.fst i.snd, D.md i.fst i.snd⟩.snd * ↑(D.occ ⟨D.src i.fst i.snd, D.md i.fst i.snd⟩.fst ⟨D.src i.fst i.snd, D.md i.fst i.snd⟩.snd) * c ⟨D.src i.fst i.snd, D.md i.fst i.snd⟩.fst * D.H (D.low ⟨D.src i.fst i.snd, D.md i.fst i.snd⟩.fst ⟨D.src i.fst i.snd, D.md i.fst i.snd⟩.snd) y
  · rintro ⟨j, e⟩ a; simp at a; /-> j e : ℕ;  a : j < D.cut (d + 1) ∧ e < D.ec j ∧ D.src j e < D.cut d  ⊢ (long) -/ simp only [(h2 j (by omega) e a.2.1).2.1]
lemma H_orth {s r : ℕ} (hs : s < D.cut 0) (hr : r < D.cut 0) : ∫ x, D.H s x*D.H r x*gam x = if s = r then D.fa s*√(π/(1/2))^32 else 0 := by
  simp only [H, gam, ← prod_mul_distrib]
  --> ⊢ ∫ (x : X), ∏ x_1, He (D.occ s ↑x_1) (x x_1) * He (D.occ r ↑x_1) (x x_1) * rexp (-(1 / 2) * x x_1 ^ 2) = …
  rw [integral_fintype_prod_volume_eq_prod fun (m : Fin 32) x => He (D.occ s m) x*He (D.occ r m) x*exp (-(1/2)*x^2)]
  --> ⊢ ∏ i, ∫ (x : ℝ), He (D.occ s ↑i) x * He (D.occ r ↑i) x * rexp (-(1 / 2) * x ^ 2) = …
  simp only [fun a b => (He_orth a b).2]
  --> ⊢ (∏ x, if D.occ s ↑x = D.occ r ↑x then ↑(D.occ s ↑x).factorial * √(π / (1 / 2)) else 0) = …
  split_ifs with e
  --> e : s = r  ⊢ … = D.fa s * √(π / (1 / 2)) ^ 32
  · simp only [e, if_true, prod_mul_distrib, fa, prod_range, prod_const, card_fin]
  --> e : ¬s = r
  --> ⊢ (∏ x, if D.occ s ↑x = D.occ r ↑x then ↑(D.occ s ↑x).factorial * √(π / (1 / 2)) else 0) = 0
  rw [Fintype.prod_ite_zero, if_neg]
  --> ⊢ ¬∀ (i : Fin 32), D.occ s ↑i = D.occ r ↑i
  intro k
  --> k : ∀ (i : Fin 32), D.occ s ↑i = D.occ r ↑i  ⊢ False
  rcases Nat.lt_or_gt_of_ne e with l | l
  --> l : s < r
  · simpa [sum_range, k] using h.2.2.2.1 r hr s l
  --> l : s > r
  · simpa [sum_range, k] using h.2.2.2.1 s hs r l
lemma F_inn {d e : ℕ} (hd : d < 8) (he : e < 8) (a b : ℕ → ℝ) : Is volume (fun x => D.F d a x*D.F e b x*(D.N*gam x)) (D.inn d e a b) := by
  have p (s) : PB (D.H s) := .prod _ fun m => (PB.ap m).he _
  refine (Is.sum (range (D.cut d)) fun s hs => Is.sum (range (D.cut e)) fun r hr => Is.mul ⟨gam_mom.int ((p s).mul (p r)),
    H_orth h ((mem_range.1 hs).trans_le (h.2.2.1 d hd)) ((mem_range.1 hr).trans_le (h.2.2.1 e he))⟩ (D.N*a s*b r)).congr (fun x => ?_) ?_
  --> x : X
  --> ⊢ ∑ i ∈ range (D.cut d), ∑ i_1 ∈ range (D.cut e), D.N * a i * b i_1 * (D.H i x * D.H i_1 x * gam x) = …
  · rw [F, F, sum_mul_sum]; simp only [sum_mul]; /-> ⊢ … = ∑ x_1 ∈ range (D.cut d), ∑ i ∈ range (D.cut e), a x_1 * D.H x_1 x * (b i * D.H i x) * (D.N * gam x) -/ exact sum_congr rfl fun _ _ => sum_congr rfl fun _ _ => by ring
  --> ⊢ (∑ i ∈ range (D.cut d), ∑ i_1 ∈ range (D.cut e), D.N * a i * b i_1 * if i = i_1 then D.fa i * √(π / (1 / 2)) ^ 32 else 0) = D.inn d e a b
  · simp only [mul_ite, mul_zero, sum_ite_eq, sum_ite_mem, range_inter_range, inn, sum_div, N]
    --> ⊢ ∑ x ∈ range (min (D.cut d) (D.cut e)), (D.Z * √(π / (1 / 2)) ^ 32)⁻¹ * a x * b x * (D.fa x * √(π / (1 / 2)) ^ 32) = ∑ i ∈ range (min (D.cut d) (D.cut e)), D.fa i * a i * b i / D.Z
    exact sum_congr rfl fun _ _ => by field_simp
lemma N_pos : 0 < D.N := by have := h.1; unfold N; /-> this : 0 < D.Z  ⊢ 0 < (D.Z * √(π / (1 / 2)) ^ 32)⁻¹ -/ positivity
lemma phi_sq (x : X) : D.phi x^2 = D.F 0 D.c x*D.F 0 D.c x*(D.N*gam x) := by rw [phi, mul_pow, sq_sqrt (mul_pos (N_pos h) (gam_pos x)).le, sq]
lemma phi_one : Is volume (fun x => D.phi x^2) 1 :=
  (F_inn h (by omega) (by omega) _ _).congr (fun x => (phi_sq h x).symm) (by rw [inn, min_self]; /-> ⊢ (∑ s ∈ range (D.cut 0), D.fa s * D.c s * D.c s) / D.Z = 1 -/ exact div_self h.1.ne')
lemma phi_sm : ContDiff ℝ (⊤ : ℕ∞) D.phi := by
  have (n : ℕ) : ContDiff ℝ (⊤ : ℕ∞) fun x => He n x := by
    induction n using Nat.twoStepInduction with
    --> ⊢ ContDiff ℝ ↑⊤ fun x => He 0 x
    | zero => exact contDiff_const
    --> ⊢ ContDiff ℝ ↑⊤ fun x => He 1 x
    | one => exact contDiff_id
    --> a : ContDiff ℝ ↑⊤ fun x => He n x;  b : ContDiff ℝ ↑⊤ fun x => He (n + 1) x
    --> ⊢ ContDiff ℝ ↑⊤ fun x => He (n + 2) x
    | more n a b => exact (contDiff_id.mul b).sub (contDiff_const.mul a)
  exact .mul (.sum fun s _ => contDiff_const.mul (contDiff_prod fun m _ => (this _).comp (contDiff_apply ℝ ℝ m)))
    (.sqrt (by unfold gam; fun_prop) fun x => (mul_pos (N_pos h) (gam_pos x)).ne')
lemma F_taylor {d : ℕ} (hd : d < 7) (v : ℕ → ℝ) (c : ℕ → ℕ → ℝ) (hc : ∀ q j, c (q+1) j = D.lw (d+q) v (c q) j/(q+1)) (x : X) (t : ℝ) :
    D.F d (c 0) (x+t • vec v) = ∑ q ∈ range (7-d), t^q*D.F (d+q) (c q) x := by
  have := taylor (7-d) (fun q t => D.F (d+q) (c q) (x+t • vec v)) (fun q hq t => (F_deriv h (by omega) v _ x t).congr_deriv ?_) (by simp [show d+(7-d) = 7 by omega, F, h.2.1]) t
  --> this : D.F (d + 0) (c 0) (x + t • vec v) = ∑ q ∈ range (7 - d), t ^ q * D.F (d + q) (c q) (x + 0 • vec v)
  · simpa using this
  --> q : ℕ;  hq : q < 7 - d
  --> ⊢ D.F (d + q + 1) (D.lw (d + q) v (c q)) (x + t • vec v) = (↑q + 1) * D.F (d + (q + 1)) (c (q + 1)) (x + t • vec v)
  simp only [F, hc, mul_sum]; /-> ⊢ ∑ s ∈ range (D.cut (d + q + 1)), D.lw (d + q) v (c q) s * D.H s (x + t • vec v) = ∑ i ∈ range (D.cut (d + (q + 1))), (↑q + 1) * (D.lw (d + q) v (c q) i / (↑q + 1) * D.H i (x + t • vec v)) -/ exact sum_congr rfl fun _ _ => by field_simp
lemma F_shift (l : ℕ → ℕ → ℝ) (x : X) (s t : ℝ) :
    D.F 0 D.c (x+t • vec (l 1)+s • vec (l 0)) = ∑ p ∈ Tri 7, s^p.1*(t^p.2*D.F (p.1+p.2) (D.V l (p.1+p.2) p.1) x) := by
  refine (F_taylor h (d := 0) (by omega) (l 0) (fun p => D.V l p p) (fun q j => by rw [V]; simp) _ s).trans ?_
  --> ⊢ ∑ q ∈ range (7 - 0), s ^ q * D.F (0 + q) (D.V l q q) (x + t • vec (l 1)) = …
  rw [← sum_Tri 7 fun p q => s^p*(t^q*D.F (p+q) (D.V l (p+q) p) x)]
  --> ⊢ … = ∑ a ∈ range 7, ∑ b ∈ range (7 - a), s ^ a * (t ^ b * D.F (a + b) (D.V l (a + b) a) x)
  refine sum_congr rfl fun p hp => ?_
  --> p : ℕ;  hp : p ∈ range 7
  --> ⊢ s ^ p * D.F (0 + p) (D.V l p p) (x + t • vec (l 1)) = ∑ b ∈ range (7 - p), s ^ p * (t ^ b * D.F (p + b) (D.V l (p + b) p) x)
  rw [← mul_sum, zero_add]
  --> ⊢ s ^ p * D.F p (D.V l p p) (x + t • vec (l 1)) = s ^ p * ∑ i ∈ range (7 - p), t ^ i * D.F (p + i) (D.V l (p + i) p) x
  exact congrArg _ (F_taylor h (mem_range.1 hp) (l 1) (fun q => D.V l (p+q) p) (fun q j => by rw [← add_assoc, V]; simp [add_assoc]) x t)
lemma mgf (l : ℕ → ℕ → ℝ) (s t : ℝ) {v : ℕ → ℝ} (hv : ∀ m, v m = s*l 0 m+t*l 1 m) (z : ℝ) :
    Is volume (fun x => D.phi x^2*exp (z*dot v x)) (exp (z^2*ip v v/2)*∑ p ∈ Tri 13, D.Q l p.1 p.2*((z*s)^p.1*(z*t)^p.2)) := by
  refine (((Is.sum (Tri 7) fun p hp => Is.sum (Tri 7) fun q hq => (F_inn h (Nat.lt_succ_of_lt (mem_Tri.1 hp)) (Nat.lt_succ_of_lt (mem_Tri.1 hq)) (D.V l (p.1+p.2) p.1) (D.V l (q.1+q.2) q.1)).mul
    ((z*s)^(q.1+p.1)*(z*t)^(q.2+p.2))).mul (exp (z^2*ip v v/2))).comp (measurePreserving_sub_right volume (z • vec v))).congr (fun x => ?_) (congrArg _ ?_)
  --> x : X
  --> ⊢ rexp (z ^ 2 * ip v v / 2) * ∑ i ∈ Tri 7, ∑ i_1 ∈ Tri 7, (z * s) ^ (i_1.1 + i.1) * (z * t) ^ (i_1.2 + i.2) * (D.F (i.1 + i.2) (D.V l (i.1 + i.2) i.1) (x - z • vec v) * D.F (i_1.1 + i_1.2) (D.V l (i_1.1 + i_1.2) i_1.1) (x - z • vec v) * (D.N * gam (x - z • vec v))) = D.phi x ^ 2 * rexp (z * dot v x)
  · obtain ⟨y, rfl⟩ : ∃ y, x = y+z • vec v := ⟨_, (sub_add_cancel _ _).symm⟩
    --> ⊢ rexp (z ^ 2 * ip v v / 2) * ∑ i ∈ Tri 7, ∑ i_1 ∈ Tri 7, … * (D.F (i.1 + i.2) (D.V l (i.1 + i.2) i.1) (y + z • vec v - z • vec v) * D.F (i_1.1 + i_1.2) (D.V l (i_1.1 + i_1.2) i_1.1) (y + z • vec v - z • vec v) * (D.N * gam (y + z • vec v - z • vec v))) = D.phi (y + z • vec v) ^ 2 * rexp (z * dot v (y + z • vec v))
    rw [add_sub_cancel_right, phi_sq h, gam_shift, dot_shift, show y+z • vec v = y+(z*t) • vec (l 1)+(z*s) • vec (l 0) by ext; simp [vec, hv]; ring, F_shift h, sum_mul_sum,
      show exp (z^2*ip v v/2) = exp (-(z*dot v y)-z^2*ip v v/2)*exp (z*(dot v y+z*ip v v)) by rw [← exp_add]; congr 1; /-> ⊢ z ^ 2 * ip v v / 2 = -(z * dot v y) - z ^ 2 * ip v v / 2 + z * (dot v y + z * ip v v) -/ ring]
    simp only [sum_mul, mul_sum]; exact sum_congr rfl fun _ _ => sum_congr rfl fun _ _ => by ring
  --> ⊢ ∑ i ∈ Tri 7, ∑ i_1 ∈ Tri 7, (z * s) ^ (i_1.1 + i.1) * (z * t) ^ (i_1.2 + i.2) * D.inn (i.1 + i.2) (i_1.1 + i_1.2) (D.V l (i.1 + i.2) i.1) (D.V l (i_1.1 + i_1.2) i_1.1) = …
  simp only [Q, sum_Tri, sum_mul, ite_mul, zero_mul]
  --> ⊢ … = ∑ x ∈ Tri 13, ∑ x_1 ∈ Tri 7, if x_1.1 ≤ x.1 ∧ x_1.2 ≤ x.2 then if x.1 - x_1.1 + (x.2 - x_1.2) < 7 then D.inn (x_1.1 + x_1.2) (x.1 - x_1.1 + (x.2 - x_1.2)) (D.V' l (x_1.1 + x_1.2) x_1.1) (D.V' l (x.1 - x_1.1 + (x.2 - x_1.2)) (x.1 - x_1.1)) * ((z * s) ^ x.1 * (z * t) ^ x.2) else 0 else 0
  rw [sum_conv]; refine sum_congr rfl fun p hp => ?_
  --> p : ℕ × ℕ;  hp : p ∈ Tri 7  ⊢ (long)
  simp only [Prod.fst_add, Prod.snd_add, Nat.add_sub_cancel, ← sum_filter]
  --> ⊢ ∑ i ∈ Tri 7, (z * s) ^ (i.1 + p.1) * (z * t) ^ (i.2 + p.2) * D.inn (p.1 + p.2) (i.1 + i.2) (D.V l (p.1 + p.2) p.1) (D.V l (i.1 + i.2) i.1) = ∑ a ∈ Tri (13 - (p.1 + p.2)) with a.1 + a.2 < 7, D.inn (p.1 + p.2) (a.1 + a.2) (D.V' l (p.1 + p.2) p.1) (D.V' l (a.1 + a.2) a.1) * ((z * s) ^ (a.1 + p.1) * (z * t) ^ (a.2 + p.2))
  rw [mem_Tri] at hp
  --> hp : p.1 + p.2 < 7
  refine sum_congr (by ext; simp; omega) fun q hq => ?_
  --> q : ℕ × ℕ;  hq : q ∈ {a ∈ Tri (13 - (p.1 + p.2)) | a.1 + a.2 < 7}
  --> ⊢ (z * s) ^ (q.1 + p.1) * (z * t) ^ (q.2 + p.2) * D.inn (p.1 + p.2) (q.1 + q.2) (D.V l (p.1 + p.2) p.1) (D.V l (q.1 + q.2) q.1) = D.inn (p.1 + p.2) (q.1 + q.2) (D.V' l (p.1 + p.2) p.1) (D.V' l (q.1 + q.2) q.1) * ((z * s) ^ (q.1 + p.1) * (z * t) ^ (q.2 + p.2))
  rw [D.V'_eq l hp, D.V'_eq l (mem_filter.1 hq).2, mul_comm]
lemma mu_int {E : Type*} [NormedAddCommGroup E] [NormedSpace ℝ E] (f : X → E) : ∫ x, f x ∂D.mu = ∫ x, D.phi x^2 • f x := by
  rw [mu, integral_withDensity_eq_integral_toReal_smul ((phi_sm h).continuous.measurable.pow_const 2).ennreal_ofReal (.of_forall fun _ => ENNReal.ofReal_lt_top)]
  --> ⊢ ∫ (x : X), (ENNReal.ofReal (D.phi x ^ 2)).toReal • f x ∂volume = ∫ (x : X), D.phi x ^ 2 • f x
  simp only [ENNReal.toReal_ofReal (sq_nonneg _)]
lemma mu_prob : IsProbabilityMeasure D.mu := ⟨by
  --> ⊢ D.mu Set.univ = 1
  rw [mu, withDensity_apply _ .univ, Measure.restrict_univ, ← ofReal_integral_eq_lintegral_ofReal (phi_one h).1 (.of_forall fun _ => sq_nonneg _), (phi_one h).2, ENNReal.ofReal_one]⟩
lemma char (l : ℕ → ℕ → ℝ) (s t : ℝ) {v : ℕ → ℝ} (hv : ∀ m, v m = s*l 0 m+t*l 1 m) :
    ∫ x, cis (dot v x) ∂D.mu = exp (-ip v v/2)*∑ p ∈ Tri 13, D.Q l p.1 p.2*((.I*s:ℂ)^p.1*(.I*t:ℂ)^p.2) := by
  have a : ProbabilityTheory.integrableExpSet (dot v) D.mu = .univ := Set.eq_univ_of_forall fun z =>
    (integrable_withDensity_iff_integrable_smul' ((phi_sm h).continuous.measurable.pow_const 2).ennreal_ofReal (.of_forall fun _ => ENNReal.ofReal_lt_top)).2
      (by simpa only [ENNReal.toReal_ofReal (sq_nonneg _), smul_eq_mul] using (mgf h l s t hv z).1)
  have b := ProbabilityTheory.analyticOnNhd_complexMGF (X := dot v) (μ := D.mu)
  --> b : AnalyticOnNhd ℂ (ProbabilityTheory.complexMGF (dot v) D.mu) {z | z.re ∈ interior (ProbabilityTheory.integrableExpSet (dot v) D.mu)}
  simp only [a, interior_univ, Set.mem_univ, Set.setOf_true] at b
  --> b : AnalyticOnNhd ℂ (ProbabilityTheory.complexMGF (dot v) D.mu) Set.univ
  have := b.eq_of_frequently_eq (z₀ := (0:ℝ)) (g := fun z => Complex.exp (z^2*ip v v/2)*∑ p ∈ Tri 13, D.Q l p.1 p.2*((z*s)^p.1*(z*t)^p.2))
    (Complex.analyticOnNhd_univ_iff_differentiable.2 (by fun_prop))
    ((Complex.continuous_ofReal.continuousWithinAt.tendsto_nhdsWithin (s := {0}ᶜ) (by intro x; simp)).frequently (.of_forall fun z => by
      --> z : ℝ
      --> ⊢ ProbabilityTheory.complexMGF (dot v) D.mu ↑z = Complex.exp (↑z ^ 2 * ↑(ip v v) / 2) * ∑ p ∈ Tri 13, ↑(D.Q l p.1 p.2) * ((↑z * ↑s) ^ p.1 * (↑z * ↑t) ^ p.2)
      simp only [ProbabilityTheory.complexMGF_ofReal, ProbabilityTheory.mgf, mu_int h, smul_eq_mul, (mgf h l s t hv z).2]; push_cast; /-> ⊢ … * ∑ x ∈ Tri 13, ↑(D.Q l x.1 x.2) * ((↑z * ↑s) ^ x.1 * (↑z * ↑t) ^ x.2) = Complex.exp (↑z ^ 2 * ↑(ip v v) / 2) * ∑ x ∈ Tri 13, ↑(D.Q l x.1 x.2) * ((↑z * ↑s) ^ x.1 * (↑z * ↑t) ^ x.2) -/ rfl))
  --> this : ProbabilityTheory.complexMGF (dot v) D.mu = fun z => Complex.exp (z ^ 2 * ↑(ip v v) / 2) * ∑ p ∈ Tri 13, ↑(D.Q l p.1 p.2) * ((z * ↑s) ^ p.1 * (z * ↑t) ^ p.2)
  simpa [ProbabilityTheory.complexMGF, cis, mul_comm _ Complex.I] using congrFun this .I
lemma phi_deriv (v : ℕ → ℝ) : ∃ g : X → ℝ, (∀ x, HasDerivAt (fun t : ℝ => D.phi (x+t • vec v)) (g x) 0) ∧
    Is volume (fun x => g x*D.phi x) 0 ∧ Is volume (fun x => g x^2) (D.kin v) := by
  have d0 (x : X) := F_deriv h (d := 0) (by omega) v D.c x 0
  --> d0 : ∀ (x : X), HasDerivAt (fun t => D.F 0 D.c (x + t • vec v)) (D.F (0 + 1) (D.lw 0 v D.c) (x + 0 • vec v)) 0
  have d1 (x : X) := F_deriv h (d := 1) (by omega) v (D.lw 0 v D.c) x 0
  --> d1 : ∀ (x : X), HasDerivAt (fun t => D.F 1 (D.lw 0 v D.c) (x + t • vec v)) (D.F (1 + 1) (D.lw 1 v (D.lw 0 v D.c)) (x + 0 • vec v)) 0
  have dl (x : X) : HasDerivAt (fun t : ℝ => dot v (x+t • vec v)) (ip v v) 0 := by simp only [dot_shift]; /-> ⊢ HasDerivAt (fun t => dot v x + t * ip v v) (ip v v) 0 -/ exact (hasDerivAt_mul_const _).const_add _
  have p (x : X) := mul_pos (N_pos h) (gam_pos x)
  --> p : ∀ (x : X), 0 < D.N * gam x
  have st {f f' : X → ℝ} (d : ∀ x, HasDerivAt (fun t : ℝ => f (x+t • vec v)) (f' x) 0) (p : PB f) (p' : PB f') := (stein gam_mom (dot_pb v) p p' (gam_deriv v) d).mul D.N
  --> st : ∀ {f f' : X → ℝ}, (∀ (x : X), HasDerivAt (fun t => f (x + t • vec v)) (f' x) 0) → PB f → PB f' → Is volume (fun x => D.N * ((f' x - dot v x * f x) * gam x)) (D.N * 0)
  have s0 := st (f := fun x => D.F 0 D.c x*D.F 0 D.c x) (fun x => (d0 x).fun_mul (d0 x)) (by fun_prop) (by simp only [zero_smul, add_zero]; /-> ⊢ PB fun x => D.F (0 + 1) (D.lw 0 v D.c) x * D.F 0 D.c x + D.F 0 D.c x * D.F (0 + 1) (D.lw 0 v D.c) x -/ fun_prop)
  --> s0 : Is volume (fun x => D.N * ((D.F (0 + 1) (D.lw 0 v D.c) (x + 0 • vec v) * D.F 0 D.c (x + 0 • vec v) + D.F 0 D.c (x + 0 • vec v) * D.F (0 + 1) (D.lw 0 v D.c) (x + 0 • vec v) - dot v x * (D.F 0 D.c x * D.F 0 D.c x)) * gam x)) (D.N * 0)
  have s1 := st (f := fun x => D.F 0 D.c x*D.F 1 (D.lw 0 v D.c) x) (fun x => (d0 x).fun_mul (d1 x)) (by fun_prop) (by simp only [zero_smul, add_zero]; /-> ⊢ PB fun x => D.F (0 + 1) (D.lw 0 v D.c) x * D.F 1 (D.lw 0 v D.c) x + D.F 0 D.c x * D.F (1 + 1) (D.lw 1 v (D.lw 0 v D.c)) x -/ fun_prop)
  --> s1 : Is volume (fun x => D.N * ((D.F (0 + 1) (D.lw 0 v D.c) (x + 0 • vec v) * D.F 1 (D.lw 0 v D.c) (x + 0 • vec v) + D.F 0 D.c (x + 0 • vec v) * D.F (1 + 1) (D.lw 1 v (D.lw 0 v D.c)) (x + 0 • vec v) - dot v x * (D.F 0 D.c x * D.F 1 (D.lw 0 v D.c) x)) * gam x)) (D.N * 0)
  have s2 := st (f := fun x => D.F 0 D.c x*D.F 0 D.c x*dot v x) (fun x => ((d0 x).fun_mul (d0 x)).fun_mul (dl x)) (by fun_prop) (by simp only [zero_smul, add_zero]; /-> ⊢ PB fun x => (D.F (0 + 1) (D.lw 0 v D.c) x * D.F 0 D.c x + D.F 0 D.c x * D.F (0 + 1) (D.lw 0 v D.c) x) * dot v x + D.F 0 D.c x * D.F 0 D.c x * ip v v -/ fun_prop)
  --> s2 : Is volume (fun x => D.N * (((D.F (0 + 1) (D.lw 0 v D.c) (x + 0 • vec v) * D.F 0 D.c (x + 0 • vec v) + D.F 0 D.c (x + 0 • vec v) * D.F (0 + 1) (D.lw 0 v D.c) (x + 0 • vec v)) * dot v (x + 0 • vec v) + D.F 0 D.c (x + 0 • vec v) * D.F 0 D.c (x + 0 • vec v) * ip v v - dot v x * (D.F 0 D.c x * D.F 0 D.c x * dot v x)) * gam x)) (D.N * 0)
  simp only [zero_smul, add_zero, zero_add, Nat.reduceAdd] at s0 s1 s2
  --> s0 : Is volume (fun x => D.N * ((D.F 1 (D.lw 0 v D.c) x * D.F 0 D.c x + D.F 0 D.c x * D.F 1 (D.lw 0 v D.c) x - …) * gam x)) (D.N * 0)
  --> s1 : Is volume (fun x => D.N * ((D.F 1 (D.lw 0 v D.c) x * D.F 1 (D.lw 0 v D.c) x + D.F 0 D.c x * D.F 2 (D.lw 1 v (D.lw 0 v D.c)) x - …) * gam x)) (D.N * 0)
  --> s2 : Is volume (fun x => D.N * (((D.F 1 (D.lw 0 v D.c) x * D.F 0 D.c x + D.F 0 D.c x * D.F 1 (D.lw 0 v D.c) x) * dot v x + D.F 0 D.c x * D.F 0 D.c x * ip v v - …) * gam x)) (D.N * 0)
  refine ⟨fun x => (D.F 1 (D.lw 0 v D.c) x-dot v x*D.F 0 D.c x/2)*√(D.N*gam x), fun x => ?_, ?_, ?_⟩
  --> x : X
  --> ⊢ HasDerivAt (fun t => D.phi (x + t • vec v)) ((fun x => (D.F 1 (D.lw 0 v D.c) x - dot v x * D.F 0 D.c x / 2) * √(D.N * gam x)) x) 0
  · refine ((d0 x).fun_mul (((gam_deriv v x).const_mul D.N).sqrt (p _).ne')).congr_deriv ?_
    --> ⊢ D.F (0 + 1) (D.lw 0 v D.c) (x + 0 • vec v) * √(D.N * gam (x + 0 • vec v)) + D.F 0 D.c (x + 0 • vec v) * (D.N * (-dot v x * gam x) / (2 * √(D.N * gam (x + 0 • vec v)))) = … x
    simp only [zero_smul, add_zero, zero_add]
    --> ⊢ D.F 1 (D.lw 0 v D.c) x * √(D.N * gam x) + D.F 0 D.c x * (D.N * (-dot v x * gam x) / (2 * √(D.N * gam x))) = …
    linear_combination (-dot v x*D.F 0 D.c x/2)*div_sqrt (x := D.N*gam x)
  --> ⊢ Is volume (fun x => (fun x => (D.F 1 (D.lw 0 v D.c) x - dot v x * D.F 0 D.c x / 2) * √(D.N * gam x)) x * D.phi x) 0
  · exact (s0.mul (1/2)).congr (fun x => by symm; rw [phi, mul_mul_mul_comm, mul_self_sqrt (p x).le]; ring) (by simp)
  --> ⊢ Is volume (fun x => (fun x => (D.F 1 (D.lw 0 v D.c) x - dot v x * D.F 0 D.c x / 2) * √(D.N * gam x)) x ^ 2) (D.kin v)
  · refine (((((phi_one h).mul (ip v v/4)).add (((F_inn h (d := 1) (e := 1) (by omega) (by omega) (D.lw 0 v D.c) (D.lw 0 v D.c)).sub
      (F_inn h (d := 2) (e := 0) (by omega) (by omega) (D.lw 1 v (D.lw 0 v D.c)) D.c)).mul (1/2))).add (s1.mul (1/2))).sub (s2.mul (1/4))).congr (fun x => ?_) (by unfold kin; /-> ⊢ ip v v / 4 * 1 + 1 / 2 * (D.inn 1 1 (D.lw 0 v D.c) (D.lw 0 v D.c) - D.inn 2 0 (D.lw 1 v (D.lw 0 v D.c)) D.c) + 1 / 2 * (D.N * 0) - 1 / 4 * (D.N * 0) = ip v v / 4 + (D.inn 1 1 (D.lw 0 v D.c) (D.lw 0 v D.c) - D.inn 2 0 (D.lw 1 v (D.lw 0 v D.c)) D.c) / 2 -/ ring)
    --> x : X  ⊢ (long)
    rw [phi_sq h, mul_pow, sq_sqrt (p x).le]; ring
end Fock
end W
end
end

/-! ## Upper bound: characteristic functions -/
section
open MeasureTheory Finset Real Filter Topology
noncomputable section
namespace W
def mon (k : ℂ) (p : ℕ × ℕ) : ℂ := (.I*k.re)^p.1*(.I*k.im)^p.2
def Pol (n : ℕ) (P : ℕ → ℕ → ℝ) (k : ℂ) : ℂ := ∑ p ∈ Tri n, P p.1 p.2*mon k p
def nrm (n : ℕ) (r : ℝ) (P : ℕ → ℕ → ℝ) : ℝ := ∑ a ∈ range n, ∑ b ∈ range (n-a), |P a b| * r^(a+b)
def Pr (Q : ℕ → ℕ → ℕ → ℝ) : ℕ → ℕ → ℕ → ℝ
  | 0, a, b => if a+b = 0 then 1 else 0
  | s+1, a, b => if a+b < 48 then ∑ i ∈ range 13, ∑ j ∈ range (13-i), if i ≤ a ∧ j ≤ b then Pr Q s (a-i) (b-j)*Q s i j else 0 else 0
lemma Pr_sum {K : Type*} [RCLike K] (Q : ℕ → ℕ → ℕ → ℝ) (s : ℕ) (w : ℕ × ℕ → K) : ∑ c ∈ Tri 48, Pr Q (s+1) c.1 c.2*w c =
    ∑ q ∈ Tri 13, ∑ p ∈ Tri (48-(q.1+q.2)), Pr Q s p.1 p.2*Q s q.1 q.2*w (p+q) := by
  have := sum_conv 48 13 fun c q => Pr Q s (c.1-q.1) (c.2-q.2)*Q s q.1 q.2*w c
  --> this : (∑ c ∈ Tri 48, ∑ q ∈ Tri 13, if q.1 ≤ c.1 ∧ q.2 ≤ c.2 then ↑(Pr Q s (c.1 - q.1) (c.2 - q.2)) * ↑(Q s q.1 q.2) * w c else 0) = ∑ q ∈ Tri 13, ∑ p ∈ Tri (48 - (q.1 + q.2)), ↑(Pr Q s ((p + q).1 - q.1) ((p + q).2 - q.2)) * ↑(Q s q.1 q.2) * w (p + q)
  simp only [Prod.fst_add, Prod.snd_add, Nat.add_sub_cancel] at this
  --> this : … = ∑ x ∈ Tri 13, ∑ x_1 ∈ Tri (48 - (x.1 + x.2)), ↑(Pr Q s x_1.1 x_1.2) * ↑(Q s x.1 x.2) * w (x_1 + x)
  refine .trans (sum_congr rfl fun c hc => ?_) this
  --> c : ℕ × ℕ;  hc : c ∈ Tri 48
  --> ⊢ ↑(Pr Q (s + 1) c.1 c.2) * w c = ∑ q ∈ Tri 13, if q.1 ≤ c.1 ∧ q.2 ≤ c.2 then ↑(Pr Q s (c.1 - q.1) (c.2 - q.2)) * ↑(Q s q.1 q.2) * w c else 0
  rw [Pr, if_pos (mem_Tri.1 hc), sum_Tri]; push_cast; rw [sum_mul]
  --> ⊢ ∑ i ∈ Tri 13, ↑(if i.1 ≤ c.1 ∧ i.2 ≤ c.2 then Pr Q s (c.1 - i.1) (c.2 - i.2) * Q s i.1 i.2 else 0) * w c = …
  exact sum_congr rfl fun _ _ => by split_ifs <;> simp
lemma Pr_nrm (Q : ℕ → ℕ → ℕ → ℝ) {r : ℝ} (hr : 0 < r) (s : ℕ) : nrm 48 r (Pr Q s) ≤ ∏ i ∈ range s, nrm 13 r (Q i) := by
  induction s with
  --> ⊢ nrm 48 r (Pr Q 0) ≤ ∏ i ∈ range 0, nrm 13 r (Q i)
  | zero => rw [nrm, sum_Tri, sum_eq_single_of_mem (0,0) (by simp) (by simp +contextual [Pr, hr.ne'])]; /-> ⊢ |Pr Q 0 (0, 0).1 (0, 0).2| * r ^ ((0, 0).1 + (0, 0).2) ≤ ∏ i ∈ range 0, nrm 13 r (Q i) -/ simp [Pr]
  | succ s ih =>
    --> ih : nrm 48 r (Pr Q s) ≤ ∏ i ∈ range s, nrm 13 r (Q i)
    --> ⊢ nrm 48 r (Pr Q (s + 1)) ≤ ∏ i ∈ range (s + 1), nrm 13 r (Q i)
    rw [prod_range_succ]
    --> ⊢ nrm 48 r (Pr Q (s + 1)) ≤ (∏ x ∈ range s, nrm 13 r (Q x)) * nrm 13 r (Q s)
    refine le_trans ?_ (mul_le_mul_of_nonneg_right ih (by unfold nrm; /-> ⊢ 0 ≤ ∑ a ∈ range 13, ∑ b ∈ range (13 - a), |Q s a b| * r ^ (a + b) -/ positivity))
    --> ⊢ nrm 48 r (Pr Q (s + 1)) ≤ nrm 48 r (Pr Q s) * nrm 13 r (Q s)
    have := sum_conv 48 13 fun c q => |Pr Q s (c.1-q.1) (c.2-q.2)| * |Q s q.1 q.2| * r^(c.1+c.2)
    --> this : (∑ c ∈ Tri 48, ∑ q ∈ Tri 13, if q.1 ≤ c.1 ∧ q.2 ≤ c.2 then |Pr Q s (c.1 - q.1) (c.2 - q.2)| * |Q s q.1 q.2| * r ^ (c.1 + c.2) else 0) = ∑ q ∈ Tri 13, ∑ p ∈ Tri (48 - (q.1 + q.2)), |Pr Q s ((p + q).1 - q.1) ((p + q).2 - q.2)| * |Q s q.1 q.2| * r ^ ((p + q).1 + (p + q).2)
    simp only [Prod.fst_add, Prod.snd_add, Nat.add_sub_cancel] at this
    --> this : … = ∑ x ∈ Tri 13, ∑ x_1 ∈ Tri (48 - (x.1 + x.2)), |Pr Q s x_1.1 x_1.2| * |Q s x.1 x.2| * r ^ (x_1.1 + x.1 + (x_1.2 + x.2))
    simp only [nrm, sum_Tri]
    --> ⊢ ∑ p ∈ Tri 48, |Pr Q (s + 1) p.1 p.2| * r ^ (p.1 + p.2) ≤ (∑ p ∈ Tri 48, |Pr Q s p.1 p.2| * r ^ (p.1 + p.2)) * ∑ p ∈ Tri 13, |Q s p.1 p.2| * r ^ (p.1 + p.2)
    refine le_trans (sum_le_sum fun c hc => ?_) (this.trans_le ?_)
    --> c : ℕ × ℕ;  hc : c ∈ Tri 48
    --> ⊢ |Pr Q (s + 1) c.1 c.2| * r ^ (c.1 + c.2) ≤ ∑ q ∈ Tri 13, if q.1 ≤ c.1 ∧ q.2 ≤ c.2 then |Pr Q s (c.1 - q.1) (c.2 - q.2)| * |Q s q.1 q.2| * r ^ (c.1 + c.2) else 0
    · grw [Pr, if_pos (mem_Tri.1 hc), sum_Tri, abs_sum_le_sum_abs, sum_mul]
      --> ⊢ ∑ i ∈ Tri 13, |if i.1 ≤ c.1 ∧ i.2 ≤ c.2 then Pr Q s (c.1 - i.1) (c.2 - i.2) * Q s i.1 i.2 else 0| * r ^ (c.1 + c.2) ≤ …
      exact sum_le_sum fun _ _ => by split_ifs <;> simp
    --> ⊢ ∑ x ∈ Tri 13, ∑ x_1 ∈ Tri (48 - (x.1 + x.2)), |Pr Q s x_1.1 x_1.2| * |Q s x.1 x.2| * r ^ (x_1.1 + x.1 + (x_1.2 + x.2)) ≤ …
    rw [mul_comm, sum_mul_sum]; refine sum_le_sum fun q _ => ?_
    --> q : ℕ × ℕ;  x✝ : q ∈ Tri 13
    --> ⊢ ∑ x ∈ Tri (48 - (q.1 + q.2)), |Pr Q s x.1 x.2| * |Q s q.1 q.2| * r ^ (x.1 + q.1 + (x.2 + q.2)) ≤ ∑ j ∈ Tri 48, |Q s q.1 q.2| * r ^ (q.1 + q.2) * (|Pr Q s j.1 j.2| * r ^ (j.1 + j.2))
    exact (sum_le_sum_of_subset_of_nonneg (t := Tri 48) (by intro _; simp; omega) fun _ _ _ => by positivity).trans_eq (sum_congr rfl fun _ _ => by ring)
lemma mon_le (k : ℂ) (p : ℕ × ℕ) : ‖mon k p‖ ≤ ‖k‖^(p.1+p.2) := by
  simp [mon, pow_add]; /-> ⊢ |k.re| ^ p.1 * |k.im| ^ p.2 ≤ ‖k‖ ^ p.1 * ‖k‖ ^ p.2 -/ grw [k.abs_re_le_norm, k.abs_im_le_norm]
lemma Pr_err (Q : ℕ → ℕ → ℕ → ℝ) {r x y : ℝ} {k : ℂ} (hr : 0 < r) (x0 : 0 ≤ x) (hx : ‖k‖ = r*x) (y1 : 1 ≤ y) (xy : x ≤ y) (s : ℕ) :
    ‖∏ i ∈ range s, Pol 13 (Q i) k-Pol 48 (Pr Q s) k‖ ≤ s*(∏ i ∈ range s, nrm 13 r (Q i))*(x^48*y^(12*s)) := by
  have nn (n P) : 0 ≤ nrm n r P := by unfold nrm; /-> ⊢ 0 ≤ ∑ a ∈ range n, ∑ b ∈ range (n - a), |P a b| * r ^ (a + b) -/ positivity
  induction s with
  --> ⊢ ‖∏ i ∈ range 0, Pol 13 (Q i) k - Pol 48 (Pr Q 0) k‖ ≤ (↑0 * ∏ i ∈ range 0, nrm 13 r (Q i)) * (x ^ 48 * y ^ (12 * 0))
  | zero => rw [Pol, sum_eq_single_of_mem (0,0) (by simp) (fun p _ h => by rw [Pr, if_neg (by simpa [Prod.ext_iff] using h)]; simp)]; /-> ⊢ ‖∏ i ∈ range 0, Pol 13 (Q i) k - ↑(Pr Q 0 (0, 0).1 (0, 0).2) * mon k (0, 0)‖ ≤ … -/ simp [Pr, mon]
  | succ s ih =>
    --> ih : ‖∏ i ∈ range s, Pol 13 (Q i) k - Pol 48 (Pr Q s) k‖ ≤ (↑s * ∏ i ∈ range s, nrm 13 r (Q i)) * (x ^ 48 * y ^ (12 * s))
    --> ⊢ ‖∏ i ∈ range (s + 1), Pol 13 (Q i) k - Pol 48 (Pr Q (s + 1)) k‖ ≤ (↑(s + 1) * ∏ i ∈ range (s + 1), nrm 13 r (Q i)) * (x ^ 48 * y ^ (12 * (s + 1)))
    have a : ‖Pol 13 (Q s) k‖ ≤ nrm 13 r (Q s)*y^12 := by
      rw [nrm, sum_Tri, sum_mul]; refine norm_sum_le_of_le _ fun p hp => ?_
      --> p : ℕ × ℕ;  hp : p ∈ Tri 13  ⊢ ‖↑(Q s p.1 p.2) * mon k p‖ ≤ |Q s p.1 p.2| * r ^ (p.1 + p.2) * y ^ 12
      grw [norm_mul, mon_le, hx, mul_pow, xy, pow_le_pow_right₀ y1 (Nat.le_of_lt_succ (mem_Tri.1 hp))]; /-> ⊢ ‖↑(Q s p.1 p.2)‖ * (r ^ (p.1 + p.2) * y ^ 12) ≤ |Q s p.1 p.2| * r ^ (p.1 + p.2) * y ^ 12 -/ simp [mul_assoc]
    have b : ‖Pol 13 (Q s) k*Pol 48 (Pr Q s) k-Pol 48 (Pr Q (s+1)) k‖ ≤ nrm 13 r (Q s)*nrm 48 r (Pr Q s)*(x^48*y^(12*(s+1))) := by
      rw [show Pol 48 (Pr Q (s+1)) k = _ from Pr_sum Q s (mon k), Pol, Pol, nrm, nrm, sum_Tri, sum_Tri, sum_mul_sum, sum_mul_sum, ← sum_sub_distrib, sum_mul]
      --> ⊢ ‖∑ x ∈ Tri 13, (∑ j ∈ Tri 48, ↑(Q s x.1 x.2) * mon k x * (↑(Pr Q s j.1 j.2) * mon k j) - ∑ p ∈ Tri (48 - (x.1 + x.2)), ↑(Pr Q s p.1 p.2) * ↑(Q s x.1 x.2) * mon k (p + x))‖ ≤ ∑ i ∈ Tri 13, (∑ j ∈ Tri 48, |Q s i.1 i.2| * r ^ (i.1 + i.2) * (|Pr Q s j.1 j.2| * r ^ (j.1 + j.2))) * (x ^ 48 * y ^ (12 * (s + 1)))
      refine norm_sum_le_of_le _ fun q hq => ?_
      --> q : ℕ × ℕ;  hq : q ∈ Tri 13
      --> ⊢ ‖∑ j ∈ Tri 48, ↑(Q s q.1 q.2) * mon k q * (↑(Pr Q s j.1 j.2) * mon k j) - ∑ p ∈ Tri (48 - (q.1 + q.2)), ↑(Pr Q s p.1 p.2) * ↑(Q s q.1 q.2) * mon k (p + q)‖ ≤ (∑ j ∈ Tri 48, |Q s q.1 q.2| * r ^ (q.1 + q.2) * …) * (x ^ 48 * y ^ (12 * (s + 1)))
      rw [show Tri (48-(q.1+q.2)) = {p ∈ Tri 48 | (p+q).1+(p+q).2 < 48} by ext; simp; omega, sum_filter, ← sum_sub_distrib, sum_mul]
      --> ⊢ ‖∑ x ∈ Tri 48, (↑(Q s q.1 q.2) * mon k q * (↑(Pr Q s x.1 x.2) * mon k x) - if (x + q).1 + (x + q).2 < 48 then ↑(Pr Q s x.1 x.2) * ↑(Q s q.1 q.2) * mon k (x + q) else 0)‖ ≤ ∑ i ∈ Tri 48, |Q s q.1 q.2| * r ^ (q.1 + q.2) * (|Pr Q s i.1 i.2| * r ^ (i.1 + i.2)) * (x ^ 48 * y ^ (12 * (s + 1)))
      refine norm_sum_le_of_le _ fun p hp => ?_
      --> p : ℕ × ℕ;  hp : p ∈ Tri 48
      --> ⊢ ‖↑(Q s q.1 q.2) * mon k q * (↑(Pr Q s p.1 p.2) * mon k p) - if (p + q).1 + (p + q).2 < 48 then ↑(Pr Q s p.1 p.2) * ↑(Q s q.1 q.2) * mon k (p + q) else 0‖ ≤ |Q s q.1 q.2| * r ^ (q.1 + q.2) * (|Pr Q s p.1 p.2| * r ^ (p.1 + p.2)) * (x ^ 48 * y ^ (12 * (s + 1)))
      rw [show Q s q.1 q.2*mon k q*(Pr Q s p.1 p.2*mon k p) = Pr Q s p.1 p.2*Q s q.1 q.2*mon k (p+q) by simp only [mon, Prod.fst_add, Prod.snd_add]; /-> ⊢ ↑(Q s q.1 q.2) * ((Complex.I * ↑k.re) ^ q.1 * (Complex.I * ↑k.im) ^ q.2) * (↑(Pr Q s p.1 p.2) * ((Complex.I * ↑k.re) ^ p.1 * (Complex.I * ↑k.im) ^ p.2)) = ↑(Pr Q s p.1 p.2) * ↑(Q s q.1 q.2) * ((Complex.I * ↑k.re) ^ (p.1 + q.1) * (Complex.I * ↑k.im) ^ (p.2 + q.2)) -/ ring]
      --> ⊢ ‖… - if (p + q).1 + (p + q).2 < 48 then ↑(Pr Q s p.1 p.2) * ↑(Q s q.1 q.2) * mon k (p + q) else 0‖ ≤ …
      split_ifs with h
      --> h : (p + q).1 + (p + q).2 < 48
      --> ⊢ ‖↑(Pr Q s p.1 p.2) * ↑(Q s q.1 q.2) * mon k (p + q) - ↑(Pr Q s p.1 p.2) * ↑(Q s q.1 q.2) * mon k (p + q)‖ ≤ |Q s q.1 q.2| * r ^ (q.1 + q.2) * (|Pr Q s p.1 p.2| * r ^ (p.1 + p.2)) * (x ^ 48 * y ^ (12 * (s + 1)))
      · erw [sub_self, norm_zero]; /-> ⊢ 0 ≤ |Q s q.1 q.2| * r ^ (q.1 + q.2) * (|Pr Q s p.1 p.2| * r ^ (p.1 + p.2)) * (x ^ 48 * y ^ (12 * (s + 1))) -/ positivity
      --> h : ¬(p + q).1 + (p + q).2 < 48
      --> ⊢ ‖↑(Pr Q s p.1 p.2) * ↑(Q s q.1 q.2) * mon k (p + q) - 0‖ ≤ |Q s q.1 q.2| * r ^ (q.1 + q.2) * (|Pr Q s p.1 p.2| * r ^ (p.1 + p.2)) * (x ^ 48 * y ^ (12 * (s + 1)))
      grw [sub_zero, norm_mul, mon_le, hx, mul_pow]
      --> ⊢ ‖↑(Pr Q s p.1 p.2) * ↑(Q s q.1 q.2)‖ * (r ^ ((p + q).1 + (p + q).2) * x ^ ((p + q).1 + (p + q).2)) ≤ …
      simp only [Prod.fst_add, Prod.snd_add, mem_Tri] at h hp hq ⊢
      --> h : ¬p.1 + q.1 + (p.2 + q.2) < 48;  hp : p.1 + p.2 < 48;  hq : q.1 + q.2 < 13
      --> ⊢ … * (r ^ (p.1 + q.1 + (p.2 + q.2)) * x ^ (p.1 + q.1 + (p.2 + q.2))) ≤ …
      have : x^(p.1+q.1+(p.2+q.2)) ≤ x^48*y^(12*(s+1)) := by
        obtain ⟨e, he⟩ := Nat.exists_eq_add_of_le (not_lt.1 h)
        --> e : ℕ;  he : p.1 + q.1 + (p.2 + q.2) = 48 + e
        rw [he, pow_add]; /-> ⊢ x ^ 48 * x ^ e ≤ x ^ 48 * y ^ (12 * (s + 1)) -/ exact mul_le_mul_of_nonneg_left ((pow_le_pow_left₀ x0 xy _).trans (pow_le_pow_right₀ y1 (by omega))) (by positivity)
      grw [this]; apply le_of_eq; simp only [norm_mul, Complex.norm_real, norm_eq_abs]; /-> ⊢ |Pr Q s p.1 p.2| * |Q s q.1 q.2| * (r ^ (p.1 + q.1 + (p.2 + q.2)) * (x ^ 48 * y ^ (12 * (s + 1)))) = … -/ ring
    have := nn 13 (Q s)
    --> this : 0 ≤ nrm 13 r (Q s)
    grw [norm_sub_le_norm_sub_add_norm_sub _ (Pol 13 (Q s) k*Pol 48 (Pr Q s) k), b, prod_range_succ_comm, ← mul_sub, norm_mul, a, ih, Pr_nrm Q hr, prod_range_succ]
    --> ⊢ nrm 13 r (Q s) * y ^ 12 * ((↑s * ∏ i ∈ range s, nrm 13 r (Q i)) * (x ^ 48 * y ^ (12 * s))) + (nrm 13 r (Q s) * ∏ i ∈ range s, nrm 13 r (Q i)) * (x ^ 48 * y ^ (12 * (s + 1))) ≤ ↑(s + 1) * ((∏ x ∈ range s, nrm 13 r (Q x)) * nrm 13 r (Q s)) * (x ^ 48 * y ^ (12 * (s + 1)))
    apply le_of_eq; push_cast; /-> ⊢ … = (↑s + 1) * ((∏ i ∈ range s, nrm 13 r (Q i)) * nrm 13 r (Q s)) * (x ^ 48 * y ^ (12 * (s + 1))) -/ ring
structure Law where
  P : ℕ → ℕ → ℝ
  A : ℝ
  B : ℝ
  C : ℝ
  e : ℝ
namespace Law
variable (L : Law)
def f (k : ℂ) : ℂ := exp (-(L.A*k.re^2+2*L.B*k.re*k.im+L.C*k.im^2)/2)*Pol 48 L.P k
def Fits (χ : ℂ → ℂ) : Prop := |L.B| ≤ min L.A L.C ∧ ∀ k, ‖χ k-L.f k‖ ≤ L.e
def ge' (P : ℕ → ℕ → ℝ) (A B C d t x y : ℝ) : ℝ := exp (-(C*x*x-2*B*x*y+A*y*y)/d/2)/(2*t*√d) *
  ∑ a ∈ range 48, ∑ b ∈ range (48-a), P a b*H2 ((B*y-C*x)/d) ((B*x-A*y)/d) (-C/d/2) (-A/d/2) (B/d) a b
def ge (t x y : ℝ) : ℝ := ge' L.P (L.A+1/(2*t)) L.B (L.C+1/(2*t)) ((L.A+1/(2*t))*(L.C+1/(2*t))-L.B^2) t x y
lemma ge_is (h : |L.B| ≤ min L.A L.C) {t : ℝ} (ht : 0 < t) (R : ℂ) : Is volume (fun k => om t k*cis (inner ℝ R k)*L.f k) (L.ge t R.re R.im : ℂ) := by
  rw [le_min_iff] at h
  --> h : |L.B| ≤ L.A ∧ |L.B| ≤ L.C
  have t0 : 0 < 1/(2*t) := by positivity
  have hA : 0 < L.A+1/(2*t) := by linarith [abs_nonneg L.B]
  have hD : 0 < (L.A+1/(2*t))*(L.C+1/(2*t))-L.B^2 := by
    rw [sub_pos, ← sq_abs, sq]; /-> ⊢ |L.B| * |L.B| < (L.A + 1 / (2 * t)) * (L.C + 1 / (2 * t)) -/ exact mul_lt_mul'' (by linarith) (by linarith) (abs_nonneg _) (abs_nonneg _)
  refine (Is.sum (Tri 48) fun p _ => Is.mul ⟨(qf_mom hA hD _ _).int (by fun_prop), qf_moment hA hD (.I*R.re) (.I*R.im) .I 0 0 .I p.1 p.2⟩ (L.P p.1 p.2/(4*π*t))).congr (fun k => ?_) ?_
  --> k : ℂ
  --> ⊢ ∑ i ∈ Tri 48, ↑(L.P i.1 i.2) / (4 * ↑π * ↑t) * ((Complex.I * ↑k.re + 0 * ↑k.im) ^ i.1 * (0 * ↑k.re + Complex.I * ↑k.im) ^ i.2 * qf (L.A + 1 / (2 * t)) L.B (L.C + 1 / (2 * t)) (Complex.I * ↑R.re) (Complex.I * ↑R.im) k) = …
  · have : qf (L.A+1/(2*t)) L.B (L.C+1/(2*t)) (.I*R.re) (.I*R.im) k = ga (1/(4*t)) k*cis (inner ℝ R k)*exp (-(L.A*k.re^2+2*L.B*k.re*k.im+L.C*k.im^2)/2) := by
      simp only [qf, ga, cis, Complex.ofReal_exp, ← Complex.exp_add, Complex.sq_norm, Complex.normSq_apply]; congr 1; simp; /-> ⊢ (-((↑L.C + (↑t)⁻¹ * 2⁻¹) * ↑k.im ^ 2) + (-(2 * ↑L.B * ↑k.re * ↑k.im) + -((↑L.A + (↑t)⁻¹ * 2⁻¹) * ↑k.re ^ 2))) / 2 + Complex.I * ↑R.re * ↑k.re + Complex.I * ↑R.im * ↑k.im = -((↑t)⁻¹ * 4⁻¹ * (↑k.re * ↑k.re + ↑k.im * ↑k.im)) + (↑k.re * ↑R.re + ↑k.im * ↑R.im) * Complex.I + (-(↑L.C * ↑k.im ^ 2) + (-(2 * ↑L.B * ↑k.re * ↑k.im) + -(↑L.A * ↑k.re ^ 2))) / 2 -/ ring
    simp only [this, f, Pol, mul_sum, mon, om]; exact sum_congr rfl fun _ _ => by simp only [zero_mul, zero_add, add_zero]; push_cast; /-> x✝¹ : ℕ × ℕ;  x✝ : x✝¹ ∈ Tri 48  ⊢ (long) -/ ring
  unfold ge
  generalize L.A+1/(2*t) = A; generalize L.C+1/(2*t) = C
  --> A C : ℝ  ⊢ (long)
  rw [ge', sum_Tri, mul_sum, Complex.ofReal_sum]; refine sum_congr rfl fun p _ => ?_
  --> p : ℕ × ℕ;  x✝ : p ∈ Tri 48  ⊢ (long)
  have c (x y a b c : ℝ) (m n : ℕ) : ((H2 x y a b c m n : ℝ) : ℂ) = H2 (x:ℂ) y a b c m n := by simp [H2, h2, h1, dp]
  have v (a b c d : ℂ) : cv A L.B C (.I*a) (.I*b) (.I*c) (.I*d) = -cv A L.B C a b c d := by
    unfold cv; /-> ⊢ (↑C * (Complex.I * a) * (Complex.I * c) - ↑L.B * (Complex.I * a * (Complex.I * d) + Complex.I * b * (Complex.I * c)) + ↑A * (Complex.I * b) * (Complex.I * d)) / (↑A * ↑C - ↑L.B ^ 2) = -((↑C * a * c - ↑L.B * (a * d + b * c) + ↑A * b * d) / (↑A * ↑C - ↑L.B ^ 2)) -/ linear_combination (C*a*c-L.B*(a*d+b*c)+A*b*d)/(A*C-L.B^2)*Complex.I_mul_I
  have v1 := v 1 0; have v2 := v 0 1; have v3 := v 1 0 1 0; have v4 := v 0 1 0 1; have v5 := v 1 0 0 1
  --> v1 : ∀ (c d : ℂ), cv A L.B C (Complex.I * 1) (Complex.I * 0) (Complex.I * c) (Complex.I * d) = -cv A L.B C 1 0 c d
  --> v2 : ∀ (c d : ℂ), cv A L.B C (Complex.I * 0) (Complex.I * 1) (Complex.I * c) (Complex.I * d) = -cv A L.B C 0 1 c d
  --> v3 : cv A L.B C (Complex.I * 1) (Complex.I * 0) (Complex.I * 1) (Complex.I * 0) = -cv A L.B C 1 0 1 0
  --> v4 : cv A L.B C (Complex.I * 0) (Complex.I * 1) (Complex.I * 0) (Complex.I * 1) = -cv A L.B C 0 1 0 1
  --> v5 : cv A L.B C (Complex.I * 1) (Complex.I * 0) (Complex.I * 0) (Complex.I * 1) = -cv A L.B C 1 0 0 1
  --> ⊢ (long)
  simp only [mul_one, mul_zero] at v1 v2 v3 v4 v5
  --> v1 : ∀ (c d : ℂ), cv A L.B C Complex.I 0 (Complex.I * c) (Complex.I * d) = -cv A L.B C 1 0 c d
  --> v2 : ∀ (c d : ℂ), cv A L.B C 0 Complex.I (Complex.I * c) (Complex.I * d) = -cv A L.B C 0 1 c d
  --> v3 : cv A L.B C Complex.I 0 Complex.I 0 = -cv A L.B C 1 0 1 0
  --> v4 : cv A L.B C 0 Complex.I 0 Complex.I = -cv A L.B C 0 1 0 1
  --> v5 : cv A L.B C Complex.I 0 0 Complex.I = -cv A L.B C 1 0 0 1  ⊢ (long)
  rw [v, v1, v2, v3, v4, v5]; push_cast [c]
  have (s e e' H H' : ℂ) (a : e = e') (b : H = H') : L.P p.1 p.2/(4*π*t)*(2*π/s*e*H) = e'/(2*t*s)*(L.P p.1 p.2*H') := by subst a b; field_simp; /-> ⊢ ↑(L.P p.1 p.2) * 2 ^ 2 * e * H / (↑t * s) = ↑(L.P p.1 p.2) * 4 * e * H / (↑t * s) -/ ring
  apply this <;> congr 1 <;> unfold cv <;> ring
def line (c : ℕ) : Law := ⟨fun a b => if b = 0 then (if c = 0 then L.P a 0 else L.P 0 a) else 0, if c = 0 then L.A else L.C, 0, 0, L.e⟩
variable {L}
lemma Fits.line {χ} (h : L.Fits χ) (c : ℕ) : (L.line c).Fits fun k => χ (if c = 0 then ⟨k.re,0⟩ else ⟨0,k.re⟩) := by
  have p := le_min_iff.1 ((abs_nonneg _).trans h.1)
  --> p : 0 ≤ L.A ∧ 0 ≤ L.C
  refine ⟨by by_cases z : c = 0 <;> simp [Law.line, z, p], fun k => le_of_eq_of_le (congrArg norm (congrArg₂ HSub.hSub rfl ?_)) (h.2 (if c = 0 then ⟨k.re,0⟩ else ⟨0,k.re⟩))⟩
  --> k : ℂ  ⊢ (L.line c).f k = L.f (if c = 0 then { re := k.re, im := 0 } else { re := 0, im := k.re })
  by_cases z : c = 0 <;> simp only [Law.line, f, z, if_true, if_false, Pol] <;> refine congrArg₂ _ (by simp) ?_
  --> z : c = 0
  --> ⊢ ∑ x ∈ Tri 48, ↑(if x.2 = 0 then L.P x.1 0 else 0) * mon k x = ∑ x ∈ Tri 48, ↑(L.P x.1 x.2) * mon { re := k.re, im := 0 } x
  · exact sum_congr rfl fun p _ => by by_cases z : p.2 = 0 <;> simp [z, mon]
  --> z : ¬c = 0
  --> ⊢ ∑ x ∈ Tri 48, ↑(if x.2 = 0 then L.P 0 x.1 else 0) * mon k x = ∑ x ∈ Tri 48, ↑(L.P x.1 x.2) * mon { re := 0, im := k.re } x
  · exact sum_equiv (.prodComm _ _) (by simp [add_comm]) fun p _ => by by_cases z : p.2 = 0 <;> simp [z, mon]
end Law
section
variable {Ω : Type*} [MeasurableSpace Ω] {μ : Measure Ω} [IsProbabilityMeasure μ] {w : Ω → ℂ}
def chf (μ : Measure Ω) (w : Ω → ℂ) (k : ℂ) : ℂ := ∫ x, cis (inner ℝ (w x) k) ∂μ
lemma chf_is (hw : Measurable w) {t : ℝ} (ht : 0 < t) (R : ℂ) : Is volume (fun k => om t k*cis (inner ℝ R k)*chf μ w k) ((∫ x, ga t (R+w x) ∂μ : ℝ) : ℂ) := by
  have i : Integrable fun k => om t k*cis (inner ℝ R k) := (om_intb ht).ofReal.mul_bdd (c := 1) (Continuous.aestronglyMeasurable (by fun_prop)) (by simp)
  have e (k) : chf μ w k = charFun (μ.map w) k := by rw [cf_eq, integral_map hw.aemeasurable (Continuous.aestronglyMeasurable (by fun_prop))]; /-> ⊢ chf μ w k = ∫ (x : Ω), cis (inner ℝ (w x) k) ∂μ -/ rfl
  constructor
  --> ⊢ Integrable (fun k => ↑(om t k) * cis (inner ℝ R k) * chf μ w k) volume
  · simp only [e]; /-> ⊢ Integrable (fun k => ↑(om t k) * cis (inner ℝ R k) * charFun (Measure.map w μ) k) volume -/ exact i.mul_bdd (Measurable.aestronglyMeasurable (by fun_prop)) (.of_forall norm_charFun_le)
  --> ⊢ ∫ (x : ℂ), (fun k => ↑(om t k) * cis (inner ℝ R k) * chf μ w k) x = ↑(∫ (x : Ω), ga t (R + w x) ∂μ)
  simpa only [chf, mul_one, mul_assoc, ← cis_add, ← inner_add_left, om_four0 ht, integral_complex_ofReal] using (four_swap (μ := μ) i (integrable_const 1) hw).2
lemma Law.Fits.near {L : Law} (h : L.Fits (chf μ w)) (hw : Measurable w) {t : ℝ} (ht : 0 < t) (R : ℂ) : |(∫ x, ga t (R+w x) ∂μ)-L.ge t R.re R.im| ≤ L.e := by
  rw [← norm_eq_abs, ← Complex.norm_real, Complex.ofReal_sub, ← ((chf_is hw ht R).sub (L.ge_is h.1 ht R)).2]
  --> ⊢ ‖∫ (x : ℂ), (fun x => ↑(om t x) * cis (inner ℝ R x) * chf μ w x - ↑(om t x) * cis (inner ℝ R x) * L.f x) x‖ ≤ L.e
  refine (norm_integral_le_of_norm_le ((om_intb ht).mul_const L.e) (.of_forall fun k => ?_)).trans (by rw [integral_mul_const, om_int ht, one_mul])
  --> k : ℂ
  --> ⊢ ‖↑(om t k) * cis (inner ℝ R k) * chf μ w k - ↑(om t k) * cis (inner ℝ R k) * L.f k‖ ≤ om t k * L.e
  simp only [← mul_sub, norm_mul]; grw [h.2]; /-> ⊢ ‖↑(om t k)‖ * ‖cis (inner ℝ R k)‖ * L.e ≤ om t k * L.e -/ simp [abs_of_pos (om_pos ht k)]
lemma chf_decay {M : ℝ} (h : ∀ k, ‖chf μ w k‖ ≤ M*ga 1 k) (hw : Measurable w) {t : ℝ} (ht : 0 < t) (R : ℂ) : ∫ x, ga t (R+w x) ∂μ ≤ M/4/t := by
  refine (le_norm_self _).trans ?_
  --> ⊢ ‖∫ (x : Ω), ga t (R + w x) ∂μ‖ ≤ M / 4 / t
  rw [← Complex.norm_real, ← (chf_is hw ht R).2]
  --> ⊢ ‖∫ (x : ℂ), (fun k => ↑(om t k) * cis (inner ℝ R k) * chf μ w k) x‖ ≤ M / 4 / t
  refine (norm_integral_le_of_norm_le (((intb_gauss one_pos).const_mul M).const_mul (1/(4*π*t))) (.of_forall fun k => ?_)).trans_eq (by
    --> ⊢ ∫ (x : ℂ), 1 / (4 * π * t) * (M * rexp (-1 * ‖x‖ ^ 2)) = M / 4 / t
    rw [integral_const_mul, integral_const_mul, int_gauss one_pos]; /-> ⊢ 1 / (4 * π * t) * (M * (π / 1)) = M / 4 / t -/ field_simp)
  --> k : ℂ  ⊢ ‖↑(om t k) * cis (inner ℝ R k) * chf μ w k‖ ≤ 1 / (4 * π * t) * (M * rexp (-1 * ‖k‖ ^ 2))
  simp only [norm_mul, norm_cis, Complex.norm_real, norm_of_nonneg (om_pos ht k).le]
  --> ⊢ om t k * 1 * ‖chf μ w k‖ ≤ 1 / (4 * π * t) * (M * rexp (-1 * ‖k‖ ^ 2))
  grw [om, ga_le (by positivity), h]; /-> ⊢ 1 / (4 * π * t) * 1 * 1 * (M * ga 1 k) ≤ 1 / (4 * π * t) * (M * rexp (-1 * ‖k‖ ^ 2)) -/ simp [ga]
lemma Law.Fits.sharp {L : Law} (h : L.Fits (chf μ w)) (d : ∀ k, ‖chf μ w k-L.f k‖ ≤ L.e*ga 1 k) (hw : Measurable w) {t : ℝ} (ht : 0 < t) (R : ℂ) :
    ∫ x, ga t (R+w x) ∂μ ≤ L.ge t R.re R.im+min L.e (L.e/4/t) := by
  refine sub_le_iff_le_add'.1 ((le_abs_self _).trans (le_min (h.near hw ht R) ?_))
  --> ⊢ |∫ (x : Ω), ga t (R + w x) ∂μ - L.ge t R.re R.im| ≤ L.e / 4 / t
  rw [← norm_eq_abs, ← Complex.norm_real, Complex.ofReal_sub, ← ((chf_is hw ht R).sub (L.ge_is h.1 ht R)).2]
  --> ⊢ ‖∫ (x : ℂ), (fun x => ↑(om t x) * cis (inner ℝ R x) * chf μ w x - ↑(om t x) * cis (inner ℝ R x) * L.f x) x‖ ≤ L.e / 4 / t
  refine (norm_integral_le_of_norm_le (((intb_gauss one_pos).const_mul L.e).const_mul (1/(4*π*t))) (.of_forall fun k => ?_)).trans_eq (by
    --> ⊢ ∫ (x : ℂ), 1 / (4 * π * t) * (L.e * rexp (-1 * ‖x‖ ^ 2)) = L.e / 4 / t
    rw [integral_const_mul, integral_const_mul, int_gauss one_pos]; /-> ⊢ 1 / (4 * π * t) * (L.e * (π / 1)) = L.e / 4 / t -/ field_simp)
  --> k : ℂ
  --> ⊢ ‖↑(om t k) * cis (inner ℝ R k) * chf μ w k - ↑(om t k) * cis (inner ℝ R k) * L.f k‖ ≤ 1 / (4 * π * t) * (L.e * rexp (-1 * ‖k‖ ^ 2))
  simp only [← mul_sub, norm_mul, norm_cis, Complex.norm_real, norm_of_nonneg (om_pos ht k).le]
  --> ⊢ om t k * 1 * ‖chf μ w k - L.f k‖ ≤ 1 / (4 * π * t) * (L.e * rexp (-1 * ‖k‖ ^ 2))
  grw [om, ga_le (by positivity), d]; /-> ⊢ 1 / (4 * π * t) * 1 * 1 * (L.e * ga 1 k) ≤ 1 / (4 * π * t) * (L.e * rexp (-1 * ‖k‖ ^ 2)) -/ simp [ga]
lemma Law.Fits.mix {L : Law} (h : L.Fits (chf μ w)) (hw : Measurable w) {J c a} (p : Pos J c a) (R : ℂ) :
    ∃ e, Is μ (fun x => mix J c a (‖R+w x‖^2)) e ∧ ∑ j ∈ range J, c j*(L.ge (a j) R.re R.im-L.e) ≤ e ∧ e ≤ ∑ j ∈ range J, c j*(L.ge (a j) R.re R.im+L.e) := by
  refine ⟨_, Is.sum _ fun j hj => (Is.of (ga_intb μ (p j (mem_range.1 hj)).2.le (hw.const_add R))).mul (c j), ?_, ?_⟩
  --> ⊢ ∑ j ∈ range J, c j * (L.ge (a j) R.re R.im - L.e) ≤ ∑ i ∈ range J, c i * ∫ (x : Ω), ga (a i) (R + w x) ∂μ
  all_goals
    refine sum_le_sum fun j hj => mul_le_mul_of_nonneg_left ?_ (p j (mem_range.1 hj)).1
    linarith [abs_le.1 (h.near hw (p j (mem_range.1 hj)).2 R)]
structure Wall where
  J : ℕ
  w : ℕ → ℝ
  a : ℕ → ℝ
  c : ℕ → ℝ
  I : ℕ
  t : ℕ → ℝ
def Wall.OK (T : Wall) : Prop := Pos T.J T.w T.a ∧ T.t 0 ≤ 0 ∧ 1000000 ≤ T.t T.I ∧
  ∀ i < T.I, 1 ≤ ∑ j ∈ range T.J, T.w j*exp (-T.a j*max |T.t i-T.c j| |T.t (i+1)-T.c j|^2)
def Wall.val (T : Wall) (L : Law) (s u : ℝ) : ℝ := ∑ j ∈ range T.J, T.w j*(L.ge (T.a j) (-(s*(u+T.c j))) 0+L.e)+2*(1-(L.ge (1/1000000000000) 0 0-L.e))
lemma Wall.prob {T : Wall} (ok : T.OK) {L : Law} {v : Ω → ℝ} (hv : Measurable v) (h : L.Fits (chf μ fun x => v x)) {s u : ℝ} (hs : s = 1 ∨ s = -1) (hu : 0 ≤ u) :
    Up μ (fun x => if u ≤ s*v x then 1 else 0) (T.val L s u) := by
  have m := hv.complex_ofReal
  --> m : Measurable fun x => ↑(v x)
  have i : Integrable (fun x => if u ≤ s*v x then (1:ℝ) else 0) μ := .of_bound (Measurable.ite (measurableSet_le measurable_const (hv.const_mul s)) measurable_const measurable_const).aestronglyMeasurable 1 (.of_forall fun x => by split_ifs <;> simp)
  have p (j) (hj : j ∈ range T.J) := ok.1 j (mem_range.1 hj)
  --> p : ∀ j ∈ range T.J, 0 ≤ T.w j ∧ 0 < T.a j
  have t0 : (0:ℝ) < 1/1000000000000 := by norm_num
  refine ⟨i, (Is.of i).le ((Up.sum _ fun j hj => Up.mul ⟨ga_intb μ (p j hj).2.le (m.const_add ⟨-(s*(u+T.c j)),0⟩), by linarith [abs_le.1 (h.near m (p j hj).2 ⟨-(s*(u+T.c j)),0⟩)]⟩ (p j hj).1).add
    ((((Is.const 1).sub (.of (ga_intb μ t0.le (m.const_add ⟨0,0⟩)))).up.le (by linarith [abs_le.1 (h.near m t0 ⟨0,0⟩)])).mul zero_le_two)) (.of_forall fun x => ?_)⟩
  --> x : Ω
  --> ⊢ (if u ≤ s * v x then 1 else 0) ≤ ∑ i ∈ range T.J, T.w i * ga (T.a i) ({ re := -(s * (u + T.c i)), im := 0 } + ↑(v x)) + 2 * (1 - ga (1 / 1000000000000) ({ re := 0, im := 0 } + ↑(v x)))
  have e (a b : ℝ) : ga a (⟨b,0⟩+v x) = exp (-a*(b+v x)^2) := by rw [ga, Complex.sq_norm, Complex.normSq_apply]; /-> ⊢ rexp (-a * (({ re := b, im := 0 } + ↑(v x)).re * ({ re := b, im := 0 } + ↑(v x)).re + ({ re := b, im := 0 } + ↑(v x)).im * ({ re := b, im := 0 } + ↑(v x)).im)) = rexp (-a * (b + v x) ^ 2) -/ simp [sq]
  have a : 0 ≤ ∑ j ∈ range T.J, T.w j*ga (T.a j) (⟨-(s*(u+T.c j)),0⟩+v x) := sum_nonneg fun j hj => mul_nonneg (p j hj).1 (ga_pos _ _).le
  have b := ga_le t0.le (⟨0,0⟩+v x)
  --> b : ga (1 / 1000000000000) ({ re := 0, im := 0 } + ↑(v x)) ≤ 1
  split_ifs with k
  swap; /-> k : ¬u ≤ s * v x  ⊢ 0 ≤ ∑ i ∈ range T.J, T.w i * ga (T.a i) ({ re := -(s * (u + T.c i)), im := 0 } + ↑(v x)) + 2 * (1 - ga (1 / 1000000000000) ({ re := 0, im := 0 } + ↑(v x))) -/ · linarith
  --> k : u ≤ s * v x
  --> ⊢ 1 ≤ ∑ i ∈ range T.J, T.w i * ga (T.a i) ({ re := -(s * (u + T.c i)), im := 0 } + ↑(v x)) + 2 * (1 - ga (1 / 1000000000000) ({ re := 0, im := 0 } + ↑(v x)))
  rcases lt_or_ge (s*v x-u) (T.t T.I) with l | l
  --> l : s * v x - u < T.t T.I
  · obtain ⟨i, hi, l, r⟩ := find_iv T.t (by linarith [ok.2.1]) l
    --> i : ℕ;  hi : i < T.I;  l : T.t i ≤ s * v x - u;  r : s * v x - u < T.t (i + 1)
    refine le_add_of_le_of_nonneg ((ok.2.2.2 i hi).trans (sum_le_sum fun j hj => ?_)) (by linarith)
    --> j : ℕ;  hj : j ∈ range T.J
    --> ⊢ T.w j * rexp (-T.a j * max |T.t i - T.c j| |T.t (i + 1) - T.c j| ^ 2) ≤ T.w j * ga (T.a j) ({ re := -(s * (u + T.c j)), im := 0 } + ↑(v x))
    obtain ⟨p, q⟩ := p j hj
    --> p : 0 ≤ T.w j;  q : 0 < T.a j
    rw [e, neg_mul, neg_mul, show (-(s*(u+T.c j))+v x)^2 = |s*v x-u-T.c j|^2 by rw [sq_abs]; /-> ⊢ (-(s * (u + T.c j)) + v x) ^ 2 = (s * v x - u - T.c j) ^ 2 -/ rcases hs with rfl | rfl <;> ring]
    --> ⊢ T.w j * rexp (-(T.a j * …)) ≤ T.w j * rexp (-(T.a j * |s * v x - u - T.c j| ^ 2))
    gcongr; /-> ⊢ |s * v x - u - T.c j| ≤ max |T.t i - T.c j| |T.t (i + 1) - T.c j| -/ exact abs_le_max_abs_abs (by linarith) (by linarith)
  --> l : T.t T.I ≤ s * v x - u
  · refine le_add_of_nonneg_of_le a ?_
    --> ⊢ 1 ≤ 2 * (1 - ga (1 / 1000000000000) ({ re := 0, im := 0 } + ↑(v x)))
    have : 1000000 ≤ s*v x := by linarith [ok.2.2.1]
    have : ga (1/1000000000000) (⟨0,0⟩+v x) ≤ exp (-1) := by rw [e, exp_le_exp]; /-> ⊢ -(1 / 1000000000000) * (0 + v x) ^ 2 ≤ -1 -/ rcases hs with rfl | rfl <;> nlinarith only [this]
    linarith [exp_neg_one_lt_d9]
end
namespace Fock
variable (D : Fock) (l : ℕ → ℕ → ℕ → ℝ) (β : ℝ)
def cov (i j : ℕ) : ℝ := ∑ s ∈ range 18, ip (l s i) (l s j)
def sig : ℝ := (min (cov l 0 0) (cov l 1 1)-|cov l 0 1|)/2
def law : Law := ⟨Pr (fun s => D.Q (l s)) 18, cov l 0 0, cov l 0 1, cov l 1 1, 18*(∏ s ∈ range 18, nrm 13 √((β+54)/(sig l-1)) (D.Q (l s)))/dp β 24⟩
def dec : ℝ := ∏ s ∈ range 18, nrm 13 2 (D.Q (l s))
lemma law_fits (h : D.OK) (hβ : 0 < β) (hs : 15 ≤ sig l) {χ : ℂ → ℂ} (hχ : ∀ k, χ k = ∏ s ∈ range 18, ∫ x, cis (dot (fun m => k.re*l s 0 m+k.im*l s 1 m) x) ∂D.mu) :
    ((D.law l β).Fits χ ∧ ∀ k, ‖χ k-(D.law l β).f k‖ ≤ (D.law l β).e*ga 1 k) ∧ ∀ k, ‖χ k‖ ≤ D.dec l*ga 1 k := by
  have e (k : ℂ) : χ k = exp (-(cov l 0 0*k.re^2+2*cov l 0 1*k.re*k.im+cov l 1 1*k.im^2)/2)*∏ s ∈ range 18, Pol 13 (D.Q (l s)) k := by
    rw [hχ, prod_congr rfl fun s _ => char h (l s) k.re k.im fun _ => rfl, prod_mul_distrib, ← Complex.ofReal_prod, ← exp_sum, ← sum_div, sum_neg_distrib]
    --> ⊢ ↑(rexp ((-∑ x ∈ range 18, ip (fun x_1 => k.re * l x 0 x_1 + k.im * l x 1 x_1) fun x_1 => k.re * l x 0 x_1 + k.im * l x 1 x_1) / 2)) * ∏ x ∈ range 18, ∑ p ∈ Tri 13, ↑(D.Q (l x) p.1 p.2) * ((Complex.I * ↑k.re) ^ p.1 * (Complex.I * ↑k.im) ^ p.2) = …
    refine congrArg (fun x => (exp (-x/2):ℂ)*_) ?_
    --> ⊢ (∑ x ∈ range 18, …) = … + cov l 1 1 * k.im ^ 2
    simp only [cov, ip, mul_sum, sum_mul, ← sum_add_distrib]; /-> ⊢ ∑ x ∈ range 18, ∑ x_1 ∈ range 32, (k.re * l x 0 x_1 + k.im * l x 1 x_1) * (k.re * l x 0 x_1 + k.im * l x 1 x_1) = ∑ x ∈ range 18, ∑ x_1 ∈ range 32, (l x 0 x_1 * l x 0 x_1 * k.re ^ 2 + 2 * (l x 0 x_1 * l x 1 x_1) * k.re * k.im + l x 1 x_1 * l x 1 x_1 * k.im ^ 2) -/ exact sum_congr rfl fun _ _ => sum_congr rfl fun _ _ => by ring
  have g (k : ℂ) : ‖(exp (-(cov l 0 0*k.re^2+2*cov l 0 1*k.re*k.im+cov l 1 1*k.im^2)/2):ℂ)‖ ≤ exp (-sig l*‖k‖^2) := by
    rw [Complex.norm_real, norm_eq_abs, abs_exp, exp_le_exp, sig, Complex.sq_norm, Complex.normSq_apply]
    --> ⊢ … / 2 ≤ -((min (cov l 0 0) (cov l 1 1) - |cov l 0 1|) / 2) * (k.re * k.re + k.im * k.im)
    linear_combination k.re^2/2*min_le_left (cov l 0 0) (cov l 1 1)+k.im^2/2*min_le_right (cov l 0 0) (cov l 1 1)+(k.re-k.im)^2/4*le_abs_self (cov l 0 1)+(k.re+k.im)^2/4*neg_le_abs (cov l 0 1)
  have y1 (x : ℝ) : 1 ≤ exp (x^2/4) := one_le_exp (by positivity)
  have xy (x : ℝ) : x ≤ exp (x^2/4) := by linarith [add_one_le_exp (x^2/4), sq_nonneg (x-2)]
  have s1 : 0 < sig l-1 := by linarith
  refine ⟨(and_iff_right_of_imp fun q => ⟨by unfold sig at hs; dsimp only [law]; /-> hs : 15 ≤ (min (cov l 0 0) (cov l 1 1) - |cov l 0 1|) / 2;  q : ∀ (k : ℂ), ‖χ k - (D.law l β).f k‖ ≤ (D.law l β).e * ga 1 k  ⊢ |cov l 0 1| ≤ min (cov l 0 0) (cov l 1 1) -/ linarith,
    fun k => (q k).trans (mul_le_of_le_one_right (nonneg_of_mul_nonneg_left ((norm_nonneg _).trans (q k)) (ga_pos _ _)) (ga_le zero_le_one _))⟩).2 fun k => ?_, fun k => ?_⟩
  --> k : ℂ  ⊢ ‖χ k - (D.law l β).f k‖ ≤ (D.law l β).e * ga 1 k
  · dsimp only [law, Law.f]
    --> ⊢ ‖χ k - ↑(rexp (-(cov l 0 0 * k.re ^ 2 + 2 * cov l 0 1 * k.re * k.im + cov l 1 1 * k.im ^ 2) / 2)) * Pol 48 (Pr (fun s => D.Q (l s)) 18) k‖ ≤ (18 * ∏ s ∈ range 18, nrm 13 (√((β + 54) / (sig l - 1))) (D.Q (l s))) / dp β 24 * ga 1 k
    have r0 : 0 < √((β+54)/(sig l-1)) := by positivity
    have r2 : √((β+54)/(sig l-1))^2*(sig l-1) = β+54 := by rw [sq_sqrt (by positivity)]; /-> ⊢ (β + 54) / (sig l - 1) * (sig l - 1) = β + 54 -/ field_simp
    generalize √((β+54)/(sig l-1)) = r at *
    --> r : ℝ;  r0 : 0 < r;  r2 : r ^ 2 * (sig l - 1) = β + 54
    --> ⊢ … ≤ (18 * ∏ s ∈ range 18, nrm 13 r (D.Q (l s))) / dp β 24 * ga 1 k
    obtain ⟨x, x0, hx⟩ : ∃ x, 0 ≤ x ∧ ‖k‖ = r*x := ⟨‖k‖/r, by positivity, by field_simp⟩
    grw [e, ← mul_sub, norm_mul, g, Pr_err (fun s => D.Q (l s)) r0 x0 hx (y1 x) (xy x), mul_left_comm, div_eq_mul_inv _ (dp _ _), Nat.cast_ofNat, mul_assoc _ _ (ga 1 k)]
    --> ⊢ (18 * ∏ i ∈ range 18, nrm 13 r (D.Q (l i))) * (rexp (-sig l * ‖k‖ ^ 2) * (x ^ 48 * rexp (x ^ 2 / 4) ^ (12 * 18))) ≤ … * ((dp β 24)⁻¹ * ga 1 k)
    refine mul_le_mul_of_nonneg_left ?_ (by unfold nrm; /-> ⊢ 0 ≤ 18 * ∏ i ∈ range 18, ∑ a ∈ range 13, ∑ b ∈ range (13 - a), |D.Q (l i) a b| * r ^ (a + b) -/ positivity)
    --> ⊢ rexp (-sig l * ‖k‖ ^ 2) * (x ^ 48 * rexp (x ^ 2 / 4) ^ (12 * 18)) ≤ (dp β 24)⁻¹ * ga 1 k
    rw [mul_left_comm, ← exp_nat_mul, ← exp_add, hx, show -sig l*(r*x)^2+(12*18:ℕ)*(x^2/4) = -(β*x^2)+ -1*(r*x)^2 by push_cast; linear_combination -x^2*r2, exp_add, ← mul_assoc, ga, hx]
    --> ⊢ x ^ 48 * rexp (-(β * x ^ 2)) * rexp (-1 * (r * x) ^ 2) ≤ (dp β 24)⁻¹ * rexp (-1 * (r * x) ^ 2)
    refine mul_le_mul_of_nonneg_right ?_ (exp_pos _).le
    --> ⊢ x ^ 48 * rexp (-(β * x ^ 2)) ≤ (dp β 24)⁻¹
    rw [exp_neg,
      mul_inv_le_iff₀ (exp_pos _), le_inv_mul_iff₀ (by unfold dp; /-> ⊢ 0 < β ^ 24 / ↑(Nat.factorial 24) -/ positivity)]
    --> ⊢ dp β 24 * x ^ 48 ≤ rexp (β * x ^ 2)
    exact le_of_eq_of_le (by unfold dp; ring) (pow_div_factorial_le_exp (β*x^2) (by positivity) 24)
  --> k : ℂ
  · have a (P) : ‖Pol 13 P k‖ ≤ nrm 13 2 P*exp ((‖k‖/2)^2/4)^12 := by
      rw [nrm, sum_Tri, sum_mul]; refine norm_sum_le_of_le _ fun p hp => ?_
      --> p : ℕ × ℕ;  hp : p ∈ Tri 13
      --> ⊢ ‖↑(P p.1 p.2) * mon k p‖ ≤ |P p.1 p.2| * 2 ^ (p.1 + p.2) * rexp ((‖k‖ / 2) ^ 2 / 4) ^ 12
      grw [norm_mul, mon_le, ← pow_le_pow_right₀ (y1 _) (Nat.le_of_lt_succ (mem_Tri.1 hp)), ← xy, mul_assoc, ← mul_pow, mul_div_cancel₀ _ two_ne_zero]; /-> ⊢ ‖↑(P p.1 p.2)‖ * ‖k‖ ^ (p.1 + p.2) ≤ |P p.1 p.2| * ‖k‖ ^ (p.1 + p.2) -/ simp
    grw [e, norm_mul, g, norm_prod, prod_le_prod (fun _ _ => norm_nonneg _) fun s _ => a _, prod_mul_distrib, mul_left_comm]
    --> ⊢ (∏ x ∈ range 18, nrm 13 2 (D.Q (l x))) * (rexp (-sig l * ‖k‖ ^ 2) * ∏ x ∈ range 18, rexp ((‖k‖ / 2) ^ 2 / 4) ^ 12) ≤ D.dec l * ga 1 k
    refine mul_le_mul_of_nonneg_left ?_ (by unfold nrm; /-> ⊢ 0 ≤ ∏ x ∈ range 18, ∑ a ∈ range 13, ∑ b ∈ range (13 - a), |D.Q (l x) a b| * 2 ^ (a + b) -/ positivity)
    --> ⊢ rexp (-sig l * ‖k‖ ^ 2) * ∏ x ∈ range 18, rexp ((‖k‖ / 2) ^ 2 / 4) ^ 12 ≤ ga 1 k
    rw [prod_const, card_range, ← exp_nat_mul, ← exp_nat_mul, ← exp_add, ga, exp_le_exp]; push_cast; /-> ⊢ -sig l * ‖k‖ ^ 2 + 18 * (12 * ((‖k‖ / 2) ^ 2 / 4)) ≤ -1 * ‖k‖ ^ 2 -/ nlinarith only [hs, sq_nonneg ‖k‖]
end Fock
end W
end
end

/-! ## Upper bound: the long-range Hartree energy -/
section
open MeasureTheory Finset Real Filter Topology ComplexConjugate
noncomputable section
namespace W
lemma theta1 {b d : ℝ} (b0 : 0 < b) (b1 : b ≤ 0.0000063) (d0 : 0 < d) (d1 : d ≤ 305) (x : ℝ) (S : Finset ℤ) :
    ∑ n ∈ S, exp (-b*(x-d*n)^2) ≤ √(π/b)/d*(1+b/5) := by
  set y := π^2/(b*d^2) with hy
  have y1 : 0.000105/b ≤ y := by grw [hy, ← pi_gt_d2, d1]; field_simp; /-> ⊢ 105e-6 * 305 ^ 2 ≤ 3.14 ^ 2 -/ norm_num
  have r1 : exp (-y) ≤ b/(101/10) := by
    have y2 : 16.66 ≤ y := by grw [← y1, b1]; /-> ⊢ 16.66 ≤ 105e-6 / 63e-7 -/ norm_num
    rw [exp_neg, inv_le_iff_one_le_mul₀ (exp_pos _)]
    --> ⊢ 1 ≤ b / (101 / 10) * rexp y
    have : 16.66^15*(0.000105/b) ≤ y^16 := by rw [pow_succ y]; /-> ⊢ 16.66 ^ 15 * (105e-6 / b) ≤ y ^ 15 * y -/ gcongr
    grw [← pow_div_factorial_le_exp y (by positivity) 16, ← this]; field_simp; /-> ⊢ 101 * ↑(Nat.factorial 16) ≤ 10 * 16.66 ^ 15 * 105e-6 -/ norm_num [Nat.factorial]
  have g := hasSum_geometric_of_lt_one (r := b/(101/10)) (by positivity) (by linarith)
  --> g : HasSum (fun n => (b / (101 / 10)) ^ n) (1 - b / (101 / 10))⁻¹
  have G : HasSum (fun n : ℤ => (b/(101/10))^n.natAbs) ((1-b/(101/10))⁻¹+(1-b/(101/10))⁻¹-1) := by
    simpa using HasSum.of_nat_of_neg (f := fun n : ℤ => (b/(101/10))^n.natAbs) (by simpa using g) (by simpa using g)
  have a0 : 0 < b*d^2/π := by positivity
  have p := congrArg (fun z => ‖Complex.exp (-b*x^2)*z‖) (Complex.tsum_exp_neg_quadratic (a := (b*d^2/π:ℝ)) a0 (b*x*d/π))
  --> p : ‖Complex.exp (-↑b * ↑x ^ 2) * ∑' (n : ℤ), Complex.exp (-↑π * ↑(b * d ^ 2 / π) * ↑n ^ 2 + 2 * ↑π * (↑b * ↑x * ↑d / ↑π) * ↑n)‖ = ‖Complex.exp (-↑b * ↑x ^ 2) * (1 / ↑(b * d ^ 2 / π) ^ (1 / 2) * ∑' (n : ℤ), Complex.exp (-↑π / ↑(b * d ^ 2 / π) * (↑n + Complex.I * (↑b * ↑x * ↑d / ↑π)) ^ 2))‖
  have b' : (b:ℂ) ≠ 0 := mod_cast b0.ne'
  have d' : (d:ℂ) ≠ 0 := mod_cast d0.ne'
  have e1 (n : ℤ) : Complex.exp (-b*x^2)*Complex.exp (-π*(b*d^2/π:ℝ)*n^2+2*π*(b*x*d/π)*n) = exp (-b*(x-d*n)^2) := by
    push_cast; rw [← Complex.exp_add]; congr 1; field_simp; /-> ⊢ -↑x ^ 2 + ↑d * ↑n * (-(↑d * ↑n) + ↑x * 2) = -(↑x - ↑d * ↑n) ^ 2 -/ ring
  have e2 (n : ℤ) : Complex.exp (-b*x^2)*Complex.exp (-π/(b*d^2/π:ℝ)*(n+.I*(b*x*d/π))^2) = exp (n^2*-y)*cis (-2*π*x*n/d) := by
    rw [hy, cis]; push_cast; simp only [← Complex.exp_add]; congr 1; field_simp; /-> ⊢ -(↑b ^ 2 * ↑x ^ 2 * ↑d ^ 2) + -(↑π * ↑n + ↑b * ↑x * ↑d * Complex.I) ^ 2 = ↑π * ↑n * (-(↑π * ↑n) + -(↑b * ↑x * ↑d * Complex.I * 2)) -/ linear_combination -b^2*x^2*d^2*Complex.I_sq
  beta_reduce at p
  rw [mul_left_comm, ← tsum_mul_left, ← tsum_mul_left] at p
  --> p : ‖∑' (x_1 : ℤ), Complex.exp (-↑b * ↑x ^ 2) * Complex.exp (-↑π * ↑(b * d ^ 2 / π) * ↑x_1 ^ 2 + 2 * ↑π * (↑b * ↑x * ↑d / ↑π) * ↑x_1)‖ = ‖1 / ↑(b * d ^ 2 / π) ^ (1 / 2) * ∑' (x_1 : ℤ), Complex.exp (-↑b * ↑x ^ 2) * Complex.exp (-↑π / ↑(b * d ^ 2 / π) * (↑x_1 + Complex.I * (↑b * ↑x * ↑d / ↑π)) ^ 2)‖
  simp only [e1, e2, ← Complex.ofReal_tsum, Complex.norm_real] at p
  --> p : ‖∑' (a : ℤ), rexp (-b * (x - d * ↑a) ^ 2)‖ = ‖1 / ↑(b * d ^ 2 / π) ^ (1 / 2) * ∑' (x_1 : ℤ), ↑(rexp (↑x_1 ^ 2 * -y)) * cis (-2 * π * x * ↑x_1 / d)‖
  have sm : Summable fun n : ℤ => exp (-b*(x-d*n)^2) := by
    refine ((summable_jacobiTheta₂_term_iff ⟨0,-(b*x*d/π)⟩ ⟨0,b*d^2/π⟩).2 a0).norm.mul_left (exp (-b*x^2)) |>.congr fun n => ?_
    --> n : ℤ
    --> ⊢ rexp (-b * x ^ 2) * ‖jacobiTheta₂_term n { re := 0, im := -(b * x * d / π) } { re := 0, im := b * d ^ 2 / π }‖ = rexp (-b * (x - d * ↑n) ^ 2)
    rw [norm_jacobiTheta₂_term, ← exp_add]; congr 1; dsimp only; field_simp; /-> ⊢ -x ^ 2 + ↑n * d * (-(↑n * d) - -(x * 2)) = -(x - ↑n * d) ^ 2 -/ ring
  refine (sm.sum_le_tsum S fun _ _ => (exp_pos _).le).trans ((le_norm_self _).trans ?_)
  --> ⊢ ‖∑' (i : ℤ), rexp (-b * (x - d * ↑i) ^ 2)‖ ≤ √(π / b) / d * (1 + b / 5)
  rw [p, norm_mul]
  --> ⊢ ‖1 / ↑(b * d ^ 2 / π) ^ (1 / 2)‖ * ‖∑' (x_1 : ℤ), ↑(rexp (↑x_1 ^ 2 * -y)) * cis (-2 * π * x * ↑x_1 / d)‖ ≤ √(π / b) / d * (1 + b / 5)
  refine mul_le_mul (le_of_eq ?_) ((tsum_of_norm_bounded G fun n => ?_).trans ?_) (norm_nonneg _) (by positivity)
  --> ⊢ ‖1 / ↑(b * d ^ 2 / π) ^ (1 / 2)‖ = √(π / b) / d
  · rw [norm_div, Complex.norm_cpow_eq_rpow_re_of_pos a0, show (1/2:ℂ).re = 1/2 by simp, ← sqrt_eq_rpow]
    --> ⊢ ‖1‖ / √(b * d ^ 2 / π) = √(π / b) / d
    simp [sqrt_div', pi_pos.le, b0.le, d0.le]; /-> ⊢ √π / (√b * d) = √π / √b / d -/ ring
  --> n : ℤ  ⊢ ‖↑(rexp (↑n ^ 2 * -y)) * cis (-2 * π * x * ↑n / d)‖ ≤ (b / (101 / 10)) ^ n.natAbs
  · rw [norm_mul, norm_cis, mul_one, Complex.norm_real, norm_eq_abs, abs_exp]
    --> ⊢ rexp (↑n ^ 2 * -y) ≤ (b / (101 / 10)) ^ n.natAbs
    grw [← r1, ← exp_nat_mul, exp_le_exp]
    --> ⊢ ↑n ^ 2 * -y ≤ ↑n.natAbs * -y
    exact mul_le_mul_of_nonpos_right (by simpa using (Int.cast_le (R := ℝ)).2 (Int.natAbs_le_self_sq n)) (neg_nonpos.2 (by positivity))
  --> ⊢ (1 - b / (101 / 10))⁻¹ + (1 - b / (101 / 10))⁻¹ - 1 ≤ 1 + b / 5
  · have : (1-b/(101/10))⁻¹ ≤ 1+b/10 := by rw [inv_le_iff_one_le_mul₀ (by linarith)]; /-> ⊢ 1 ≤ (1 + b / 10) * (1 - b / (101 / 10)) -/ nlinarith only [b0, b1]
    linarith
def RC (l : ℝ) (I : ℤ × ℤ) : ℂ := Pt ![l*I.1, l*I.2]
lemma theta2 {b l : ℝ} (b0 : 0 < b) (b1 : b ≤ 0.0000063) (l0 : 0 < l) (l1 : l ≤ 4) (z : ℂ) (S : Finset ℤ) :
    ∑ I ∈ S ×ˢ S, ga b (z-RC l I) ≤ (rp/b+rp/2)/l^2 := by
  have e (I : ℤ × ℤ) : ga b (z-RC l I) = exp (-b*(z.re-38.09*l*I.2-76.18*l*I.1)^2)*exp (-b*(z.im-hh*l*I.2)^2) := by
    rw [← exp_add, ga, Complex.sq_norm, Complex.normSq_apply]; congr 1; simp [RC, Pt]; /-> ⊢ -(b * ((z.re - (76.18 * (l * ↑I.1) + 38.09 * (l * ↑I.2))) * (z.re - (76.18 * (l * ↑I.1) + 38.09 * (l * ↑I.2))) + (z.im - hh * (l * ↑I.2)) * (z.im - hh * (l * ↑I.2)))) = -(b * …) + -(b * (z.im - hh * l * ↑I.2) ^ 2) -/ ring
  have h0 := hh_pos
  --> h0 : 0 < hh
  have h1 : hh*l ≤ 305 := by grw [l1, hh, show √3 ≤ 2 by rw [sqrt_le_iff]; norm_num]; /-> ⊢ 38.09 * 2 * 4 ≤ 305 -/ norm_num
  simp only [e, sum_product_right, ← sum_mul]
  --> ⊢ ∑ x ∈ S, (∑ i ∈ S, rexp (-b * (z.re - 38.09 * l * ↑x - 76.18 * l * ↑i) ^ 2)) * rexp (-b * (z.im - hh * l * ↑x) ^ 2) ≤ (rp / b + rp / 2) / l ^ 2
  refine (sum_le_sum fun j _ => mul_le_mul_of_nonneg_right (theta1 b0 b1 (by positivity) (by linarith) _ S) (exp_pos _).le).trans ?_
  --> ⊢ ∑ i ∈ S, √(π / b) / (76.18 * l) * (1 + b / 5) * rexp (-b * (z.im - hh * l * ↑i) ^ 2) ≤ (rp / b + rp / 2) / l ^ 2
  grw [← mul_sum, theta1 b0 b1 (by positivity) h1, mul_mul_mul_comm, div_mul_div_comm, mul_self_sqrt (by positivity), show (1+b/5)*(1+b/5) ≤ 1+b/2 by nlinarith only [b0, b1], rp]
  --> ⊢ π / b / (76.18 * l * (hh * l)) * (1 + b / 2) ≤ (π / (76.18 * hh) / b + π / (76.18 * hh) / 2) / l ^ 2
  apply le_of_eq; /-> ⊢ π / b / (76.18 * l * (hh * l)) * (1 + b / 2) = (π / (76.18 * hh) / b + π / (76.18 * hh) / 2) / l ^ 2 -/ field_simp
def Sq (m : ℕ) : Finset (ℤ × ℤ) := Ico 0 (m:ℤ) ×ˢ Ico 0 (m:ℤ)
@[simp] lemma card_Sq (m : ℕ) : #(Sq m) = m^2 := by simp [Sq, sq]
def rho (l : ℝ) (μ : Measure ℂ) (m : ℕ) : Measure ℂ := ∑ I ∈ Sq m, μ.map (RC l I+·)
instance (l : ℝ) (μ : Measure ℂ) [IsFiniteMeasure μ] (m : ℕ) : IsFiniteMeasure (rho l μ m) := by unfold rho; /-> ⊢ IsFiniteMeasure (∑ I ∈ Sq m, Measure.map (fun x => RC l I + x) μ) -/ infer_instance
lemma cis_intb {α : Type*} [MeasurableSpace α] (μ : Measure α) [IsFiniteMeasure μ] {f : α → ℝ} (h : Measurable f) : Integrable (fun x => cis (f x)) μ :=
  .of_bound (cis_cont.measurable.comp h).aestronglyMeasurable 1 (by simp)
lemma cis_near {α : Type*} [MeasurableSpace α] (μ : Measure α) [IsFiniteMeasure μ] {f : α → ℂ} (h : Measurable f) (b : ∀ᵐ x ∂μ, ‖f x‖ ≤ 1000) (k : ℂ) :
    ‖∫ x, cis (inner ℝ (f x) k) ∂μ-μ.real .univ‖ ≤ 1000*‖k‖*μ.real .univ := by
  refine le_of_eq_of_le ?_ (norm_integral_le_of_norm_le_const (f := fun x => cis (inner ℝ (f x) k)-1) (b.mono fun x hx => ?_))
  --> ⊢ ‖∫ (x : α), cis (inner ℝ (f x) k) ∂μ - ↑(μ.real Set.univ)‖ = ‖∫ (x : α), cis (inner ℝ (f x) k) - 1 ∂μ‖
  · rw [integral_sub (cis_intb μ (by fun_prop)) (integrable_const _)]; /-> ⊢ … = ‖∫ (a : α), cis (inner ℝ (f a) k) ∂μ - ∫ (a : α), 1 ∂μ‖ -/ simp
  --> x : α;  hx : ‖f x‖ ≤ 1000  ⊢ ‖cis (inner ℝ (f x) k) - 1‖ ≤ 1000 * ‖k‖
  · grw [cis, mul_comm, norm_exp_I_mul_ofReal_sub_one_le, norm_inner_le_norm, hx]
lemma hh_bd : 65.97 ≤ hh ∧ hh ≤ 66 := by unfold hh; /-> ⊢ 65.97 ≤ 38.09 * √3 ∧ 38.09 * √3 ≤ 66 -/ constructor <;> nlinarith [sq_sqrt (zero_le_three (α := ℝ)), sqrt_nonneg 3]
section
variable {l : ℝ} {μ : Measure ℂ} [IsFiniteMeasure μ]
lemma rho_int {K : Type*} [RCLike K] (m : ℕ) {f : ℂ → K} (hf : Measurable f) (C : ℝ) (h : ∀ z, ‖f z‖ ≤ C) : ∫ z, f z ∂rho l μ m = ∑ I ∈ Sq m, ∫ z, f (RC l I+z) ∂μ := by
  rw [rho, integral_finsetSum_measure fun _ _ => .of_bound hf.aestronglyMeasurable C (.of_forall h)]
  --> ⊢ ∑ i ∈ Sq m, ∫ (a : ℂ), f a ∂Measure.map (fun x => RC l i + x) μ = ∑ I ∈ Sq m, ∫ (z : ℂ), f (RC l I + z) ∂μ
  exact sum_congr rfl fun _ _ => integral_map (by fun_prop) hf.aestronglyMeasurable
lemma rho_Dm (m : ℕ) (ν : Measure ℂ) [IsFiniteMeasure ν] {b : ℝ} (b0 : 0 ≤ b) : Dm (rho l μ m) ν b = ∑ I ∈ Sq m, ∫ z, Bg ν b (RC l I+z) ∂μ :=
  rho_int m (by fun_prop) _ fun z => (norm_of_nonneg (Bg_nn ..)).trans_le (Bg_le ν b0 z)
variable (l0 : 3 ≤ l) (l1 : l ≤ 4) (ms : μ.real .univ = l^2) (sp : ∀ᵐ z ∂μ, ‖z‖ ≤ 1000)
include ms
lemma rho_le (m : ℕ) {ν : Measure ℂ} {b C : ℝ} (h : ∀ z, Bg ν b z ≤ C) : Dm (rho l μ m) ν b ≤ (l*m)^2*C := by
  refine (integral_mono_of_nonneg (.of_forall (Bg_nn _ b)) (integrable_const C) (.of_forall h)).trans_eq ?_
  --> ⊢ ∫ (a : ℂ), C ∂rho l μ m = (l * ↑m) ^ 2 * C
  rw [rho_int m measurable_const _ fun _ => le_rfl]; simp [ms]; /-> ⊢ ↑m ^ 2 * (l ^ 2 * C) = (l * ↑m) ^ 2 * C -/ ring
include l0 l1
lemma rho_rho (m : ℕ) {b : ℝ} (b0 : 0 < b) (b1 : b ≤ 0.0000063) : Dm (rho l μ m) (rho l μ m) b ≤ (l*m)^2*(rp/b+rp/2) := by
  refine rho_le ms m fun z => ?_
  --> z : ℂ  ⊢ Bg (rho l μ m) b z ≤ rp / b + rp / 2
  rw [Bg, rho_int m (by fun_prop) 1 fun _ => (ga_norm ..).trans_le (ga_le b0.le _)]
  --> ⊢ ∑ I ∈ Sq m, ∫ (z_1 : ℂ), ga b (z - (RC l I + z_1)) ∂μ ≤ rp / b + rp / 2
  refine ((Is.sum _ fun I _ => Is.of (ga_intb μ b0.le (by fun_prop))).le (Is.of (integrable_const ((rp/b+rp/2)/l^2))).up (.of_forall fun y => ?_)).trans_eq (by simp [ms]; /-> ⊢ l ^ 2 * ((rp / b + rp / 2) / l ^ 2) = rp / b + rp / 2 -/ field_simp)
  --> y : ℂ  ⊢ ∑ i ∈ Sq m, ga b (z - (RC l i + y)) ≤ (rp / b + rp / 2) / l ^ 2
  simp only [sub_add_eq_sub_sub_swap]; /-> ⊢ ∑ x ∈ Sq m, ga b (z - y - RC l x) ≤ (rp / b + rp / 2) / l ^ 2 -/ exact theta2 b0 b1 (by positivity) l1 _ _
include sp
lemma rho_cf {m n : ℕ} (h : l*m ≤ n) (k : ℂ) : ‖charFun (rho l μ m) k-charFun (be n) k‖ ≤ ‖∑ I ∈ Sq m, cis (inner ℝ (RC l I) k)‖*(32000*‖k‖)+(n^2-(l*m)^2) := by
  let C : Set (Fin 2 → ℝ) := .pi .univ fun _ => .Ico 0 l
  let c (I : ℤ × ℤ) := (·-![l*I.1, l*I.2]) ⁻¹' C
  have l' : 0 < l := by positivity
  have mc (I) : MeasurableSet (c I) := (MeasurableSet.univ_pi fun _ => measurableSet_Ico).preimage (by fun_prop)
  have hc (I x) : x ∈ c I ↔ (l*I.1 ≤ x 0 ∧ x 0-l*I.1 < l) ∧ l*I.2 ≤ x 1 ∧ x 1-l*I.2 < l := by simp only [c, C, Set.mem_preimage, Set.mem_univ_pi, Fin.forall_fin_two, Pi.sub_apply]; /-> ⊢ x 0 - ![l * ↑I.1, l * ↑I.2] 0 ∈ Set.Ico 0 l ∧ x 1 - ![l * ↑I.1, l * ↑I.2] 1 ∈ Set.Ico 0 l ↔ … -/ simp
  have vC : volume.real C = l^2 := by rw [Measure.real, Real.volume_pi_Ico_toReal fun _ => l'.le]; /-> ⊢ ∏ i, (l - 0) = l ^ 2 -/ simp
  have : IsFiniteMeasure (volume.restrict C) := isFiniteMeasure_restrict.2 (by simp [C, Real.volume_pi_Ico])
  have sub : (⋃ I ∈ Sq m, c I) ⊆ Bx n := Set.iUnion₂_subset fun I hI x hx => by
    --> I : ℤ × ℤ;  hI : I ∈ Sq m;  x : Fin (Nat.succ 0).succ → ℝ;  hx : x ∈ c I  ⊢ x ∈ Bx n
    rw [hc] at hx
    --> hx : (l * ↑I.1 ≤ x 0 ∧ x 0 - l * ↑I.1 < l) ∧ l * ↑I.2 ≤ x 1 ∧ x 1 - l * ↑I.2 < l
    have (i : ℤ) (hi : i ∈ Ico 0 (m:ℤ)) : 0 ≤ l*i ∧ l*(i+1) ≤ l*m := by
      rw [mem_Ico] at hi; /-> hi : 0 ≤ i ∧ i < ↑m -/ exact ⟨mul_nonneg l'.le (mod_cast hi.1), mul_le_mul_of_nonneg_left (mod_cast hi.2) l'.le⟩
    have a := this _ (mem_product.1 hI).1; have b := this _ (mem_product.1 hI).2
    --> a : 0 ≤ l * ↑I.1 ∧ l * (↑I.1 + 1) ≤ l * ↑m;  b : 0 ≤ l * ↑I.2 ∧ l * (↑I.2 + 1) ≤ l * ↑m
    constructor <;> refine Fin.forall_fin_two.2 ⟨?_, ?_⟩ <;> dsimp <;> linarith
  have un {K : Type} [RCLike K] (f : (Fin 2 → ℝ) → K) (hf : Continuous f) : ∫ x in ⋃ I ∈ Sq m, c I, f x = ∑ I ∈ Sq m, ∫ x in C, f (![l*I.1, l*I.2]+x) := by
    rw [integral_biUnion_finset _ (fun I _ => mc I) _ fun I hI => hf.integrableOn_Icc.mono_set (Set.iUnion₂_subset_iff.1 sub I hI)]
    --> ⊢ ∑ i ∈ Sq m, ∫ (x : Fin (Nat.succ 0).succ → ℝ) in c i, f x ∂volume = …
    · refine sum_congr rfl fun I _ => ?_
      --> I : ℤ × ℤ;  x✝ : I ∈ Sq m
      --> ⊢ ∫ (x : Fin (Nat.succ 0).succ → ℝ) in c I, f x ∂volume = ∫ (x : Fin 2 → ℝ) in C, f (![l * ↑I.1, l * ↑I.2] + x)
      rw [← (measurePreserving_sub_right volume ![l*I.1, l*I.2]).setIntegral_preimage_emb (measurableEmbedding_subRight _) _ C]; /-> ⊢ … = ∫ (x : Fin (Nat.succ 0).succ → ℝ) in (fun x => x - ![l * ↑I.1, l * ↑I.2]) ⁻¹' C, f (![l * ↑I.1, l * ↑I.2] + (x - ![l * ↑I.1, l * ↑I.2])) -/ simp only [add_sub_cancel, c]
    --> ⊢ (↑(Sq m)).Pairwise (Function.onFun Disjoint c)
    refine fun I _ J _ ne => Set.disjoint_left.2 fun x a b => ne ?_
    --> I : ℤ × ℤ;  x✝¹ : I ∈ ↑(Sq m);  J : ℤ × ℤ;  x✝ : J ∈ ↑(Sq m);  ne : I ≠ J
    --> x : Fin (Nat.succ 0).succ → ℝ;  a : x ∈ c I;  b : x ∈ c J  ⊢ I = J
    rw [hc] at a b
    --> a : (l * ↑I.1 ≤ x 0 ∧ x 0 - l * ↑I.1 < l) ∧ l * ↑I.2 ≤ x 1 ∧ x 1 - l * ↑I.2 < l
    --> b : (l * ↑J.1 ≤ x 0 ∧ x 0 - l * ↑J.1 < l) ∧ l * ↑J.2 ≤ x 1 ∧ x 1 - l * ↑J.2 < l
    have (i j : ℤ) (h : l*i < l*(j+1)) : i ≤ j := Int.le_of_lt_add_one (by have := lt_of_mul_lt_mul_left h l'.le; /-> i j : ℤ;  h : l * ↑i < l * (↑j + 1);  this : ↑i < ↑j + 1  ⊢ i < j + 1 -/ exact_mod_cast this)
    ext <;> apply le_antisymm <;> apply this <;> linarith
  have e1 : charFun (rho l μ m) k = (∑ I ∈ Sq m, cis (inner ℝ (RC l I) k))*∫ z, cis (inner ℝ z k) ∂μ := by
    rw [cf_eq, rho_int m (by fun_prop) 1 (by simp)]; /-> ⊢ ∑ I ∈ Sq m, ∫ (z : ℂ), cis (inner ℝ (RC l I + z) k) ∂μ = … -/ simp only [inner_add_left, cis_add, integral_const_mul, sum_mul]
  have mu := (Sq m).measurableSet_biUnion fun I _ => mc I
  --> mu : MeasurableSet (⋃ b ∈ Sq m, c b)
  refine (norm_sub_le_norm_sub_add_norm_sub _ (∫ x in ⋃ I ∈ Sq m, c I, cis (inner ℝ (Pt x) k)) _).trans (add_le_add ?_ ?_)
  --> ⊢ ‖charFun (rho l μ m) k - ∫ (x : Fin (Nat.succ 0).succ → ℝ) in ⋃ I ∈ Sq m, c I, cis (inner ℝ (Pt x) k)‖ ≤ …
  · rw [e1, un _ (by fun_prop)]; simp only [Pt_add, inner_add_left, cis_add, integral_const_mul, ← sum_mul, RC, ← mul_sub, norm_mul]
    --> ⊢ ‖∑ I ∈ Sq m, cis (inner ℝ (Pt ![l * ↑I.1, l * ↑I.2]) k)‖ * ‖∫ (z : ℂ), cis (inner ℝ z k) ∂μ - ∫ (a : Fin 2 → ℝ) in C, cis (inner ℝ (Pt a) k)‖ ≤ ‖∑ I ∈ Sq m, cis (inner ℝ (Pt ![l * ↑I.1, l * ↑I.2]) k)‖ * (32000 * ‖k‖)
    refine mul_le_mul_of_nonneg_left ?_ (norm_nonneg _)
    --> ⊢ ‖∫ (z : ℂ), cis (inner ℝ z k) ∂μ - ∫ (a : Fin 2 → ℝ) in C, cis (inner ℝ (Pt a) k)‖ ≤ 32000 * ‖k‖
    have a := cis_near μ measurable_id sp k
    --> a : ‖∫ (x : ℂ), cis (inner ℝ (id x) k) ∂μ - ↑(μ.real Set.univ)‖ ≤ 1000 * ‖k‖ * μ.real Set.univ
    have b := cis_near (volume.restrict C) Pt_cont.measurable (ae_restrict_of_forall_mem (.univ_pi fun _ => measurableSet_Ico) fun x hx => by
      --> x : Fin 2 → ℝ;  hx : x ∈ Set.univ.pi fun x => Set.Ico 0 l  ⊢ ‖Pt x‖ ≤ 1000
      obtain ⟨a, b⟩ := hx 0 trivial; obtain ⟨c, d⟩ := hx 1 trivial
      --> mc : ∀ (I : ℤ × ℤ), MeasurableSet (c✝ I)
      --> hc : ∀ (I : ℤ × ℤ) (x : Fin (Nat.succ 0).succ → ℝ), x ∈ c✝ I ↔ …;  sub : ⋃ I ∈ Sq m, c✝ I ⊆ Bx n
      --> un : ∀ {K : Type} [inst : RCLike K] (f : (Fin 2 → ℝ) → K), Continuous f → ∫ (x : Fin (Nat.succ 0).succ → ℝ) in ⋃ I ∈ Sq m, c✝ I, f x = …
      --> mu : MeasurableSet (⋃ b ∈ Sq m, c✝ b);  a : 0 ≤ x 0;  b : x 0 < l;  c : 0 ≤ x 1;  d : x 1 < l
      have := hh_pos
      --> this : 0 < hh
      grw [Complex.norm_le_abs_re_add_abs_im]; dsimp only [Pt]
      --> ⊢ |76.18 * x 0 + 38.09 * x 1| + |hh * x 1| ≤ 1000
      grw [abs_of_nonneg (by positivity), abs_of_nonneg (by positivity), hh_bd.2]; linarith) k
    --> b : ‖(∫ (x : Fin 2 → ℝ) in C, cis (inner ℝ (Pt x) k)) - ↑((volume.restrict C).real Set.univ)‖ ≤ 1000 * ‖k‖ * (volume.restrict C).real Set.univ
    simp only [ms, measureReal_restrict_apply_univ, vC, id] at a b
    --> a : ‖∫ (x : ℂ), cis (inner ℝ x k) ∂μ - ↑(l ^ 2)‖ ≤ 1000 * ‖k‖ * l ^ 2
    --> b : ‖(∫ (x : Fin 2 → ℝ) in C, cis (inner ℝ (Pt x) k)) - ↑(l ^ 2)‖ ≤ 1000 * ‖k‖ * l ^ 2
    rw [norm_sub_rev] at b
    --> b : ‖↑(l ^ 2) - ∫ (x : Fin 2 → ℝ) in C, cis (inner ℝ (Pt x) k)‖ ≤ 1000 * ‖k‖ * l ^ 2
    grw [norm_sub_le_norm_sub_add_norm_sub _ ((l^2:ℝ):ℂ), a, b, l1]; /-> ⊢ 1000 * ‖k‖ * 4 ^ 2 + 1000 * ‖k‖ * 4 ^ 2 ≤ 32000 * ‖k‖ -/ linarith
  --> ⊢ ‖(∫ (x : Fin (Nat.succ 0).succ → ℝ) in ⋃ I ∈ Sq m, c I, cis (inner ℝ (Pt x) k)) - charFun (be n) k‖ ≤ ↑n ^ 2 - (l * ↑m) ^ 2
  · have v := un (fun _ => (1:ℝ)) continuous_const
    --> v : ∫ (x : Fin (Nat.succ 0).succ → ℝ) in ⋃ I ∈ Sq m, c I, 1 = ∑ I ∈ Sq m, ∫ (x : Fin 2 → ℝ) in C, 1
    simp only [setIntegral_const, vC, smul_eq_mul, mul_one] at v
    --> v : volume.real (⋃ I ∈ Sq m, c I) = ∑ x ∈ Sq m, l ^ 2
    rw [cf_eq, be, integral_map Pt_cont.aemeasurable (Continuous.aestronglyMeasurable (by fun_prop)), norm_sub_rev, ← setIntegral_diff mu (cis_intb _ (by fun_prop)) sub]
    --> ⊢ ‖∫ (x : Fin (Nat.succ 0).succ → ℝ) in Bx n \ ⋃ b ∈ Sq m, c b, cis (inner ℝ (Pt x) k) ∂volume‖ ≤ ↑n ^ 2 - (l * ↑m) ^ 2
    refine (norm_setIntegral_le_of_norm_le_const ((measure_mono Set.diff_subset).trans_lt isCompact_Icc.measure_lt_top) fun _ _ => (norm_cis _).le).trans_eq ?_
    --> ⊢ 1 * volume.real ((Set.Icc 0 fun x => ↑n) \ ⋃ b ∈ Sq m, c b) = ↑n ^ 2 - (l * ↑m) ^ 2
    erw [measureReal_diff sub mu isCompact_Icc.measure_ne_top, v, vol_box n.cast_nonneg]; simp; /-> ⊢ ↑m ^ 2 * l ^ 2 = (l * ↑m) ^ 2 -/ ring
lemma rho_dom {m n : ℕ} {K b : ℝ} (h : l*m ≤ n) (h' : n ≤ l*m+K) (b0 : 0 < b) (b1 : b ≤ 0.0025^2) :
    Dm (rho l μ m) (rho l μ m) b-2*Dm (rho l μ m) (be n) b+Dm (be n) (be n) b ≤ n^2*(10^13*rp+8*K^2) := by
  let d : Measure ℂ := ∑ I ∈ Sq m, .dirac (RC l I)
  have e {K : Type} [RCLike K] (f : ℂ → K) : ∫ z, f z ∂d = ∑ I ∈ Sq m, f (RC l I) := by
    rw [integral_finsetSum_measure fun i _ => integrable_dirac (by simp)]; /-> ⊢ ∑ i ∈ Sq m, ∫ (a : ℂ), f a ∂Measure.dirac (RC l i) = ∑ I ∈ Sq m, f (RC l I) -/ simp
  have b' : 0 < 1.008*b := by positivity
  have r0 := rp_pos
  --> r0 : 0 < rp
  have f := Dm_four d d b'
  --> f : Integrable (fun k => om (1.008 * b) k * ((starRingEnd ℂ) (charFun d k) * charFun d k).re) volume ∧ Dm d d (1.008 * b) = ∫ (k : ℂ), om (1.008 * b) k * ((starRingEnd ℂ) (charFun d k) * charFun d k).re
  simp only [Complex.conj_mul', ← Complex.ofReal_pow, Complex.ofReal_re, cf_eq, e] at f
  --> f : Integrable (fun k => om (1.008 * b) k * ‖∑ I ∈ Sq m, cis (inner ℝ (RC l I) k)‖ ^ 2) volume ∧ Dm d d (1.008 * b) = ∫ (k : ℂ), om (1.008 * b) k * ‖∑ I ∈ Sq m, cis (inner ℝ (RC l I) k)‖ ^ 2
  have i := (Is.mul ⟨f.1, f.2.symm⟩ (2*32000^2*(1.008*504*b))).add (Is.mul ⟨om_intb b0, om_int b0⟩ (2*(2*K*n)^2))
  --> i : Is volume (fun x => 2 * 32000 ^ 2 * (1.008 * 504 * b) * (om (1.008 * b) x * ‖∑ I ∈ Sq m, cis (inner ℝ (RC l I) x)‖ ^ 2) + 2 * (2 * K * ↑n) ^ 2 * om b x) (2 * 32000 ^ 2 * (1.008 * 504 * b) * Dm d d (1.008 * b) + 2 * (2 * K * ↑n) ^ 2 * 1)
  rw [Dm_sq _ _ b0]
  --> ⊢ ∫ (k : ℂ), om b k * ‖charFun (rho l μ m) k - charFun (be n) k‖ ^ 2 ≤ ↑n ^ 2 * (10 ^ 13 * rp + 8 * K ^ 2)
  refine (integral_mono_of_nonneg (.of_forall fun k => mul_nonneg (om_pos b0 k).le (sq_nonneg _)) i.1 (.of_forall fun k => ?_)).trans (i.2.trans_le ?_)
  --> k : ℂ
  --> ⊢ (fun k => …) k ≤ (fun x => 2 * 32000 ^ 2 * (1.008 * 504 * b) * (om (1.008 * b) x * ‖∑ I ∈ Sq m, cis (inner ℝ (RC l I) x)‖ ^ 2) + 2 * (2 * K * ↑n) ^ 2 * om b x) k
  · have o := om_pos b0 k
    --> o : 0 < om b k
    have a : om b k*‖k‖^2 ≤ 1.008*504*b*om (1.008*b) k := by
      grw [(div_le_iff₀ (by positivity)).1 (show ‖k‖^2/(504*b) ≤ exp (‖k‖^2/(504*b)) by linarith [add_one_le_exp (‖k‖^2/(504*b))])]
      --> ⊢ om b k * (rexp (‖k‖ ^ 2 / (504 * b)) * (504 * b)) ≤ 1.008 * 504 * b * om (1.008 * b) k
      rw [om, om, ga, ga, show -(1/(4*(1.008*b)))*‖k‖^2 = -(1/(4*b))*‖k‖^2+‖k‖^2/(504*b) by ring, exp_add]; apply le_of_eq; /-> ⊢ 1 / (4 * π * b) * rexp (-(1 / (4 * b)) * ‖k‖ ^ 2) * … = 1.008 * 504 * b * (1 / (4 * π * (1.008 * b)) * (rexp (-(1 / (4 * b)) * ‖k‖ ^ 2) * rexp (‖k‖ ^ 2 / (504 * b)))) -/ ring
    have c : n^2-(l*m)^2 ≤ 2*K*n := by nlinarith only [sq_nonneg (n-l*m), h', n.cast_nonneg (α := ℝ)]
    dsimp only
    --> ⊢ … ≤ 2 * 32000 ^ 2 * (1.008 * 504 * b) * (om (1.008 * b) k * ‖∑ I ∈ Sq m, cis (inner ℝ (RC l I) k)‖ ^ 2) + 2 * (2 * K * ↑n) ^ 2 * om b k
    grw [rho_cf l0 l1 ms sp h k |>.trans (add_le_add le_rfl c), add_sq_le]
    --> ⊢ om b k * (2 * ((… * (32000 * ‖k‖)) ^ 2 + (2 * K * ↑n) ^ 2)) ≤ 2 * 32000 ^ 2 * (1.008 * 504 * b) * (om (1.008 * b) k * ‖∑ I ∈ Sq m, cis (inner ℝ (RC l I) k)‖ ^ 2) + 2 * (2 * K * ↑n) ^ 2 * om b k
    linear_combination 2*32000^2*‖∑ I ∈ Sq m, cis (inner ℝ (RC l I) k)‖^2*a
  --> ⊢ 2 * 32000 ^ 2 * (1.008 * 504 * b) * Dm d d (1.008 * b) + 2 * (2 * K * ↑n) ^ 2 * 1 ≤ ↑n ^ 2 * (10 ^ 13 * rp + 8 * K ^ 2)
  · have : Dm d d (1.008*b) ≤ m^2*((rp/(1.008*b)+rp/2)/l^2) := by
      simp only [Dm, Bg, e]
      --> ⊢ ∑ I ∈ Sq m, ∑ I_1 ∈ Sq m, ga (1.008 * b) (RC l I - RC l I_1) ≤ ↑m ^ 2 * ((rp / (1.008 * b) + rp / 2) / l ^ 2)
      exact (sum_le_sum fun I _ => theta2 b' (by linarith) (by positivity) l1 _ _).trans (by simp)
    grw [this, ← l0, show (m:ℝ) ≤ n by nlinarith only [h, l0, m.cast_nonneg (α := ℝ)]]
    --> ⊢ 2 * 32000 ^ 2 * (1.008 * 504 * b) * (↑n ^ 2 * ((rp / (1.008 * b) + rp / 2) / 3 ^ 2)) + 2 * (2 * K * ↑n) ^ 2 * 1 ≤ ↑n ^ 2 * (10 ^ 13 * rp + 8 * K ^ 2)
    field_simp
    --> ⊢ ↑n ^ 2 * (32000 ^ 2 * 504 * rp * (2 + 1.008 * b) + 2 ^ 3 * 3 ^ 2 * K ^ 2) ≤ ↑n ^ 2 * 3 ^ 2 * (rp * 10 ^ 13 + K ^ 2 * 8)
    linarith [mul_le_mul_of_nonneg_left b1 (show 0 ≤ n^2*rp by positivity), show 0 ≤ n^2*rp by positivity]
variable {m : ℕ → ℕ} {K : ℝ} (hm : ∀ n : ℕ, l*m n ≤ n ∧ n ≤ l*m n+K)
include hm
lemma rho_lim {b : ℝ} (h : 0 < b) : Tendsto (fun n : ℕ => Dm (rho l μ (m n)) (be n) b/n^2) atTop (𝓝 (rp/b)) := by
  have r0 := rp_pos
  --> r0 : 0 < rp
  refine tendsto_order.2 ⟨fun a ha => ?_, fun a ha => ?_⟩
  --> a : ℝ;  ha : a < rp / b  ⊢ ∀ᶠ (b_1 : ℕ) in atTop, a < Dm (rho l μ (m b_1)) (be b_1) b / ↑b_1 ^ 2
  · obtain ⟨c, h1, h2⟩ := exists_between (max_lt ha (div_pos r0 h))
    --> c : ℝ;  h1 : max a 0 < c;  h2 : c < rp / b
    obtain ⟨h1, c0⟩ := max_lt_iff.1 h1
    --> h1 : a < c;  c0 : 0 < c
    obtain ⟨R, hR⟩ := Bg_inner h h2
    --> R : ℕ
    --> hR : ∀ (n : ℕ) (s : Fin 2 → ℝ), (∀ (k : Fin 2), ↑R ≤ s k ∧ s k ≤ ↑n - ↑R) → c ≤ Bg (be n) b (Pt s)
    have := (((tendsto_const_div_atTop_nhds_zero_nat (K+2*l*(R+30))).const_sub 1).pow 2).const_mul c
    --> this : Tendsto (fun x => c * (1 - (K + 2 * l * (↑R + 30)) / ↑x) ^ 2) atTop (𝓝 (c * (1 - 0) ^ 2))
    filter_upwards [this.eventually (lt_mem_nhds (a := a) (by simpa)), tendsto_natCast_atTop_atTop.eventually_ge_atTop (K+2*l*(R+30)), eventually_gt_atTop 0] with n hn h3 n0
    --> n : ℕ;  hn : a < c * (1 - (K + 2 * l * (↑R + 30)) / ↑n) ^ 2;  h3 : K + 2 * l * (↑R + 30) ≤ ↑n
    --> n0 : 0 < n  ⊢ a < Dm (rho l μ (m n)) (be n) b / ↑n ^ 2
    have h4 : (2*(R+30):ℝ) ≤ m n := by nlinarith only [h3, (hm n).2, l0]
    obtain ⟨d, hd⟩ := Nat.exists_eq_add_of_le (show 2*(R+30) ≤ m n from mod_cast h4)
    --> d : ℕ;  hd : m n = 2 * (R + 30) + d
    let S := Ico (R+30:ℤ) (R+30+d)
    have : ∑ I ∈ S ×ˢ S, ∫ _, c ∂μ ≤ Dm (rho l μ (m n)) (be n) b := by
      rw [rho_Dm _ _ h.le]
      --> ⊢ ∑ I ∈ S ×ˢ S, ∫ (x : ℂ), c ∂μ ≤ ∑ I ∈ Sq (m n), ∫ (z : ℂ), Bg (be n) b (RC l I + z) ∂μ
      have s : S ⊆ Ico 0 (m n:ℤ) := Ico_subset_Ico (by omega) (by omega)
      refine (sum_le_sum fun I hI => ?_).trans (sum_le_sum_of_subset_of_nonneg (product_subset_product s s) fun _ _ _ => integral_nonneg fun _ => Bg_nn ..)
      --> I : ℤ × ℤ;  hI : I ∈ S ×ˢ S  ⊢ ∫ (x : ℂ), c ∂μ ≤ ∫ (z : ℂ), Bg (be n) b (RC l I + z) ∂μ
      refine integral_mono_ae (integrable_const _) (Bg_intb _ _ h.le (by fun_prop)) (sp.mono fun z hz => ?_)
      --> z : ℂ;  hz : ‖z‖ ≤ 1000  ⊢ (fun x => c) z ≤ (fun z => Bg (be n) b (RC l I + z)) z
      have h0 := hh_pos
      --> h0 : 0 < hh
      have x := abs_le.1 (z.abs_re_le_norm.trans hz)
      --> x : -1000 ≤ z.re ∧ z.re ≤ 1000
      have y : |z.im/hh| ≤ 16 := by grw [abs_div, abs_of_pos h0, z.abs_im_le_norm, hz, ← hh_bd.1]; /-> ⊢ 1000 / 65.97 ≤ 16 -/ norm_num
      have e : RC l I+z = Pt ![l*I.1+(z.re-38.09*(z.im/hh))/(7618/100), l*I.2+z.im/hh] := by apply Complex.ext <;> simp [RC, Pt] <;> field_simp; /-> ⊢ (l * (76.18 * ↑I.1 + 38.09 * ↑I.2) + z.re) * hh * 7618 = 76.18 * (l * ↑I.1 * hh * 7618 + (z.re * hh - 38.09 * z.im) * 100) + 38.09 * 7618 * (l * ↑I.2 * hh + z.im) -/ ring
      have (i : ℤ) (hi : i ∈ S) : R+30 ≤ l*i ∧ l*i+R+30 ≤ n := by
        rw [mem_Ico] at hi
        --> hi : ↑R + 30 ≤ i ∧ i < ↑R + 30 + ↑d
        have a : (R+30:ℝ) ≤ i := mod_cast hi.1
        have b : (i+R+30:ℝ) ≤ m n := by exact_mod_cast (by omega : i+R+30 ≤ m n)
        constructor <;> nlinarith only [a, b, (hm n).1, l0, R.cast_nonneg (α := ℝ)]
      have u := this _ (mem_product.1 hI).1; have v := this _ (mem_product.1 hI).2
      --> u : ↑R + 30 ≤ l * ↑I.1 ∧ l * ↑I.1 + ↑R + 30 ≤ ↑n;  v : ↑R + 30 ≤ l * ↑I.2 ∧ l * ↑I.2 + ↑R + 30 ≤ ↑n
      dsimp only; rw [e]
      --> ⊢ c ≤ Bg (be n) b (Pt ![l * ↑I.1 + (z.re - 38.09 * (z.im / hh)) / (7618 / 100), l * ↑I.2 + z.im / hh])
      refine hR n _ (Fin.forall_fin_two.2 ⟨⟨?_, ?_⟩, ?_, ?_⟩) <;> simp only [Matrix.cons_val] <;> linarith only [u, v, x, abs_le.1 y]
    --> this : ∑ I ∈ S ×ˢ S, ∫ (x : ℂ), c ∂μ ≤ Dm (rho l μ (m n)) (be n) b
    simp [S, ms] at this
    --> this : ↑d * ↑d * (l ^ 2 * c) ≤ Dm (rho l μ (m n)) (be n) b
    refine hn.trans_le ?_
    --> ⊢ c * (1 - (K + 2 * l * (↑R + 30)) / ↑n) ^ 2 ≤ Dm (rho l μ (m n)) (be n) b / ↑n ^ 2
    have k : n-(K+2*l*(R+30)) ≤ l*d := by have := (hm n).2; rw [hd] at this; push_cast at this; /-> this : ↑n ≤ l * (2 * (↑R + 30) + ↑d) + K -/ linarith
    have k0 := sub_nonneg.2 h3
    --> k0 : 0 ≤ ↑n - (K + 2 * l * (↑R + 30))
    grw [← this, one_sub_div (by positivity), k]; apply le_of_eq; /-> ⊢ c * (l * ↑d / ↑n) ^ 2 = ↑d * ↑d * (l ^ 2 * c) / ↑n ^ 2 -/ ring
  --> a : ℝ;  ha : a > rp / b  ⊢ ∀ᶠ (b_1 : ℕ) in atTop, Dm (rho l μ (m b_1)) (be b_1) b / ↑b_1 ^ 2 < a
  · filter_upwards [eventually_gt_atTop 0] with n hn
    --> n : ℕ;  hn : 0 < n  ⊢ Dm (rho l μ (m n)) (be n) b / ↑n ^ 2 < a
    refine lt_of_le_of_lt ?_ ha
    --> ⊢ Dm (rho l μ (m n)) (be n) b / ↑n ^ 2 ≤ rp / b
    rw [div_le_iff₀' (by positivity)]; /-> ⊢ Dm (rho l μ (m n)) (be n) b ≤ ↑n ^ 2 * (rp / b) -/ grw [rho_le ms _ (Bg_rp n h), (hm n).1]
omit l0 l1 sp hm in
lemma rho_intb (m n : ℕ) : IntegrableOn (fun t : ℝ => Dm (rho l μ m) (be n) (t^2)) (.Ioi 0) :=
  intb_two (by fun_prop) _ ((l*m)^2*rp) fun t ht => ⟨Dm_nn .., rho_le ms m (Bg_le _ (sq_nonneg _)), by rw [mul_div_assoc]; /-> ⊢ Dm (rho l μ m) (be n) (t ^ 2) ≤ (l * ↑m) ^ 2 * (rp / t ^ 2) -/ exact rho_le ms m (Bg_rp n (by positivity))⟩
lemma hartree {c : ℝ} (hc : 0.0025*(rp/2)-rp/0.0025 < c) : ∀ᶠ n : ℕ in atTop,
    (∫ t in .Ioc (0:ℝ) 0.0025, Dm (rho l μ (m n)) (rho l μ (m n)) (t^2))-2*(∫ t in .Ioi (0:ℝ), Dm (rho l μ (m n)) (be n) (t^2))+∫ t in .Ioi (0:ℝ), Dm (be n) (be n) (t^2) ≤ n^2*c := by
  have T : (0:ℝ) < 0.0025 := by norm_num
  have r0 := rp_pos
  --> r0 : 0 < rp
  have l2 : Tendsto (fun n : ℕ => ∫ s in .Ioi (0.0025:ℝ), Dm (rho l μ (m n)) (be n) (s^2)/n^2) atTop (𝓝 (rp/0.0025)) := by
    rw [← (isq T rp).2]
    --> ⊢ Tendsto … atTop (𝓝 (∫ (t : ℝ) in Set.Ioi 25e-4, rp / t ^ 2))
    refine tendsto_integral_of_dominated_convergence _ (fun n => Measurable.aestronglyMeasurable (by fun_prop)) (isq T rp).1
      (fun n => ae_restrict_of_forall_mem measurableSet_Ioi fun s hs => ?_) (ae_restrict_of_forall_mem measurableSet_Ioi fun s hs => rho_lim l0 l1 ms sp hm (pow_pos (T.trans hs) 2))
    --> n : ℕ;  s : ℝ;  hs : s ∈ Set.Ioi 25e-4  ⊢ ‖Dm (rho l μ (m n)) (be n) (s ^ 2) / ↑n ^ 2‖ ≤ rp / s ^ 2
    rw [norm_of_nonneg (div_nonneg (Dm_nn ..) (by positivity))]
    --> ⊢ Dm (rho l μ (m n)) (be n) (s ^ 2) / ↑n ^ 2 ≤ rp / s ^ 2
    refine div_le_of_le_mul₀ (by positivity) (by positivity) ?_
    --> ⊢ Dm (rho l μ (m n)) (be n) (s ^ 2) ≤ rp / s ^ 2 * ↑n ^ 2
    grw [rho_le ms _ (Bg_rp n (pow_pos (T.trans hs) 2)), (hm n).1, mul_comm]
  let f (n : ℕ) (t : ℝ) := 1/n^2*(Dm (rho l μ (m n)) (rho l μ (m n)) (t^2)-2*Dm (rho l μ (m n)) (be n) (t^2)+Dm (be n) (be n) (t^2))
  have fm (n) : Measurable fun t => max (f n t) (rp/2) := by fun_prop
  have fb (n) : ∀ᵐ t ∂volume.restrict (.Ioc (0:ℝ) 0.0025), ‖max (f n t) (rp/2)‖ ≤ 10^13*rp+8*K^2 := ae_restrict_of_forall_mem measurableSet_Ioc fun t ⟨a, b⟩ => by
    --> n : ℕ;  t : ℝ;  x✝ : t ∈ Set.Ioc 0 25e-4;  a : 0 < t;  b : t ≤ 25e-4
    --> ⊢ ‖max (f n t) (rp / 2)‖ ≤ 10 ^ 13 * rp + 8 * K ^ 2
    rw [norm_of_nonneg (by positivity)]
    --> ⊢ max (f n t) (rp / 2) ≤ 10 ^ 13 * rp + 8 * K ^ 2
    refine max_le ?_ (by linarith [sq_nonneg K])
    --> ⊢ f n t ≤ 10 ^ 13 * rp + 8 * K ^ 2
    simp only [f, one_div]
    --> ⊢ (↑n ^ 2)⁻¹ * (Dm (rho l μ (m n)) (rho l μ (m n)) (t ^ 2) - 2 * Dm (rho l μ (m n)) (be n) (t ^ 2) + Dm (be n) (be n) (t ^ 2)) ≤ 10 ^ 13 * rp + 8 * K ^ 2
    exact inv_mul_le_of_le_mul₀ (by positivity) (by positivity) (rho_dom l0 l1 ms sp (hm n).1 (hm n).2 (by positivity) (by gcongr))
  have l3 := tendsto_integral_of_dominated_convergence (f := fun _ => rp/2) _ (fun n => (fm n).aestronglyMeasurable) (integrable_const _) fb
    (ae_restrict_of_forall_mem measurableSet_Ioc fun t ⟨a, b⟩ => by
      --> t : ℝ;  x✝ : t ∈ Set.Ioc 0 25e-4;  a : 0 < t;  b : t ≤ 25e-4
      --> ⊢ Tendsto (fun n => max (f n t) (rp / 2)) atTop (𝓝 (rp / 2))
      have p := pow_pos a 2
      --> p : 0 < t ^ 2
      have := ((((rho_lim l0 l1 ms sp hm p).const_mul 2).const_sub (rp/t^2+rp/2)).add (Dm_lim p)).max (tendsto_const_nhds (x := rp/2))
      --> this : Tendsto (fun b => max (rp / t ^ 2 + rp / 2 - 2 * (Dm (rho l μ (m b)) (be b) (t ^ 2) / ↑b ^ 2) + Dm (be b) (be b) (t ^ 2) / ↑b ^ 2) (rp / 2)) atTop (𝓝 (max (rp / t ^ 2 + rp / 2 - 2 * (rp / t ^ 2) + rp / t ^ 2) (rp / 2)))
      rw [max_eq_right (by linarith)] at this
      --> this : Tendsto … atTop (𝓝 (rp / 2))
      refine tendsto_of_tendsto_of_tendsto_of_le_of_le' tendsto_const_nhds this (.of_forall fun _ => le_max_right ..) ?_
      --> ⊢ ∀ᶠ (b : ℕ) in atTop, max (f b t) (rp / 2) ≤ max (rp / t ^ 2 + rp / 2 - 2 * (Dm (rho l μ (m b)) (be b) (t ^ 2) / ↑b ^ 2) + Dm (be b) (be b) (t ^ 2) / ↑b ^ 2) (rp / 2)
      filter_upwards [eventually_gt_atTop 0] with n hn
      --> n : ℕ;  hn : 0 < n
      --> ⊢ max (f n t) (rp / 2) ≤ max (rp / t ^ 2 + rp / 2 - 2 * (Dm (rho l μ (m n)) (be n) (t ^ 2) / ↑n ^ 2) + Dm (be n) (be n) (t ^ 2) / ↑n ^ 2) (rp / 2)
      refine max_le_max_right _ ?_
      --> ⊢ f n t ≤ … + Dm (be n) (be n) (t ^ 2) / ↑n ^ 2
      simp only [f]; grw [rho_rho l0 l1 ms _ p (by grw [b]; norm_num), (hm n).1]; apply le_of_eq; /-> ⊢ 1 / ↑n ^ 2 * (↑n ^ 2 * (rp / t ^ 2 + rp / 2) - 2 * Dm (rho l μ (m n)) (be n) (t ^ 2) + Dm (be n) (be n) (t ^ 2)) = … -/ field_simp)
  --> l3 : Tendsto (fun n => ∫ (a : ℝ) in Set.Ioc 0 25e-4, max (f n a) (rp / 2) ∂volume) atTop (𝓝 (∫ (a : ℝ) in Set.Ioc 0 25e-4, rp / 2 ∂volume))
  filter_upwards [(l3.sub (l2.const_mul 2)).eventually (gt_mem_nhds (a := c-rp/0.0025) (by simp [T.le]; linarith)), eventually_gt_atTop 0] with n hn n0
  --> n : ℕ
  --> hn : ∫ (a : ℝ) in Set.Ioc 0 25e-4, max (f n a) (rp / 2) ∂volume - 2 * ∫ (s : ℝ) in Set.Ioi 25e-4, Dm (rho l μ (m n)) (be n) (s ^ 2) / ↑n ^ 2 < c - rp / 25e-4
  --> n0 : 0 < n
  have i1 : IntegrableOn (fun t : ℝ => Dm (rho l μ (m n)) (rho l μ (m n)) (t^2)) (.Ioc 0 0.0025) :=
    Integrable.of_bound (Measurable.aestronglyMeasurable (by fun_prop)) _ (.of_forall fun t => (norm_of_nonneg (Dm_nn ..)).trans_le (rho_le ms _ (Bg_le _ (sq_nonneg t))))
  have a := ((((Is.of i1).sub ((Is.of ((rho_intb ms (m n) n).mono_set Set.Ioc_subset_Ioi_self)).mul 2)).add (.of ((Dmt_intb n).mono_set Set.Ioc_subset_Ioi_self))).mul (1/n^2)).le
    (Is.of (.of_bound (fm n).aestronglyMeasurable _ (fb n))).up (.of_forall fun t => le_max_left ..)
  --> a : 1 / ↑n ^ 2 * (((∫ (x : ℝ) in Set.Ioc 0 25e-4, Dm (rho l μ (m n)) (rho l μ (m n)) (x ^ 2)) - 2 * ∫ (x : ℝ) in Set.Ioc 0 25e-4, Dm (rho l μ (m n)) (be n) (x ^ 2)) + ∫ (x : ℝ) in Set.Ioc 0 25e-4, Dm (be n) (be n) (x ^ 2)) ≤ ∫ (x : ℝ) in Set.Ioc 0 25e-4, max (f n x) (rp / 2) ∂volume
  have b := Is.le (.of ((Dmt_intb n).mono_set (Set.Ioi_subset_Ioi T.le))) (Is.mul (isq T rp) (n^2)).up (ae_restrict_of_forall_mem measurableSet_Ioi fun s hs => Dm_le n (Bg_rp n (pow_pos (T.trans hs) 2)))
  --> b : ∫ (x : ℝ) in Set.Ioi 25e-4, Dm (be n) (be n) (x ^ 2) ≤ ↑n ^ 2 * (rp / 25e-4)
  rw [split_Ioi T.le (rho_intb ms _ _), split_Ioi T.le (Dmt_intb n)]
  --> ⊢ … - 2 * ((∫ (t : ℝ) in Set.Ioc 0 25e-4, Dm (rho l μ (m n)) (be n) (t ^ 2)) + ∫ (t : ℝ) in Set.Ioi 25e-4, Dm (rho l μ (m n)) (be n) (t ^ 2)) + ((∫ (t : ℝ) in Set.Ioc 0 25e-4, Dm (be n) (be n) (t ^ 2)) + ∫ (t : ℝ) in Set.Ioi 25e-4, Dm (be n) (be n) (t ^ 2)) ≤ ↑n ^ 2 * c
  grw [← a, integral_div, one_div_mul_eq_div, ← mul_div_assoc, ← sub_div, div_lt_iff₀ (by positivity)] at hn
  --> hn : (((∫ (x : ℝ) in Set.Ioc 0 25e-4, Dm (rho l μ (m n)) (rho l μ (m n)) (x ^ 2)) - 2 * ∫ (x : ℝ) in Set.Ioc 0 25e-4, Dm (rho l μ (m n)) (be n) (x ^ 2)) + ∫ (x : ℝ) in Set.Ioc 0 25e-4, Dm (be n) (be n) (x ^ 2)) - 2 * ∫ (a : ℝ) in Set.Ioi 25e-4, Dm (rho l μ (m n)) (be n) (a ^ 2) < (c - rp / 25e-4) * ↑n ^ 2
  linarith only [hn, b]
end
def Nb (r : ℤ) : Finset (ℤ × ℤ) := Icc (-r) r ×ˢ Icc (-r) r
lemma pair_count {m : ℕ} (hm : 24 ≤ m) (v : ℤ × ℤ → ℝ) : ∑ I ∈ Sq m, ∑ I' ∈ Sq m, (if I'-I ∈ Nb 12 then v (I'-I) else 0) ≤ m^2*∑ J ∈ Nb 12, v J+48*m*∑ J ∈ Nb 12, |v J| := by
  have e (I) : ∑ I' ∈ Sq m, (if I'-I ∈ Nb 12 then v (I'-I) else 0) = ∑ J ∈ Nb 12, if J+I ∈ Sq m then v J else 0 := by
    simp only [← sum_filter]; /-> ⊢ ∑ a ∈ Sq m with a - I ∈ Nb 12, v (a - I) = ∑ a ∈ Nb 12 with a + I ∈ Sq m, v a -/ exact sum_equiv (.subRight I) (by simp [and_comm]) (by simp)
  simp only [e, mul_sum, ← sum_add_distrib]
  --> ⊢ (∑ x ∈ Sq m, ∑ J ∈ Nb 12, if J + x ∈ Sq m then v J else 0) ≤ ∑ x ∈ Nb 12, (↑m ^ 2 * v x + 48 * ↑m * |v x|)
  rw [sum_comm]; refine sum_le_sum fun J hJ => ?_
  --> J : ℤ × ℤ;  hJ : J ∈ Nb 12
  --> ⊢ (∑ x ∈ Sq m, if J + x ∈ Sq m then v J else 0) ≤ ↑m ^ 2 * v J + 48 * ↑m * |v J|
  rw [← sum_filter, sum_const, nsmul_eq_mul]
  --> ⊢ ↑(#({a ∈ Sq m | J + a ∈ Sq m})) * v J ≤ ↑m ^ 2 * v J + 48 * ↑m * |v J|
  have a : (#{I ∈ Sq m | J+I ∈ Sq m}:ℝ) ≤ m^2 := by grw [card_filter_le]; /-> ⊢ ↑(#(Sq m)) ≤ ↑m ^ 2 -/ simp
  obtain ⟨d, rfl⟩ := Nat.exists_eq_add_of_le hm
  --> d : ℕ;  hm : 24 ≤ 24 + d
  --> e : ∀ (I : ℤ × ℤ), (∑ I' ∈ Sq (24 + d), …) = ∑ J ∈ Nb 12, if J + I ∈ Sq (24 + d) then v J else 0
  --> a : ↑(#({I ∈ Sq (24 + d) | J + I ∈ Sq (24 + d)})) ≤ ↑(24 + d) ^ 2
  --> ⊢ ↑(#({a ∈ Sq (24 + d) | J + a ∈ Sq (24 + d)})) * v J ≤ ↑(24 + d) ^ 2 * v J + 48 * ↑(24 + d) * |v J|
  have b : (d*d:ℝ) ≤ #{I ∈ Sq (24+d) | J+I ∈ Sq (24+d)} := by
    norm_cast
    --> ⊢ d * d ≤ #({I ∈ Sq (24 + d) | J + I ∈ Sq (24 + d)})
    refine le_trans (by simp) (card_le_card (s := Ico (12:ℤ) (12+d) ×ˢ Ico (12:ℤ) (12+d)) fun I hI => ?_)
    --> I : ℤ × ℤ;  hI : I ∈ Ico 12 (12 + ↑d) ×ˢ Ico 12 (12 + ↑d)
    --> ⊢ I ∈ {I ∈ Sq (24 + d) | J + I ∈ Sq (24 + d)}
    simp only [Nb, Sq, mem_product, mem_filter, mem_Icc, mem_Ico, Prod.fst_add, Prod.snd_add] at hI hJ ⊢; /-> hI : (12 ≤ I.1 ∧ I.1 < 12 + ↑d) ∧ 12 ≤ I.2 ∧ I.2 < 12 + ↑d;  hJ : (-12 ≤ J.1 ∧ J.1 ≤ 12) ∧ -12 ≤ J.2 ∧ J.2 ≤ 12  ⊢ ((0 ≤ I.1 ∧ I.1 < ↑(24 + d)) ∧ 0 ≤ I.2 ∧ I.2 < ↑(24 + d)) ∧ (0 ≤ J.1 + I.1 ∧ J.1 + I.1 < ↑(24 + d)) ∧ 0 ≤ J.2 + I.2 ∧ J.2 + I.2 < ↑(24 + d) -/ omega
  push_cast at a ⊢
  --> a : ↑(#({I ∈ Sq (24 + d) | J + I ∈ Sq (24 + d)})) ≤ (24 + ↑d) ^ 2
  --> ⊢ ↑(#({a ∈ Sq (24 + d) | J + a ∈ Sq (24 + d)})) * v J ≤ (24 + ↑d) ^ 2 * v J + 48 * (24 + ↑d) * |v J|
  have d0 := d.cast_nonneg (α := ℝ)
  --> d0 : 0 ≤ ↑d
  rcases abs_cases (v J) with ⟨h, k⟩ | ⟨h, k⟩ <;> rw [h] <;> nlinarith only [a, b, k, d0]
end W
end
end

/-! ## Upper bound: the Coulomb energy of a stationary process -/
section
open MeasureTheory ProbabilityTheory Finset Real Filter Topology
noncomputable section
namespace W
abbrev Site := (ℤ × ℤ) × Fin 16
def ra (s : ℝ) (a : ℕ) : ℂ := ⟨s*(76.18*(a%4:ℕ)+38.09*(a/4:ℕ)), s*hh*(a/4:ℕ)⟩
def ps (s : ℝ) (i : Site) : ℂ := RC (4*s) i.1+ra s i.2
def Sites (m : ℕ) : Finset Site := Sq m ×ˢ univ
@[simp] lemma card_Sites (m : ℕ) : #(Sites m) = m^2*16 := by simp [Sites]
lemma RC_sub (l : ℝ) (I J : ℤ × ℤ) : RC l (I-J) = RC l I-RC l J := by apply Complex.ext <;> simp [RC, Pt] <;> ring
lemma ra_le {s : ℝ} (s0 : 0 ≤ s) (s1 : s ≤ 1) (a b : Fin 16) : ‖ra s a-ra s b‖ ≤ 550 := by
  have h0 := hh_pos
  --> h0 : 0 < hh
  have (a : Fin 16) : (0 ≤ (ra s a).re ∧ (ra s a).re ≤ 350) ∧ 0 ≤ (ra s a).im ∧ (ra s a).im ≤ 200 := by
    dsimp only [ra]
    --> ⊢ (0 ≤ s * (76.18 * ↑(↑a % 4) + 38.09 * ↑(↑a / 4)) ∧ s * (76.18 * ↑(↑a % 4) + 38.09 * ↑(↑a / 4)) ≤ 350) ∧ 0 ≤ s * hh * ↑(↑a / 4) ∧ s * hh * ↑(↑a / 4) ≤ 200
    exact ⟨⟨by positivity, by grw [s1, show a.1%4 ≤ 3 by omega, show a.1/4 ≤ 3 by omega]; norm_num⟩, by positivity, by grw [s1, hh_bd.2, show a.1/4 ≤ 3 by omega]; /-> ⊢ 1 * 66 * ↑3 ≤ 200 -/ norm_num⟩
  grw [Complex.norm_le_abs_re_add_abs_im, Complex.sub_re, Complex.sub_im, abs_sub_le_of_nonneg_of_le (this a).1.1 (this a).1.2 (this b).1.1 (this b).1.2,
    abs_sub_le_of_nonneg_of_le (this a).2.1 (this a).2.2 (this b).2.1 (this b).2.2]; /-> ⊢ 350 + 200 ≤ 550 -/ norm_num
lemma VD_cm {T U : ℝ} (h : 0 ≤ T) (k : T ≤ U) : CM fun x => VV U x-VV T x := by
  simp only [VV_sub h k]
  --> ⊢ CM fun x => cc * ∫ (t : ℝ) in Set.Ioc T U, rexp (-t ^ 2 * x)
  have i (x : ℝ) : IntegrableOn (fun t => exp (-t^2*x)) (.Ioc T U) := Continuous.integrableOn_Ioc (by fun_prop)
  refine CM.mul ⟨⟨convex_Ici _, fun x hx y hy a b ha hb e => ?_⟩, fun x hx y hy e => integral_mono (i y) (i x) fun t => (CM.exp (sq_nonneg t)).2 hx hy e⟩ cc_pos.le
  --> x : ℝ;  hx : x ∈ Set.Ici 0;  y : ℝ;  hy : y ∈ Set.Ici 0;  a b : ℝ;  ha : 0 ≤ a;  hb : 0 ≤ b
  --> e : a + b = 1
  --> ⊢ ∫ (x_1 : ℝ) in Set.Ioc T U, rexp (-x_1 ^ 2 * (a • x + b • y)) ≤ (a • ∫ (x_1 : ℝ) in Set.Ioc T U, rexp (-x_1 ^ 2 * x)) + b • ∫ (x : ℝ) in Set.Ioc T U, rexp (-x ^ 2 * y)
  simp only [smul_eq_mul, ← integral_const_mul]
  --> ⊢ ∫ (x_1 : ℝ) in Set.Ioc T U, rexp (-x_1 ^ 2 * (a * x + b * y)) ≤ (∫ (a_1 : ℝ) in Set.Ioc T U, a * rexp (-a_1 ^ 2 * x)) + ∫ (a : ℝ) in Set.Ioc T U, b * rexp (-a ^ 2 * y)
  rw [← integral_add ((i x).const_mul a) ((i y).const_mul b)]
  --> ⊢ … ≤ ∫ (a_1 : ℝ) in Set.Ioc T U, a * rexp (-a_1 ^ 2 * x) + b * rexp (-a_1 ^ 2 * y)
  exact integral_mono (i _) (((i x).const_mul a).add ((i y).const_mul b)) fun t => (CM.exp (sq_nonneg t)).1.2 hx hy ha hb e
lemma cc_le : cc ≤ 2 := div_le_self zero_le_two (one_le_sqrt.2 (by linarith [pi_gt_three]))
structure Mix where
  J : ℕ
  c : ℕ → ℝ
  a : ℕ → ℝ
  d : ℝ
  s : ℝ
  q : ℝ
  n : ℕ
namespace Mix
variable (M : Mix)
def Over (f : ℝ → ℝ) : Prop := Pos M.J M.c M.a ∧ Below f (fun x => mix M.J M.c M.a x+M.d) M.s M.q M.n ∧ 0 ≤ M.d ∧ f (gr M.s M.q M.n) ≤ M.d
def Under : Prop := Pos M.J M.c M.a ∧ Below (mix M.J M.c M.a) (fun x => VV 0.0025 x+M.d) M.s M.q M.n ∧ mix M.J M.c M.a (gr M.s M.q M.n) ≤ M.d
def hi (L : Law) (x y : ℝ) : ℝ := ∑ j ∈ range M.J, M.c j*(L.ge (M.a j) x y+min L.e (L.e/4/M.a j))+M.d
def lo (L : Law) (x y : ℝ) : ℝ := ∑ j ∈ range M.J, M.c j*(L.ge (M.a j) x y-L.e)-M.d
end Mix
def tf (T r : ℝ) : ℝ := cc*(exp (-(T*r^2)*T)/(T*r^2))
variable {Ω : Type*} [MeasurableSpace Ω]
structure Wt (Ω : Type*) [MeasurableSpace Ω] where
  w : Ω → ℂ
  g : Ω → ℝ
  mw : Measurable w
  mg : Measurable g
  g0 : ∀ x, 0 ≤ g x
  g1 : ∀ x, g x ≤ 1
def Good (μ : Measure Ω) (w : Ω → ℂ) (L : Law) (M : ℝ) : Prop := (L.Fits (chf μ w) ∧ ∀ k, ‖chf μ w k-L.f k‖ ≤ L.e*ga 1 k) ∧ ∀ k, ‖chf μ w k‖ ≤ M*ga 1 k
namespace Wt
attribute [fun_prop] mw mg
variable (D : Wt Ω) (μ : Measure Ω) [IsProbabilityMeasure μ] (R : ℂ)
def G (t : ℝ) : ℝ := ∫ x, ga (t^2) (R+D.w x)*D.g x ∂μ
lemma nn (t : ℝ) (x) : 0 ≤ ga (t^2) (R+D.w x)*D.g x := mul_nonneg (ga_pos ..).le (D.g0 x)
lemma bd (t : ℝ) (x) : ‖ga (t^2) (R+D.w x)*D.g x‖ ≤ 1 := by rw [norm_of_nonneg (D.nn ..)]; /-> ⊢ ga (t ^ 2) (R + D.w x) * D.g x ≤ 1 -/ exact mul_le_one₀ (ga_le (sq_nonneg _) _) (D.g0 x) (D.g1 x)
lemma is (t : ℝ) : Is μ (fun x => ga (t^2) (R+D.w x)*D.g x) (D.G μ R t) := .of (.of_bound (Measurable.aestronglyMeasurable (by fun_prop)) 1 (.of_forall (D.bd R t)))
lemma G_nn (t : ℝ) : 0 ≤ D.G μ R t := integral_nonneg (D.nn R t)
lemma G_meas : Measurable (D.G μ R) :=
  (StronglyMeasurable.integral_prod_right' (f := fun p : ℝ × Ω => ga (p.1^2) (R+D.w p.2)*D.g p.2) (Measurable.stronglyMeasurable (by fun_prop))).measurable
lemma fub {T U : ℝ} (h : 0 ≤ T) (k : T ≤ U) : IntegrableOn (D.G μ R) (.Ioc T U) ∧
    Is μ (fun x => (VV U (‖R+D.w x‖^2)-VV T (‖R+D.w x‖^2))*D.g x) (cc*∫ t in .Ioc T U, D.G μ R t) := by
  have : Integrable (Function.uncurry fun (t : ℝ) x => ga (t^2) (R+D.w x)*D.g x) ((volume.restrict (.Ioc T U)).prod μ) :=
    .of_bound (Measurable.aestronglyMeasurable (by fun_prop)) 1 (.of_forall fun p => D.bd R p.1 p.2)
  refine ⟨this.integral_prod_left, (Is.mul ⟨this.integral_prod_right, (integral_integral_swap this).symm⟩ cc).congr (fun x => ?_) rfl⟩
  --> x : Ω
  --> ⊢ cc * ∫ (x_1 : ℝ) in Set.Ioc T U, Function.uncurry (fun t x => ga (t ^ 2) (R + D.w x) * D.g x) (x_1, x) = …
  rw [VV_sub h k, mul_assoc, ← integral_mul_const]; /-> ⊢ … = cc * ∫ (a : ℝ) in Set.Ioc T U, rexp (-a ^ 2 * ‖R + D.w x‖ ^ 2) * D.g x -/ rfl
variable {μ} {L : Law} {M : ℝ}
lemma tail (h : Good μ D.w L M) : IntegrableOn (D.G μ R) (.Ioi 0) ∧ ∀ T, 0 < T → ∫ t in .Ioi T, D.G μ R t ≤ M/4/T := by
  have a (t : ℝ) (ht : 0 < t) : D.G μ R t ≤ M/4/t^2 := (D.is μ R t).le ⟨ga_intb μ (sq_nonneg t) (by fun_prop), chf_decay h.2 D.mw (by positivity) R⟩
    (.of_forall fun x => mul_le_of_le_one_right (ga_pos ..).le (D.g1 x))
  have i := intb_two (D.G_meas μ R) 1 _ fun t ht => ⟨D.G_nn .., (D.is μ R t).le (Is.const 1).up (.of_forall fun x => (le_norm_self _).trans (D.bd ..)), a t ht⟩
  --> i : IntegrableOn (D.G μ R) (Set.Ioi 0) ℙ
  exact ⟨i, fun T hT => (Is.of (i.mono_set (Set.Ioi_subset_Ioi hT.le))).le (Is.up (isq hT _)) (ae_restrict_of_forall_mem measurableSet_Ioi fun t ht => a t (hT.trans ht))⟩
lemma far {T r : ℝ} (hT : 0 < T) (hr : 0 < r) (h : ∀ x, D.g x ≠ 0 → r ≤ ‖R+D.w x‖) : cc*∫ t in .Ioi T, D.G μ R t ≤ tf T r := by
  have n : -(T*r^2) < 0 := neg_neg_of_pos (by positivity)
  refine mul_le_mul_of_nonneg_left ((integral_mono_of_nonneg (.of_forall (D.G_nn μ R)) (integrableOn_exp_mul_Ioi n T)
    (ae_restrict_of_forall_mem measurableSet_Ioi fun t (ht : T < t) => (D.is μ R t).le (Is.const _).up (.of_forall fun x => ?_))).trans_eq (by rw [integral_exp_mul_Ioi n, neg_div_neg_eq])) cc_pos.le
  --> t : ℝ;  ht : T < t;  x : Ω  ⊢ ga (t ^ 2) (R + D.w x) * D.g x ≤ (fun x => rexp (-(T * r ^ 2) * x)) t
  by_cases z : D.g x = 0; /-> z : D.g x = 0 -/ · rw [z, mul_zero]; /-> ⊢ 0 ≤ (fun x => rexp (-(T * r ^ 2) * x)) t -/ positivity
  --> z : ¬D.g x = 0
  refine (mul_le_of_le_one_right (ga_pos ..).le (D.g1 x)).trans (exp_le_exp.2 ?_)
  --> ⊢ -t ^ 2 * ‖R + D.w x‖ ^ 2 ≤ -(T * r ^ 2) * t
  have := hT.trans ht
  --> this : 0 < t
  rw [neg_mul, neg_mul]; grw [← h x z, ht]; /-> ⊢ -(t ^ 2 * r ^ 2) ≤ -(t * r ^ 2 * t) -/ linarith
lemma above (h : Good μ D.w L M) {T U : ℝ} (T0 : 0 ≤ T) (k : T ≤ U) {X : Mix} (o : X.Over fun x => VV U x-VV T x) : cc*∫ t in .Ioc T U, D.G μ R t ≤ X.hi L R.re R.im := by
  have i := Up.sum _ fun j hj => Up.mul ⟨ga_intb μ (o.1 j (mem_range.1 hj)).2.le (D.mw.const_add R), h.1.1.sharp h.1.2 D.mw (o.1 j (mem_range.1 hj)).2 R⟩ (o.1 j (mem_range.1 hj)).1
  --> i : Up μ (fun x => ∑ i ∈ range X.J, X.c i * ga (X.a i) (R + D.w x)) (∑ i ∈ range X.J, X.c i * (L.ge (X.a i) R.re R.im + min L.e (L.e / 4 / X.a i)))
  refine (D.fub μ R T0 k).2.le (i.add (Is.const _).up) (.of_forall fun x => ?_)
  --> x : Ω
  --> ⊢ (VV U (‖R + D.w x‖ ^ 2) - VV T (‖R + D.w x‖ ^ 2)) * D.g x ≤ ∑ i ∈ range X.J, X.c i * ga (X.a i) (R + D.w x) + X.d
  exact (mul_le_mul_of_nonneg_right (o.2.1.all (VD_cm T0 k) (o.1.cm.add (.const _)) (sq_nonneg _) (le_add_of_nonneg_of_le (o.1.nn _) o.2.2.2)) (D.g0 x)).trans
    (mul_le_of_le_one_right (add_nonneg (o.1.nn _) o.2.2.1) (D.g1 x))
lemma under (h : Good μ D.w L M) {X : Mix} (o : X.Under) {q : ℝ} (hq : Is μ D.g q) : X.lo L R.re R.im ≤ cc*(∫ t in .Ioc 0 0.0025, D.G μ R t)+cc*0.0025*(1-q) := by
  obtain ⟨e, i, l, -⟩ := h.1.1.mix D.mw o.1 R
  --> e : ℝ;  i : Is μ (fun x => mix X.J X.c X.a (‖R + D.w x‖ ^ 2)) e
  --> l : ∑ j ∈ range X.J, X.c j * (L.ge (X.a j) R.re R.im - L.e) ≤ e
  have T : (0:ℝ) ≤ 0.0025 := by norm_num
  refine (sub_le_sub_right l _).trans ((i.sub (Is.const _)).le ((D.fub μ R le_rfl T).2.add (((Is.const 1).sub hq).mul _)).up (.of_forall fun x => ?_))
  --> x : Ω
  --> ⊢ mix X.J X.c X.a (‖R + D.w x‖ ^ 2) - X.d ≤ (VV 25e-4 (‖R + D.w x‖ ^ 2) - VV 0 (‖R + D.w x‖ ^ 2)) * D.g x + cc * 25e-4 * (1 - D.g x)
  have p := sq_nonneg ‖R+D.w x‖
  --> p : 0 ≤ ‖R + D.w x‖ ^ 2
  have a := o.2.1.all o.1.cm ((VV_cm T).add (.const _)) p (le_add_of_nonneg_of_le (by rw [VV_eq T]; have := cc_pos; positivity) o.2.2)
  --> a : mix X.J X.c X.a (‖R + D.w x‖ ^ 2) ≤ VV 25e-4 (‖R + D.w x‖ ^ 2) + X.d
  have b := ((VV_cm T).2 Set.self_mem_Ici p p).trans_eq (show _ = cc*0.0025 by simp [VV])
  --> b : VV 25e-4 (‖R + D.w x‖ ^ 2) ≤ cc * 25e-4
  rw [show VV 0 (‖R+D.w x‖^2) = 0 by simp [VV]]; /-> ⊢ mix X.J X.c X.a (‖R + D.w x‖ ^ 2) - X.d ≤ (VV 25e-4 (‖R + D.w x‖ ^ 2) - 0) * D.g x + cc * 25e-4 * (1 - D.g x) -/ nlinarith only [a, b, D.g1 x]
end Wt
structure Proc (μ : Measure Ω) (s : ℝ) where
  u : Site → Ω → ℂ
  g : Site → Ω → ℝ
  τ : ℤ × ℤ → Ω → Ω
  mu : ∀ i, Measurable (u i)
  mg : ∀ i, Measurable (g i)
  g0 : ∀ i x, 0 ≤ g i x
  g1 : ∀ i x, g i x ≤ 1
  mp : ∀ I, MeasurePreserving (τ I) μ μ
  su : ∀ I i x, u i (τ I x) = u (I+i.1,i.2) x
  sg : ∀ I i x, g i (τ I x) = g (I+i.1,i.2) x
  eg : ∀ i, Is μ (g i) (s^2)
  bd : ∀ i x, g i x ≠ 0 → ‖u i x‖ ≤ 101
  ind : ∀ i j : Site, j.1-i.1 ∉ Nb 2 → IndepFun (fun x => (u i x, g i x)) (fun x => (u j x, g j x)) μ
namespace Proc
attribute [fun_prop] mu mg
variable {μ : Measure Ω} [IsProbabilityMeasure μ] {s : ℝ} (P : Proc μ s)
def wt (i j : Site) : Wt Ω := ⟨fun x => P.u i x-P.u j x, fun x => P.g i x*P.g j x, by fun_prop, by fun_prop, fun x => mul_nonneg (P.g0 ..) (P.g0 ..), fun x => mul_le_one₀ (P.g1 ..) (P.g0 ..) (P.g1 ..)⟩
lemma shift (I : ℤ × ℤ) {f : Ω → ℝ} (h : Measurable f) : ∫ x, f x ∂μ = ∫ x, f (P.τ I x) ∂μ := by
  rw [← integral_map (P.mp I).aemeasurable h.aestronglyMeasurable, (P.mp I).map_eq]
def nu (a : Fin 16) : Measure ℂ := (μ.withDensity fun x => .ofReal (P.g (0,a) x)).map fun x => ra s a+P.u (0,a) x
instance (a) : IsFiniteMeasure (P.nu a) := by have := isFiniteMeasure_withDensity_ofReal (P.eg (0,a)).1.2; unfold nu; /-> this : IsFiniteMeasure (μ.withDensity fun x => ENNReal.ofReal (P.g (0, a) x))  ⊢ IsFiniteMeasure (Measure.map (fun x => ra s ↑a + P.u (0, a) x) (μ.withDensity fun x => ENNReal.ofReal (P.g (0, a) x))) -/ infer_instance
def ni (i : Site) : Measure ℂ := (P.nu i.2).map (RC (4*s) i.1+·)
instance (a) : IsFiniteMeasure (P.ni a) := by unfold ni; /-> ⊢ IsFiniteMeasure (Measure.map (fun x => RC (4 * s) a.1 + x) (P.nu a.2)) -/ infer_instance
lemma nu_int (a) {f : ℂ → ℝ} (h : Measurable f) : ∫ z, f z ∂P.nu a = ∫ x, f (ra s a+P.u (0,a) x)*P.g (0,a) x ∂μ := by
  rw [nu, integral_map (by fun_prop) h.aestronglyMeasurable, integral_withDensity_eq_integral_toReal_smul (by fun_prop) (.of_forall fun _ => ENNReal.ofReal_lt_top)]
  --> ⊢ ∫ (x : Ω), (ENNReal.ofReal (P.g (0, a) x)).toReal • f (ra s ↑a + P.u (0, a) x) ∂μ = …
  simp [P.g0, mul_comm]
lemma ni_int (i) {f : ℂ → ℝ} (h : Measurable f) : ∫ z, f z ∂P.ni i = ∫ x, f (ps s i+P.u i x)*P.g i x ∂μ := by
  rw [ni, integral_map (by fun_prop) h.aestronglyMeasurable, nu_int _ _ (by fun_prop), P.shift i.1 (by fun_prop)]
  --> ⊢ ∫ (x : Ω), f (RC (4 * s) i.1 + (ra s ↑i.2 + P.u (0, i.2) (P.τ i.1 x))) * P.g (0, i.2) (P.τ i.1 x) ∂μ = …
  simp [P.su, P.sg, ps, add_assoc]
lemma ni_int0 (i) {f : ℂ → ℝ} (h : Measurable f) : ∫ z, f z ∂P.ni i = ∫ x, f (ps s i+P.u (0,i.2) x)*P.g (0,i.2) x ∂μ := by
  rw [ni, integral_map (by fun_prop) h.aestronglyMeasurable, nu_int _ _ (by fun_prop)]; /-> ⊢ ∫ (x : Ω), f (RC (4 * s) i.1 + (ra s ↑i.2 + P.u (0, i.2) x)) * P.g (0, i.2) x ∂μ = … -/ simp [ps, add_assoc]
lemma rho_eq (m : ℕ) : rho (4*s) (∑ a, P.nu a) m = ∑ i ∈ Sites m, P.ni i := by
  rw [Sites, sum_product]; refine sum_congr rfl fun I _ => ?_
  --> I : ℤ × ℤ;  x✝ : I ∈ Sq m  ⊢ Measure.map (fun x => RC (4 * s) I + x) (∑ a, P.nu a) = ∑ y, P.ni (I, y)
  simp only [ni, ← Measure.mapₗ_apply_of_measurable (measurable_const_add (RC (4*s) I)), map_sum]
lemma G_ind {i j : Site} (h : j.1-i.1 ∉ Nb 2) (R : ℂ) (t : ℝ) :
    (P.wt i j).G μ R t = ∫ x, ∫ y, ga (t^2) (R+(P.u (0,i.2) x-P.u (0,j.2) y))*(P.g (0,i.2) x*P.g (0,j.2) y) ∂μ ∂μ := by
  have m (i) := (P.mu i).prodMk (P.mg i)
  --> m : ∀ (i : Site), Measurable fun a => (P.u i a, P.g i a)
  have e (i : Site) : μ.map (fun x => (P.u i x, P.g i x)) = μ.map fun x => (P.u (0,i.2) x, P.g (0,i.2) x) := by
    conv_rhs => arg 2; rw [← (P.mp i.1).map_eq]
    --> ⊢ … = Measure.map … (Measure.map (P.τ i.1) μ)
    rw [Measure.map_map (m _) (P.mp _).1]; /-> ⊢ … = Measure.map ((fun a => (P.u (0, i.2) a, P.g (0, i.2) a)) ∘ P.τ i.1) μ -/ simp [Function.comp_def, P.su, P.sg]
  have := (indepFun_iff_map_prod_eq_prod_map_map (m i).aemeasurable (m j).aemeasurable).1 (P.ind i j h)
  --> this : Measure.map (fun ω => ((P.u i ω, P.g i ω), P.u j ω, P.g j ω)) μ = (Measure.map (fun a => (P.u i a, P.g i a)) μ).prod (Measure.map (fun a => (P.u j a, P.g j a)) μ)
  rw [e i, e j, Measure.map_prod_map _ _ (m _) (m _)] at this
  --> this : … = Measure.map (Prod.map (fun a => (P.u (0, i.2) a, P.g (0, i.2) a)) fun a => (P.u (0, j.2) a, P.g (0, j.2) a)) (μ.prod μ)
  have := congrArg (fun ν => ∫ p : (ℂ × ℝ) × ℂ × ℝ, ga (t^2) (R+(p.1.1-p.2.1))*(p.1.2*p.2.2) ∂ν) this
  --> this : ∫ (p : (ℂ × ℝ) × ℂ × ℝ), ga (t ^ 2) (R + (p.1.1 - p.2.1)) * (p.1.2 * p.2.2) ∂… = ∫ (p : (ℂ × ℝ) × ℂ × ℝ), ga (t ^ 2) (R + (p.1.1 - p.2.1)) * (p.1.2 * p.2.2) ∂…
  beta_reduce at this
  rw [integral_map (by fun_prop) (by fun_prop), integral_map (by fun_prop) (by fun_prop)] at this
  refine this.trans (integral_prod _ ?_)
  exact ((P.eg _).1.mul_prod (P.eg _).1).bdd_mul (c := 1) (Measurable.aestronglyMeasurable (by fun_prop)) (.of_forall fun _ => (ga_norm ..).trans_le (ga_le (sq_nonneg t) _))
def fw (a b : Fin 16) := P.wt (0,a) ((3,0),b)
lemma far3 : ((3,0)-0 : ℤ × ℤ) ∉ Nb 2 := by decide
lemma Dm_ni (i j : Site) (t : ℝ) : Dm (P.ni i) (P.ni j) (t^2) = (P.fw i.2 j.2).G μ (ps s i-ps s j) t := by
  rw [fw, P.G_ind far3, Dm, ni_int0 _ _ (by fun_prop)]; congr 1; ext x
  --> x : Ω
  --> ⊢ Bg (P.ni j) (t ^ 2) (ps s i + P.u (0, i.2) x) * P.g (0, i.2) x = ∫ (y : Ω), ga (t ^ 2) (ps s i - ps s j + (P.u (0, (0, i.2).2) x - P.u (0, ((3, 0), j.2).2) y)) * (P.g (0, (0, i.2).2) x * P.g (0, ((3, 0), j.2).2) y) ∂μ
  rw [Bg, ni_int0 _ _ (by fun_prop), ← integral_mul_const]; congr 1; ext y; rw [add_sub_add_comm]; /-> y : Ω  ⊢ ga (t ^ 2) (ps s i - ps s j + (P.u (0, i.2) x - P.u (0, j.2) y)) * P.g (0, j.2) y * P.g (0, i.2) x = … -/ ring
lemma gg {i j : Site} (h : j.1-i.1 ∉ Nb 2) : Is μ (fun x => P.g i x*P.g j x) (s^2*s^2) := by
  have : IndepFun (P.g i) (P.g j) μ := (P.ind i j h).comp measurable_snd measurable_snd
  exact ⟨this.integrable_mul (P.eg i).1 (P.eg j).1, by rw [this.integral_fun_mul_eq_mul_integral (P.eg i).1.1 (P.eg j).1.1, (P.eg i).2, (P.eg j).2]⟩
def Ph (i j : Site) : ℝ := (if j = i then 0 else cc*∫ t in .Ioi 0, (P.wt i j).G μ (ps s i-ps s j) t)-cc*∫ t in .Ioc 0 0.0025, (P.fw i.2 j.2).G μ (ps s i-ps s j) t
lemma Ph_shift (I J : ℤ × ℤ) (a b) : P.Ph (I,a) (J,b) = P.Ph (0,a) (J-I,b) := by
  have e : ps s (I,a)-ps s (J,b) = ps s (0,a)-ps s (J-I,b) := by rw [← sub_self I]; simp only [ps, RC_sub]; /-> ⊢ RC (4 * s) I + ra s ↑a - (RC (4 * s) J + ra s ↑b) = RC (4 * s) I - RC (4 * s) I + ra s ↑a - (RC (4 * s) J - RC (4 * s) I + ra s ↑b) -/ ring
  have g (R : ℂ) (t : ℝ) : (P.wt (0,a) (J-I,b)).G μ R t = (P.wt (I,a) (J,b)).G μ R t := by
    rw [Wt.G, P.shift I (by fun_prop)]; /-> ⊢ ∫ (x : Ω), ga (t ^ 2) (R + (P.wt (0, a) (J - I, b)).w (P.τ I x)) * (P.wt (0, a) (J - I, b)).g (P.τ I x) ∂μ = (P.wt (I, a) (J, b)).G μ R t -/ simp [Wt.G, wt, P.su, P.sg]
  simp only [Ph, e, g, Prod.mk.injEq, sub_eq_zero]
lemma Ph_symm (i j : Site) : P.Ph i j = P.Ph j i := by
  have g (i j : Site) (R : ℂ) (t : ℝ) : (P.wt j i).G μ (-R) t = (P.wt i j).G μ R t := by
    simp only [Wt.G, wt, ga, mul_comm (P.g j _), ← neg_sub (P.u i _), ← neg_add, norm_neg]
  have f (R : ℂ) (t : ℝ) : (P.fw j.2 i.2).G μ (-R) t = (P.fw i.2 j.2).G μ R t := by
    rw [fw, fw, g, P.G_ind (j := (0,j.2)) (by dsimp only; decide), P.G_ind far3]
  rw [Ph, Ph, ← neg_sub (ps s i)]; /-> ⊢ (if j = i then 0 else cc * ∫ (t : ℝ) in Set.Ioi 0, (P.wt i j).G μ (ps s i - ps s j) t) - cc * ∫ (t : ℝ) in Set.Ioc 0 25e-4, (P.fw i.2 j.2).G μ (ps s i - ps s j) t = (if i = j then 0 else cc * ∫ (t : ℝ) in Set.Ioi 0, (P.wt j i).G μ (-(ps s i - ps s j)) t) - cc * ∫ (t : ℝ) in Set.Ioc 0 25e-4, (P.fw j.2 i.2).G μ (-(ps s i - ps s j)) t -/ simp only [g, f, eq_comm (a := j)]
lemma dist {i j : Site} (R : ℂ) (x) (h : (P.wt i j).g x ≠ 0) : ‖R‖-202 ≤ ‖R+(P.wt i j).w x‖ := by
  have : ‖(P.wt i j).w x‖ ≤ _ := norm_sub_le (P.u i x) (P.u j x)
  --> this : ‖(P.wt i j).w x‖ ≤ ‖P.u i x‖ + ‖P.u j x‖
  linarith [P.bd i x (left_ne_zero_of_mul h), P.bd j x (right_ne_zero_of_mul h), norm_le_add_norm_add R ((P.wt i j).w x)]
lemma Ph_far {i j : Site} (h : j.1-i.1 ∉ Nb 2) {L M} (g : Good μ (P.fw i.2 j.2).w L M) : P.Ph i j = cc*∫ t in .Ioi 0.0025, (P.fw i.2 j.2).G μ (ps s i-ps s j) t := by
  have f (R : ℂ) (t : ℝ) : (P.wt i j).G μ R t = (P.fw i.2 j.2).G μ R t := by rw [fw, P.G_ind h, P.G_ind far3]
  rw [Ph, if_neg (by rintro rfl; exact h (by rw [sub_self]; decide))]; simp only [f]
  --> ⊢ (cc * ∫ (t : ℝ) in Set.Ioi 0, …) - cc * ∫ (t : ℝ) in Set.Ioc 0 25e-4, (P.fw i.2 j.2).G μ (ps s i - ps s j) t = cc * ∫ (t : ℝ) in Set.Ioi 25e-4, (P.fw i.2 j.2).G μ (ps s i - ps s j) t
  rw [split_Ioi (T := 0.0025) (by norm_num) (Wt.tail _ _ g).1]; /-> ⊢ cc * ((∫ (t : ℝ) in Set.Ioc 0 25e-4, …) + …) - cc * ∫ (t : ℝ) in Set.Ioc 0 25e-4, (P.fw i.2 j.2).G μ (ps s i - ps s j) t = cc * ∫ (t : ℝ) in Set.Ioi 25e-4, (P.fw i.2 j.2).G μ (ps s i - ps s j) t -/ ring
lemma Ph_mid {i j : Site} (h : j.1-i.1 ∉ Nb 2) {L M} (g : Good μ (P.fw i.2 j.2).w L M) {X : Mix} (o : X.Over fun x => VV 0.012 x-VV 0.0025 x)
    {x y : ℝ} (e : ps s i-ps s j = ⟨x,y⟩) (r : 202 < √(x^2+y^2)) :
    P.Ph i j ≤ if 1700 < √(x^2+y^2) then tf 0.0025 (√(x^2+y^2)-202) else X.hi L x y+tf 0.012 (√(x^2+y^2)-202) := by
  have f {T : ℝ} (hT : 0 < T) := (P.fw i.2 j.2).far (μ := μ) ⟨x,y⟩ hT (sub_pos.2 r) fun z h => by have := P.dist ⟨x,y⟩ z h; /-> T : ℝ;  hT : 0 < T;  z : Ω;  h : (P.fw i.2 j.2).g z ≠ 0;  this : ‖{ re := x, im := y }‖ - 202 ≤ ‖{ re := x, im := y } + (P.wt (0, i.2) ((3, 0), j.2)).w z‖  ⊢ √(x ^ 2 + y ^ 2) - 202 ≤ ‖{ re := x, im := y } + (P.fw i.2 j.2).w z‖ -/ rwa [Complex.norm_eq_sqrt_sq_add_sq] at this
  --> f : ∀ {T : ℝ}, 0 < T → cc * ∫ (t : ℝ) in Set.Ioi T, (P.fw i.2 j.2).G μ { re := x, im := y } t ≤ tf T (√(x ^ 2 + y ^ 2) - 202)
  rw [P.Ph_far h g, e]; split_ifs
  --> h✝ : 1700 < √(x ^ 2 + y ^ 2)
  --> ⊢ cc * ∫ (t : ℝ) in Set.Ioi 25e-4, (P.fw i.2 j.2).G μ { re := x, im := y } t ≤ tf 25e-4 (√(x ^ 2 + y ^ 2) - 202)
  · exact f (by norm_num)
  --> h✝ : ¬1700 < √(x ^ 2 + y ^ 2)
  --> ⊢ cc * ∫ (t : ℝ) in Set.Ioi 25e-4, (P.fw i.2 j.2).G μ { re := x, im := y } t ≤ …
  rw [split_Ioi (T := 0.012) (by norm_num) ((Wt.tail _ _ g).1.mono_set (Set.Ioi_subset_Ioi (by norm_num))), mul_add]
  --> ⊢ (cc * ∫ (t : ℝ) in Set.Ioc 25e-4 12e-3, …) + cc * ∫ (t : ℝ) in Set.Ioi 12e-3, (P.fw i.2 j.2).G μ { re := x, im := y } t ≤ …
  exact add_le_add (Wt.above _ ⟨x,y⟩ g (by norm_num) (by norm_num) o) (f (by norm_num))
lemma Ph_near {i j : Site} {L M L' M'} (g : Good μ (P.fw i.2 j.2).w L M) (g' : j ≠ i → Good μ (P.wt i j).w L' M') {T : ℝ} (T0 : 0 < T)
    {X Y : Mix} (o : X.Over fun x => VV T x-VV 0 x) (u : Y.Under) {x y : ℝ} (e : ps s i-ps s j = ⟨x,y⟩) :
    P.Ph i j ≤ (if j = i then 0 else X.hi L' x y+cc*(M'/4/T))-(Y.lo L x y-cc*0.0025*(1-s^2*s^2)) := by
  rw [Ph, e]
  --> ⊢ (if j = i then 0 else cc * ∫ (t : ℝ) in Set.Ioi 0, (P.wt i j).G μ { re := x, im := y } t) - cc * ∫ (t : ℝ) in Set.Ioc 0 25e-4, (P.fw i.2 j.2).G μ { re := x, im := y } t ≤ …
  refine sub_le_sub ?_ (sub_le_iff_le_add.2 (Wt.under _ ⟨x,y⟩ g u (P.gg far3)))
  --> ⊢ … ≤ if j = i then 0 else X.hi L' x y + cc * (M' / 4 / T)
  split_ifs with h; /-> h : j = i  ⊢ 0 ≤ 0 -/ · rfl
  --> h : ¬j = i
  --> ⊢ cc * ∫ (t : ℝ) in Set.Ioi 0, (P.wt i j).G μ { re := x, im := y } t ≤ X.hi L' x y + cc * (M' / 4 / T)
  have t := Wt.tail _ ⟨x,y⟩ (g' h)
  --> t : IntegrableOn ((P.wt i j).G μ { re := x, im := y }) (Set.Ioi 0) ℙ ∧ ∀ (T : ℝ), 0 < T → ∫ (t : ℝ) in Set.Ioi T, (P.wt i j).G μ { re := x, im := y } t ≤ M' / 4 / T
  rw [split_Ioi T0.le t.1, mul_add]
  --> ⊢ (cc * ∫ (t : ℝ) in Set.Ioc 0 T, …) + cc * ∫ (t : ℝ) in Set.Ioi T, (P.wt i j).G μ { re := x, im := y } t ≤ X.hi L' x y + cc * (M' / 4 / T)
  exact add_le_add (Wt.above _ ⟨x,y⟩ (g' h) le_rfl T0.le o) (mul_le_mul_of_nonneg_left (t.2 T T0) cc_pos.le)
lemma RC_big (s0 : 0.9999 ≤ s) {J : ℤ × ℤ} {r : ℕ} (h : J ∉ Nb r) : 263*(r+1) ≤ ‖RC (4*s) J‖ := by
  apply le_of_sq_le_sq _ (norm_nonneg _)
  --> ⊢ (263 * (↑r + 1)) ^ 2 ≤ ‖RC (4 * s) J‖ ^ 2
  have e : ‖RC (4*s) J‖^2 = (4*38.09*s)^2*(4*J.1^2+4*J.1*J.2+4*J.2^2) := by
    rw [Complex.sq_norm]; simp [RC, Pt, hh]; /-> ⊢ (76.18 * (4 * s * ↑J.1) + 38.09 * (4 * s * ↑J.2)) * (76.18 * (4 * s * ↑J.1) + 38.09 * (4 * s * ↑J.2)) + 38.09 * √3 * (4 * s * ↑J.2) * (38.09 * √3 * (4 * s * ↑J.2)) = … -/ linear_combination (4*38.09*s*J.2)^2*sq_sqrt (zero_le_three (α := ℝ))
  have : 3*(r+1)^2 ≤ 4*J.1^2+4*J.1*J.2+4*J.2^2 := by
    simp only [Nb, mem_product, mem_Icc, ← abs_le, not_and_or, not_le] at h
    --> h : ↑r < |J.1| ∨ ↑r < |J.2|
    rcases h with h | h <;> have := pow_le_pow_left₀ (by positivity) (Int.add_one_le_of_lt h) 2 <;> rw [sq_abs] at this <;> linarith [sq_nonneg (J.1+2*J.2), sq_nonneg (2*J.1+J.2)]
  have : (3*(r+1)^2:ℝ) ≤ 4*J.1^2+4*J.1*J.2+4*J.2^2 := mod_cast this
  grw [e, ← this, ← s0]; /-> ⊢ (263 * (↑r + 1)) ^ 2 ≤ (4 * 38.09 * 0.9999) ^ 2 * (3 * (↑r + 1) ^ 2) -/ nlinarith only [sq_nonneg (r+1:ℝ)]
lemma ps_big (s0 : 0.9999 ≤ s) (s1 : s ≤ 1) (i j : Site) : ‖RC (4*s) (j.1-i.1)‖ ≤ 550+‖ps s i-ps s j‖ := by
  grw [← ra_le (by positivity) s1 i.2 j.2, ← norm_sub_le, RC_sub, ps, ps]; apply le_of_eq; congr 1; /-> ⊢ RC (4 * s) j.1 - RC (4 * s) i.1 = ra s ↑i.2 - ra s ↑j.2 - (RC (4 * s) i.1 + ra s ↑i.2 - (RC (4 * s) j.1 + ra s ↑j.2)) -/ ring
lemma Ph_out (s0 : 0.9999 ≤ s) (s1 : s ≤ 1) {i j : Site} (h : j.1-i.1 ∉ Nb 12) {L M} (g : Good μ (P.fw i.2 j.2).w L M) :
    P.Ph i j ≤ 1/10^12*ga (1/10^6) (RC (4*s) i.1-RC (4*s) j.1) := by
  have a := RC_big (r := 12) s0 h
  --> a : 263 * (↑12 + 1) ≤ ‖RC (4 * s) (j.1 - i.1)‖
  have b := ps_big s0 s1 i j
  --> b : ‖RC (4 * s) (j.1 - i.1)‖ ≤ 550 + ‖ps s i - ps s j‖
  rw [P.Ph_far (fun k => h (by simp only [Nb, mem_product, mem_Icc] at k ⊢; omega)) g, ga, norm_sub_rev, ← RC_sub]
  --> ⊢ cc * ∫ (t : ℝ) in Set.Ioi 25e-4, (P.fw i.2 j.2).G μ (ps s i - ps s j) t ≤ 1 / 10 ^ 12 * rexp (-(1 / 10 ^ 6) * ‖RC (4 * s) (j.1 - i.1)‖ ^ 2)
  generalize ‖RC (4*s) (j.1-i.1)‖ = r at *
  --> r : ℝ;  a : 263 * (↑12 + 1) ≤ r;  b : r ≤ 550 + ‖ps s i - ps s j‖
  --> ⊢ … ≤ 1 / 10 ^ 12 * rexp (-(1 / 10 ^ 6) * r ^ 2)
  norm_num only at a
  --> a : 3419 ≤ r
  refine ((P.fw i.2 j.2).far _ (r := 0.78*r) (by norm_num) (by positivity) fun x h => le_trans (by linarith) (P.dist _ x h)).trans ?_
  --> ⊢ tf 25e-4 (0.78 * r) ≤ 1 / 10 ^ 12 * rexp (-(1 / 10 ^ 6) * r ^ 2)
  have e : -(0.0025*(0.78*r)^2)*0.0025 ≤ (30:ℕ)*(-1)+ -(1/10^6)*r^2 := by push_cast; /-> ⊢ -(25e-4 * (0.78 * r) ^ 2) * 25e-4 ≤ 30 * -1 + -(1 / 10 ^ 6) * r ^ 2 -/ nlinarith only [a]
  grw [tf, cc_le, e, exp_add, exp_nat_mul, exp_neg_one_lt_d9]
  --> ⊢ 2 * (0.3678794412 ^ 30 * rexp (-(1 / 10 ^ 6) * r ^ 2) / (25e-4 * (0.78 * r) ^ 2)) ≤ …
  have p := exp_pos (-(1/10^6)*r^2)
  --> p : 0 < rexp (-(1 / 10 ^ 6) * r ^ 2)
  generalize exp (-(1/10^6)*r^2) = E at p
  --> E : ℝ;  p : 0 < E  ⊢ 2 * (0.3678794412 ^ 30 * E / (25e-4 * (0.78 * r) ^ 2)) ≤ 1 / 10 ^ 12 * E
  grw [← a]; norm_num; linarith only [p]
lemma bg_is (n : ℕ) (i : Site) : IntegrableOn (fun t : ℝ => Dm (P.ni i) (be n) (t^2)) (.Ioi 0) ∧
    Is μ (fun x => bg n (ps s i+P.u i x)*P.g i x) (cc*∫ t in .Ioi (0:ℝ), Dm (P.ni i) (be n) (t^2)) := by
  have l {b C} (h : ∀ z, Bg (be n) b z ≤ C) : Dm (P.ni i) (be n) b ≤ (P.ni i).real .univ*C := by
    simpa [Dm] using integral_mono_of_nonneg (μ := P.ni i) (.of_forall (Bg_nn _ b)) (integrable_const C) (.of_forall h)
  have I : IntegrableOn (fun t : ℝ => Dm (P.ni i) (be n) (t^2)) (.Ioi 0) :=
    intb_two (by fun_prop) _ ((P.ni i).real .univ*rp) fun t ht => ⟨Dm_nn .., l (Bg_le _ (sq_nonneg _)), by rw [mul_div_assoc]; /-> t : ℝ;  ht : 0 < t  ⊢ Dm (P.ni i) (be n) (t ^ 2) ≤ (P.ni i).real Set.univ * (rp / t ^ 2) -/ exact l (Bg_rp n (by positivity))⟩
  have e (b) : Dm (P.ni i) (be n) b = _ := P.ni_int i (f := fun z => Bg (be n) b z) (by fun_prop)
  --> e : ∀ (b : ℝ), Dm (P.ni i) (be n) b = ∫ (x : Ω), Bg (be n) b (ps s i + P.u i x) * P.g i x ∂μ
  refine ⟨I, (Is.mul (tonelli (T := 0) (fun t x => Bg (be n) (t^2) (ps s i+P.u i x)*P.g i x) (by fun_prop) (fun _ _ => mul_nonneg (Bg_nn ..) (P.g0 ..))
    (fun t _ => (P.eg i).1.bdd_mul (Measurable.aestronglyMeasurable (by fun_prop)) (.of_forall fun x => (norm_of_nonneg (Bg_nn ..)).trans_le (Bg_le _ (sq_nonneg _) _)))
    (by simpa only [e] using I)) cc).congr (fun x => by rw [integral_mul_const, bg, mul_assoc]) (by simp only [e])⟩
lemma coul_is (g : ∀ a b, ∃ L M, Good μ (P.fw a b).w L M) (g' : ∀ a b, ∀ J ∈ Nb 2, (J,b) ≠ (0,a) → ∃ L M, Good μ (P.wt (0,a) (J,b)).w L M) (n m : ℕ) :
    Is μ (fun x => coulW n (Sites m) (P.g · x) fun i => ps s i+P.u i x) ((∑ i ∈ Sites m, ∑ j ∈ Sites m, P.Ph i j)/2+cc/2*(
      (∫ t in .Ioc (0:ℝ) 0.0025, Dm (rho (4*s) (∑ a, P.nu a) m) (rho (4*s) (∑ a, P.nu a) m) (t^2))-2*(∫ t in .Ioi (0:ℝ), Dm (rho (4*s) (∑ a, P.nu a) m) (be n) (t^2))+∫ t in .Ioi (0:ℝ), Dm (be n) (be n) (t^2))) := by
  have p (i j : Site) (h : j ≠ i) : Is μ (fun x => 1/‖ps s i+P.u i x-(ps s j+P.u j x)‖*(P.g i x*P.g j x)) (cc*∫ t in .Ioi 0, (P.wt i j).G μ (ps s i-ps s j) t) := by
    refine (Is.mul (tonelli (T := 0) (fun t x => ga (t^2) (ps s i-ps s j+(P.wt i j).w x)*(P.wt i j).g x) (by fun_prop) (Wt.nn _ _) (fun t _ => (Wt.is _ μ _ t).1) ?_) cc).congr
      (fun x => by rw [integral_mul_const, inv_rep, mul_assoc, add_sub_add_comm]; rfl) rfl
    --> ⊢ IntegrableOn (fun t => ∫ (x : Ω), ga (t ^ 2) (ps s i - ps s j + (P.wt i j).w x) * (P.wt i j).g x ∂μ) (Set.Ioi 0) ℙ
    generalize ps s i-ps s j = R
    --> R : ℂ
    --> ⊢ IntegrableOn (fun t => ∫ (x : Ω), ga (t ^ 2) (R + (P.wt i j).w x) * (P.wt i j).g x ∂μ) (Set.Ioi 0) ℙ
    change IntegrableOn ((P.wt i j).G μ R) _
    --> ⊢ IntegrableOn ((P.wt i j).G μ R) (Set.Ioi 0) ℙ
    by_cases k : j.1-i.1 ∈ Nb 2
    --> k : j.1 - i.1 ∈ Nb 2
    · obtain ⟨L, M, g⟩ := g' i.2 j.2 _ k fun e => h (Prod.ext (sub_eq_zero.1 congr($e.1)) congr($e.2))
      --> L : Law;  M : ℝ;  g : Good μ (P.wt (0, i.2) (j.1 - i.1, j.2)).w L M
      refine Integrable.congr (Wt.tail _ R g).1 (.of_forall fun t => ?_)
      --> t : ℝ  ⊢ (P.wt (0, i.2) (j.1 - i.1, j.2)).G μ R t = (P.wt i j).G μ R t
      rw [Wt.G, P.shift i.1 (by fun_prop)]; /-> ⊢ ∫ (x : Ω), ga (t ^ 2) (R + (P.wt (0, i.2) (j.1 - i.1, j.2)).w (P.τ i.1 x)) * (P.wt (0, i.2) (j.1 - i.1, j.2)).g (P.τ i.1 x) ∂μ = (P.wt i j).G μ R t -/ simp [Wt.G, wt, P.su, P.sg]
    --> k : j.1 - i.1 ∉ Nb 2
    · obtain ⟨L, M, g⟩ := g i.2 j.2
      --> L : Law;  M : ℝ;  g : Good μ (P.fw i.2 j.2).w L M
      exact Integrable.congr (Wt.tail _ R g).1 (.of_forall fun t => by rw [fw, P.G_ind k, P.G_ind far3])
  refine ((((Is.sum (Sites m) fun i _ => Is.sum ((Sites m).erase i) fun j hj => p i j (ne_of_mem_erase hj)).mul (1/2)).sub (Is.sum (Sites m) fun i _ => (P.bg_is n i).2)).add (Is.const _)).congr (fun x => rfl) ?_
  have e1 (ν : Measure ℂ) [IsFiniteMeasure ν] (t : ℝ) : Dm (∑ i ∈ Sites m, P.ni i) ν (t^2) = ∑ i ∈ Sites m, Dm (P.ni i) ν (t^2) :=
    integral_finsetSum_measure fun i _ => Bg_intb _ _ (sq_nonneg t) measurable_id
  have e2 (i) (t : ℝ) : Dm (P.ni i) (∑ i ∈ Sites m, P.ni i) (t^2) = ∑ j ∈ Sites m, Dm (P.ni i) (P.ni j) (t^2) :=
    .trans (congrArg (integral (P.ni i)) (funext fun z : ℂ => integral_finsetSum_measure (s := Sites m) fun j _ => ga_intb (P.ni j) (sq_nonneg t) (measurable_id.const_sub z))) (integral_finsetSum _ fun j _ => Bg_intb (P.ni j) _ (sq_nonneg t) measurable_id)
  simp only [rho_eq, e1]; simp only [e2, Dm_ni]
  rw [integral_finsetSum _ fun i _ => (P.bg_is n i).1, (Is.sum (Sites m) fun i _ => Is.sum (Sites m) fun j _ => Is.of ((P.fw i.2 j.2).fub μ (ps s i-ps s j) le_rfl (U := 0.0025) (by norm_num)).1).2]
  simp only [Ph, sum_sub_distrib, sum_ite, sum_const_zero, zero_add, ← mul_sum, ← ne_eq, filter_ne']; ring
lemma coul_up (s0 : 0.9999 ≤ s) (s1 : s ≤ 1) (g : ∀ a b, ∃ L M, Good μ (P.fw a b).w L M) (g' : ∀ a b, ∀ J ∈ Nb 2, (J,b) ≠ (0,a) → ∃ L M, Good μ (P.wt (0,a) (J,b)).w L M)
    {m : ℕ → ℕ} {K : ℝ} (hm : ∀ n : ℕ, 4*s*m n ≤ n ∧ n ≤ 4*s*m n+K) {V : ℝ} (hV : ∑ J ∈ Nb 12, ∑ a, ∑ b, P.Ph (0,a) (J,b) ≤ V) : ∀ᶠ n : ℕ in atTop,
    Up μ (fun x => coulW n (Sites (m n)) (P.g · x) fun i => ps s i+P.u i x) (m n^2*(V+1/10^7)/2+cc/2*(n^2*(-399.9987*rp))) := by
  have r0 := rp_pos
  --> r0 : 0 < rp
  have c0 := cc_pos
  --> c0 : 0 < cc
  have ms : (∑ a, P.nu a).real .univ = (4*s)^2 := by
    have := integral_finsetSum_measure (s := univ) (μ := P.nu) fun _ _ => integrable_const (1:ℝ)
    --> this : ∫ (a : ℂ), 1 ∂∑ i, P.nu i = ∑ i, ∫ (a : ℂ), 1 ∂P.nu i
    simp only [P.nu_int _ measurable_const, one_mul, fun i => (P.eg i).2] at this
    --> this : ∫ (a : ℂ), 1 ∂∑ i, P.nu i = ∑ x, s ^ 2
    simp at this; /-> this : (∑ i, P.nu i).real Set.univ = 16 * s ^ 2 -/ linarith
  have sp : ∀ᵐ z ∂∑ a, P.nu a, ‖z‖ ≤ 1000 := by
    rw [← Measure.sum_fintype, Measure.ae_sum_iff]; intro a
    --> a : Fin 16  ⊢ ∀ᵐ (x : ℂ) ∂P.nu a, ‖x‖ ≤ 1000
    rw [nu, ae_map_iff (by fun_prop) (measurableSet_le (by fun_prop) (by fun_prop)), ae_withDensity_iff (by fun_prop)]
    --> ⊢ ∀ᵐ (x : Ω) ∂μ, ENNReal.ofReal (P.g (0, a) x) ≠ 0 → ‖ra s ↑a + P.u (0, a) x‖ ≤ 1000
    refine .of_forall fun x h => ?_
    --> x : Ω;  h : ENNReal.ofReal (P.g (0, a) x) ≠ 0
    have := ra_le (by positivity) s1 a 0
    --> this : ‖ra s ↑a - ra s ↑0‖ ≤ 550
    rw [show ra s (0:Fin 16) = 0 by simp [ra]; rfl, sub_zero] at this
    --> this : ‖ra s ↑a‖ ≤ 550
    grw [norm_add_le, this, P.bd _ x fun z => h (by simp [z])]; /-> ⊢ 550 + 101 ≤ 1000 -/ norm_num
  have big (C : ℝ) : ∀ᶠ n in atTop, C ≤ m n := (tendsto_natCast_atTop_atTop.eventually_ge_atTop (4*C+K)).mono fun n h => by
    --> C : ℝ;  n : ℕ;  h : 4 * C + K ≤ ↑n  ⊢ C ≤ ↑(m n)
    have := (hm n).2; grw [s1] at this; /-> this : ↑n ≤ 4 * 1 * ↑(m n) + K -/ linarith
  filter_upwards [hartree (c := -399.9987*rp) (by linarith) (by linarith) ms sp hm (by norm_num; linarith only [r0]), big 24, big (48*10^10*∑ J ∈ Nb 12, |∑ a, ∑ b, P.Ph (0,a) (J,b)|)] with n h1 h2 h3
  --> n : ℕ
  --> h1 : ((∫ (t : ℝ) in Set.Ioc 0 25e-4, Dm (rho (4 * s) (∑ a, P.nu a) (m n)) (rho (4 * s) (∑ a, P.nu a) (m n)) (t ^ 2)) - 2 * ∫ (t : ℝ) in Set.Ioi 0, Dm (rho (4 * s) (∑ a, P.nu a) (m n)) (be n) (t ^ 2)) + ∫ (t : ℝ) in Set.Ioi 0, Dm (be n) (be n) (t ^ 2) ≤ ↑n ^ 2 * (-399.9987 * rp)
  --> h2 : 24 ≤ ↑(m n);  h3 : 48 * 10 ^ 10 * ∑ J ∈ Nb 12, |∑ a, ∑ b, P.Ph (0, a) (J, b)| ≤ ↑(m n)
  refine (P.coul_is g g' n (m n)).up.le (add_le_add (div_le_div_of_nonneg_right ?_ zero_le_two) (by grw [h1]))
  --> ⊢ ∑ i ∈ Sites (m n), ∑ j ∈ Sites (m n), P.Ph i j ≤ ↑(m n) ^ 2 * (V + 1 / 10 ^ 7)
  have a (I J : ℤ × ℤ) : ∑ a, ∑ b, P.Ph (I,a) (J,b) ≤ (if J-I ∈ Nb 12 then ∑ a, ∑ b, P.Ph (0,a) (J-I,b) else 0)+256/10^12*ga (1/10^6) (RC (4*s) I-RC (4*s) J) := by
    split_ifs with h
    --> h : J - I ∈ Nb 12  ⊢ ∑ a, ∑ b, P.Ph (I, a) (J, b) ≤ ∑ a, ∑ b, P.Ph (0, a) (J - I, b) + …
    · simp only [P.Ph_shift I J]; /-> ⊢ ∑ x, ∑ x_1, P.Ph (0, x) (J - I, x_1) ≤ ∑ x, ∑ x_1, P.Ph (0, x) (J - I, x_1) + … -/ exact le_add_of_nonneg_right (by unfold ga; /-> ⊢ 0 ≤ 256 / 10 ^ 12 * rexp (-(1 / 10 ^ 6) * ‖RC (4 * s) I - RC (4 * s) J‖ ^ 2) -/ positivity)
    --> h : J - I ∉ Nb 12
    --> ⊢ ∑ a, ∑ b, P.Ph (I, a) (J, b) ≤ 0 + 256 / 10 ^ 12 * ga (1 / 10 ^ 6) (RC (4 * s) I - RC (4 * s) J)
    · exact (sum_le_sum fun a _ => sum_le_sum fun b _ => P.Ph_out (i := (I,a)) (j := (J,b)) s0 s1 h (g a b).choose_spec.choose_spec).trans_eq (by simp; /-> ⊢ 16 * (16 * ((10 ^ 12)⁻¹ * ga (10 ^ 6)⁻¹ (RC (4 * s) I - RC (4 * s) J))) = 256 / 10 ^ 12 * ga (10 ^ 6)⁻¹ (RC (4 * s) I - RC (4 * s) J) -/ ring)
  simp only [Sites, sum_product (t := (univ : Finset (Fin 16))), sum_comm (s := (univ : Finset (Fin 16))) (t := Sq _)]
  --> ⊢ ∑ x ∈ Sq (m n), ∑ y ∈ Sq (m n), ∑ x_1, ∑ y_1, P.Ph (x, x_1) (y, y_1) ≤ ↑(m n) ^ 2 * (V + 1 / 10 ^ 7)
  refine (sum_le_sum fun I _ => sum_le_sum fun J _ => a I J).trans ?_
  --> ⊢ ∑ i ∈ Sq (m n), ∑ i_1 ∈ Sq (m n), ((if i_1 - i ∈ Nb 12 then ∑ a, ∑ b, P.Ph (0, a) (i_1 - i, b) else 0) + 256 / 10 ^ 12 * ga (1 / 10 ^ 6) (RC (4 * s) i - RC (4 * s) i_1)) ≤ ↑(m n) ^ 2 * (V + 1 / 10 ^ 7)
  simp only [sum_add_distrib, ← mul_sum]
  --> ⊢ (∑ x ∈ Sq (m n), ∑ x_1 ∈ Sq (m n), if x_1 - x ∈ Nb 12 then ∑ a, ∑ b, P.Ph (0, a) (x_1 - x, b) else 0) + 256 / 10 ^ 12 * ∑ i ∈ Sq (m n), ∑ i_1 ∈ Sq (m n), … ≤ ↑(m n) ^ 2 * (V + 1 / 10 ^ 7)
  have t := sum_le_sum fun I (_ : I ∈ Sq (m n)) => theta2 (b := 1/10^6) (l := 4*s) (by norm_num) (by norm_num) (by positivity) (by linarith) (RC (4*s) I) (Ico 0 (m n:ℤ))
  --> t : ∑ i ∈ Sq (m n), ∑ I ∈ Ico 0 ↑(m n) ×ˢ Ico 0 ↑(m n), ga (1 / 10 ^ 6) (RC (4 * s) i - RC (4 * s) I) ≤ ∑ i ∈ Sq (m n), (rp / (1 / 10 ^ 6) + rp / 2) / (4 * s) ^ 2
  have r1 : rp ≤ 1/1000 := by grw [rp, ← hh_bd.1, pi_le_four]; /-> ⊢ 4 / (76.18 * 65.97) ≤ 1 / 1000 -/ norm_num
  rw [← Sq, sum_const, card_Sq, nsmul_eq_mul] at t
  --> t : ∑ i ∈ Sq (m n), ∑ I ∈ Sq (m n), … ≤ ↑(m n ^ 2) * ((rp / (1 / 10 ^ 6) + rp / 2) / (4 * s) ^ 2)
  grw [pair_count (mod_cast h2) fun J => ∑ a, ∑ b, P.Ph (0,a) (J,b), t, hV, r1, ← show 3 ≤ 4*s by linarith]
  --> ⊢ ↑(m n) ^ 2 * V + 48 * ↑(m n) * ∑ J ∈ Nb 12, |∑ a, ∑ b, P.Ph (0, a) (J, b)| + 256 / 10 ^ 12 * (↑(m n ^ 2) * ((1 / 1000 / (1 / 10 ^ 6) + 1 / 1000 / 2) / 3 ^ 2)) ≤ ↑(m n) ^ 2 * (V + 1 / 10 ^ 7)
  push_cast; /-> ⊢ … + 256 / 10 ^ 12 * (↑(m n) ^ 2 * …) ≤ ↑(m n) ^ 2 * (V + 1 / 10 ^ 7) -/ nlinarith only [h3, h2]
def spin (i : Site) : Bool := i.2.1/4%2 = 0
lemma fl_up (m : ℕ) : Up μ (fun x => fl (s^2) spin (Sites m) (P.g · x)) (12800*m^2) := by
  have c (i j : Site) : Up μ (fun x => (P.g i x-s^2)*(P.g j x-s^2)) (if j.1-i.1 ∈ Nb 2 then 1 else 0) := by
    have I : Is μ (fun x => P.g i x*P.g j x) _ := .of ((P.eg j).1.bdd_mul (P.eg i).1.1 (.of_forall fun x => (norm_of_nonneg (P.g0 i x)).trans_le (P.g1 i x)))
    --> I : Is μ (fun x => P.g i x * P.g j x) (∫ (x : Ω), P.g i x * P.g j x ∂μ)
    refine (((I.sub (((P.eg i).add (P.eg j)).mul (s^2))).add (Is.const (s^4))).congr (fun x => by ring) rfl).up.le ?_
    --> ⊢ ∫ (x : Ω), P.g i x * P.g j x ∂μ - s ^ 2 * (s ^ 2 + s ^ 2) + s ^ 4 ≤ if j.1 - i.1 ∈ Nb 2 then 1 else 0
    split_ifs with h
    --> h : j.1 - i.1 ∈ Nb 2  ⊢ ∫ (x : Ω), P.g i x * P.g j x ∂μ - s ^ 2 * (s ^ 2 + s ^ 2) + s ^ 4 ≤ 1
    · linarith [I.le (Is.const 1).up (.of_forall (P.wt i j).g1), sq_nonneg (s^2)]
    --> h : j.1 - i.1 ∉ Nb 2  ⊢ ∫ (x : Ω), P.g i x * P.g j x ∂μ - s ^ 2 * (s ^ 2 + s ^ 2) + s ^ 4 ≤ 0
    · linarith [(P.gg h).2]
  simp only [fl, sq (∑ _ ∈ _, _), sum_mul_sum]
  --> ⊢ Up μ (fun x => ∑ x_1, ∑ i ∈ Sites m with spin i = x_1, ∑ j ∈ Sites m with spin j = x_1, (P.g i x - s ^ 2) * (P.g j x - s ^ 2)) (12800 * ↑m ^ 2)
  refine (Up.sum univ fun b _ => (Up.sum _ fun i _ => (Up.sum _ fun j _ => c i j).le (b := 400) ?_).le (b := 6400*m^2) ?_).le (by simp; /-> ⊢ 2 * (6400 * ↑m ^ 2) ≤ 12800 * ↑m ^ 2 -/ linarith)
  --> b : Bool;  x✝¹ : b ∈ univ;  i : Site;  x✝ : i ∈ {i ∈ Sites m | spin i = b}
  --> ⊢ (∑ i_1 ∈ Sites m with spin i_1 = b, if i_1.1 - i.1 ∈ Nb 2 then 1 else 0) ≤ 400
  · rw [sum_boole]; norm_cast
    --> ⊢ #({x ∈ {i ∈ Sites m | spin i = b} | x.1 - i.1 ∈ Nb 2}) ≤ 400
    refine (card_le_card_of_injOn (t := Nb 2 ×ˢ univ) (fun j : Site => (j.1-i.1,j.2)) (fun j h => ?_) (fun a _ b _ h => ?_)).trans (by simp [Nb])
    --> j : Site;  h : j ∈ ↑({x ∈ {i ∈ Sites m | spin i = b} | x.1 - i.1 ∈ Nb 2})
    --> ⊢ (fun j => (j.1 - i.1, j.2)) j ∈ ↑(Nb 2 ×ˢ univ)
    · exact mem_product.2 ⟨(mem_filter.1 h).2, mem_univ _⟩
    --> x✝³ : b✝ ∈ univ;  x✝² : i ∈ {i ∈ Sites m | spin i = b✝};  a : Site
    --> x✝¹ : a ∈ ↑({x ∈ {i ∈ Sites m | spin i = b✝} | x.1 - i.1 ∈ Nb 2});  b : Site
    --> x✝ : b ∈ ↑({x ∈ {i ∈ Sites m | spin i = b✝} | x.1 - i.1 ∈ Nb 2})
    --> h : (fun j => (j.1 - i.1, j.2)) a = (fun j => (j.1 - i.1, j.2)) b  ⊢ a = b
    · simp at h; /-> h : a.1 = b.1 ∧ a.2 = b.2 -/ exact Prod.ext h.1 h.2
  --> b : Bool;  x✝ : b ∈ univ  ⊢ ∑ i ∈ Sites m with spin i = b, 400 ≤ 6400 * ↑m ^ 2
  · grw [sum_const, nsmul_eq_mul, card_filter_le]; simp; /-> ⊢ ↑m ^ 2 * 16 * 400 ≤ 6400 * ↑m ^ 2 -/ linarith
end Proc
end W
end
end

/-! ## Upper bound: the trial state and its kinetic energy -/
section
open MeasureTheory ProbabilityTheory Finset Real Filter Topology
noncomputable section
namespace W
def off (d : ℕ) : ℤ × ℤ := ((d/3:ℕ), (d%3:ℕ))
abbrev Om := ℤ × ℤ → X
def UU (L : ℕ → ℕ → ℕ → ℝ) (ω : Om) (i : Site) (k : Fin 2) : ℝ := ∑ d ∈ range 9, dot (L d (2*i.2+k)) (ω (i.1+off d))
def Fock.PP (D : Fock) : Measure Om := .infinitePi fun _ => D.mu
instance (D : Fock) [h : Fact D.OK] : IsProbabilityMeasure D.mu := D.mu_prob h.1
instance (D : Fock) [Fact D.OK] : IsProbabilityMeasure D.PP := by unfold Fock.PP; /-> ⊢ IsProbabilityMeasure (Measure.infinitePi fun x => D.mu) -/ infer_instance
section
variable {T : Type} [Fintype T] [DecidableEq T] (D : Fock) [h : Fact D.OK]
def Phi (ξ : T → X) : ℝ := ∏ t, D.phi (ξ t)
lemma Phi_sm : ContDiff ℝ (⊤ : ℕ∞) (Phi (T := T) D) := contDiff_prod fun t _ => (D.phi_sm h.1).comp (contDiff_apply ℝ X t)
lemma Is.prod {f : T → X → ℝ} {c : T → ℝ} (h : ∀ t, Is volume (f t) (c t)) : Is volume (fun ξ : T → X => ∏ t, f t (ξ t)) (∏ t, c t) :=
  ⟨Integrable.fintype_prod fun t => (h t).1, by rw [integral_fintype_prod_volume_eq_prod]; /-> ⊢ ∏ i, ∫ (x : X), f i x = ∏ t, c t -/ exact prod_congr rfl fun t _ => (h t).2⟩
lemma Phi_one : Is volume (fun ξ : T → X => Phi D ξ^2) 1 := (Is.prod fun _ => D.phi_one h.1).congr (fun _ => prod_pow ..) prod_const_one
lemma Phi_is {F : (T → X) → ℝ} {c : ℝ} (i : Is (.pi fun _ => D.mu) F c) : Is volume (fun ξ => F ξ*Phi D ξ^2) c := by
  have e : (Measure.pi fun _ : T => D.mu) = volume.withDensity fun ξ => .ofReal (Phi D ξ^2) := Measure.pi_eq fun s hs => by
    --> s : T → Set X;  hs : ∀ (i : T), MeasurableSet (s i)
    --> ⊢ (ℙ.withDensity fun ξ => ENNReal.ofReal (Phi D ξ ^ 2)) (Set.univ.pi s) = ∏ i, D.mu (s i)
    rw [withDensity_apply _ (.univ_pi hs), ← ofReal_integral_eq_lintegral_ofReal (Phi_one D).1.restrict (.of_forall fun _ => sq_nonneg _), volume_pi, Measure.restrict_pi_pi]
    --> ⊢ ENNReal.ofReal (∫ (x : T → X), Phi D x ^ 2 ∂Measure.pi fun i => ℙ.restrict (s i)) = ∏ i, D.mu (s i)
    simp only [Phi, ← prod_pow]
    --> ⊢ ENNReal.ofReal (∫ (x : T → X), ∏ x_1, D.phi (x x_1) ^ 2 ∂…) = ∏ i, D.mu (s i)
    rw [integral_fintype_prod_eq_prod fun _ x => D.phi x^2, ENNReal.ofReal_prod_of_nonneg fun _ _ => by positivity]
    --> ⊢ ∏ i, ENNReal.ofReal (∫ (x : X) in s i, D.phi x ^ 2) = ∏ i, D.mu (s i)
    refine prod_congr rfl fun t _ => ?_
    --> t : T;  x✝ : t ∈ univ  ⊢ ENNReal.ofReal (∫ (x : X) in s t, D.phi x ^ 2) = D.mu (s t)
    rw [Fock.mu, withDensity_apply _ (hs t), ofReal_integral_eq_lintegral_ofReal (D.phi_one h.1).1.restrict (.of_forall fun _ => sq_nonneg _)]
  --> e : (Measure.pi fun x => D.mu) = ℙ.withDensity fun ξ => ENNReal.ofReal (Phi D ξ ^ 2)
  have m := ((Phi_sm (T := T) D).continuous.measurable.pow_const 2).ennreal_ofReal
  --> m : Measurable fun x => ENNReal.ofReal (Phi D x ^ 2)
  rw [e, Is, integrable_withDensity_iff m (.of_forall fun _ => ENNReal.ofReal_lt_top), integral_withDensity_eq_integral_toReal_smul m (.of_forall fun _ => ENNReal.ofReal_lt_top)] at i
  --> i : Integrable (fun x => F x * (ENNReal.ofReal (Phi D x ^ 2)).toReal) ℙ ∧ ∫ (x : T → X), (ENNReal.ofReal (Phi D x ^ 2)).toReal • F x ∂ℙ = c
  simpa only [ENNReal.toReal_ofReal (sq_nonneg _), smul_eq_mul, mul_comm, Is] using i
lemma Phi_kin {κ : Type} (S : Finset κ) {p : κ → T} (hp : Set.InjOn p S) (v : κ → ℕ → ℝ) :
    Is volume (fun ξ : T → X => fderiv ℝ (Phi D) ξ (∑ e ∈ S, Pi.single (p e) (vec (v e)))^2) (∑ e ∈ S, D.kin (v e)) := by
  choose g d g0 g1 using D.phi_deriv h.1
  --> g : (ℕ → ℝ) → X → ℝ;  d : ∀ (v : ℕ → ℝ) (x : X), HasDerivAt (fun t => D.phi (x + t • vec v)) (g v x) 0
  --> g0 : ∀ (v : ℕ → ℝ), Is ℙ (fun x => g v x * D.phi x) 0
  --> g1 : ∀ (v : ℕ → ℝ), Is ℙ (fun x => g v x ^ 2) (D.kin v)
  have e (ξ : T → X) (t : T) (v : ℕ → ℝ) : fderiv ℝ (Phi D) ξ (Pi.single t (vec v)) = ∏ r, if r = t then g v (ξ r) else D.phi (ξ r) := by
    refine HasDerivAt.unique (((Phi_sm D).differentiable (by simp) ξ).hasFDerivAt.hasLineDerivAt _) ?_
    --> ⊢ HasDerivAt (fun t_1 => Phi D (ξ + t_1 • Pi.single t (vec v))) (∏ r, …) 0
    convert! (d v (ξ t)).mul_const (∏ r ∈ univ.erase t, D.phi (ξ r)) using 1
    --> ⊢ … = fun y => D.phi (ξ t + y • vec v) * ∏ r ∈ univ.erase t, D.phi (ξ r)
    · ext s; rw [Phi, ← mul_prod_erase _ _ (mem_univ t)]
      --> s : ℝ
      --> ⊢ D.phi ((ξ + s • Pi.single t (vec v)) t) * ∏ x ∈ univ.erase t, D.phi ((ξ + s • Pi.single t (vec v)) x) = D.phi (ξ t + s • vec v) * ∏ r ∈ univ.erase t, D.phi (ξ r)
      exact congrArg₂ _ (by simp) (prod_congr rfl fun r hr => by simp [ne_of_mem_erase hr])
    --> ⊢ (∏ r, if r = t then g v (ξ r) else D.phi (ξ r)) = g v (ξ t) * ∏ r ∈ univ.erase t, D.phi (ξ r)
    · rw [← mul_prod_erase _ _ (mem_univ t)]
      --> ⊢ ((if t = t then g v (ξ t) else D.phi (ξ t)) * ∏ x ∈ univ.erase t, if x = t then g v (ξ x) else D.phi (ξ x)) = …
      exact congrArg₂ _ (by simp) (prod_congr rfl fun r hr => by simp [ne_of_mem_erase hr])
  simp only [map_sum, e, sq, sum_mul_sum, ← prod_mul_distrib]
  --> ⊢ Is ℙ (fun ξ => ∑ x ∈ S, ∑ x_1 ∈ S, ∏ x_2, (if x_2 = p x then g (v x) (ξ x_2) else D.phi (ξ x_2)) * if x_2 = p x_1 then g (v x_1) (ξ x_2) else D.phi (ξ x_2)) (∑ e ∈ S, D.kin (v e))
  refine Is.sum _ fun a ha => (Is.sum S fun b _ => Is.prod (f := fun r x => (if r = p a then g (v a) x else D.phi x)*(if r = p b then g (v b) x else D.phi x))
    (c := fun r => if r = p a then (if r = p b then D.kin (v a) else 0) else if r = p b then 0 else 1) fun r => ?_).congr (fun _ => rfl) ?_
  --> a : κ;  ha : a ∈ S;  b : κ;  x✝ : b ∈ S;  r : T
  --> ⊢ Is ℙ (fun x => (if r = p a then g (v a) x else D.phi x) * if r = p b then g (v b) x else D.phi x) (if r = p a then if r = p b then D.kin (v a) else 0 else if r = p b then 0 else 1)
  · split_ifs with x y
    --> x : r = p a;  y : r = p b  ⊢ Is ℙ (fun x => g (v a) x * g (v b) x) (D.kin (v a))
    · obtain rfl := hp ha ‹b ∈ S› (x.symm.trans y); /-> y : r = p a  ⊢ Is ℙ (fun x => g (v a) x * g (v a) x) (D.kin (v a)) -/ simpa only [sq] using g1 _
    --> x : r = p a;  y : ¬r = p b  ⊢ Is ℙ (fun x => g (v a) x * D.phi x) 0
    · exact g0 _
    --> x : ¬r = p a;  h✝ : r = p b  ⊢ Is ℙ (fun x => D.phi x * g (v b) x) 0
    · simpa only [mul_comm] using g0 (v b)
    --> x : ¬r = p a;  h✝ : ¬r = p b  ⊢ Is ℙ (fun x => D.phi x * D.phi x) 1
    · simpa only [sq] using D.phi_one h.1
  --> a : κ;  ha : a ∈ S
  --> ⊢ (∑ i ∈ S, ∏ t, if t = p a then if t = p i then D.kin (v a) else 0 else if t = p i then 0 else 1) = D.kin (v a)
  · rw [sum_eq_single_of_mem a ha fun b hb ne => prod_eq_zero (mem_univ (p a)) (by simp [hp.ne ha hb ne.symm])]; /-> ⊢ (∏ t, if t = p a then if t = p a then D.kin (v a) else 0 else if t = p a then 0 else 1) = D.kin (v a) -/ simp +contextual
end
def res (L : ℕ → ℕ → ℕ → ℝ) (K : ℕ → ℕ → ℕ → ℕ → ℝ) (f X Y g : ℕ) : ℝ := (if X = 14 ∧ Y = 14 ∧ g = f then 1 else 0) -
  ∑ x ∈ range 27, ∑ d ∈ range 9, if X = x+2-d/3 then ∑ y ∈ range 27, (if Y = y+2-d%3 then ip (L d g) (K f x y) else 0) else 0
lemma res_eq (L : ℕ → ℕ → ℕ → ℝ) (K : ℕ → ℕ → ℕ → ℕ → ℝ) (f X Y g : ℕ) : res L K f X Y g = (if X = 14 ∧ Y = 14 ∧ g = f then 1 else 0) -
    ∑ x ∈ range 27, ∑ y ∈ range 27, ∑ d ∈ range 9, if X = x+2-d/3 ∧ Y = y+2-d%3 then ip (L d g) (K f x y) else 0 := by
  refine congrArg _ (sum_congr rfl fun x _ => ?_)
  --> x : ℕ;  x✝ : x ∈ range 27
  --> ⊢ (∑ d ∈ range 9, if X = x + 2 - d / 3 then ∑ y ∈ range 27, if Y = y + 2 - d % 3 then ip (L d g) (K f x y) else 0 else 0) = …
  rw [sum_comm]; /-> ⊢ … = ∑ y ∈ range 9, ∑ x_1 ∈ range 27, if X = x + 2 - y / 3 ∧ Y = x_1 + 2 - y % 3 then ip (L y g) (K f x x_1) else 0 -/ simp only [ite_and, sum_ite_irrel, sum_const_zero]
def kn (D : Fock) (K : ℕ → ℕ → ℕ → ℕ → ℝ) (f : ℕ) : ℝ := ∑ x ∈ range 27, ∑ y ∈ range 27, D.kin (K f x y)
def Inv (D : Fock) (L : ℕ → ℕ → ℕ → ℝ) (K : ℕ → ℕ → ℕ → ℕ → ℝ) (ε : ℝ) : Prop := ε ≤ 1/2 ∧ ∀ f < 32, kn D K f ≤ 1/400 ∧
  ∑ X ∈ range 29, ∑ Y ∈ range 29, ∑ g ∈ range 32, |res L K f X Y g| ≤ ε
lemma jensen {κ : Type} (S : Finset κ) (r x : κ → ℝ) (a : ℝ) {ε : ℝ} (h : ∑ i ∈ S, |r i| ≤ ε) (e : ε < 1) : (a+∑ i ∈ S, r i*x i)^2 ≤ (1-ε)⁻¹*a^2+∑ i ∈ S, |r i| * x i^2 := by
  generalize hy : a+∑ i ∈ S, r i*x i = y
  --> y : ℝ;  hy : a + ∑ i ∈ S, r i * x i = y  ⊢ y ^ 2 ≤ (1 - ε)⁻¹ * a ^ 2 + ∑ i ∈ S, |r i| * x i ^ 2
  have p : ∑ i ∈ S, 2*y*(r i*x i) ≤ ∑ i ∈ S, (y^2*|r i|+|r i| * x i^2) := sum_le_sum fun i _ => by
    --> i : κ;  x✝ : i ∈ S  ⊢ 2 * y * (r i * x i) ≤ y ^ 2 * |r i| + |r i| * x i ^ 2
    linear_combination (y+x i)^2/2*le_abs_self (r i)+(y-x i)^2/2*neg_le_abs (r i)
  grw [sum_add_distrib, ← mul_sum, ← mul_sum, h] at p
  --> p : 2 * y * ∑ i ∈ S, r i * x i ≤ y ^ 2 * ε + ∑ x_1 ∈ S, |r x_1| * x x_1 ^ 2
  linear_combination p+two_mul_le_add_mul_sq (a := y) (b := a) (sub_pos.2 e)-2*y*hy
section
variable {T : Type} [Fintype T] [DecidableEq T] [AddCommGroup T] (q : ℤ × ℤ →+ T) (L : ℕ → ℕ → ℕ → ℝ) (K : ℕ → ℕ → ℕ → ℕ → ℝ)
def Lam : (T → X) →ₗ[ℝ] (T × Fin 16 → Space) where
  toFun ξ i := .toLp 2 fun k => ∑ d ∈ range 9, dot (L d (2*i.2+k)) (ξ (i.1+q (off d)))
  map_add' _ _ := by ext; /-> x✝ : T × Fin 16;  i✝ : Fin 2  ⊢ (WithLp.toLp 2 fun k => ∑ d ∈ range 9, dot (L d (2 * ↑x✝.2 + ↑k)) ((x✝² + x✝¹) (x✝.1 + q (off d)))).ofLp i✝ = (((fun i => WithLp.toLp 2 fun k => ∑ d ∈ range 9, dot (L d (2 * ↑i.2 + ↑k)) (x✝² (i.1 + q (off d)))) + fun i => WithLp.toLp 2 fun k => ∑ d ∈ range 9, dot (L d (2 * ↑i.2 + ↑k)) (x✝¹ (i.1 + q (off d)))) x✝).ofLp i✝ -/ simp [dot, mul_add, sum_add_distrib]
  map_smul' _ _ := by ext; /-> x✝ : T × Fin 16;  i✝ : Fin 2  ⊢ (WithLp.toLp 2 fun k => ∑ d ∈ range 9, dot (L d (2 * ↑x✝.2 + ↑k)) ((x✝² • x✝¹) (x✝.1 + q (off d)))).ofLp i✝ = (((RingHom.id ℝ) x✝² • fun i => WithLp.toLp 2 fun k => ∑ d ∈ range 9, dot (L d (2 * ↑i.2 + ↑k)) (x✝¹ (i.1 + q (off d)))) x✝).ofLp i✝ -/ simp [dot, mul_sum, mul_left_comm]
def bw' (t : T) (f : ℕ) : T × Fin 16 → Space := fun i => .toLp 2 fun k => if 2*i.2.1+k.1 = f then (if i.1 = t then 1 else 0) else 0
lemma bw_bv (i : T × Fin 16) (k : Fin 2) : bv i k = bw' i.1 (2*i.2+k) := by
  ext j l
  --> j : T × Fin 16;  l : Fin 2  ⊢ (bv i k j).ofLp l = (bw' i.1 (2 * ↑i.2 + ↑k) j).ofLp l
  have : 2*j.2.1+l.1 = 2*i.2+k ↔ j.2 = i.2 ∧ l = k := by omega
  by_cases a : j.1 = i.1 <;> by_cases b : j.2 = i.2 <;> simp only [bw', this] <;> simp [bv, Pi.single_apply, Prod.ext_iff, a, b]
def Kv (t : T) (f : ℕ) : T → X := ∑ e ∈ range 27 ×ˢ range 27, Pi.single (t+q (e.1-12, e.2-12)) (vec (K f e.1 e.2))
lemma Lam_K (t : T) (f : ℕ) : bw' t f = Lam q L (Kv q K t f)+∑ p ∈ range 29 ×ˢ range 29 ×ˢ range 32, res L K f p.1 p.2.1 p.2.2 • bw' (t+q (p.1-14, p.2.1-14)) p.2.2 := by
  ext i k
  --> i : T × Fin 16;  k : Fin 2  ⊢ (bw' t f i).ofLp k = (((Lam q L) (Kv q K t f) + …) i).ofLp k
  have g : 2*i.2.1+k.1 ∈ range 32 := mem_range.2 (by omega)
  simp only [Pi.add_apply, PiLp.add_apply, Finset.sum_apply, WithLp.ofLp_sum, Pi.smul_apply, PiLp.smul_apply, bw', smul_eq_mul, sum_product, mul_ite (2*i.2.1+k.1 = _), mul_zero, sum_ite_eq, if_pos g]
  --> ⊢ (if 2 * ↑i.2 + ↑k = f then if i.1 = t then 1 else 0 else 0) = ((Lam q L) (Kv q K t f) i).ofLp k + ∑ x ∈ range 29, ∑ x_1 ∈ range 29, res L K f x x_1 (2 * ↑i.2 + ↑k) * if i.1 = t + q (↑x - 14, ↑x_1 - 14) then 1 else 0
  change _ = ∑ d ∈ range 9, dot (L d (2*i.2.1+k.1)) (Kv q K t f (i.1+q (off d)))+_
  --> ⊢ … = ∑ d ∈ range 9, dot (L d (2 * ↑i.2 + ↑k)) (Kv q K t f (i.1 + q (off d))) + …
  generalize 2*i.2.1+k.1 = g
  --> g : ℕ
  --> ⊢ (if g = f then if i.1 = t then 1 else 0 else 0) = ∑ d ∈ range 9, dot (L d g) (Kv q K t f (i.1 + q (off d))) + ∑ x ∈ range 29, ∑ x_1 ∈ range 29, res L K f x x_1 g * …
  rw [← sum_product' (range 29)]
  --> ⊢ … = … + ∑ x ∈ range 29 ×ˢ range 29, res L K f x.1 x.2 g * if i.1 = t + q (↑x.1 - 14, ↑x.2 - 14) then 1 else 0
  simp only [res_eq, sub_mul, sum_sub_distrib, sum_mul]
  --> ⊢ … = … + ((∑ x ∈ range 29 ×ˢ range 29, (if x.1 = 14 ∧ x.2 = 14 ∧ g = f then 1 else 0) * …) - ∑ x ∈ range 29 ×ˢ range 29, ∑ x_1 ∈ range 27, ∑ x_2 ∈ range 27, ∑ i_1 ∈ range 9, (if x.1 = x_1 + 2 - i_1 / 3 ∧ x.2 = x_2 + 2 - i_1 % 3 then ip (L i_1 g) (K f x_1 x_2) else 0) * if i.1 = t + q (↑x.1 - 14, ↑x.2 - 14) then 1 else 0)
  rw [sum_eq_single_of_mem (s := range 29 ×ˢ range 29) (14,14) (by simp) (fun p _ h => by rw [if_neg fun k => h (Prod.ext k.1 k.2.1), zero_mul])]
  --> ⊢ … = … + (((if (14, 14).1 = 14 ∧ (14, 14).2 = 14 ∧ g = f then 1 else 0) * if i.1 = t + q (↑(14, 14).1 - 14, ↑(14, 14).2 - 14) then 1 else 0) - …)
  have (a a' b b' : ℝ) (h : a = a') (k : b = b') : a = b+(a'-b') := by rw [h, k]; /-> ⊢ a' = b' + (a' - b') -/ ring
  refine this _ _ _ _ (by simp [Prod.mk_zero_zero, -mul_ite]) ?_
  --> ⊢ ∑ d ∈ range 9, dot (L d g) (Kv q K t f (i.1 + q (off d))) = ∑ x ∈ range 29 ×ˢ range 29, ∑ x_1 ∈ range 27, ∑ x_2 ∈ range 27, ∑ i_1 ∈ range 9, (if x.1 = x_1 + 2 - i_1 / 3 ∧ x.2 = x_2 + 2 - i_1 % 3 then ip (L i_1 g) (K f x_1 x_2) else 0) * if i.1 = t + q (↑x.1 - 14, ↑x.2 - 14) then 1 else 0
  have e (v : ℕ → ℝ) (r : T) : dot v (Kv q K t f r) = ∑ x ∈ range 27, ∑ y ∈ range 27, if r = t+q (x-12, y-12) then ip v (K f x y) else 0 := by
    simp only [dot, Kv, Finset.sum_apply, mul_sum]; rw [sum_comm, sum_product]
    --> ⊢ ∑ x ∈ range 27, ∑ y ∈ range 27, ∑ x_1, v ↑x_1 * Pi.single (t + q (↑(x, y).1 - 12, ↑(x, y).2 - 12)) (vec (K f (x, y).1 (x, y).2)) r x_1 = …
    refine sum_congr rfl fun x _ => sum_congr rfl fun y _ => ?_
    --> x : ℕ;  x✝¹ : x ∈ range 27;  y : ℕ;  x✝ : y ∈ range 27
    --> ⊢ ∑ x_1, v ↑x_1 * Pi.single (t + q (↑(x, y).1 - 12, ↑(x, y).2 - 12)) (vec (K f (x, y).1 (x, y).2)) r x_1 = if r = t + q (↑x - 12, ↑y - 12) then ip v (K f x y) else 0
    simp only [Pi.single_apply]; /-> ⊢ ∑ x_1, v ↑x_1 * (if r = t + q (↑x - 12, ↑y - 12) then vec (K f x y) else 0) x_1 = … -/ split_ifs <;> simp [vec, ip, sum_range]
  simp only [e, sum_comm (s := range 29 ×ˢ range 29), sum_comm (s := range 9) (t := range 27)]
  --> ⊢ (∑ x ∈ range 27, ∑ y ∈ range 27, ∑ x_1 ∈ range 9, if i.1 + q (off x_1) = t + q (↑x - 12, ↑y - 12) then ip (L x_1 g) (K f x y) else 0) = ∑ x ∈ range 27, ∑ x_1 ∈ range 27, ∑ y ∈ range 9, ∑ x_2 ∈ range 29 ×ˢ range 29, (if x_2.1 = x + 2 - y / 3 ∧ x_2.2 = x_1 + 2 - y % 3 then ip (L y g) (K f x x_1) else 0) * if i.1 = t + q (↑x_2.1 - 14, ↑x_2.2 - 14) then 1 else 0
  refine sum_congr rfl fun x hx => sum_congr rfl fun y hy => sum_congr rfl fun d hd => ?_
  --> x : ℕ;  hx : x ∈ range 27;  y : ℕ;  hy : y ∈ range 27;  d : ℕ;  hd : d ∈ range 9
  --> ⊢ (if i.1 + q (off d) = t + q (↑x - 12, ↑y - 12) then ip (L d g) (K f x y) else 0) = ∑ x_1 ∈ range 29 ×ˢ range 29, (if x_1.1 = x + 2 - d / 3 ∧ x_1.2 = y + 2 - d % 3 then ip (L d g) (K f x y) else 0) * if i.1 = t + q (↑x_1.1 - 14, ↑x_1.2 - 14) then 1 else 0
  rw [mem_range] at hx hy hd
  --> hx : x < 27;  hy : y < 27;  hd : d < 9
  rw [sum_eq_single_of_mem (x+2-d/3, y+2-d%3) (by simp; omega) (fun p _ h => by rw [if_neg fun k => h (Prod.ext k.1 k.2), zero_mul])]
  --> ⊢ … = (if (x + 2 - d / 3, y + 2 - d % 3).1 = x + 2 - d / 3 ∧ (x + 2 - d / 3, y + 2 - d % 3).2 = y + 2 - d % 3 then ip (L d g) (K f x y) else 0) * if i.1 = t + q (↑(x + 2 - d / 3, y + 2 - d % 3).1 - 14, ↑(x + 2 - d / 3, y + 2 - d % 3).2 - 14) then 1 else 0
  simp only [and_self, if_true, mul_ite, mul_one, mul_zero]
  --> ⊢ … = if i.1 = t + q (↑(x + 2 - d / 3) - 14, ↑(y + 2 - d % 3) - 14) then ip (L d g) (K f x y) else 0
  refine if_congr ?_ rfl rfl
  --> ⊢ i.1 + q (off d) = t + q (↑x - 12, ↑y - 12) ↔ i.1 = t + q (↑(x + 2 - d / 3) - 14, ↑(y + 2 - d % 3) - 14)
  rw [← eq_sub_iff_add_eq, add_sub_assoc, ← map_sub]
  --> ⊢ i.1 = t + q ((↑x - 12, ↑y - 12) - off d) ↔ i.1 = t + q (↑(x + 2 - d / 3) - 14, ↑(y + 2 - d % 3) - 14)
  congr! 3; /-> ⊢ (↑x - 12, ↑y - 12) - off d = (↑(x + 2 - d / 3) - 14, ↑(y + 2 - d % 3) - 14) -/ ext <;> simp only [off, Prod.fst_sub, Prod.snd_sub] <;> omega
variable {L K} {D : Fock} {ε : ℝ} (I : Inv D L K ε)
include I
lemma maxp (N : T → ℕ → ℝ) (a : ℕ → ℝ) {c : ℝ} (c0 : 0 ≤ c) (ha : ∀ f < 32, a f ≤ c/2)
    (h : ∀ t, ∀ f < 32, N t f ≤ a f+∑ p ∈ range 29 ×ˢ range 29 ×ˢ range 32, |res L K f p.1 p.2.1 p.2.2| * N (t+q (p.1-14, p.2.1-14)) p.2.2) (t : T) {f : ℕ} (hf : f < 32) : N t f ≤ a f+ε*c := by
  have k (c : ℝ) (c0 : 0 ≤ c) (b : ∀ t, ∀ f < 32, N t f ≤ c) (t f) (hf : f < 32) : N t f ≤ a f+ε*c := by
    refine (h t f hf).trans ?_
    --> ⊢ a f + ∑ p ∈ range 29 ×ˢ range 29 ×ˢ range 32, |res L K f p.1 p.2.1 p.2.2| * N (t + q (↑p.1 - 14, ↑p.2.1 - 14)) p.2.2 ≤ a f + ε * c
    grw [← (I.2 f hf).2]; simp only [sum_product, sum_mul]
    --> ⊢ a f + ∑ x ∈ range 29, ∑ x_1 ∈ range 29, ∑ x_2 ∈ range 32, |res L K f x x_1 x_2| * N (t + q (↑x - 14, ↑x_1 - 14)) x_2 ≤ a f + ∑ x ∈ range 29, ∑ x_1 ∈ range 29, ∑ i ∈ range 32, |res L K f x x_1 i| * c
    gcongr with _ _ _ _ g hg; /-> a✝¹ : i✝¹ ∈ range 29;  a✝ : i✝ ∈ range 29;  g : ℕ;  hg : g ∈ range 32  ⊢ N (t + q (↑i✝¹ - 14, ↑i✝ - 14)) g ≤ c -/ exact b _ _ (mem_range.1 hg)
  obtain ⟨⟨r, g⟩, m⟩ := Finite.exists_max fun p : T × Fin 32 => N p.1 p.2
  --> r : T;  g : Fin 32;  m : ∀ (x : T × Fin 32), N x.1 ↑x.2 ≤ N (r, g).1 ↑(r, g).2
  refine k c c0 (fun t f hf => (m (t, ⟨f, hf⟩)).trans (le_of_not_gt fun l => ?_)) t f hf
  --> hf✝ : f✝ < 32;  l : c < N (r, g).1 ↑(r, g).2  ⊢ False
  nlinarith only [k _ (c0.trans l.le) (fun t f hf => m (t, ⟨f, hf⟩)) r g g.2, l, c0, I.1, ha g g.2]
lemma Lam_rel (y : (T × Fin 16 → Space) →ₗ[ℝ] ℝ) (t : T) {f : ℕ} (hf : f < 32) : y (bw' t f)^2 ≤ (1-ε)⁻¹*y (Lam q L (Kv q K t f))^2+
    ∑ p ∈ range 29 ×ˢ range 29 ×ˢ range 32, |res L K f p.1 p.2.1 p.2.2| * y (bw' (t+q (p.1-14, p.2.1-14)) p.2.2)^2 := by
  rw [Lam_K q L K t f, y.map_add, map_sum y]; simp only [map_smul]
  --> ⊢ (y ((Lam q L) (Kv q K t f)) + ∑ x ∈ range 29 ×ˢ range 29 ×ˢ range 32, res L K f x.1 x.2.1 x.2.2 • y (bw' (t + q (↑x.1 - 14, ↑x.2.1 - 14)) x.2.2)) ^ 2 ≤ …
  exact jensen _ _ _ _ (by simpa only [sum_product] using (I.2 f hf).2) (by linarith [I.1])
lemma Lam_bij : Function.Bijective (Lam q L) := by
  suffices s : Function.Surjective (Lam q L) from ⟨(LinearMap.injective_iff_surjective_of_finrank_eq_finrank (by simp [Module.finrank_pi_fintype]; ring)).2 s, s⟩
  rw [← LinearMap.dualMap_injective_iff, injective_iff_map_eq_zero]
  --> ⊢ ∀ (a : Module.Dual ℝ (T × Fin 16 → Space)), (Lam q L).dualMap a = 0 → a = 0
  intro y hy
  --> y : Module.Dual ℝ (T × Fin 16 → Space);  hy : (Lam q L).dualMap y = 0  ⊢ y = 0
  have z (v) : y (Lam q L v) = 0 := congr($hy v)
  refine (Pi.basis fun _ => (EuclideanSpace.basisFun (Fin 2) ℝ).toBasis).ext fun ⟨i, k⟩ => ?_
  --> x✝ : (_ : T × Fin 16) × Fin 2;  i : T × Fin 16;  k : Fin 2
  --> ⊢ y ((Pi.basis fun x => (EuclideanSpace.basisFun (Fin 2) ℝ).toBasis) ⟨i, k⟩) = 0 ((Pi.basis fun x => (EuclideanSpace.basisFun (Fin 2) ℝ).toBasis) ⟨i, k⟩)
  have := maxp q I (fun t f => y (bw' t f)^2) 0 le_rfl (by simp) (fun t f hf => by simpa [z] using Lam_rel q I y t hf) i.1 (f := 2*i.2+k) (by omega)
  --> this : y (bw' i.1 (2 * ↑i.2 + ↑k)) ^ 2 ≤ 0 (2 * ↑i.2 + ↑k) + ε * 0
  simpa [← bw_bv, bv] using this
set_option maxHeartbeats 1000000 in
lemma state [h : Fact D.OK] {m : ℕ} (σ : T → ℤ × ℤ) (inj : Function.Injective σ) (hσ : ∀ J ∈ Sq (m+27), σ (q J) = J) (R : T × Fin 16 → Space) :
    ∃ (f : (T × Fin 16 → Space) → ℝ) (Z : ℝ), 0 < Z ∧ Sm f ∧ Is volume (fun x => f x^2) Z ∧
    (∀ i k, Up volume (fun x => pd f i k x^2) (Z*((1-ε)⁻¹*kn D K (2*i.2+k)+ε*(1/100)))) ∧
    ∀ (F : (T × Fin 16 → Space) → ℝ) (G : Om → ℝ) (c : ℝ), Up D.PP G c → Measurable F →
      (∀ x ω, (∀ i ∈ Sites m, ∀ k, x (q i.1, i.2) k = R (q i.1, i.2) k+UU L ω i k) → F x = G ω) → Up volume (fun x => F x*f x^2) (Z*c) := by
  obtain ⟨e, he⟩ : ∃ e : (T → X) ≃L[ℝ] (T × Fin 16 → Space), ∀ x, Lam q L x = e x := ⟨(LinearEquiv.ofBijective _ (Lam_bij q I)).toContinuousLinearEquiv, fun _ => rfl⟩
  obtain ⟨Z, Z0, hZ⟩ := haar_c volume volume e.symm
  --> Z : ℝ;  Z0 : 0 < Z
  --> hZ : ∀ (f : (T → X) → ℝ), (Integrable (fun x => f (e.symm x)) ℙ ↔ Integrable f ℙ) ∧ ∫ (x : T × Fin 16 → Space), f (e.symm x) = Z * ∫ (x : T → X), f x
  have tr {F : (T → X) → ℝ} {c : ℝ} (i : Is volume F c) : Is volume (fun x => F (e.symm (x-R))) (Z*c) :=
    Is.comp (f := fun x => F (e.symm x)) ⟨(hZ F).1.2 i.1, (hZ F).2.trans (congrArg _ i.2)⟩ (measurePreserving_sub_right volume R)
  have sm : Sm fun x => Phi D (e.symm (x-R)) := (Phi_sm D).comp (e.symm.contDiff.comp (contDiff_id.sub contDiff_const))
  refine ⟨_, Z, Z0, sm, by simpa only [mul_one] using tr (Phi_one D), fun i k => ?_, fun F G c u mF eq => ?_⟩
  --> i : T × Fin 16;  k : Fin 2  ⊢ Up ℙ (fun x => pd (fun x => Phi D (e.symm (x - R))) i k x ^ 2) …
  · have it (v : T → X) : Integrable fun ξ : T → X => fderiv ℝ (Phi D) ξ v^2 := by
      have e (t) : vec (fun m => v t (.ofNat 32 m)) = v t := by ext; /-> x✝ : Fin 32  ⊢ vec (fun m => v t (Fin.ofNat 32 m)) x✝ = v t x✝ -/ simp [vec]
      simpa only [e, id, univ_sum_single] using (Phi_kin D univ (Set.injOn_id _) fun t m => v t (.ofNat 32 m)).1
    have kk (t : T) (f : ℕ) := Phi_kin D (range 27 ×ˢ range 27) (p := fun e => t+q (e.1-12, e.2-12)) (fun a ha b hb e => by
      --> he : ∀ (x : T → X), (Lam q L) x = e✝ x
      --> hZ : ∀ (f : (T → X) → ℝ), (Integrable (fun x => f (e✝.symm x)) ℙ ↔ Integrable f ℙ) ∧ ∫ (x : T × Fin 16 → Space), f (e✝.symm x) = Z * ∫ (x : T → X), f x
      --> tr : ∀ {F : (T → X) → ℝ} {c : ℝ}, Is ℙ F c → Is ℙ (fun x => F (e✝.symm (x - R))) (Z * c)
      --> sm : Sm fun x => Phi D (e✝.symm (x - R));  t : T;  f : ℕ;  a : ℕ × ℕ
      --> ha : a ∈ ↑(range 27 ×ˢ range 27);  b : ℕ × ℕ;  hb : b ∈ ↑(range 27 ×ˢ range 27)
      --> e : (fun e => t + q (↑e.1 - 12, ↑e.2 - 12)) a = (fun e => t + q (↑e.1 - 12, ↑e.2 - 12)) b  ⊢ a = b
      have := congrArg (fun t => σ (t+q (12,12))) (add_left_cancel e)
      --> this : σ (q (↑a.1 - 12, ↑a.2 - 12) + q (12, 12)) = σ (q (↑b.1 - 12, ↑b.2 - 12) + q (12, 12))
      simp only [← map_add, Prod.mk_add_mk, sub_add_cancel] at this
      --> this : σ (q (↑a.1, ↑a.2)) = σ (q (↑b.1, ↑b.2))
      simp at ha hb
      --> ha : a.1 < 27 ∧ a.2 < 27;  hb : b.1 < 27 ∧ b.2 < 27
      rw [hσ _ (by simp [Sq]; omega), hσ _ (by simp [Sq]; omega)] at this
      --> this : (↑a.1, ↑a.2) = (↑b.1, ↑b.2)
      simpa [Prod.ext_iff] using this) fun e => K f e.1 e.2
    --> kk : ∀ (t : T) (f : ℕ), Is ℙ (fun ξ => (fderiv ℝ (Phi D) ξ) (∑ e ∈ range 27 ×ˢ range 27, Pi.single (t + q (↑e.1 - 12, ↑e.2 - 12)) (vec (K f e.1 e.2))) ^ 2) (∑ e ∈ range 27 ×ˢ range 27, D.kin (K f e.1 e.2))
    have d (x) : pd (fun x => Phi D (e.symm (x-R))) i k x = fderiv ℝ (Phi D) (e.symm (x-R)) (e.symm (bv i k)) := (pd_has sm i k x).unique (by
      --> x : T × Fin 16 → Space
      --> ⊢ HasDerivAt (fun t => Phi D (e.symm (x + t • bv i k - R))) ((fderiv ℝ (Phi D) (e.symm (x - R))) (e.symm (bv i k))) 0
      simp only [add_sub_right_comm, map_add, map_smul]; /-> ⊢ HasDerivAt (fun t => Phi D (e.symm (x - R) + t • e.symm (bv i k))) … 0 -/ exact ((Phi_sm D).differentiable (by simp) _).hasFDerivAt.hasLineDerivAt _)
    simp only [d, bw_bv]
    --> ⊢ Up ℙ (fun x => (fderiv ℝ (Phi D) (e.symm (x - R))) (e.symm (bw' i.1 (2 * ↑i.2 + ↑k))) ^ 2) …
    refine (tr (.of (it _))).up.le (mul_le_mul_of_nonneg_left ?_ Z0.le)
    --> ⊢ ∫ (x : T → X), (fderiv ℝ (Phi D) x) (e.symm (bw' i.1 (2 * ↑i.2 + ↑k))) ^ 2 ≤ (1 - ε)⁻¹ * kn D K (2 * ↑i.2 + ↑k) + ε * (1 / 100)
    refine maxp q I (fun t f => ∫ ξ : T → X, fderiv ℝ (Phi D) ξ (e.symm (bw' t f))^2) (fun f => (1-ε)⁻¹*kn D K f) (by norm_num)
      (fun f hf => by rw [inv_mul_le_iff₀] <;> linarith only [I.1, (I.2 f hf).1]) (fun t f hf => ?_) _ (by omega)
    --> t : T;  f : ℕ;  hf : f < 32
    --> ⊢ ∫ (ξ : T → X), (fderiv ℝ (Phi D) ξ) (e.symm (bw' t f)) ^ 2 ≤ (1 - ε)⁻¹ * kn D K f + ∑ p ∈ range 29 ×ˢ range 29 ×ˢ range 32, |res L K f p.1 p.2.1 p.2.2| * ∫ (ξ : T → X), (fderiv ℝ (Phi D) ξ) (e.symm (bw' (t + q (↑p.1 - 14, ↑p.2.1 - 14)) p.2.2)) ^ 2
    refine (Is.of (it _)).le ((((kk t f).congr (fun _ => rfl) (sum_product ..)).mul _).add (Is.sum _ fun p _ => (Is.of (it _)).mul _)).up (.of_forall fun ξ => ?_)
    --> ξ : T → X
    --> ⊢ … ≤ (1 - ε)⁻¹ * (fderiv ℝ (Phi D) ξ) (∑ e ∈ range 27 ×ˢ range 27, Pi.single (t + q (↑e.1 - 12, ↑e.2 - 12)) (vec (K f e.1 e.2))) ^ 2 + ∑ i ∈ range 29 ×ˢ range 29 ×ˢ range 32, |res L K f i.1 i.2.1 i.2.2| * (fderiv ℝ (Phi D) ξ) (e.symm (bw' (t + q (↑i.1 - 14, ↑i.2.1 - 14)) i.2.2)) ^ 2
    have := Lam_rel q I ((fderiv ℝ (Phi D) ξ).toLinearMap ∘ₗ e.symm.toLinearEquiv.toLinearMap) t hf
    --> this : (↑(fderiv ℝ (Phi D) ξ) ∘ₗ ↑↑e.symm) (bw' t f) ^ 2 ≤ (1 - ε)⁻¹ * (↑(fderiv ℝ (Phi D) ξ) ∘ₗ ↑↑e.symm) ((Lam q L) (Kv q K t f)) ^ 2 + ∑ p ∈ range 29 ×ˢ range 29 ×ˢ range 32, |res L K f p.1 p.2.1 p.2.2| * (↑(fderiv ℝ (Phi D) ξ) ∘ₗ ↑↑e.symm) (bw' (t + q (↑p.1 - 14, ↑p.2.1 - 14)) p.2.2) ^ 2
    simp only [LinearMap.comp_apply, he, LinearEquiv.coe_coe, ContinuousLinearEquiv.coe_toLinearEquiv, e.symm_apply_apply, ContinuousLinearMap.coe_coe] at this
    --> this : (fderiv ℝ (Phi D) ξ) (e.symm (bw' t f)) ^ 2 ≤ (1 - ε)⁻¹ * (fderiv ℝ (Phi D) ξ) (Kv q K t f) ^ 2 + ∑ x ∈ range 29 ×ˢ range 29 ×ˢ range 32, |res L K f x.1 x.2.1 x.2.2| * (fderiv ℝ (Phi D) ξ) (e.symm (bw' (t + q (↑x.1 - 14, ↑x.2.1 - 14)) x.2.2)) ^ 2
    exact this
  --> F : (T × Fin 16 → Space) → ℝ;  G : Om → ℝ;  c : ℝ;  u : Up D.PP G c;  mF : Measurable F
  --> eq : ∀ (x : T × Fin 16 → Space) (ω : Om), (∀ i ∈ Sites m, ∀ (k : Fin 2), (x (q i.1, i.2)).ofLp k = (R (q i.1, i.2)).ofLp k + UU L ω i k) → F x = G ω
  --> ⊢ Up ℙ (fun x => F x * Phi D (e.symm (x - R)) ^ 2) (Z * c)
  have mp : MeasurePreserving (fun (ω : Om) t => ω (σ t)) D.PP (.pi fun _ => D.mu) :=
    ⟨by fun_prop, (Measure.map_infinitePi_infinitePi_of_inj inj).trans (Measure.infinitePi_eq_pi _)⟩
  --> mp : MeasurePreserving (fun ω t => ω (σ t)) D.PP (Measure.pi fun x => D.mu)
  obtain rfl : (fun ω : Om => F (R+e fun t => ω (σ t))) = G := funext fun ω => eq _ ω fun i hi k => by
    --> ω : Om;  i : Site;  hi : i ∈ Sites m;  k : Fin 2
    --> ⊢ ((R + e fun t => ω (σ t)) (q i.1, i.2)).ofLp k = (R (q i.1, i.2)).ofLp k + UU L ω i k
    rw [← he, UU]
    --> ⊢ ((R + (Lam q L) fun t => ω (σ t)) (q i.1, i.2)).ofLp k = (R (q i.1, i.2)).ofLp k + ∑ d ∈ range 9, dot (L d (2 * ↑i.2 + ↑k)) (ω (i.1 + off d))
    change R (q i.1, i.2) k+∑ d ∈ range 9, dot (L d (2*i.2+k)) (ω (σ (q i.1+q (off d)))) = _
    --> ⊢ (R (q i.1, i.2)).ofLp k + ∑ d ∈ range 9, dot (L d (2 * ↑i.2 + ↑k)) (ω (σ (q i.1 + q (off d)))) = …
    refine congrArg (R (q i.1, i.2) k+·) (sum_congr rfl fun d hd => ?_)
    --> d : ℕ;  hd : d ∈ range 9
    --> ⊢ dot (L d (2 * ↑i.2 + ↑k)) (ω (σ (q i.1 + q (off d)))) = dot (L d (2 * ↑i.2 + ↑k)) (ω (i.1 + off d))
    rw [← map_add, hσ]
    --> ⊢ i.1 + off d ∈ Sq (m + 27)
    simp [Sites, Sq, off] at hi hd ⊢; /-> hi : (0 ≤ i.1.1 ∧ i.1.1 < ↑m) ∧ 0 ≤ i.1.2 ∧ i.1.2 < ↑m;  hd : d < 9  ⊢ (0 ≤ i.1.1 + ↑d / 3 ∧ i.1.1 + ↑d / 3 < ↑m + 27) ∧ 0 ≤ i.1.2 + ↑d % 3 ∧ i.1.2 + ↑d % 3 < ↑m + 27 -/ omega
  have m : Measurable fun ξ => F (R+e ξ) := mF.comp (continuous_const.add e.continuous).measurable
  have i := Is.of ((mp.integrable_comp m.aestronglyMeasurable).1 u.1)
  --> i : Is (Measure.pi fun x => D.mu) (fun ξ => F (R + e ξ)) (∫ (x : T → X), F (R + e x) ∂Measure.pi fun x => D.mu)
  exact ((tr (Phi_is D i)).congr (fun x => by rw [e.apply_symm_apply, add_sub_cancel]) rfl).up.le (mul_le_mul_of_nonneg_left ((i.comp mp).2.ge.trans u.2) Z0.le)
end
lemma torus (m : ℕ) : ∃ (T : Type) (_ : Fintype T) (_ : DecidableEq T) (_ : AddCommGroup T) (q : ℤ × ℤ →+ T) (σ : T → ℤ × ℤ), Function.Injective σ ∧ ∀ J ∈ Sq m, σ (q J) = J := by
  have i : Function.Injective fun x : ZMod (m+1) => (x.val:ℤ) := Nat.cast_injective.comp (ZMod.val_injective _)
  refine ⟨ZMod (m+1) × ZMod (m+1), inferInstance, inferInstance, inferInstance, (Int.castAddHom _).prodMap (Int.castAddHom _), _, i.prodMap i, fun J h => ?_⟩
  --> J : ℤ × ℤ;  h : J ∈ Sq m
  --> ⊢ Prod.map (fun x => ↑x.val) (fun x => ↑x.val) (((Int.castAddHom (ZMod (m + 1))).prodMap (Int.castAddHom (ZMod (m + 1)))) J) = J
  simp [Sq] at h
  --> h : (0 ≤ J.1 ∧ J.1 < ↑m) ∧ 0 ≤ J.2 ∧ J.2 < ↑m
  ext <;> exact (ZMod.val_intCast _).trans (Int.emod_eq_of_lt (by dsimp; omega) (by dsimp; omega))

def uz (L : ℕ → ℕ → ℕ → ℝ) (i : Site) (ω : Om) : ℂ := ⟨UU L ω i 0, UU L ω i 1⟩
@[fun_prop] lemma UU_meas (L i k) : Measurable fun ω => UU L ω i k := by unfold UU dot; /-> ⊢ Measurable fun ω => ∑ d ∈ range 9, ∑ m, L d (2 * ↑i.2 + ↑k) ↑m * ω (i.1 + off d) m -/ fun_prop
@[fun_prop] lemma uz_meas (L i) : Measurable (uz L i) := by unfold uz; simp only [Complex.mk_eq_add_mul_I]; /-> ⊢ Measurable fun ω => ↑(UU L ω i 0) + ↑(UU L ω i 1) * Complex.I -/ fun_prop
def Lz (L : ℕ → ℕ → ℕ → ℝ) (d f m : ℕ) : ℝ := if d < 9 then L d f m else 0
def lam (L : ℕ → ℕ → ℕ → ℝ) (a b d k m : ℕ) : ℝ := Lz L (d/10) (2*a+k) m-Lz L (d%10) (2*b+k) m
def jy (j : ℕ) : ℕ := if j = 25 then 2 else j%5
def JJ (j : ℕ) : ℤ × ℤ := ((j/5:ℕ)-2, jy j-2)
def sl (j s : ℕ) : ℕ := if j = 26 then min s 9*10+9 else if s < 9 then
  10*s+(if j/5 ≤ s/3+2 ∧ s/3 ≤ j/5 ∧ jy j ≤ s%3+2 ∧ s%3 ≤ jy j then 3*(s/3+2-j/5)+(s%3+2-jy j) else 9) else
  if 5 ≤ j/5+s/3 ∧ j/5+s/3 < 8 ∧ 2 ≤ jy j+s%3 ∧ jy j+s%3 < 5 then 99 else 81+s
def cell (j s : ℕ) : ℤ × ℤ := if s < 9 then off s else if sl j s = 99 then (s,0) else JJ j+off (s-9)
lemma slot_sum (L : ℕ → ℕ → ℕ → ℝ) (ω : Om) (i : Site) (k : Fin 2) (t : ℕ → ℕ) (c : ℕ → ℤ × ℤ)
    (h : ∀ d ∈ range 9, #{s ∈ range 18 | t s = d} = 1 ∧ ∀ s ∈ {s ∈ range 18 | t s = d}, c s = i.1+off d) :
    ∑ s ∈ range 18, dot (Lz L (t s) (2*i.2+k)) (ω (c s)) = UU L ω i k := by
  trans ∑ s ∈ range 18, ∑ d ∈ range 9, if t s = d then dot (L d (2*i.2+k)) (ω (c s)) else 0
  --> ⊢ … = ∑ s ∈ range 18, ∑ d ∈ range 9, if t s = d then dot (L d (2 * ↑i.2 + ↑k)) (ω (c s)) else 0
  · exact sum_congr rfl fun s _ => by rw [sum_ite_eq]; /-> s : ℕ;  x✝ : s ∈ range 18  ⊢ … = if t s ∈ range 9 then dot (L (t s) (2 * ↑i.2 + ↑k)) (ω (c s)) else 0 -/ simp [dot, Lz]
  --> ⊢ (∑ s ∈ range 18, ∑ d ∈ range 9, if t s = d then dot (L d (2 * ↑i.2 + ↑k)) (ω (c s)) else 0) = UU L ω i k
  rw [sum_comm]; refine sum_congr rfl fun d hd => ?_
  --> d : ℕ;  hd : d ∈ range 9
  --> ⊢ (∑ x ∈ range 18, if t x = d then dot (L d (2 * ↑i.2 + ↑k)) (ω (c x)) else 0) = dot (L d (2 * ↑i.2 + ↑k)) (ω (i.1 + off d))
  rw [← sum_filter, sum_congr rfl fun s hs => by rw [(h d hd).2 s hs], sum_const, (h d hd).1, one_smul]
def ww (L : ℕ → ℕ → ℕ → ℝ) (a b : Fin 16) (j : ℕ) (ω : Om) : ℂ := uz L (0,a) ω-if j = 26 then 0 else uz L (JJ j,b) ω
lemma ww_good (D : Fock) [h : Fact D.OK] (L : ℕ → ℕ → ℕ → ℝ) (a b : Fin 16) {j : ℕ} (hj : j < 27) {β : ℝ} (hβ : 0 < β) (hs : 15 ≤ Fock.sig fun s => lam L a b (sl j s)) :
    Good D.PP (ww L a b j) (D.law (fun s => lam L a b (sl j s)) β) (D.dec fun s => lam L a b (sl j s)) := by
  refine D.law_fits _ β h.1 hβ hs fun k => ?_
  --> k : ℂ
  --> ⊢ chf D.PP (ww L a b j) k = ∏ s ∈ range 18, ∫ (x : X), cis (dot (fun m => k.re * lam L (↑a) (↑b) (sl j s) 0 m + k.im * lam L (↑a) (↑b) (sl j s) 1 m) x) ∂D.mu
  have f1 : ∀ j < 27, ∀ d ∈ range 9, #{s ∈ range 18 | sl j s/10 = d} = 1 ∧ ∀ s ∈ {s ∈ range 18 | sl j s/10 = d}, cell j s = 0+off d := by decide +kernel
  have f2 : ∀ j < 26, ∀ d ∈ range 9, #{s ∈ range 18 | sl j s%10 = d} = 1 ∧ ∀ s ∈ {s ∈ range 18 | sl j s%10 = d}, cell j s = JJ j+off d := by decide +kernel
  have f3 : ∀ j < 27, ∀ s t : Fin 18, cell j s = cell j t → s = t := by decide +kernel
  have e (ω : Om) (k : Fin 2) : ∑ s ∈ range 18, dot (lam L a b (sl j s) k) (ω (cell j s)) = UU L ω (0,a) k-if j = 26 then 0 else UU L ω (JJ j,b) k := by
    simp only [dot, lam, sub_mul, sum_sub_distrib]
    --> ⊢ ∑ x ∈ range 18, ∑ x_1, Lz L (sl j x / 10) (2 * ↑a + ↑k) ↑x_1 * ω (cell j x) x_1 - ∑ x ∈ range 18, ∑ x_1, Lz L (sl j x % 10) (2 * ↑b + ↑k) ↑x_1 * ω (cell j x) x_1 = …
    refine congrArg₂ _ (slot_sum L ω (0,a) k (sl j ·/10) _ (f1 j hj)) ?_
    --> ⊢ ∑ x ∈ range 18, ∑ x_1, Lz L (sl j x % 10) (2 * ↑b + ↑k) ↑x_1 * ω (cell j x) x_1 = if j = 26 then 0 else UU L ω (JJ j, b) k
    split_ifs with z
    --> z : j = 26  ⊢ ∑ x ∈ range 18, ∑ x_1, Lz L (sl j x % 10) (2 * ↑b + ↑k) ↑x_1 * ω (cell j x) x_1 = 0
    · simp [sl, z, Lz]
    --> z : ¬j = 26
    --> ⊢ ∑ x ∈ range 18, ∑ x_1, Lz L (sl j x % 10) (2 * ↑b + ↑k) ↑x_1 * ω (cell j x) x_1 = UU L ω (JJ j, b) k
    · exact slot_sum L ω (JJ j,b) k (sl j ·%10) _ (f2 j (by omega))
  have mp : D.PP.map (fun ω (s : Fin 18) => ω (cell j s)) = .pi fun _ => D.mu :=
    (Measure.map_infinitePi_infinitePi_of_inj (f := fun s : Fin 18 => cell j s) (f3 j hj)).trans (Measure.infinitePi_eq_pi _)
  --> mp : Measure.map (fun ω s => ω (cell j ↑s)) D.PP = Measure.pi fun x => D.mu
  rw [prod_range, ← integral_fintype_prod_eq_prod, ← mp, integral_map (Measurable.aemeasurable (by fun_prop)) (Continuous.aestronglyMeasurable (by unfold dot; fun_prop)), chf]
  --> ⊢ ∫ (x : Om), cis (inner ℝ (ww L a b j x) k) ∂D.PP = ∫ (x : Om), ∏ i, cis (dot (fun m => k.re * lam L (↑a) (↑b) (sl j ↑i) 0 m + k.im * lam L (↑a) (↑b) (sl j ↑i) 1 m) ((fun s => x (cell j ↑s)) i)) ∂D.PP
  refine congrArg _ (funext fun ω => ?_)
  --> ω : Om  ⊢ cis (inner ℝ (ww L a b j ω) k) = ∏ i, cis (dot … ((fun s => ω (cell j ↑s)) i))
  simp only [cis, ← Complex.exp_sum, ← sum_mul, ← Complex.ofReal_sum]; congr 3
  --> ⊢ inner ℝ (ww L a b j ω) k = ∑ i, dot … (ω (cell j ↑i))
  have e0 := e ω 0; have e1 := e ω 1
  --> e0 : ∑ s ∈ range 18, dot (lam L (↑a) (↑b) (sl j s) ↑0) (ω (cell j s)) = UU L ω (0, a) 0 - if j = 26 then 0 else UU L ω (JJ j, b) 0
  --> e1 : ∑ s ∈ range 18, dot (lam L (↑a) (↑b) (sl j s) ↑1) (ω (cell j s)) = UU L ω (0, a) 1 - if j = 26 then 0 else UU L ω (JJ j, b) 1
  simp only [dot, sum_range, Fin.val_zero, Fin.val_one] at e0 e1
  --> e0 : ∑ i, ∑ x, lam L (↑a) (↑b) (sl j ↑i) 0 ↑x * ω (cell j ↑i) x = …
  --> e1 : ∑ i, ∑ x, lam L (↑a) (↑b) (sl j ↑i) 1 ↑x * ω (cell j ↑i) x = …
  simp only [dot, add_mul, sum_add_distrib, mul_assoc, ← mul_sum, e0, e1, ww]
  --> ⊢ inner ℝ (uz L (0, a) ω - if j = 26 then 0 else uz L (JJ j, b) ω) k = k.re * (UU L ω (0, a) 0 - if j = 26 then 0 else UU L ω (JJ j, b) 0) + k.im * (UU L ω (0, a) 1 - if j = 26 then 0 else UU L ω (JJ j, b) 1)
  split_ifs <;> simp [uz] <;> ring
lemma indep (D : Fock) [Fact D.OK] {β : Type} [MeasurableSpace β] {S T : Finset (ℤ × ℤ)} (h : Disjoint S T) {f g : Om → β} (mf : Measurable f) (mg : Measurable g)
    (df : ∀ x y : Om, (∀ i ∈ S, x i = y i) → f x = f y) (dg : ∀ x y : Om, (∀ i ∈ T, x i = y i) → g x = g y) : IndepFun f g D.PP := by
  have := ((iIndepFun_infinitePi (P := fun _ : ℤ × ℤ => D.mu) fun _ => measurable_id).indepFun_finset S T h measurable_pi_apply).comp
    (mf.comp (measurable_updateFinset (x := 0) (s := S))) (mg.comp (measurable_updateFinset (x := 0) (s := T)))
  --> this : ((f ∘ Function.updateFinset 0 S) ∘ fun a i => id (a ↑i)) ⟂ᵢ[Measure.infinitePi fun x => D.mu] (g ∘ Function.updateFinset 0 T) ∘ fun a i => id (a ↑i)
  exact this.congr (.of_forall fun x => df _ _ fun i hi => dif_pos hi) (.of_forall fun x => dg _ _ fun i hi => dif_pos hi)
end W
end
end

/-! ## Upper bound: localisation and the thermodynamic limit -/
section
open MeasureTheory ProbabilityTheory Finset Real Filter Topology
noncomputable section
namespace W
structure Ramp (Δ : ℝ) where
  f : ℝ → ℝ
  sm : ContDiff ℝ (⊤ : ℕ∞) f
  lo : ∀ x ≤ -Δ, f x = 0
  hi : ∀ x, 0 ≤ x → f x = π/2
  d : ∀ x, deriv f x^2 ≤ 2.5/Δ^2*if -Δ ≤ x then 1 else 0
lemma ramp {Δ : ℝ} (h : 0 < Δ) : Nonempty (Ramp Δ) := by
  let b : ContDiffBump (-Δ/2) := ⟨499/1000*Δ, Δ/2, by positivity, by linarith⟩
  have c := b.continuous_normed (μ := volume)
  --> c : Continuous (b.normed ℙ)
  have sp : Function.support (b.normed volume) = .Ioo (-Δ) 0 := by rw [b.support_normed_eq, Real.ball_eq_Ioo]; /-> ⊢ Set.Ioo (-Δ / 2 - b.rOut) (-Δ / 2 + b.rOut) = Set.Ioo (-Δ) 0 -/ congr 1 <;> dsimp only [b] <;> ring
  have z (x : ℝ) (hx : x ≤ -Δ) : b.normed volume x = 0 := Function.notMem_support.1 (by rw [sp]; /-> x : ℝ;  hx : x ≤ -Δ  ⊢ x ∉ Set.Ioo (-Δ) 0 -/ exact fun k => k.1.not_ge hx)
  have d (x : ℝ) := (c.integral_hasStrictDerivAt (-Δ) x).hasDerivAt.const_mul (π/2)
  --> d : ∀ (x : ℝ), HasDerivAt (fun y => π / 2 * ∫ (x : ℝ) in -Δ..y, b.normed ℙ x) (π / 2 * b.normed ℙ x) x
  refine ⟨⟨_, contDiff_infty_iff_deriv.2 ⟨fun x => (d x).differentiableAt, ?_⟩, fun x hx => ?_, fun x hx => ?_, fun x => ?_⟩⟩
  --> ⊢ ContDiff ℝ (↑⊤) (deriv fun y => π / 2 * ∫ (x : ℝ) in -Δ..y, b.normed ℙ x)
  · rw [funext fun x => (d x).deriv]; /-> ⊢ ContDiff ℝ ↑⊤ fun x => π / 2 * b.normed ℙ x -/ exact contDiff_const.mul b.contDiff_normed
  --> x : ℝ;  hx : x ≤ -Δ  ⊢ π / 2 * ∫ (x : ℝ) in -Δ..x, b.normed ℙ x = 0
  · rw [intervalIntegral.integral_congr (g := fun _ => 0) fun y hy => z y (hy.2.trans (max_le le_rfl hx))]; /-> ⊢ π / 2 * ∫ (x : ℝ) in -Δ..x, 0 = 0 -/ simp
  --> x : ℝ;  hx : 0 ≤ x  ⊢ π / 2 * ∫ (x : ℝ) in -Δ..x, b.normed ℙ x = π / 2
  · rw [intervalIntegral.integral_eq_integral_of_support_subset (by rw [sp]; exact fun y k => ⟨k.1, k.2.le.trans hx⟩), b.integral_normed, mul_one]
  --> x : ℝ
  --> ⊢ deriv (fun y => π / 2 * ∫ (x : ℝ) in -Δ..y, b.normed ℙ x) x ^ 2 ≤ 2.5 / Δ ^ 2 * if -Δ ≤ x then 1 else 0
  rw [(d x).deriv]; split_ifs with k
  swap; /-> k : ¬-Δ ≤ x  ⊢ (π / 2 * b.normed ℙ x) ^ 2 ≤ 2.5 / Δ ^ 2 * 0 -/ · simp [z x (not_le.1 k).le]
  --> k : -Δ ≤ x  ⊢ (π / 2 * b.normed ℙ x) ^ 2 ≤ 2.5 / Δ ^ 2 * 1
  have m := b.measure_closedBall_le_integral volume
  --> m : ℙ.real (Metric.closedBall (-Δ / 2) b.rIn) ≤ ∫ (x : ℝ), ↑b x
  rw [Real.volume_real_closedBall b.rIn_pos.le] at m
  --> m : 2 * b.rIn ≤ ∫ (x : ℝ), ↑b x
  have l : b.normed volume x ≤ 1/(2*(499/1000*Δ)) := div_le_div₀ zero_le_one b.le_one (by positivity) m
  have := b.nonneg_normed (μ := volume) x
  --> this : 0 ≤ b.normed ℙ x
  grw [l, pi_lt_d2]; field_simp; /-> ⊢ 3.15 ^ 2 * 1000 ^ 2 ≤ 2 ^ 4 * 499 ^ 2 * 2.5 -/ norm_num
def nxt (i : Site) : Site := (i.1+(((i.2.1%4/3:ℕ):ℤ),0), ⟨i.2.1/4*4+(i.2.1+1)%4, by omega⟩)
def sgn (c : ℕ) : ℝ := if c%2 = 0 then 1 else -1
def co (c : ℕ) : Fin 2 := ⟨c/2%2, by omega⟩
def th (c : ℕ) : ℝ := if c/2%2 = 0 then 76.17 else 65.96
def lin (u : Site → Fin 2 → ℝ) (i : Site) (c : ℕ) : ℝ := sgn c*(u i (co c)-(if c = 4 then 1 else 0)*u (nxt i) (co c))
def Kept (u : Site → Fin 2 → ℝ) (i : Site) : Prop := |u i 0| ≤ 76.17 ∧ |u i 1| ≤ 65.96 ∧ u i 0-u (nxt i) 0 ≤ 76.17
def cst (Δ : ℝ) (c : ℕ) : ℝ := 2.5/Δ^2*(if c = 4 then 2 else 1)
namespace Ramp
variable {Δ : ℝ} (r : Ramp Δ) (κ : Fin 16 → ℝ)
def ang (u : Site → Fin 2 → ℝ) (i : Site) : Fin 6 → ℝ := Fin.cons (κ i.2) fun c => r.f (lin u i c-th c)
def g0 (u : Site → Fin 2 → ℝ) (i : Site) : ℝ := ∏ c ∈ range 5, cos (r.f (lin u i c-th c))^2
lemma gw_eq (u i) : gw (r.ang κ u i) = cos (κ i.2)^2*r.g0 u i := by rw [gw, Fin.prod_univ_succ, g0, prod_range]; /-> ⊢ cos (r.ang κ u i 0) ^ 2 * ∏ i_1, cos (r.ang κ u i i_1.succ) ^ 2 = cos (κ i.2) ^ 2 * ∏ i_1, cos (r.f (lin u i ↑i_1 - th ↑i_1)) ^ 2 -/ rfl
lemma kept {u i} (h : gw (r.ang κ u i) ≠ 0) : Kept u i := by
  rw [gw_eq] at h
  --> h : cos (κ i.2) ^ 2 * r.g0 u i ≠ 0
  have k (c) (hc : c < 5) : lin u i c ≤ th c := le_of_not_ge fun l => prod_ne_zero_iff.1 (right_ne_zero_of_mul h) c (mem_range.2 hc) (by simp [r.hi _ (sub_nonneg.2 l)])
  refine ⟨abs_le'.2 ⟨?_, ?_⟩, abs_le'.2 ⟨?_, ?_⟩, ?_⟩
  --> ⊢ u i 0 ≤ 76.17
  · simpa [lin, sgn, co, th] using k 0
  --> ⊢ -u i 0 ≤ 76.17
  · simpa [lin, sgn, co, th] using k 1
  --> ⊢ u i 1 ≤ 65.96
  · simpa [lin, sgn, co, th] using k 2
  --> ⊢ -u i 1 ≤ 65.96
  · simpa [lin, sgn, co, th] using k 3
  --> ⊢ u i 0 - u (nxt i) 0 ≤ 76.17
  · simpa [lin, sgn, co, th] using k 4
lemma g0_ge (u i) : 1-∑ c ∈ range 5, (if th c-Δ ≤ lin u i c then 1 else 0) ≤ r.g0 u i := by
  by_cases h : ∃ c ∈ range 5, th c-Δ ≤ lin u i c
  --> h : ∃ c ∈ range 5, th c - Δ ≤ lin u i c
  · obtain ⟨c, a, b⟩ := h
    --> c : ℕ;  a : c ∈ range 5;  b : th c - Δ ≤ lin u i c
    refine le_trans (sub_nonpos.2 (le_trans ?_ (single_le_sum (fun _ _ => by positivity) a))) (by unfold g0; /-> ⊢ 0 ≤ ∏ c ∈ range 5, cos (r.f (lin u i c - th c)) ^ 2 -/ positivity)
    --> ⊢ 1 ≤ if th c - Δ ≤ lin u i c then 1 else 0
    rw [if_pos b]
  --> h : ¬∃ c ∈ range 5, th c - Δ ≤ lin u i c
  · push Not at h
    --> h : ∀ c ∈ range 5, lin u i c < th c - Δ
    rw [g0, prod_eq_one fun c hc => by rw [r.lo _ (by linarith [h c hc])]; simp]; /-> ⊢ (1 - ∑ c ∈ range 5, if th c - Δ ≤ lin u i c then 1 else 0) ≤ 1 -/ exact sub_le_self _ (by positivity)
variable {ι : Type} [Fintype ι] [DecidableEq ι]
def dis (m : Site → ι) (R : Site → Space) (x : ι → Space) (i : Site) (k : Fin 2) : ℝ := x (m i) k-R i k
variable (m : Site → ι) (R : Site → Space)
lemma lin_sm (i c) : Sm fun x => lin (dis m R x) i c := by unfold Sm lin dis; /-> ⊢ ContDiff ℝ ↑⊤ fun x => sgn c * ((x (m i)).ofLp (co c) - (R i).ofLp (co c) - (if c = 4 then 1 else 0) * ((x (m (nxt i))).ofLp (co c) - (R (nxt i)).ofLp (co c))) -/ fun_prop
lemma ang_sm (i c) : Sm fun x => r.ang κ (dis m R x) i c := by
  induction c using Fin.cases with
  --> ⊢ Sm fun x => r.ang κ (dis m R x) i 0
  | zero => exact contDiff_const (c := κ i.2)
  --> c : Fin 5  ⊢ Sm fun x => r.ang κ (dis m R x) i c.succ
  | succ c => exact r.sm.comp ((lin_sm m R i c).sub contDiff_const)
lemma ang_pd (j x) : ∑ c, ∑ i, ∑ k, pd (fun x => r.ang κ (dis m R x) j c) i k x^2 ≤ ∑ c ∈ range 5, cst Δ c*if th c-Δ ≤ lin (dis m R x) j c then 1 else 0 := by
  rw [Fin.sum_univ_succ, sum_range]
  --> ⊢ ∑ i, ∑ k, pd (fun x => r.ang κ (dis m R x) j 0) i k x ^ 2 + ∑ i, ∑ i_1, ∑ k, pd (fun x => r.ang κ (dis m R x) j i.succ) i_1 k x ^ 2 ≤ ∑ i, cst Δ ↑i * if th ↑i - Δ ≤ lin (dis m R x) j ↑i then 1 else 0
  refine add_le_of_nonpos_of_le (by simp [ang, pd]) (sum_le_sum fun c _ => ?_)
  --> c : Fin 5;  x✝ : c ∈ univ
  --> ⊢ ∑ i, ∑ k, pd (fun x => r.ang κ (dis m R x) j c.succ) i k x ^ 2 ≤ cst Δ ↑c * if th ↑c - Δ ≤ lin (dis m R x) j ↑c then 1 else 0
  have d (i k) : pd (fun x => r.ang κ (dis m R x) j c.succ) i k x = deriv r.f (lin (dis m R x) j c-th c)*lin (fun j => bv i k (m j)) j c := by
    refine (pd_has (r.ang_sm κ m R j _) i k x).unique ?_
    --> ⊢ HasDerivAt (fun t => r.ang κ (dis m R (x + t • bv i k)) j c.succ) (… * …) 0
    convert! (r.sm.differentiable (by simp) _).hasDerivAt.comp (0:ℝ) ((hasDerivAt_mul_const (lin (fun j => bv i k (m j)) j c)).const_add (lin (dis m R x) j c-th c)) using 1
    --> ⊢ … = r.f ∘ fun x_1 => lin (dis m R x) j ↑c - th ↑c + x_1 * …
    · ext t; refine congrArg r.f ?_; simp only [lin, dis, Pi.add_apply, PiLp.add_apply, Pi.smul_apply, PiLp.smul_apply, smul_eq_mul]; /-> t : ℝ  ⊢ (long) -/ ring
    --> ⊢ … * … = deriv r.f (lin (dis m R x) j ↑c - th ↑c + 0 * lin (fun j => (bv i k (m j)).ofLp) j ↑c) * lin (fun j => (bv i k (m j)).ofLp) j ↑c
    · simp
  have b : ∑ i, ∑ k, lin (fun j => bv i k (m j)) j c^2 ≤ if c.1 = 4 then 2 else 1 := by
    have e (i j : ι) (k l : Fin 2) : bv i k j l = if l = k then (if j = i then 1 else 0) else 0 := by by_cases h : j = i <;> simp [bv, h]
    trans ∑ i, ∑ k, (bv i k (m j) (co c)+(if c.1 = 4 then 1 else 0)*bv i k (m (nxt j)) (co c))
    --> ⊢ … ≤ ∑ i, ∑ k, ((bv i k (m j)).ofLp (co ↑c) + (if ↑c = 4 then 1 else 0) * (bv i k (m (nxt j))).ofLp (co ↑c))
    · refine sum_le_sum fun i _ => sum_le_sum fun k _ => ?_
      --> i : ι;  x✝¹ : i ∈ univ;  k : Fin 2;  x✝ : k ∈ univ  ⊢ … ≤ (bv i k (m j)).ofLp (co ↑c) + …
      simp only [lin, e, sgn]; /-> ⊢ ((if ↑c % 2 = 0 then 1 else -1) * ((if co ↑c = k then if m j = i then 1 else 0 else 0) - (if ↑c = 4 then 1 else 0) * if co ↑c = k then if m (nxt j) = i then 1 else 0 else 0)) ^ 2 ≤ (if co ↑c = k then if m j = i then 1 else 0 else 0) + (if ↑c = 4 then 1 else 0) * if co ↑c = k then if m (nxt j) = i then 1 else 0 else 0 -/ split_ifs <;> norm_num
    --> ⊢ ∑ i, ∑ k, ((bv i k (m j)).ofLp (co ↑c) + (if ↑c = 4 then 1 else 0) * (bv i k (m (nxt j))).ofLp (co ↑c)) ≤ if ↑c = 4 then 2 else 1
    · simp only [sum_add_distrib, ← mul_sum, e, sum_ite_eq, mem_univ, if_true]; /-> ⊢ 1 + (if ↑c = 4 then 1 else 0) * 1 ≤ if ↑c = 4 then 2 else 1 -/ split_ifs <;> norm_num
  simp only [d, mul_pow, ← mul_sum]
  --> ⊢ deriv r.f (lin (dis m R x) j ↑c - th ↑c) ^ 2 * ∑ i, ∑ i_1, lin (fun j => (bv i i_1 (m j)).ofLp) j ↑c ^ 2 ≤ …
  grw [b, r.d, cst, mul_right_comm]; /-> ⊢ ((2.5 / Δ ^ 2 * if ↑c = 4 then 2 else 1) * if -Δ ≤ lin (dis m R x) j ↑c - th ↑c then 1 else 0) ≤ (2.5 / Δ ^ 2 * if ↑c = 4 then 2 else 1) * … -/ simp only [le_sub_iff_add_le, neg_add_eq_sub, le_refl]
end Ramp
lemma Kept.norm {u i} (h : Kept u i) : ‖(⟨u i 0, u i 1⟩ : ℂ)‖ ≤ 101 := by
  rw [Complex.norm_eq_sqrt_sq_add_sq, sqrt_le_left (by norm_num)]; dsimp only
  --> ⊢ u i 0 ^ 2 + u i 1 ^ 2 ≤ 101 ^ 2
  grw [← sq_abs (u i 0), ← sq_abs (u i 1), h.1, h.2.1]; /-> ⊢ 76.17 ^ 2 + 65.96 ^ 2 ≤ 101 ^ 2 -/ norm_num
lemma shift_mp (D : Fock) [Fact D.OK] (I : ℤ × ℤ) : MeasurePreserving (fun (ω : Om) J => ω (I+J)) D.PP D.PP :=
  ⟨by fun_prop, Measure.map_infinitePi_infinitePi_of_inj (add_right_injective I)⟩
lemma UU_shift (L I) (ω : Om) (i k) : UU L (fun J => ω (I+J)) i k = UU L ω (I+i.1,i.2) k := by simp only [UU, add_assoc]
lemma lin_shift (L I) (ω : Om) (i c) : lin (UU L fun J => ω (I+J)) i c = lin (UU L ω) (I+i.1,i.2) c := by simp only [lin, UU_shift, nxt, add_assoc]
lemma exists_proc (D : Fock) [Fact D.OK] (L : ℕ → ℕ → ℕ → ℝ) (hL : ∀ d < 9, ∀ f < 32, (d < 6 ∨ 2 ≤ f%8) ∨ ∀ m < 32, L d f m = 0) {Δ s : ℝ} (r : Ramp Δ) (s0 : 0 < s) {p : ℕ → ℕ → ℝ}
    (hp : ∀ i : Site, ∀ c ∈ range 5, Up D.PP (fun ω => if th c-Δ ≤ lin (UU L ω) i c then 1 else 0) (p i.2 c)) (hs : ∀ a < 16, s^2 ≤ 1-∑ c ∈ range 5, p a c) :
    ∃ (κ : Fin 16 → ℝ) (P : Proc D.PP s), P.u = uz L ∧ P.g = fun i ω => gw (r.ang κ (UU L ω) i) := by
  have c := r.sm.continuous
  --> c : Continuous r.f
  have m (i) : Measurable fun ω => r.g0 (UU L ω) i := by unfold Ramp.g0 lin; /-> ⊢ Measurable fun ω => ∏ c ∈ range 5, cos (r.f (sgn c * (UU L ω i (co c) - (if c = 4 then 1 else 0) * UU L ω (nxt i) (co c)) - th c)) ^ 2 -/ fun_prop
  have I (i) : Is D.PP (fun ω => r.g0 (UU L ω) i) _ := .of (.of_bound (m i).aestronglyMeasurable 1 (.of_forall fun ω => by
    --> i : Site;  ω : Om  ⊢ ‖r.g0 (UU L ω) i‖ ≤ 1
    rw [Ramp.g0, norm_of_nonneg (by positivity)]; /-> ⊢ ∏ c ∈ range 5, cos (r.f (lin (UU L ω) i c - th c)) ^ 2 ≤ 1 -/ exact prod_le_one (fun _ _ => sq_nonneg _) fun _ _ => cos_sq_le_one _))
  --> I : ∀ (i : Site), Is D.PP (fun ω => r.g0 (UU L ω) i) (∫ (x : Om), r.g0 (UU L x) i ∂D.PP)
  have (a : Fin 16) : ∃ κ, cos κ^2*(∫ ω, r.g0 (UU L ω) (0,a) ∂D.PP) = s^2 :=
    intermediate_value_univ (f := fun κ => cos κ^2*(∫ ω, r.g0 (UU L ω) (0,a) ∂D.PP)) (π/2) 0 (by fun_prop) ⟨by simp [sq_nonneg], by
      --> a : Fin 16  ⊢ s ^ 2 ≤ cos 0 ^ 2 * ∫ (ω : Om), r.g0 (UU L ω) (0, a) ∂D.PP
      simpa using (hs a a.2).trans (((Is.const 1).le ((I (0,a)).up.add (Up.sum _ (hp (0,a)))) (.of_forall fun ω => sub_le_iff_le_add.1 (r.g0_ge ..))) |> sub_le_iff_le_add.2)⟩
  choose κ hκ using this
  --> κ : Fin 16 → ℝ;  hκ : ∀ (a : Fin 16), cos (κ a) ^ 2 * ∫ (ω : Om), r.g0 (UU L ω) (0, a) ∂D.PP = s ^ 2
  have mg (i) : Measurable fun ω => gw (r.ang κ (UU L ω) i) := by simp only [r.gw_eq]; /-> ⊢ Measurable fun ω => cos (κ i.2) ^ 2 * r.g0 (UU L ω) i -/ exact (m i).const_mul _
  refine ⟨κ, ⟨uz L, _, _, uz_meas L, mg, fun _ _ => by unfold gw; positivity, fun _ _ => prod_le_one (fun _ _ => sq_nonneg _) fun _ _ => cos_sq_le_one _,
    shift_mp D, by simp only [uz, UU_shift, implies_true], by simp only [Ramp.ang, lin_shift, implies_true],
    fun i => (((I (0,i.2)).comp (shift_mp D i.1)).mul _).congr (by simp [r.gw_eq, Ramp.g0, lin_shift]) (hκ i.2), fun i ω h => (r.kept κ h).norm, fun i j h => ?_⟩, rfl, rfl⟩
  --> i j : Site;  h : j.1 - i.1 ∉ Nb 2
  --> ⊢ (fun x => (uz L i x, gw (r.ang κ (UU L x) i))) ⟂ᵢ[D.PP] fun x => (uz L j x, gw (r.ang κ (UU L x) j))
  have dep (i : Site) (x y : Om) (e : ∀ J ∈ Icc i.1 (i.1+(2,2)), x J = y J) : (uz L i x, gw (r.ang κ (UU L x) i)) = (uz L i y, gw (r.ang κ (UU L y) i)) := by
    have a (k) : UU L x i k = UU L y i k := sum_congr rfl fun d hd => by rw [e]; simp [off, Prod.le_def] at hd ⊢; /-> k : Fin 2;  d : ℕ;  hd : d < 9  ⊢ (0 ≤ ↑d / 3 ∧ 0 ≤ ↑d % 3) ∧ ↑d / 3 ≤ 2 ∧ ↑d % 3 ≤ 2 -/ omega
    have b (k) : UU L x (nxt i) k = UU L y (nxt i) k := sum_congr rfl fun d hd => by
      --> k : Fin 2;  d : ℕ;  hd : d ∈ range 9
      --> ⊢ dot (L d (2 * ↑(nxt i).2 + ↑k)) (x ((nxt i).1 + off d)) = dot (L d (2 * ↑(nxt i).2 + ↑k)) (y ((nxt i).1 + off d))
      rw [mem_range] at hd
      --> hd : d < 9
      rcases hL d hd (2*(nxt i).2+k) (by omega) with z | z
      --> z : d < 6 ∨ 2 ≤ (2 * ↑(nxt i).2 + ↑k) % 8
      · rw [e]; simp [off, Prod.le_def, nxt] at z ⊢; /-> z : d < 6 ∨ 2 ≤ (2 * (↑i.2 / 4 * 4 + (↑i.2 + 1) % 4) + ↑k) % 8  ⊢ (i.1.1 ≤ i.1.1 + ↑↑i.2 % 4 / 3 + ↑d / 3 ∧ 0 ≤ ↑d % 3) ∧ i.1.1 + ↑↑i.2 % 4 / 3 + ↑d / 3 ≤ i.1.1 + 2 ∧ ↑d % 3 ≤ 2 -/ omega
      --> z : ∀ m < 32, L d (2 * ↑(nxt i).2 + ↑k) m = 0
      · simp [dot, z]
    simp only [uz, Ramp.ang, lin, a, b]
  refine indep D (disjoint_left.2 fun J a b => h ?_) ((uz_meas L i).prodMk (mg i)) ((uz_meas L j).prodMk (mg j)) (dep i) (dep j)
  --> J : ℤ × ℤ;  a : J ∈ Icc i.1 (i.1 + (2, 2));  b : J ∈ Icc j.1 (j.1 + (2, 2))  ⊢ j.1 - i.1 ∈ Nb 2
  simp only [Nb, mem_product, mem_Icc, Prod.le_def, Prod.fst_add, Prod.snd_add, Prod.fst_sub, Prod.snd_sub] at a b ⊢; /-> a : (i.1.1 ≤ J.1 ∧ i.1.2 ≤ J.2) ∧ J.1 ≤ i.1.1 + 2 ∧ J.2 ≤ i.1.2 + 2;  b : (j.1.1 ≤ J.1 ∧ j.1.2 ≤ J.2) ∧ J.1 ≤ j.1.1 + 2 ∧ J.2 ≤ j.1.2 + 2  ⊢ (-2 ≤ j.1.1 - i.1.1 ∧ j.1.1 - i.1.1 ≤ 2) ∧ -2 ≤ j.1.2 - i.1.2 ∧ j.1.2 - i.1.2 ≤ 2 -/ omega
def col (i : Site) : ℤ := 4*i.1.1+(i.2.1%4:ℕ)
def rw' (i : Site) : ℤ := 4*i.1.2+(i.2.1/4:ℕ)
def Rp (s : ℝ) (m : ℕ) (Λ : ℝ) (i : Site) : Space := if i ∈ Sites m then !₂[s*(76.18*col i+38.09*rw' i), s*hh*rw' i] else !₂[0, -Λ*(Encodable.encode i+1)]
lemma Rp_far {s Λ : ℝ} (s0 : 0 < s) (l0 : 0 ≤ Λ) {m : ℕ} {i j : Site} (h : i ∉ Sites m) (ne : i ≠ j) : Λ ≤ |Rp s m Λ i 1-Rp s m Λ j 1| := by
  have h0 := hh_pos
  --> h0 : 0 < hh
  rw [Rp, Rp, if_neg h, le_abs']; split_ifs with k <;> simp only [Matrix.cons_val]
  --> k : j ∈ Sites m
  --> ⊢ -Λ * (↑(Encodable.encode i) + 1) - s * hh * ↑(rw' j) ≤ -Λ ∨ Λ ≤ -Λ * (↑(Encodable.encode i) + 1) - s * hh * ↑(rw' j)
  · have : 0 ≤ rw' j := by simp [Sites, Sq] at k; unfold rw'; /-> k : (0 ≤ j.1.1 ∧ j.1.1 < ↑m) ∧ 0 ≤ j.1.2 ∧ j.1.2 < ↑m  ⊢ 0 ≤ 4 * j.1.2 + ↑(↑j.2 / 4) -/ omega
    left; /-> ⊢ -Λ * (↑(Encodable.encode i) + 1) - s * hh * ↑(rw' j) ≤ -Λ -/ linarith [show 0 ≤ s*hh*rw' j+Λ*Encodable.encode i by positivity]
  --> k : j ∉ Sites m
  --> ⊢ -Λ * (↑(Encodable.encode i) + 1) - -Λ * (↑(Encodable.encode j) + 1) ≤ -Λ ∨ Λ ≤ -Λ * (↑(Encodable.encode i) + 1) - -Λ * (↑(Encodable.encode j) + 1)
  · rcases Nat.lt_or_gt_of_ne (Encodable.encode_injective.ne ne) with l | l <;> have := (Nat.cast_le (α := ℝ)).2 (Nat.add_one_le_of_lt l) <;> push_cast at this
    --> l : Encodable.encode i < Encodable.encode j;  this : ↑(Encodable.encode i) + 1 ≤ ↑(Encodable.encode j)
    · right; /-> ⊢ Λ ≤ -Λ * (↑(Encodable.encode i) + 1) - -Λ * (↑(Encodable.encode j) + 1) -/ nlinarith only [this, l0]
    --> l : Encodable.encode i > Encodable.encode j;  this : ↑(Encodable.encode j) + 1 ≤ ↑(Encodable.encode i)
    · left; /-> ⊢ -Λ * (↑(Encodable.encode i) + 1) - -Λ * (↑(Encodable.encode j) + 1) ≤ -Λ -/ nlinarith only [this, l0]
open Ramp
section
variable {ι : Type} [Fintype ι] [DecidableEq ι] {e : Site → ι} {s Λ : ℝ} {m : ℕ}
lemma geo {A : Finset Site} (inj : Set.InjOn e A) (s0 : 0.9999 ≤ s) (l0 : 300 ≤ Λ) : Geo A e Proc.spin (Rp s m Λ · 1) fun i => {x | Kept (dis e (Rp s m Λ) x) i} := by
  have h0 := hh_pos
  --> h0 : 0 < hh
  have s1 : 0 < s := by positivity
  have box {i j : Site} (ne : i ≠ j) (h : |Rp s m Λ i 1-Rp s m Λ j 1| ≤ 131.92) : i ∈ Sites m ∧ j ∈ Sites m := by
    constructor <;> by_contra k
    --> k : i ∉ Sites m  ⊢ False
    · linarith [Rp_far (Λ := Λ) s1 (by positivity) k ne]
    --> k : j ∉ Sites m  ⊢ False
    · rw [abs_sub_comm] at h; /-> h : |(Rp s m Λ j).ofLp 1 - (Rp s m Λ i).ofLp 1| ≤ 131.92 -/ linarith [Rp_far (Λ := Λ) s1 (by positivity) k ne.symm]
  refine ⟨inj, fun i => ⟨?_, 101+‖Rp s m Λ i‖, fun x h => ?_⟩, fun i _ j _ sp x a y b eq => ?_, fun i hi j hj ne eq x a y b => ?_⟩
  --> i : Site  ⊢ IsClosed ((fun i => {x | Kept (dis e (Rp s m Λ) x) i}) i)
  · unfold Kept dis
    --> ⊢ IsClosed ((fun i => {x | |(x (e i)).ofLp 0 - (Rp s m Λ i).ofLp 0| ≤ 76.17 ∧ |(x (e i)).ofLp 1 - (Rp s m Λ i).ofLp 1| ≤ 65.96 ∧ (x (e i)).ofLp 0 - (Rp s m Λ i).ofLp 0 - ((x (e (nxt i))).ofLp 0 - (Rp s m Λ (nxt i)).ofLp 0) ≤ 76.17}) i)
    exact (isClosed_le (by fun_prop) continuous_const).and ((isClosed_le (by fun_prop) continuous_const).and (isClosed_le (by fun_prop) continuous_const))
  --> i : Site;  x : ι → Space;  h : x ∈ (fun i => {x | Kept (dis e (Rp s m Λ) x) i}) i
  --> ⊢ ‖x (e i)‖ ≤ 101 + ‖Rp s m Λ i‖
  · have : ‖x (e i)-Rp s m Λ i‖ ≤ 101 := (zc_norm ..).trans_le h.norm
    linarith [norm_sub_norm_le (x (e i)) (Rp s m Λ i)]
  --> i : Site;  x✝¹ : i ∈ A;  j : Site;  x✝ : j ∈ A;  sp : Proc.spin i = Proc.spin j;  x : ι → Space
  --> a : x ∈ (fun i => {x | Kept (dis e (Rp s m Λ) x) i}) i;  y : ι → Space
  --> b : y ∈ (fun i => {x | Kept (dis e (Rp s m Λ) x) i}) j;  eq : x (e i) = y (e j)
  --> ⊢ (fun x => (Rp s m Λ x).ofLp 1) i = (fun x => (Rp s m Λ x).ofLp 1) j
  · by_cases ne : i = j; /-> ne : i = j -/ · rw [ne]
    --> ne : ¬i = j
    have a := abs_le.1 a.2.1; have b := abs_le.1 b.2.1
    --> a : -65.96 ≤ dis e (Rp s m Λ) x i 1 ∧ dis e (Rp s m Λ) x i 1 ≤ 65.96
    --> b : -65.96 ≤ dis e (Rp s m Λ) y j 1 ∧ dis e (Rp s m Λ) y j 1 ≤ 65.96
    simp only [dis, eq] at a b
    --> b : -65.96 ≤ (y (e j)).ofLp 1 - (Rp s m Λ j).ofLp 1 ∧ (y (e j)).ofLp 1 - (Rp s m Λ j).ofLp 1 ≤ 65.96
    --> a : -65.96 ≤ (y (e j)).ofLp 1 - (Rp s m Λ i).ofLp 1 ∧ (y (e j)).ofLp 1 - (Rp s m Λ i).ofLp 1 ≤ 65.96
    have d : |Rp s m Λ i 1-Rp s m Λ j 1| ≤ 131.92 := abs_le.2 ⟨by linarith, by linarith⟩
    simp only [Rp, box ne d, if_true, Matrix.cons_val] at d ⊢
    --> d : |s * hh * ↑(rw' i) - s * hh * ↑(rw' j)| ≤ 131.92  ⊢ s * hh * ↑(rw' i) = s * hh * ↑(rw' j)
    grw [← mul_sub, abs_mul, ← le_abs_self (s*hh), ← s0, ← hh_bd.1] at d
    --> d : 0.9999 * 65.97 * |↑(rw' i) - ↑(rw' j)| ≤ 131.92
    have : |(rw' i:ℝ)-rw' j| < 2 := by linarith only [d]
    have : |rw' i-rw' j| < 2 := mod_cast this
    rw [abs_lt] at this; congr 2
    --> this : -2 < rw' i - rw' j ∧ rw' i - rw' j < 2  ⊢ rw' i = rw' j
    simp only [Proc.spin, decide_eq_decide] at sp; unfold rw' at this ⊢; /-> this : -2 < 4 * i.1.2 + ↑(↑i.2 / 4) - (4 * j.1.2 + ↑(↑j.2 / 4)) ∧ 4 * i.1.2 + ↑(↑i.2 / 4) - (4 * j.1.2 + ↑(↑j.2 / 4)) < 2;  sp : ↑i.2 / 4 % 2 = 0 ↔ ↑j.2 / 4 % 2 = 0  ⊢ 4 * i.1.2 + ↑(↑i.2 / 4) = 4 * j.1.2 + ↑(↑j.2 / 4) -/ omega
  --> i : Site;  hi : i ∈ A;  j : Site;  hj : j ∈ A;  ne : i ≠ j
  --> eq : (fun x => (Rp s m Λ x).ofLp 1) i = (fun x => (Rp s m Λ x).ofLp 1) j;  x : ι → Space
  --> a : x ∈ (fun i => {x | Kept (dis e (Rp s m Λ) x) i}) i ∩ (fun i => {x | Kept (dis e (Rp s m Λ) x) i}) j
  --> y : ι → Space
  --> b : y ∈ (fun i => {x | Kept (dis e (Rp s m Λ) x) i}) i ∩ (fun i => {x | Kept (dis e (Rp s m Λ) x) i}) j
  --> ⊢ 0 < ((x (e i)).ofLp 0 - (x (e j)).ofLp 0) * ((y (e i)).ofLp 0 - (y (e j)).ofLp 0)
  dsimp only at eq
  --> eq : (Rp s m Λ i).ofLp 1 = (Rp s m Λ j).ofLp 1
  obtain ⟨bi, bj⟩ := box ne (by rw [eq]; /-> ⊢ |(Rp s m Λ j).ofLp 1 - (Rp s m Λ j).ofLp 1| ≤ 131.92 -/ norm_num)
  --> bi : i ∈ Sites m;  bj : j ∈ Sites m
  have r : rw' i = rw' j := by simpa [Rp, bi, bj, s1.ne', h0.ne'] using eq
  have ord {i j : Site} {x : ι → Space} (bi : i ∈ Sites m) (bj : j ∈ Sites m) (r : rw' i = rw' j) (l : col i < col j) (a : Kept (dis e (Rp s m Λ) x) i) (b : Kept (dis e (Rp s m Λ) x) j) : x (e i) 0 < x (e j) 0 := by
    obtain c | c : col j = col i+1 ∨ col i+2 ≤ col j := by omega
    · have n : nxt i = j := by unfold col at c; unfold rw' at r; /-> r : 4 * i.1.2 + ↑(↑i.2 / 4) = 4 * j.1.2 + ↑(↑j.2 / 4);  c : 4 * j.1.1 + ↑(↑j.2 % 4) = 4 * i.1.1 + ↑(↑i.2 % 4) + 1 -/ ext <;> simp only [nxt, Prod.fst_add, Prod.snd_add] <;> omega
      have a := a.2.2
      --> a : dis e (Rp s m Λ) x i 0 - dis e (Rp s m Λ) x (nxt i) 0 ≤ 76.17
      simp only [n, dis, Rp, bi, bj, if_true, Matrix.cons_val, r, c] at a; push_cast at a; /-> a : (x (e i)).ofLp 0 - s * (76.18 * ↑(col i) + 38.09 * ↑(rw' j)) - ((x (e j)).ofLp 0 - s * (76.18 * (↑(col i) + 1) + 38.09 * ↑(rw' j))) ≤ 76.17 -/ linarith only [a, s0]
    · have a := (abs_le.1 a.1).2; have b := (abs_le.1 b.1).1
      --> a : dis e (Rp s m Λ) x i 0 ≤ 76.17;  b : -76.17 ≤ dis e (Rp s m Λ) x j 0
      have c : (col i+2:ℝ) ≤ col j := mod_cast c
      simp only [dis, Rp, bi, bj, if_true, Matrix.cons_val, r] at a b; /-> a : (x (e i)).ofLp 0 - s * (76.18 * ↑(col i) + 38.09 * ↑(rw' j)) ≤ 76.17;  b : -76.17 ≤ (x (e j)).ofLp 0 - s * (76.18 * ↑(col j) + 38.09 * ↑(rw' j)) -/ nlinarith only [a, b, c, s0]
  have : col i ≠ col j := fun c => ne (by unfold col at c; unfold rw' at r; /-> r : 4 * i.1.2 + ↑(↑i.2 / 4) = 4 * j.1.2 + ↑(↑j.2 / 4);  c : 4 * i.1.1 + ↑(↑i.2 % 4) = 4 * j.1.1 + ↑(↑j.2 % 4)  ⊢ i = j -/ ext <;> omega)
  rcases this.lt_or_gt with l | l
  --> l : col i < col j
  · exact mul_pos_of_neg_of_neg (sub_neg.2 (ord bi bj r l a.1 a.2)) (sub_neg.2 (ord bi bj r l b.1 b.2))
  --> l : col j < col i
  · exact mul_pos (sub_pos.2 (ord bj bi r.symm l a.2 a.1)) (sub_pos.2 (ord bj bi r.symm l b.2 b.1))
end
lemma card_spin (m : ℕ) (b : Bool) : #{i ∈ Sites m | Proc.spin i = b} = m^2*8 := by
  erw [Sites, filter_product_right fun a : Fin 16 => decide (a.1/4%2 = 0) = b, card_product, card_Sq]; congr 1; revert b; /-> ⊢ ∀ (b : Bool), #{a | decide (↑a / 4 % 2 = 0) = b} = 8 -/ decide
set_option maxHeartbeats 1000000 in
lemma finite_bound {D : Fock} [Fact D.OK] {L K} {ε Δ s e V d : ℝ} (I : Inv D L K ε) (r : Ramp Δ) {κ} {P : Proc D.PP s} (hu : P.u = uz L) (hg : P.g = fun i ω => gw (r.ang κ (UU L ω) i))
    (s0 : 0.9999 ≤ s) {p : ℕ → ℕ → ℝ} (hp : ∀ i : Site, ∀ c ∈ range 5, Up D.PP (fun ω => if th c-Δ ≤ lin (UU L ω) i c then 1 else 0) (p i.2 c))
    {n m M : ℕ} (H : Hyp n (n^2) (n^2/2) e) (e0 : e ≤ 0) (mM : m ≤ M) (d0 : 0 < d) (c1 : (4*s*m)^2+2*d+1 ≤ n^2) (c2 : n^2+2*d+1 ≤ (4*s*M)^2)
    (hV : Up D.PP (fun x => coulW n (Sites m) (P.g · x) fun i => ps s i+P.u i x) V) :
    e ≤ M^2*(∑ a ∈ range 16, (∑ k ∈ range 2, ((1-ε)⁻¹*kn D K (2*a+k)+ε*(1/100))+∑ c ∈ range 5, cst Δ c*p a c))/2+V+1+Cs*16*12816*m^2*(M^2+m^2)/d^2 := by
  obtain ⟨T, _, _, _, q, σ, si, hσ⟩ := torus (M+1+27)
  --> T : Type;  w✝² : Fintype T;  w✝¹ : DecidableEq T;  w✝ : AddCommGroup T;  q : ℤ × ℤ →+ T
  --> σ : T → ℤ × ℤ;  si : Function.Injective σ;  hσ : ∀ J ∈ Sq (M + 1 + 27), σ (q J) = J
  let em (i : Site) := (q i.1, i.2)
  have mono {a b : ℕ} (h : a ≤ b) : Sites a ⊆ Sites b := fun i => by simp [Sites, Sq]; /-> a b : ℕ;  h : a ≤ b;  i : Site  ⊢ 0 ≤ i.1.1 → i.1.1 < ↑a → 0 ≤ i.1.2 → i.1.2 < ↑a → (0 ≤ i.1.1 ∧ i.1.1 < ↑b) ∧ 0 ≤ i.1.2 ∧ i.1.2 < ↑b -/ omega
  have sub := mono M.le_succ
  --> sub : Sites M ⊆ Sites M.succ
  have inj : Set.InjOn em (Sites (M+1)) := fun i a j b h => Prod.ext (by
    --> i : Site;  a : i ∈ ↑(Sites (M + 1));  j : Site;  b : j ∈ ↑(Sites (M + 1));  h : em i = em j
    --> ⊢ i.1 = j.1
    rw [← hσ i.1 (mem_product.1 (mono (Nat.le_add_right ..) a)).1, ← hσ j.1 (mem_product.1 (mono (Nat.le_add_right ..) b)).1]; exact congr(σ $h.1)) congr($h.2)
  let R := Rp s m (300+#(Sites M)^2)
  obtain ⟨f, Z, Z0, sm, i0, i1, tr⟩ := state q I σ si hσ fun i => R (σ i.1, i.2)
  --> f : (T × Fin 16 → Space) → ℝ;  Z : ℝ;  Z0 : 0 < Z;  sm : Sm f;  i0 : Is ℙ (fun x => f x ^ 2) Z
  --> i1 : ∀ (i : T × Fin 16) (k : Fin 2), Up ℙ (fun x => pd f i k x ^ 2) (Z * ((1 - ε)⁻¹ * kn D K (2 * ↑i.2 + ↑k) + ε * (1 / 100)))
  --> tr : ∀ (F : (T × Fin 16 → Space) → ℝ) (G : Om → ℝ) (c : ℝ), Up D.PP G c → Measurable F → (∀ (x : T × Fin 16 → Space) (ω : Om), (∀ i ∈ Sites (M + 1), ∀ (k : Fin 2), (x (q i.1, i.2)).ofLp k = (R (σ (q i.1, i.2).1, (q i.1, i.2).2)).ofLp k + UU L ω i k) → F x = G ω) → Up ℙ (fun x => F x * f x ^ 2) (Z * c)
  replace tr {F G c} (u : Up D.PP G c) (mF : Measurable F) (h : ∀ x ω, (∀ i ∈ Sites M, (∀ k, x (em i) k = R i k+UU L ω i k) ∧ lin (dis em R x) i = lin (UU L ω) i ∧ gw (r.ang κ (dis em R x) i) = P.g i ω) → F x = G ω) :=
    tr F G c u mF fun x ω k => h x ω fun i hi => by
      --> F : (T × Fin 16 → Space) → ℝ;  G : Om → ℝ;  c : ℝ;  u : Up D.PP G c;  mF : Measurable F
      --> h : ∀ (x : T × Fin 16 → Space) (ω : Om), (∀ i ∈ Sites M, (∀ (k : Fin 2), (x (em i)).ofLp k = (R i).ofLp k + UU L ω i k) ∧ lin (dis em R x) i = lin (UU L ω) i ∧ gw (r.ang κ (dis em R x) i) = P.g i ω) → F x = G ω
      --> x : T × Fin 16 → Space;  ω : Om
      --> k : ∀ i ∈ Sites (M + 1), ∀ (k : Fin 2), (x (q i.1, i.2)).ofLp k = (R (σ (q i.1, i.2).1, (q i.1, i.2).2)).ofLp k + UU L ω i k
      --> i : Site;  hi : i ∈ Sites M
      --> ⊢ (∀ (k : Fin 2), (x (em i)).ofLp k = (R i).ofLp k + UU L ω i k) ∧ lin (dis em R x) i = lin (UU L ω) i ∧ gw (r.ang κ (dis em R x) i) = P.g i ω
      have k (i) (hi : i ∈ Sites (M+1)) (l) : x (em i) l = R i l+UU L ω i l := by simpa only [hσ i.1 (mem_product.1 (mono (Nat.le_add_right ..) hi)).1] using k i hi l
      have : lin (dis em R x) i = lin (UU L ω) i := by
        ext c; /-> u : Up D.PP G c✝;  c : ℕ  ⊢ lin (dis em R x) i c = lin (UU L ω) i c -/ simp only [lin, dis, k i (sub hi), k (nxt i) (by simp [Sites, Sq, nxt] at hi ⊢; omega), add_sub_cancel_left]
      exact ⟨k i (sub hi), this, by simp only [hg, ang, this]⟩
  --> tr : ∀ {F : (T × Fin 16 → Space) → ℝ} {G : Om → ℝ} {c : ℝ}, Up D.PP G c → Measurable F → (∀ (x : T × Fin 16 → Space) (ω : Om), (∀ i ∈ Sites M, (∀ (k : Fin 2), (x (em i)).ofLp k = (R i).ofLp k + UU L ω i k) ∧ lin (dis em R x) i = lin (UU L ω) i ∧ gw (r.ang κ (dis em R x) i) = P.g i ω) → F x = G ω) → …
  have mg (i) : Measurable fun x => gw (r.ang κ (dis em R x) i) := Finset.measurable_prod _ fun c _ => (r.ang_sm κ em R i c).continuous.measurable.cos.pow_const 2
  have i2 := tr (F := fun x => ∑ j ∈ Sites M, ∑ c ∈ range 5, cst Δ c*if th c-Δ ≤ lin (dis em R x) j c then 1 else 0)
    (Up.sum (Sites M) fun j _ => Up.sum _ fun c hc => (hp j c hc).mul (c := cst Δ c) (by unfold cst; /-> j : Site;  x✝ : j ∈ Sites M;  c : ℕ;  hc : c ∈ range 5  ⊢ 0 ≤ 2.5 / Δ ^ 2 * if c = 4 then 2 else 1 -/ positivity))
    (measurable_sum _ fun j _ => measurable_sum _ fun c _ => .const_mul (.ite (measurableSet_le measurable_const (lin_sm em R j c).continuous.measurable) measurable_const measurable_const) _)
    fun x ω h => sum_congr rfl fun j hj => by rw [(h j hj).2.1]
  --> i2 : Up ℙ (fun x => (∑ j ∈ Sites M, ∑ c ∈ range 5, cst Δ c * if th c - Δ ≤ lin (dis em R x) j c then 1 else 0) * f x ^ 2) (Z * ∑ i ∈ Sites M, ∑ i_1 ∈ range 5, cst Δ i_1 * p (↑i.2) i_1)
  have i3 := tr (F := fun x => coulW n (Sites m) (fun i => gw (r.ang κ (dis em R x) i)) fun i => zc (x (em i))) hV (by unfold coulW; fun_prop) fun x ω h => by
    --> x : T × Fin 16 → Space;  ω : Om
    --> h : ∀ i ∈ Sites M, (∀ (k : Fin 2), (x (em i)).ofLp k = (R i).ofLp k + UU L ω i k) ∧ lin (dis em R x) i = lin (UU L ω) i ∧ gw (r.ang κ (dis em R x) i) = P.g i ω
    --> ⊢ (coulW n (Sites m) (fun i => gw (r.ang κ (dis em R x) i)) fun i => zc (x (em i))) = coulW n (Sites m) (fun x => P.g x ω) fun i => ps s i + P.u i ω
    have a (i) (hi : i ∈ Sites m) : zc (x (em i)) = ps s i+P.u i ω := by
      simp only [zc, (h i (mono mM hi)).1, R, Rp, if_pos hi, hu, col, rw', Int.cast_add, Int.cast_natCast]
      --> ⊢ { re := ![s * (76.18 * (↑(4 * i.1.1) + ↑(↑i.2 % 4)) + 38.09 * (↑(4 * i.1.2) + ↑(↑i.2 / 4))), s * hh * (↑(4 * i.1.2) + ↑(↑i.2 / 4))] 0 + UU L ω i 0, im := ![s * (76.18 * (↑(4 * i.1.1) + ↑(↑i.2 % 4)) + 38.09 * (↑(4 * i.1.2) + ↑(↑i.2 / 4))), s * hh * (↑(4 * i.1.2) + ↑(↑i.2 / 4))] 1 + UU L ω i 1 } = ps s i + uz L i ω
      apply Complex.ext <;> simp [ps, RC, Pt, ra, uz] <;> ring
    have b (i) (hi : i ∈ Sites m) := (h i (mono mM hi)).2.2
    --> b : ∀ i ∈ Sites m, gw (r.ang κ (dis em R x) i) = P.g i ω
    refine congrArg₂ (fun a b : ℝ => 1/2*a-b+_) (sum_congr rfl fun i hi => sum_congr rfl fun j hj => ?_) (sum_congr rfl fun i hi => ?_)
    --> i : Site;  hi : i ∈ Sites m;  j : Site;  hj : j ∈ (Sites m).erase i
    --> ⊢ 1 / ‖(fun i => zc (x (em i))) i - (fun i => zc (x (em i))) j‖ * (… i * (fun i => gw (r.ang κ (dis em R x) i)) j) = 1 / ‖(fun i => ps s i + P.u i ω) i - (fun i => ps s i + P.u i ω) j‖ * ((fun x => P.g x ω) i * (fun x => P.g x ω) j)
    · simp only [a i hi, b i hi, a j (mem_of_mem_erase hj), b j (mem_of_mem_erase hj)]
    --> i : Site;  hi : i ∈ Sites m
    --> ⊢ bg n ((fun i => zc (x (em i))) i) * … i = bg n ((fun i => ps s i + P.u i ω) i) * (fun x => P.g x ω) i
    · simp only [a i hi, b i hi]
  --> i3 : Up ℙ (fun x => (coulW n (Sites m) (fun i => gw (r.ang κ (dis em R x) i)) fun i => zc (x (em i))) * f x ^ 2) (Z * V)
  have i4 := tr (F := fun x => fl (s^2) Proc.spin (Sites M) (fun i => gw (r.ang κ (dis em R x) i))+fl (s^2) Proc.spin (Sites m) fun i => gw (r.ang κ (dis em R x) i))
    ((P.fl_up M).add (P.fl_up m)) (by unfold fl; fun_prop) fun x ω h => by
      --> x : T × Fin 16 → Space;  ω : Om
      --> h : ∀ i ∈ Sites M, (∀ (k : Fin 2), (x (em i)).ofLp k = (R i).ofLp k + UU L ω i k) ∧ lin (dis em R x) i = lin (UU L ω) i ∧ gw (r.ang κ (dis em R x) i) = P.g i ω
      --> ⊢ ((fl (s ^ 2) Proc.spin (Sites M) fun i => gw (r.ang κ (dis em R x) i)) + fl (s ^ 2) Proc.spin (Sites m) fun i => gw (r.ang κ (dis em R x) i)) = (fl (s ^ 2) Proc.spin (Sites M) fun x => P.g x ω) + fl (s ^ 2) Proc.spin (Sites m) fun x => P.g x ω
      refine congrArg₂ _ ?_ ?_ <;> refine sum_congr rfl fun _ _ => congrArg (·^2) (sum_congr rfl fun i hi => congrArg (·-s^2) (h i ?_).2.2)
      --> x✝¹ : Bool;  x✝ : x✝¹ ∈ univ;  i : Site;  hi : i ∈ {i ∈ Sites M | Proc.spin i = x✝¹}  ⊢ i ∈ Sites M
      exacts [(mem_filter.1 hi).1, mono mM (mem_filter.1 hi).1]
  --> i4 : Up ℙ (fun x => ((fl (s ^ 2) Proc.spin (Sites M) fun i => gw (r.ang κ (dis em R x) i)) + fl (s ^ 2) Proc.spin (Sites m) fun i => gw (r.ang κ (dis em R x) i)) * f x ^ 2) (Z * (12800 * ↑M ^ 2 + 12800 * ↑m ^ 2))
  have le (x) := mul_le_mul_of_nonneg_right (sum_le_sum fun j (_ : j ∈ Sites M) => r.ang_pd κ em R j x) (sq_nonneg (f x))
  --> le : ∀ (x : T × Fin 16 → Space), (∑ i ∈ Sites M, ∑ c, ∑ i_1, ∑ k, pd (fun x => r.ang κ (dis em R x) i c) i_1 k x ^ 2) * f x ^ 2 ≤ (∑ i ∈ Sites M, ∑ c ∈ range 5, cst Δ c * if th c - Δ ≤ lin (dis em R x) i c then 1 else 0) * f x ^ 2
  have j2 := i2.1.mono' (Measurable.aestronglyMeasurable (.fun_mul (measurable_sum (Sites M) fun j _ => measurable_sum univ fun c _ => measurable_sum univ fun i _ => measurable_sum univ fun k _ =>
    (pd_cont (r.ang_sm κ em R j c) i k).measurable.pow_const 2) (sm.continuous.measurable.pow_const 2))) (.of_forall fun x => (norm_of_nonneg (by positivity)).trans_le (le x))
  --> j2 : Integrable (fun i => (∑ i_1 ∈ Sites M, ∑ i_2, ∑ i_3, ∑ i_4, pd (fun x => r.ang κ (dis em R x) i_1 i_2) i_3 i_4 i ^ 2) * f i ^ 2) ℙ
  have := H.main (Nat.div_le_self ..) e0 (mono mM) (geo (m := m) (Λ := 300+#(Sites M)^2) (inj.mono sub) s0 (le_add_of_nonneg_right (sq_nonneg _))) sm (r.ang_sm κ em R) (fun i _ x h => r.kept κ h) ?_ d0 ?_ i0
    (Up.sum _ fun i _ => Up.sum _ fun k _ => i1 (em i) k) ⟨j2, (Is.of j2).le i2 (.of_forall le)⟩ i3 i4
  --> this : 0 ≤ 1 / 2 * (∑ i ∈ Sites M, ∑ i_1, Z * ((1 - ε)⁻¹ * kn D K (2 * ↑(em i).2 + ↑i_1) + ε * (1 / 100)) + Z * ∑ i ∈ Sites M, ∑ i_1 ∈ range 5, cst Δ i_1 * p (↑i.2) i_1) + (Z * V + ((1 - e) * Z + Cs * ↑(#(Sites m)) / d ^ 2 * (Z * (12800 * ↑M ^ 2 + 12800 * ↑m ^ 2) + (↑(#(Sites M)) + ↑(#(Sites m))) * Z)))
  · simp only [card_Sites, ← mul_sum] at this
    --> this : 0 ≤ 1 / 2 * (Z * ∑ i ∈ Sites M, ∑ i_1, … + …) + (Z * V + ((1 - e) * Z + Cs * ↑(m ^ 2 * 16) / d ^ 2 * (… + (↑(M ^ 2 * 16) + ↑(m ^ 2 * 16)) * Z)))
    simp only [Sites, sum_product, em, sum_const, card_Sq, nsmul_eq_mul] at this
    --> this : 0 ≤ 1 / 2 * (Z * (↑(M ^ 2) * ∑ x, ∑ x_1, ((1 - ε)⁻¹ * kn D K (2 * ↑x + ↑x_1) + ε * (1 / 100))) + Z * (↑(M ^ 2) * ∑ x, ∑ x_1 ∈ range 5, cst Δ x_1 * p (↑x) x_1)) + …
    rw [sum_add_distrib]; simp only [sum_range (n := 16), sum_range (n := 2)]
    --> ⊢ e ≤ ↑M ^ 2 * (∑ i, ∑ i_1, ((1 - ε)⁻¹ * kn D K (2 * ↑i + ↑i_1) + ε * (1 / 100)) + ∑ i, ∑ c ∈ range 5, cst Δ c * p (↑i) c) / 2 + V + 1 + …
    apply le_of_mul_le_mul_left _ Z0
    --> ⊢ Z * e ≤ Z * (… + …)
    push_cast at this; /-> this : 0 ≤ 1 / 2 * (Z * (↑M ^ 2 * …) + Z * (↑M ^ 2 * …)) + (Z * V + ((1 - e) * Z + Cs * (↑m ^ 2 * 16) / d ^ 2 * (… + (↑M ^ 2 * 16 + ↑m ^ 2 * 16) * Z))) -/ linear_combination this
  --> ⊢ ∀ i ∈ Sites M, ∀ j ∈ Sites M, i ∉ Sites m → ∀ x ∈ {x | Kept (dis em (Rp s m (300 + ↑(#(Sites M)) ^ 2)) x) i} ∩ {x | Kept (dis em (Rp s m (300 + ↑(#(Sites M)) ^ 2)) x) j}, 1 / ‖zc (x (em i)) - zc (x (em j))‖ ≤ 1 / ↑(#(Sites M)) ^ 2
  · intro i hi j _ b x ⟨u, v⟩
    --> i : Site;  hi : i ∈ Sites M;  j : Site;  a✝ : j ∈ Sites M;  b : i ∉ Sites m;  x : T × Fin 16 → Space
    --> u : x ∈ {x | Kept (dis em (Rp s m (300 + ↑(#(Sites M)) ^ 2)) x) i}
    --> v : x ∈ {x | Kept (dis em (Rp s m (300 + ↑(#(Sites M)) ^ 2)) x) j}
    by_cases ne : i = j; · rw [ne, sub_self, norm_zero, div_zero]; /-> ne : i = j  ⊢ 0 ≤ 1 / ↑(#(Sites M)) ^ 2 -/ positivity
    --> ne : ¬i = j
    have : 0 < #(Sites M) := card_pos.2 ⟨i, hi⟩
    refine one_div_le_one_div_of_le (by positivity) ?_
    --> ⊢ ↑(#(Sites M)) ^ 2 ≤ ‖zc (x (em i)) - zc (x (em j))‖
    have a : |x (em i) 1-x (em j) 1| ≤ _ := (zc (x (em i))-zc (x (em j))).abs_im_le_norm
    --> a : |(x (em i)).ofLp 1 - (x (em j)).ofLp 1| ≤ ‖zc (x (em i)) - zc (x (em j))‖
    have u := abs_le.1 u.2.1; have v := abs_le.1 v.2.1
    --> u : -65.96 ≤ dis em (Rp s m (300 + ↑(#(Sites M)) ^ 2)) x i 1 ∧ dis em (Rp s m (300 + ↑(#(Sites M)) ^ 2)) x i 1 ≤ 65.96
    --> v : -65.96 ≤ dis em (Rp s m (300 + ↑(#(Sites M)) ^ 2)) x j 1 ∧ dis em (Rp s m (300 + ↑(#(Sites M)) ^ 2)) x j 1 ≤ 65.96
    unfold dis at u v
    --> u : -65.96 ≤ (x (em i)).ofLp 1 - (Rp s m (300 + ↑(#(Sites M)) ^ 2) i).ofLp 1 ∧ (x (em i)).ofLp 1 - (Rp s m (300 + ↑(#(Sites M)) ^ 2) i).ofLp 1 ≤ 65.96
    --> v : -65.96 ≤ (x (em j)).ofLp 1 - (Rp s m (300 + ↑(#(Sites M)) ^ 2) j).ofLp 1 ∧ (x (em j)).ofLp 1 - (Rp s m (300 + ↑(#(Sites M)) ^ 2) j).ofLp 1 ≤ 65.96
    rcases le_abs.1 (Rp_far (s := s) (Λ := 300+#(Sites M)^2) (by positivity) (by positivity) b ne) with k | k <;> linarith only [k, abs_le.1 a, u, v]
  --> ⊢ ∀ (s_1 : Bool), ↑(#({i ∈ Sites m | Proc.spin i = s_1})) * s ^ 2 + d ≤ ↑(cap (n ^ 2) (n ^ 2 / 2) s_1) ∧ ↑(cap (n ^ 2) (n ^ 2 / 2) s_1) + d ≤ ↑(#({i ∈ Sites M | Proc.spin i = s_1})) * s ^ 2
  · intro b
    --> b : Bool
    --> ⊢ ↑(#({i ∈ Sites m | Proc.spin i = b})) * s ^ 2 + d ≤ ↑(cap (n ^ 2) (n ^ 2 / 2) b) ∧ ↑(cap (n ^ 2) (n ^ 2 / 2) b) + d ≤ ↑(#({i ∈ Sites M | Proc.spin i = b})) * s ^ 2
    have : n^2 ≤ 2*cap (n^2) (n^2/2) b+1 ∧ 2*cap (n^2) (n^2/2) b ≤ n^2+1 := by unfold cap; /-> ⊢ n ^ 2 ≤ (2 * if b = true then n ^ 2 / 2 else n ^ 2 - n ^ 2 / 2) + 1 ∧ (2 * if b = true then n ^ 2 / 2 else n ^ 2 - n ^ 2 / 2) ≤ n ^ 2 + 1 -/ split_ifs <;> omega
    rify at this
    --> this : ↑n ^ 2 ≤ 2 * ↑(cap (n ^ 2) (n ^ 2 / 2) b) + 1 ∧ 2 * ↑(cap (n ^ 2) (n ^ 2 / 2) b) ≤ ↑n ^ 2 + 1
    rw [card_spin, card_spin]; push_cast; /-> ⊢ ↑m ^ 2 * 8 * s ^ 2 + d ≤ ↑(cap (n ^ 2) (n ^ 2 / 2) b) ∧ ↑(cap (n ^ 2) (n ^ 2 / 2) b) + d ≤ ↑M ^ 2 * 8 * s ^ 2 -/ constructor <;> linarith only [this, c1, c2]
lemma limit_bound {b s A B C E : ℝ} (s0 : 0.9999 ≤ s) (s1 : s ≤ 1)
    (h : ∀ (m : ℕ → ℕ) (K : ℝ), (∀ n : ℕ, 4*s*m n ≤ n ∧ n ≤ 4*s*m n+K) → ∀ᶠ n : ℕ in atTop, ∀ (M : ℕ) (d : ℝ), m n ≤ M → 0 < d → (4*s*m n)^2+2*d+1 ≤ n^2 → n^2+2*d+1 ≤ (4*s*M)^2 →
      n^2*b ≤ M^2*A/2+(m n^2*B/2+cc/2*(n^2*C))+1+E*m n^2*(M^2+m n^2)/d^2) : b ≤ (A+B)/(32*s^2)+cc/2*C := by
  have s' : 0 < s := by positivity
  have t := ((tendsto_const_div_atTop_nhds_zero_nat (1/(4*s)^2)).pow 2 |>.const_mul (8*E)).const_add ((A+B)/(32*s^2)+cc/2*C)
  --> t : Tendsto (fun x => (A + B) / (32 * s ^ 2) + cc / 2 * C + 8 * E * (1 / (4 * s) ^ 2 / ↑x) ^ 2) atTop (𝓝 ((A + B) / (32 * s ^ 2) + cc / 2 * C + 8 * E * 0 ^ 2))
  refine (ge_of_tendsto t ((eventually_gt_atTop 0).mono fun K K0 => ?_)).trans_eq (by ring)
  --> K : ℕ;  K0 : 0 < K  ⊢ b ≤ (A + B) / (32 * s ^ 2) + cc / 2 * C + 8 * E * (1 / (4 * s) ^ 2 / ↑K) ^ 2
  let m (n : ℕ) := ⌊(n-K)/(4*s)⌋₊
  have K1 : (1:ℝ) ≤ K := mod_cast K0
  have m1 (n : ℕ) : n ≤ 4*s*m n+(K+4) := by linarith [(div_lt_iff₀ (by positivity)).1 (Nat.lt_floor_add_one ((n-K)/(4*s)))]
  have m2 (n : ℕ) (h : (K:ℝ) ≤ n) : 4*s*m n ≤ n-K := (le_div_iff₀' (by positivity)).1 (Nat.floor_le (div_nonneg (sub_nonneg.2 h) (by positivity)))
  have m3 (n : ℕ) : 4*s*m n ≤ n := by
    rcases le_total (K:ℝ) n with l | l
    --> l : ↑K ≤ ↑n
    · linarith [m2 n l]
    --> l : ↑n ≤ ↑K
    · simp [m, Nat.floor_of_nonpos (div_nonpos_of_nonpos_of_nonneg (sub_nonpos.2 l) (show 0 ≤ 4*s by positivity))]
  have l1 : Tendsto (fun n => (m n/n:ℝ)) atTop (𝓝 (1/(4*s))) := by
    have := ((tendsto_const_div_atTop_nhds_zero_nat (K+4:ℝ)).const_sub 1).div_const (4*s)
    --> this : Tendsto (fun a => (1 - (↑K + 4) / ↑a) / (4 * s)) atTop (𝓝 ((1 - 0) / (4 * s)))
    rw [sub_zero] at this
    --> this : Tendsto (fun a => (1 - (↑K + 4) / ↑a) / (4 * s)) atTop (𝓝 (1 / (4 * s)))
    refine tendsto_of_tendsto_of_tendsto_of_le_of_le' this tendsto_const_nhds ?_ ?_ <;> filter_upwards [eventually_gt_atTop 0] with n hn <;> field_simp <;> linarith only [m1 n, m3 n]
  have c : Continuous fun p : ℝ × ℝ => (p.1+(K+2)*p.2)^2*A/2+p.1^2*B/2+cc/2*C+p.2^2+4*E/K^2*p.1^2*((p.1+(K+2)*p.2)^2+p.1^2) := by fun_prop
  refine (ge_of_tendsto ((c.tendsto _).comp (l1.prodMk_nhds (tendsto_const_div_atTop_nhds_zero_nat 1))) ?_).trans_eq (by dsimp only; /-> ⊢ (1 / (4 * s) + (↑K + 2) * 0) ^ 2 * A / 2 + (1 / (4 * s)) ^ 2 * B / 2 + cc / 2 * C + 0 ^ 2 + 4 * E / ↑K ^ 2 * (1 / (4 * s)) ^ 2 * ((1 / (4 * s) + (↑K + 2) * 0) ^ 2 + (1 / (4 * s)) ^ 2) = … -/ ring)
  --> ⊢ ∀ᶠ (c : ℕ) in atTop, b ≤ ((fun p => (p.1 + (↑K + 2) * p.2) ^ 2 * A / 2 + p.1 ^ 2 * B / 2 + cc / 2 * C + p.2 ^ 2 + 4 * E / ↑K ^ 2 * p.1 ^ 2 * ((p.1 + (↑K + 2) * p.2) ^ 2 + p.1 ^ 2)) ∘ fun c => (↑(m c) / ↑c, 1 / ↑c)) c
  filter_upwards [h m _ fun n => ⟨m3 n, m1 n⟩, eventually_gt_atTop K] with n h hn
  --> n : ℕ
  --> h : ∀ (M : ℕ) (d : ℝ), m n ≤ M → 0 < d → (4 * s * ↑(m n)) ^ 2 + 2 * d + 1 ≤ ↑n ^ 2 → ↑n ^ 2 + 2 * d + 1 ≤ (4 * s * ↑M) ^ 2 → ↑n ^ 2 * b ≤ ↑M ^ 2 * A / 2 + (↑(m n) ^ 2 * B / 2 + cc / 2 * (↑n ^ 2 * C)) + 1 + E * ↑(m n) ^ 2 * (↑M ^ 2 + ↑(m n) ^ 2) / d ^ 2
  --> hn : K < n
  --> ⊢ b ≤ ((fun p => (p.1 + (↑K + 2) * p.2) ^ 2 * A / 2 + p.1 ^ 2 * B / 2 + cc / 2 * C + p.2 ^ 2 + 4 * E / ↑K ^ 2 * p.1 ^ 2 * ((p.1 + (↑K + 2) * p.2) ^ 2 + p.1 ^ 2)) ∘ fun c => (↑(m c) / ↑c, 1 / ↑c)) n
  have n0 := K0.trans hn
  --> n0 : 0 < n
  have n1 : (K+1:ℝ) ≤ n := mod_cast hn
  have := h (m n+K+2) (K*n/2) (by omega) (by positivity) (by grw [m2 n (by linarith)]; nlinarith only [n1, K1]) (by
    --> ⊢ ↑n ^ 2 + 2 * (↑K * ↑n / 2) + 1 ≤ (4 * s * ↑(m n + K + 2)) ^ 2
    grw [← show n+K ≤ 4*s*(m n+K+2:ℕ) by push_cast; nlinarith only [m1 n, s0, K1]]; /-> ⊢ ↑n ^ 2 + 2 * (↑K * ↑n / 2) + 1 ≤ (↑n + ↑K) ^ 2 -/ nlinarith only [n1, K1])
  --> this : ↑n ^ 2 * b ≤ ↑(m n + K + 2) ^ 2 * A / 2 + (↑(m n) ^ 2 * B / 2 + cc / 2 * (↑n ^ 2 * C)) + 1 + E * ↑(m n) ^ 2 * (↑(m n + K + 2) ^ 2 + ↑(m n) ^ 2) / (↑K * ↑n / 2) ^ 2
  refine ((le_div_iff₀' (by positivity)).2 this).trans_eq ?_
  --> ⊢ (↑(m n + K + 2) ^ 2 * A / 2 + (↑(m n) ^ 2 * B / 2 + cc / 2 * (↑n ^ 2 * C)) + 1 + E * ↑(m n) ^ 2 * (↑(m n + K + 2) ^ 2 + ↑(m n) ^ 2) / (↑K * ↑n / 2) ^ 2) / ↑n ^ 2 = …
  dsimp only [Function.comp]; push_cast; field_simp; /-> ⊢ ↑K ^ 2 * ↑n ^ 2 * ((↑(m n) + ↑K + 2) ^ 2 * A + (↑(m n) ^ 2 * B + cc * ↑n ^ 2 * C) + 2) + ↑(m n) ^ 2 * 2 ^ 3 * E * ((↑(m n) + ↑K + 2) ^ 2 + ↑(m n) ^ 2) = ↑K ^ 2 * ↑n ^ 2 * (A * (↑(m n) + (↑K + 2)) ^ 2 + ↑(m n) ^ 2 * B + cc * ↑n ^ 2 * C + 2) + ↑(m n) ^ 2 * 2 * E * 4 * ((↑(m n) + (↑K + 2)) ^ 2 + ↑(m n) ^ 2) -/ ring

structure Hi where
  D : Fock
  L : ℕ → ℕ → ℕ → ℝ
  K : ℕ → ℕ → ℕ → ℕ → ℝ
  ε : ℝ
  Δ : ℝ
  s : ℝ
  β : ℝ
  T : ℝ
  X : Mix
  Y : Mix
  Z : Mix
  w : Wall
namespace Hi
variable (U : Hi)
def law (a b j : ℕ) : Law := U.D.law (fun s => lam U.L a b (sl j s)) U.β
def wall (a c : ℕ) : ℝ := U.w.val ((U.law a (a/4*4+(a+1)%4) (if c/4 = 1 then 12+5*(a%4/3) else 26)).line (c/2%2)) (sgn c) (th c-U.Δ)
def dy (a b Y : ℕ) : ℝ := (a/4+48:ℕ)-(4*Y+b/4:ℕ)
def term (a b X Y : ℕ) (x y : ℝ) : ℝ := if 10 ≤ X ∧ X < 15 ∧ 10 ≤ Y ∧ Y < 15 then
  (if X = 12 ∧ Y = 12 ∧ b = a then 0 else U.X.hi (U.law a b (5*(X-10)+(Y-10))) x y+cc*(U.D.dec (fun s => lam U.L a b (sl (5*(X-10)+(Y-10)) s))/4/U.T))
    -(U.Y.lo (U.law a b 25) x y-cc*0.0025*(1-U.s^2*U.s^2))
  else if 1700 < √(x^2+y^2) then tf 0.0025 (√(x^2+y^2)-202) else U.Z.hi (U.law a b 25) x y+tf 0.012 (√(x^2+y^2)-202)
def pv (a b : ℕ) : ℝ := ∑ X ∈ range 25, ∑ Y ∈ range 25, U.term a b X Y (U.s*(76.18*((a%4+48:ℕ)-(4*X+b%4:ℕ))+38.09*dy a b Y)) (U.s*hh*dy a b Y)
def ws (a : ℕ) (e : ℕ) : ℝ := ∑ c ∈ range 5, if e = 0 then U.wall a c else cst U.Δ c*U.wall a c
set_option maxHeartbeats 1000000 in
lemma not_claim {b : ℝ} (ok : U.D.OK) (I : Inv U.D U.L U.K U.ε) (oX : U.X.Over fun x => VV U.T x-VV 0 x) (oY : U.Y.Under) (oZ : U.Z.Over fun x => VV 0.012 x-VV 0.0025 x) (ow : U.w.OK)
    {pv ws : ℕ → ℕ → ℝ} (e1 : ∀ a b, b ≤ a → pv a b = U.pv a b) (e2 : ∀ a e, ws a e = U.ws a e)
    (h : 0.9999 ≤ U.s ∧ U.s ≤ 1 ∧ 0 < U.Δ ∧ U.Δ ≤ 60 ∧ 0 < U.β ∧ 0 < U.T ∧ (∀ d < 9, ∀ f < 32, (d < 6 ∨ 2 ≤ f%8) ∨ ∀ m < 32, U.L d f m = 0) ∧
      (∀ a < 16, ∀ b < 16, ∀ j < 27, (j = 12 ∧ b = a) ∨ 15 ≤ Fock.sig fun s => lam U.L a b (sl j s)) ∧ ∀ a < 16, U.s^2 ≤ 1-ws a 0)
    (hb : b ≤ 0 ∧ (∑ a ∈ range 16, (∑ k ∈ range 2, (1/(1-U.ε)*kn U.D U.K (2*a+k)+U.ε*(1/100))+ws a 1)+(∑ a ∈ range 16, ∑ b ∈ range 16, pv (max a b) (min a b)+1/10^7))/(32*U.s^2)+cc/2*(-399.9987*rp) < b) : ¬Claim b := by
  intro C
  --> C : Claim b  ⊢ False
  have : Fact U.D.OK := ⟨ok⟩
  obtain ⟨s0, s1, d0, d1, β0, T0, hL, hs, hw⟩ := h
  --> s0 : 0.9999 ≤ U.s;  s1 : U.s ≤ 1;  d0 : 0 < U.Δ;  d1 : U.Δ ≤ 60;  β0 : 0 < U.β;  T0 : 0 < U.T
  --> hL : ∀ d < 9, ∀ f < 32, (d < 6 ∨ 2 ≤ f % 8) ∨ ∀ m < 32, U.L d f m = 0
  --> hs : ∀ a < 16, ∀ b < 16, ∀ j < 27, j = 12 ∧ b = a ∨ 15 ≤ Fock.sig fun s => lam U.L a b (sl j s)
  --> hw : ∀ a < 16, U.s ^ 2 ≤ 1 - ws a 0
  have good (a b : Fin 16) (j) (hj : j < 27) (ne : ¬(j = 12 ∧ b.1 = a.1)) := ww_good U.D U.L a b hj β0 ((hs a a.2 b b.2 j hj).resolve_left ne)
  --> good : ∀ (a b : Fin 16), ∀ j < 27, ¬(j = 12 ∧ ↑b = ↑a) → Good U.D.PP (ww U.L a b j) (U.D.law (fun s => lam U.L (↑a) (↑b) (sl j s)) U.β) (U.D.dec fun s => lam U.L (↑a) (↑b) (sl j s))
  have hp (i : Site) (c) (hc : c ∈ range 5) : Up U.D.PP (fun ω => if th c-U.Δ ≤ lin (UU U.L ω) i c then 1 else 0) (U.wall i.2 c) := by
    have f := (good i.2 (nxt (0,i.2)).2 (if c = 4 then 12+5*(i.2.1%4/3) else 26) (by split_ifs <;> omega) (by dsimp only [nxt]; omega)).1.1.line (c/2%2)
    --> f : ((U.D.law (fun s => lam U.L (↑i.2) (↑(nxt (0, i.2)).2) (sl (if c = 4 then 12 + 5 * (↑i.2 % 4 / 3) else 26) s)) U.β).line (c / 2 % 2)).Fits fun k => chf U.D.PP (ww U.L i.2 (nxt (0, i.2)).2 (if c = 4 then 12 + 5 * (↑i.2 % 4 / 3) else 26)) (if c / 2 % 2 = 0 then { re := k.re, im := 0 } else { re := 0, im := k.re })
    have u : Up U.D.PP (fun ω => if th c-U.Δ ≤ lin (UU U.L ω) (0,i.2) c then 1 else 0) (U.wall i.2 c) := by
      rw [wall, if_congr (show c/4 = 1 ↔ c = 4 by rw [mem_range] at hc; omega) rfl rfl]
      --> ⊢ Up U.D.PP … (U.w.val ((U.law (↑i.2) (↑i.2 / 4 * 4 + (↑i.2 + 1) % 4) (if c = 4 then 12 + 5 * (↑i.2 % 4 / 3) else 26)).line (c / 2 % 2)) (sgn c) (th c - U.Δ))
      refine Wall.prob ow (by fun_prop) (Eq.subst (motive := Law.Fits _) ?_ f) (ite_eq_or_eq ..) (by unfold th; /-> ⊢ 0 ≤ (if c / 2 % 2 = 0 then 76.17 else 65.96) - U.Δ -/ split_ifs <;> linarith)
      --> ⊢ (fun k => chf U.D.PP (ww U.L i.2 (nxt (0, i.2)).2 …) (if c / 2 % 2 = 0 then { re := k.re, im := 0 } else { re := 0, im := k.re })) = chf U.D.PP fun x => ↑(UU U.L x (0, i.2) (co c) - (if c = 4 then 1 else 0) * UU U.L x (nxt (0, i.2)) (co c))
      refine funext fun k => congrArg (integral _) (funext fun ω => congrArg cis ?_)
      --> k : ℂ;  ω : Om  ⊢ inner ℝ (ww U.L i.2 (nxt (0, i.2)).2 … ω) … = inner ℝ ((fun x => …) ω) k
      by_cases z : c = 4
      --> z : c = 4
      · have : (JJ (12+5*(i.2.1%4/3)), (nxt (0,i.2)).2) = nxt (0,i.2) := by generalize i.2 = a; revert a; /-> ⊢ ∀ (a : Fin 16), (JJ (12 + 5 * (↑a % 4 / 3)), (nxt (0, a)).2) = nxt (0, a) -/ decide
        simp only [z, if_true, ww, this, if_neg (show 12+5*(i.2.1%4/3) ≠ 26 by omega)]; /-> ⊢ inner ℝ (uz U.L (0, i.2) ω - uz U.L (nxt (0, i.2)) ω) { re := k.re, im := 0 } = inner ℝ (↑(UU U.L ω (0, i.2) (co 4) - 1 * UU U.L ω (nxt (0, i.2)) (co 4))) k -/ simp [uz, co]
      --> z : ¬c = 4
      · rcases Nat.mod_two_eq_zero_or_one (c/2) with y | y <;> simp [z, y, ww, uz, co]
    exact (((Is.of u.1).comp (shift_mp U.D i.1)).congr (fun ω => by simp only [lin_shift, add_zero]) rfl).up.le u.2
  obtain ⟨r⟩ := ramp d0
  --> r : Ramp U.Δ
  obtain ⟨κ, P, hu, hg⟩ := exists_proc U.D U.L hL r (s := U.s) (by positivity) hp (by simpa only [e2, Hi.ws, if_true] using hw)
  --> κ : Fin 16 → ℝ;  P : Proc U.D.PP U.s;  hu : P.u = uz U.L
  --> hg : P.g = fun i ω => gw (r.ang κ (UU U.L ω) i)
  have g (a b : Fin 16) (j) (hj : j < 26) (ne : (JJ j,b) ≠ (0,a)) : Good U.D.PP (P.wt (0,a) (JJ j,b)).w (U.law a b j) (U.D.dec fun s => lam U.L a b (sl j s)) := by
    have := good a b j (by omega) fun h => ne (by rw [h.1, Fin.ext h.2]; /-> h : j = 12 ∧ ↑b = ↑a  ⊢ (JJ 12, a) = (0, a) -/ rfl)
    --> this : Good U.D.PP (ww U.L a b j) (U.D.law (fun s => lam U.L (↑a) (↑b) (sl j s)) U.β) (U.D.dec fun s => lam U.L (↑a) (↑b) (sl j s))
    unfold ww at this; simp only [if_neg hj.ne, ← hu] at this; /-> this : Good U.D.PP (fun ω => P.u (0, a) ω - P.u (JJ j, b) ω) … … -/ exact this
  have gf (a b : Fin 16) : Good U.D.PP (P.fw a b).w (U.law a b 25) (U.D.dec fun s => lam U.L a b (sl 25 s)) := g a b 25 (by omega) (by simp [JJ, Prod.ext_iff])
  have sm (a b : Fin 16) : ∑ J ∈ Nb 12, P.Ph (0,a) (J,b) ≤ U.pv a b := by
    have e (f : ℤ → ℝ) : ∑ i ∈ Icc (-12) 12, f i = ∑ X ∈ range 25, f (X-12) := by
      rw [Int.Icc_eq_finset_map, sum_map]; /-> ⊢ ∑ x ∈ range (12 + 1 - -12).toNat, f ((Nat.castEmbedding.trans (addLeftEmbedding (-12))) x) = ∑ X ∈ range 25, f (↑X - 12) -/ exact sum_congr rfl fun X _ => congrArg f (neg_add_eq_sub (12:ℤ) X)
    simp only [Nb, sum_product, e]
    --> ⊢ ∑ X ∈ range 25, ∑ X_1 ∈ range 25, P.Ph (0, a) ((↑X - 12, ↑X_1 - 12), b) ≤ U.pv ↑a ↑b
    refine sum_le_sum fun X _ => sum_le_sum fun Y _ => ?_
    --> X : ℕ;  x✝¹ : X ∈ range 25;  Y : ℕ;  x✝ : Y ∈ range 25
    --> ⊢ P.Ph (0, a) ((↑X - 12, ↑Y - 12), b) ≤ U.term (↑a) (↑b) X Y (U.s * (76.18 * (↑(↑a % 4 + 48) - ↑(4 * X + ↑b % 4)) + 38.09 * dy (↑a) (↑b) Y)) (U.s * hh * dy (↑a) (↑b) Y)
    have e : ps U.s (0,a)-ps U.s ((X-12,Y-12),b) = ⟨U.s*(76.18*((a.1%4+48:ℕ)-(4*X+b.1%4:ℕ))+38.09*dy a b Y), U.s*hh*dy a b Y⟩ := by
      apply Complex.ext <;> simp [ps, RC, Pt, ra, dy] <;> ring
    by_cases n : 10 ≤ X ∧ X < 15 ∧ 10 ≤ Y ∧ Y < 15
    --> n : 10 ≤ X ∧ X < 15 ∧ 10 ≤ Y ∧ Y < 15
    · have k := g a b (5*(X-10)+(Y-10)) (by omega)
      --> k : (JJ (5 * (X - 10) + (Y - 10)), b) ≠ (0, a) → Good U.D.PP (P.wt (0, a) (JJ (5 * (X - 10) + (Y - 10)), b)).w (U.law (↑a) (↑b) (5 * (X - 10) + (Y - 10))) (U.D.dec fun s => lam U.L (↑a) (↑b) (sl (5 * (X - 10) + (Y - 10)) s))
      rw [show JJ (5*(X-10)+(Y-10)) = ((X:ℤ)-12,(Y:ℤ)-12) by rw [JJ, jy, if_neg (by omega)]; ext <;> dsimp only <;> omega] at k
      --> k : ((↑X - 12, ↑Y - 12), b) ≠ (0, a) → Good U.D.PP (P.wt (0, a) ((↑X - 12, ↑Y - 12), b)).w … …
      rw [term, if_pos n]
      refine (P.Ph_near (i := (0,a)) (j := ((X-12,Y-12),b)) (gf a b) k T0 oX oY e).trans_eq (congrArg₂ _ (if_congr ?_ rfl rfl) rfl)
      --> ⊢ ((↑X - 12, ↑Y - 12), b) = (0, a) ↔ X = 12 ∧ Y = 12 ∧ ↑b = ↑a
      simp [Prod.ext_iff]; /-> ⊢ (↑X - 12 = 0 ∧ ↑Y - 12 = 0) ∧ b = a ↔ X = 12 ∧ Y = 12 ∧ ↑b = ↑a -/ omega
    --> n : ¬(10 ≤ X ∧ X < 15 ∧ 10 ≤ Y ∧ Y < 15)
    · have f : ((X:ℤ)-12,(Y:ℤ)-12)-0 ∉ Nb 2 := by simp only [sub_zero, Nb, mem_product, mem_Icc]; /-> ⊢ ¬((-2 ≤ ↑X - 12 ∧ ↑X - 12 ≤ 2) ∧ -2 ≤ ↑Y - 12 ∧ ↑Y - 12 ≤ 2) -/ omega
      rw [term, if_neg n]
      refine P.Ph_mid (i := (0,a)) (j := ((X-12,Y-12),b)) f (gf a b) oZ e ?_
      --> ⊢ 202 < √(… ^ 2 + (U.s * hh * dy (↑a) (↑b) Y) ^ 2)
      have := (Proc.RC_big (r := 2) s0 f).trans (Proc.ps_big s0 s1 (0,a) ((X-12,Y-12),b))
      --> this : 263 * (↑2 + 1) ≤ 550 + ‖ps U.s (0, a) - ps U.s ((↑X - 12, ↑Y - 12), b)‖
      rw [e, Complex.norm_eq_sqrt_sq_add_sq, Nat.cast_ofNat] at this; dsimp only at this; /-> this : 263 * (2 + 1) ≤ 550 + √((U.s * (76.18 * (↑(↑a % 4 + 48) - ↑(4 * X + ↑b % 4)) + 38.09 * dy (↑a) (↑b) Y)) ^ 2 + (U.s * hh * dy (↑a) (↑b) Y) ^ 2) -/ linarith only [this]
  have hV : ∑ J ∈ Nb 12, ∑ a, ∑ b, P.Ph (0,a) (J,b) ≤ ∑ a ∈ range 16, ∑ b ∈ range 16, pv (max a b) (min a b) := by
    simp only [sum_comm (s := Nb 12), sum_range]
    --> ⊢ ∑ x, ∑ y, ∑ x_1 ∈ Nb 12, P.Ph (0, x) (x_1, y) ≤ ∑ i, ∑ i_1, pv (max ↑i ↑i_1) (min ↑i ↑i_1)
    refine sum_le_sum fun a _ => sum_le_sum fun b _ => ?_
    --> hb : b✝ ≤ 0 ∧ … < b✝;  C : Claim b✝;  a : Fin 16;  x✝¹ : a ∈ univ;  b : Fin 16;  x✝ : b ∈ univ
    --> ⊢ ∑ x ∈ Nb 12, P.Ph (0, a) (x, b) ≤ pv (max ↑a ↑b) (min ↑a ↑b)
    rw [e1 _ _ min_le_max]
    --> ⊢ ∑ x ∈ Nb 12, P.Ph (0, a) (x, b) ≤ U.pv (max ↑a ↑b) (min ↑a ↑b)
    rcases le_total a.1 b.1 with l | l
    --> l : ↑a ≤ ↑b
    · rw [max_eq_right l, min_eq_left l]
      --> ⊢ ∑ x ∈ Nb 12, P.Ph (0, a) (x, b) ≤ U.pv ↑b ↑a
      refine le_of_eq_of_le (sum_equiv (.neg _) (fun J => ?_) fun J _ => by rw [P.Ph_symm, P.Ph_shift, zero_sub]; rfl) (sm b a)
      --> J : ℤ × ℤ  ⊢ J ∈ Nb 12 ↔ (Equiv.neg (ℤ × ℤ)) J ∈ Nb 12
      simp only [Nb, mem_product, mem_Icc, Equiv.neg_apply, Prod.fst_neg, Prod.snd_neg]; /-> ⊢ (-12 ≤ J.1 ∧ J.1 ≤ 12) ∧ -12 ≤ J.2 ∧ J.2 ≤ 12 ↔ (-12 ≤ -J.1 ∧ -J.1 ≤ 12) ∧ -12 ≤ -J.2 ∧ -J.2 ≤ 12 -/ omega
    --> l : ↑b ≤ ↑a
    · rw [max_eq_left l, min_eq_right l]; /-> ⊢ ∑ x ∈ Nb 12, P.Ph (0, a) (x, b) ≤ U.pv ↑a ↑b -/ exact sm a b
  refine hb.2.not_ge (limit_bound (E := Cs*16*12816) s0 s1 fun m K hm => ?_)
  --> m : ℕ → ℕ;  K : ℝ;  hm : ∀ (n : ℕ), 4 * U.s * ↑(m n) ≤ ↑n ∧ ↑n ≤ 4 * U.s * ↑(m n) + K  ⊢ (long)
  filter_upwards [C, P.coul_up s0 s1 (fun a b => ⟨_, _, gf a b⟩) (fun a b J hJ ne => by
    --> hb : b✝ ≤ 0 ∧ … < b✝;  C : Claim b✝;  a b : Fin 16;  J : ℤ × ℤ;  hJ : J ∈ Nb 2;  ne : (J, b) ≠ (0, a)
    --> ⊢ ∃ L M, Good U.D.PP (P.wt (0, a) (J, b)).w L M
    obtain ⟨j, hj, rfl⟩ := (by decide +kernel : ∀ J ∈ Nb 2, ∃ j < 26, JJ j = J) J hJ
    --> j : ℕ;  hj : j < 26;  hJ : JJ j ∈ Nb 2;  ne : (JJ j, b) ≠ (0, a)
    --> ⊢ ∃ L M, Good U.D.PP (P.wt (0, a) (JJ j, b)).w L M
    exact ⟨_, _, g a b j hj ne⟩) hm hV] with n H V M d mM d0 c1 c2
  --> n : ℕ
  --> H : ∀ (ψ : (Fin (n ^ 2) → Space) → ℝ), IsState (n ^ 2) (n ^ 2 / 2) ψ → ↑n ^ 2 * b ≤ energy (coulomb n) ψ
  --> V : Up U.D.PP (fun x => coulW n (Sites (m n)) (fun x_1 => P.g x_1 x) fun i => ps U.s i + P.u i x) (↑(m n) ^ 2 * (∑ a ∈ range 16, ∑ b ∈ range 16, pv (max a b) (min a b) + 1 / 10 ^ 7) / 2 + cc / 2 * (↑n ^ 2 * (-399.9987 * rp)))
  --> M : ℕ;  d : ℝ;  mM : m n ≤ M;  d0 : 0 < d;  c1 : (4 * U.s * ↑(m n)) ^ 2 + 2 * d + 1 ≤ ↑n ^ 2
  --> c2 : ↑n ^ 2 + 2 * d + 1 ≤ (4 * U.s * ↑M) ^ 2
  --> ⊢ ↑n ^ 2 * b ≤ (↑M ^ 2 * ∑ a ∈ range 16, (∑ k ∈ range 2, (1 / (1 - U.ε) * kn U.D U.K (2 * a + k) + U.ε * (1 / 100)) + ws a 1)) / 2 + (↑(m n) ^ 2 * (∑ a ∈ range 16, ∑ b ∈ range 16, pv (max a b) (min a b) + 1 / 10 ^ 7) / 2 + cc / 2 * (↑n ^ 2 * (-399.9987 * rp))) + 1 + Cs * 16 * 12816 * ↑(m n) ^ 2 * (↑M ^ 2 + ↑(m n) ^ 2) / d ^ 2
  simp only [e2, Hi.ws, one_ne_zero, if_false, one_div (1-U.ε)]
  --> ⊢ ↑n ^ 2 * b ≤ (↑M ^ 2 * ∑ x ∈ range 16, (∑ x_1 ∈ range 2, ((1 - U.ε)⁻¹ * kn U.D U.K (2 * x + x_1) + U.ε * (1 / 100)) + ∑ x_1 ∈ range 5, cst U.Δ x_1 * U.wall x x_1)) / 2 + … + 1 + …
  exact finite_bound I r hu hg s0 hp H (mul_nonpos_of_nonneg_of_nonpos (sq_nonneg _) hb.1) mM d0 c1 c2 V
end Hi
end W
end
end

/-! ## The numerical facts are the hypotheses above -/
/-- `exact`, leaving the unfolding of definitions to the kernel, which checks it as it does any other term. -/
elab "kernel_exact " t:term : tactic => Lean.Elab.Tactic.withMainContext do
  (← Lean.Elab.Tactic.getMainGoal).assign (← Lean.Elab.Tactic.elabTerm t none)
noncomputable section
namespace Numerics
set_option maxRecDepth 100000
set_option maxHeartbeats 4000000
def LO : W.Lo := ⟨47, La, Lc, Lcb, Lz, Ll, 1, Ld, Lcd, Lce⟩
def gY : W.Grid := ⟨YI, Yoff, Ycnt, Yt, YS, Yw⟩
def gQ : W.Grid := ⟨QI, Qoff, Qcnt, Qt, QS, Qw⟩
def gO : W.Grid := ⟨OI, Ooff, Ocnt, Ot, OS, Ow⟩
lemma lower (h : Facts) : Claim (-0.02499991) := by
  obtain ⟨p, bg, bc, ty, tq, oy, oq, fin, oo, -⟩ := h
  --> p : ∀ j < Gn, 0 ≤ Gw j ∧ 0 < Gc j
  --> bg : 0 < bgs ∧ 1 < bgq ∧ fg 0 ≤ gg bgs ∧ ∀ i < bgn, fg (gr bgs bgq i) ≤ gg (gr bgs bgq i) ∧ fg (gr bgs bgq i * bgq) ≤ (1 + bgq) * gg (gr bgs bgq i) - bgq * gg (gr bgs bgq i / bgq)
  --> bc : 0 < bcs ∧ 1 < bcq ∧ fc 0 ≤ gc bcs ∧ ∀ i < bcn, fc (gr bcs bcq i) ≤ gc (gr bcs bcq i) ∧ fc (gr bcs bcq i * bcq) ≤ (1 + bcq) * gc (gr bcs bcq i) - bcq * gc (gr bcs bcq i / bcq)
  --> ty : 0 < Yt YI ∧ (∀ j < 46, 20 ≤ (La (j + 1) - La 0) * Yt YI ^ 2 ∨ ∀ m < 81, ∀ n < 81, ∀ e < 25, yc m n (j + 1) e = 0) ∧ (∀ m < 81, ∀ n < 81, ∀ e < 25, yc m n 0 e = if m = n ∧ e = 0 then Lp 2 else 0) ∧ ∑ m ∈ Finset.range 81, ∑ n ∈ Finset.range 81, ∑ j ∈ Finset.range 46, ∑ e ∈ Finset.range 25, |yc m n (j + 1) e| * (Yt YI ^ (e + 0) * Real.exp (-(La (j + 1) - La 0) * Yt YI ^ 2)) ≤ Lp 2
  --> tq : 2 ≤ Qt QI ∧ 1 ≤ Lp 4 ∧ (∀ j < 46, 20 ≤ (Lb j - Lb 46) * Qt QI ^ 2 ∨ ∀ m < 26, ∀ n < 26, ∀ e < 25, qc m n j e = 0) ∧ (∀ m < 26, ∀ n < 26, ∀ e < 25, q2 m n 46 e = Lp 3 * mg2 (Lp 4) m n e) ∧ ∑ m ∈ Finset.range 26, ∑ n ∈ Finset.range 26, ∑ j ∈ Finset.range 46, ∑ e ∈ Finset.range 25, |qc m n j e| * (Qt QI ^ (e + 16) * Real.exp (-(Lb j - Lb 46) * Qt QI ^ 2)) ≤ Lp 3 / (4 * Real.pi * La 46)
  have y := LO.Y_ok gY (J := 46) rfl (ε := Lp 2) (by kernel_exact oy) (by kernel_exact ty)
  --> y : ∀ (t : ℝ), 0 ≤ t → W.PSD 81 fun A B => W.GP LO.J LO.a (LO.yc A B) t
  have q := LO.Q_ok gQ (J := 46) rfl (ε := Lp 3) (Z := Lp 4) (by kernel_exact oq) (by kernel_exact tq)
  --> q : ∀ (t : ℝ), 0 ≤ t → W.PSD 26 (LO.Q t)
  exact LO.claim gO y q (I := Gn) (w := Gw) (c := Gc) (s := bgs) (q := bgq) (n := bgn) (s' := bcs) (q' := bcq) (n' := bcn) 0.17 (Lp 5) (Lp 0) (Lp 1) (Lp 6) (-0.02499991)
    (by kernel_exact p) (by kernel_exact bg) (by kernel_exact oo) (by kernel_exact bc) (by kernel_exact fin)
def HI : W.Hi := ⟨⟨cut, occ, low, pos, ec, src, md, amp⟩, UL, UK, Ue, Ud, Us, Ub, UT, ⟨mxJ, mxc, mxa, mxd, mxs, mxq, mxn⟩, ⟨myJ, myc, mya, myd, mys, myq, myn⟩, ⟨mzJ, mzc, mza, mzd, mzs, mzq, mzn⟩, ⟨wJ, ww, wa, wc, wI, wt⟩⟩
lemma pvf_eq (a b : ℕ) : pvf a b = HI.pv a b := by kernel_exact Eq.refl (pvf a b)
lemma ws_eq (a e : ℕ) : ws a e = HI.ws a e := by kernel_exact Eq.refl (ws a e)
lemma upper (h : Facts) : ¬Claim (-0.02434683) := by
  obtain ⟨-, -, -, -, -, -, -, -, -, ok, inv, x, y, z, w, h, fin, -⟩ := h
  --> inv : Ue ≤ 1 / 2 ∧ ∀ f < 32, kn f ≤ 1 / 400 ∧ ∑ X ∈ Finset.range 29, ∑ Y ∈ Finset.range 29, ∑ g ∈ Finset.range 32, |res f X Y g| ≤ Ue
  --> x : (∀ j < mxJ, 0 ≤ mxc j ∧ 0 < mxa j) ∧ (0 < mxs ∧ 1 < mxq ∧ mxf 0 ≤ mxg mxs ∧ ∀ i < mxn, mxf (gr mxs mxq i) ≤ mxg (gr mxs mxq i) ∧ mxf (gr mxs mxq i * mxq) ≤ (1 + mxq) * mxg (gr mxs mxq i) - mxq * mxg (gr mxs mxq i / mxq)) ∧ 0 ≤ mxd ∧ mxf (gr mxs mxq mxn) ≤ mxd
  --> y : (∀ j < myJ, 0 ≤ myc j ∧ 0 < mya j) ∧ (0 < mys ∧ 1 < myq ∧ mym 0 ≤ myg mys ∧ ∀ i < myn, mym (gr mys myq i) ≤ myg (gr mys myq i) ∧ mym (gr mys myq i * myq) ≤ (1 + myq) * myg (gr mys myq i) - myq * myg (gr mys myq i / myq)) ∧ mym (gr mys myq myn) ≤ myd
  --> z : (∀ j < mzJ, 0 ≤ mzc j ∧ 0 < mza j) ∧ (0 < mzs ∧ 1 < mzq ∧ mzf 0 ≤ mzg mzs ∧ ∀ i < mzn, mzf (gr mzs mzq i) ≤ mzg (gr mzs mzq i) ∧ mzf (gr mzs mzq i * mzq) ≤ (1 + mzq) * mzg (gr mzs mzq i) - mzq * mzg (gr mzs mzq i / mzq)) ∧ 0 ≤ mzd ∧ mzf (gr mzs mzq mzn) ≤ mzd
  --> w : (∀ j < wJ, 0 ≤ ww j ∧ 0 < wa j) ∧ wt 0 ≤ 0 ∧ 1000000 ≤ wt wI ∧ ∀ i < wI, 1 ≤ ∑ j ∈ Finset.range wJ, ww j * Real.exp (-wa j * max |wt i - wc j| |wt (i + 1) - wc j| ^ 2)
  --> h : 0.9999 ≤ Us ∧ Us ≤ 1 ∧ 0 < Ud ∧ Ud ≤ 60 ∧ 0 < Ub ∧ 0 < UT ∧ (∀ d < 9, ∀ f < 32, (d < 6 ∨ 2 ≤ f % 8) ∨ ∀ m < 32, UL d f m = 0) ∧ (∀ a < 16, ∀ b < 16, ∀ j < 27, j = 12 ∧ b = a ∨ 15 ≤ sig a b j) ∧ ∀ a < 16, Us ^ 2 ≤ 1 - ws a 0
  --> fin : -2434683e-8 ≤ 0 ∧ (∑ a ∈ Finset.range 16, (∑ k ∈ Finset.range 2, (1 / (1 - Ue) * kn (2 * a + k) + Ue * (1 / 100)) + ws a 1) + (∑ a ∈ Finset.range 16, ∑ b ∈ Finset.range 16, pv (max a b) (min a b) + 1 / 10 ^ 7)) / (32 * Us ^ 2) + cc / 2 * (-399.9987 * rp) < -2434683e-8
  exact HI.not_claim (by kernel_exact ok) (by kernel_exact inv) (by kernel_exact x) (by kernel_exact y) (by kernel_exact z) (by kernel_exact w)
    (pv := pv) (ws := ws) (fun a b h => by rw [pv, if_pos h, pvf_eq]) ws_eq (by kernel_exact h) (by kernel_exact fin)
end Numerics
end
theorem main : Facts → Claim (-0.02499991) ∧ ¬Claim (-0.02434683) :=
  fun h => ⟨Numerics.lower h, Numerics.upper h⟩
```
